# Energy of H₇²⁺ as a ring of 7 nuclei with neighbours about 1.8 bohr apart: bounds proved in Lean

## Problem

I want rigorous lower and upper bounds on the ground-state energy of H₇²⁺ as a ring of 7 nuclei with neighbours about 1.8 bohr apart, in hartree. It has 5 electrons, whose total spin is free. The Hamiltonian is the nonrelativistic Coulomb one, with fixed point nuclei, and the energy includes their repulsion. The Lean file below gives their positions in bohr.

## Result

The exact value is between -2.80762 and -2.79035. The bounds differ by 0.62% of the size of the lower one.

## The claim in Lean 4

```lean
import Mathlib

open MeasureTheory

abbrev Space := EuclideanSpace ℝ (Fin 3)

/-- `N` quantum particles: their masses, their potential energy, and a condition on their wave function. -/
structure Particles (N : ℕ) where
  mass : Fin N → ℝ
  potential : (Fin N → Space) → ℝ
  Allowed : ((Fin N → Space) → ℝ) → Prop

def Particles.IsState {N : ℕ} (S : Particles N) (ψ : (Fin N → Space) → ℝ) : Prop :=
  ContDiff ℝ (⊤ : ℕ∞) ψ ∧ HasCompactSupport ψ ∧ S.Allowed ψ ∧ ∫ x, ψ x ^ 2 = 1

noncomputable def kinetic {N : ℕ} (mass : Fin N → ℝ) (ψ : (Fin N → Space) → ℝ)
    (x : Fin N → Space) : ℝ :=
  ∑ i, ∑ k, fderiv ℝ ψ x (Pi.single i (EuclideanSpace.single k 1)) ^ 2 / (2 * mass i)

noncomputable def Particles.energy {N : ℕ} (S : Particles N) (ψ : (Fin N → Space) → ℝ) : ℝ :=
  ∫ x, (kinetic S.mass ψ x + S.potential x * ψ x ^ 2)

noncomputable def Particles.groundEnergy {N : ℕ} (S : Particles N) : ℝ :=
  sInf (S.energy '' {ψ | S.IsState ψ})

/-- The Pauli principle for electrons, of which the first `up` have spin up and the rest spin down. -/
def Pauli {N : ℕ} (up : ℕ) (ψ : (Fin N → Space) → ℝ) : Prop :=
  ∀ i j : Fin N, i ≠ j → (i.val < up ↔ j.val < up) → ∀ x, ψ (x ∘ Equiv.swap i j) = -ψ x

/-- The Coulomb energy of electrons at `x`, among nuclei given as (charge, position). -/
noncomputable def coulomb {N : ℕ} (nuclei : List (ℝ × Space)) (x : Fin N → Space) : ℝ :=
  ∑ i, ((∑ j ∈ Finset.Iio i, 1 / ‖x i - x j‖) - (nuclei.map fun n => n.1 / ‖x i - n.2‖).sum)

/-- The Coulomb repulsion of the nuclei, with each pair counted once. -/
noncomputable def nuclearRepulsion : List (ℝ × Space) → ℝ
  | [] => 0
  | n :: rest => (rest.map fun m => n.1 * m.1 / ‖n.2 - m.2‖).sum + nuclearRepulsion rest

/-- `N` electrons, `up` of them with spin up, among fixed nuclei. -/
noncomputable def molecule (N up : ℕ) (nuclei : List (ℝ × Space)) : Particles N where
  mass _ := 1
  potential x := coulomb nuclei x + nuclearRepulsion nuclei
  Allowed := Pauli up

/-- The same particles, with a further condition on their wave function. -/
def Particles.restrict {N : ℕ} (S : Particles N) (P : ((Fin N → Space) → ℝ) → Prop) : Particles N :=
  { S with Allowed := fun ψ => S.Allowed ψ ∧ P ψ }

/-- The same particles, with `V` added to their potential energy. -/
def Particles.perturb {N : ℕ} (S : Particles N) (V : (Fin N → Space) → ℝ) : Particles N :=
  { S with potential := fun x => S.potential x + V x }

/-- The energy levels, by the min-max principle. They are counted from 0, with multiplicity. -/
noncomputable def Particles.level {N : ℕ} (S : Particles N) (k : ℕ) : ℝ :=
  sInf {E | ∃ ψ : Fin (k + 1) → (Fin N → Space) → ℝ, ∀ c : Fin (k + 1) → ℝ, ∑ a, c a ^ 2 = 1 →
    S.IsState (∑ a, c a • ψ a) ∧ S.energy (∑ a, c a • ψ a) ≤ E}

noncomputable def mean {N : ℕ} (f ψ : (Fin N → Space) → ℝ) : ℝ :=
  ∫ x, f x * ψ x ^ 2

/-- The value of `A` in the ground state, or its least value if there are several: the lower limit of
`A ψ` as the energy of `ψ` tends to the lowest. -/
noncomputable def Particles.groundValue {N : ℕ} (S : Particles N) (A : ((Fin N → Space) → ℝ) → ℝ) : ℝ :=
  sSup {a | ∃ ε > 0, ∀ ψ, S.IsState ψ → S.energy ψ ≤ S.groundEnergy + ε → a ≤ A ψ}

noncomputable def nuclei : List (ℝ × Space) :=
  [(1, !₂[1.293, 1.622, 0]), (1, !₂[-0.462, 2.022, 0]), (1, !₂[-1.869, 0.9, 0]),
   (1, !₂[-1.869, -0.9, 0]), (1, !₂[-0.462, -2.022, 0]), (1, !₂[1.293, -1.622, 0]),
   (1, !₂[2.074, 0, 0])]

noncomputable def quantity : ℝ :=
  (molecule 5 3 nuclei).groundEnergy

def Claim (bound : ℝ) : Prop :=
  bound ≤ quantity
```

## Numerical facts

These assertions were checked in ball arithmetic. The proof assumes them, as the proposition `Facts` about exact real numbers, with their definitions in the namespace `Numerics`. A body of `...` stands for an array in the certificate.

```python
bits = 96
# ---- Elementary functions and Gaussian integrals
th = 2 * pi / 7
ppi = pi
hsp = sqrt(pi) / 2
@table(7)
def cst(k: Nat) -> Real:
    return cos(th * k)
@table(7)
def snt(k: Nat) -> Real:
    return sin(th * k)
@table(400)
def cs(k: Nat) -> Real:
    return cst(k % 7)
@table(400)
def sn(k: Nat) -> Real:
    return snt(k % 7)
@table(16)
def sg(k: Nat) -> Real:
    return 1 if k % 2 == 0 else -1
def fb(x: Real) -> Real:
    return boys(0, x) if x < 0.000001 else hsp * erf(sqrt(x)) / sqrt(x)
def kerU(p: Real, d: Real) -> Real:
    return 2 * sqrt(p / ppi) * fb(p * d)
def kerL(p: Real, d: Real) -> Real:
    return ((1 + 2 * (p * d)) * fb(p * d) + exp(-(p * d))) / sqrt(ppi * p)
def fs(a: Real, b: Real, d: Real) -> Real:
    return exp(-(a * b / (a + b) * d)) * sqrt(ppi / (a + b)) ** 3
def sq(x: Real) -> Real:
    return x * x
def tri(a: Nat, b: Nat) -> Nat:
    return max(a, b) * (max(a, b) + 1) // 2 + min(a, b)
def ng(m: Nat) -> Nat:
    return (7 - m) % 7
def ab(m: Nat) -> Nat:
    return min(m, 7 - m)
def nx(a: Nat) -> Real:
    return 2.074 if a == 0 else 1.293 if a == 1 else -0.462 if a == 2 else -1.869
def ny(a: Nat) -> Real:
    return 0 if a == 0 else 1.622 if a == 1 else 2.022 if a == 2 else 0.9
def za(a: Nat) -> Real:
    return 1 / 2 if a == 0 else 1
@table(4, 2, 3)
def nuc(a: Nat, v: Nat, c: Nat) -> Real:
    return nx(a) if c == 0 else sg(v) * ny(a) if c == 1 else 0
# ---- Orthonormal symmetry-adapted orbitals, set U
def neU() -> Nat: ...
def noU() -> Nat: ...
def saU(i0: Nat) -> Real: ...
def srU(i0: Nat) -> Real: ...
def szdU(i0: Nat) -> Real: ...
def cdU(i0: Nat, i1: Nat, i2: Nat, i3: Nat) -> Real: ...
def omU(i0: Nat) -> Nat: ...
def oiU(i0: Nat) -> Nat: ...
def nqU() -> Nat: ...
def qkdU(i0: Nat) -> Nat: ...
def qiU(i0: Nat) -> Nat: ...
def ncU() -> Nat: ...
def ckdU(i0: Nat) -> Nat: ...
def cixU(i0: Nat, i1: Nat, i2: Nat) -> Nat: ...
def copU(i0: Nat, i1: Nat, i2: Nat) -> Nat: ...
nfU = neU() + noU()
MU = 7 * nfU
assert noU() <= neU() and neU() <= 32 and all(0 < saU(a) for a in range(neU()))
assert all(omU(p) < 7 and oiU(p) < nfU and all(p == q or omU(p) != omU(q) or oiU(p) != oiU(q) for q in range(MU)) for p in range(MU))
def nzU(a: Nat) -> Nat:
    return 2 if a < noU() else 1
def flipU(u: Nat) -> Nat:
    return u // 2 * 2 + (1 - u % 2) if u // 2 < noU() else u
def cntU(z: Nat) -> Nat:
    return neU() if z == 0 else noU()
def parU(i: Nat) -> Nat:
    return 0 if i < neU() else 1
def locU(i: Nat) -> Nat:
    return i - neU() * parU(i)
def szU(a: Nat) -> Real:
    return szdU(a) if a < noU() else 0
@table(2 * neU(), 7, 3)
def cenU(u: Nat, k: Nat, c: Nat) -> Real:
    return srU(u // 2) * cs(k) if c == 0 else srU(u // 2) * sn(k) if c == 1 else sg(u % 2) * szU(u // 2)
@table(2 * neU(), 2 * neU(), 7, 7)
def pwU(u: Nat, v: Nat, k: Nat, l: Nat) -> Real:
    return fs(saU(u // 2), saU(v // 2), sum(sq(cenU(u, k, c) - cenU(v, l, c)) for c in range(3)))
@table(2 * neU(), 2 * neU(), 7, 7, 3)
def pcU(u: Nat, v: Nat, k: Nat, l: Nat, c: Nat) -> Real:
    return (saU(u // 2) * cenU(u, k, c) + saU(v // 2) * cenU(v, l, c)) / (saU(u // 2) + saU(v // 2))
@table(4, 2, neU(), neU())
def sbU(m: Nat, z: Nat, a: Nat, b: Nat) -> Real:
    return sum(sg(z * s) * sg(z * t) * sum(cs(6 * m * k + m * l) * pwU(2 * a + s, 2 * b + t, k, l) for k in range(7) for l in range(7)) for s in range(nzU(a)) for t in range(nzU(b)))
@table(4, 2, neU(), neU())
def ggU(m: Nat, z: Nat, i: Nat, j: Nat) -> Real:
    return sum(cdU(m, z, i, a) * sum(cdU(m, z, j, b) * sbU(m, z, a, b) for b in range(cntU(z))) for a in range(cntU(z)))
@table(4, 2, neU(), neU())
def gtU(m: Nat, z: Nat, i: Nat, a: Nat) -> Real:
    return (1 if i == a else 0) - sum(sum(gtU(m, z, j, b) * ggU(m, z, i, b) for b in range(cntU(z))) / sum(gtU(m, z, j, c) * sum(gtU(m, z, j, b) * ggU(m, z, c, b) for b in range(cntU(z))) for c in range(cntU(z))) * gtU(m, z, j, a) for j in range(i))
@table(4, 2, neU())
def gnU(m: Nat, z: Nat, j: Nat) -> Real:
    return sum(gtU(m, z, j, c) * sum(gtU(m, z, j, b) * ggU(m, z, c, b) for b in range(cntU(z))) for c in range(cntU(z)))
assert all(0 < gnU(m, z, j) for m in range(4) for z in range(2) for j in range(cntU(z)))
@table(7, 2, neU(), neU())
def coU(m: Nat, z: Nat, i: Nat, a: Nat) -> Real:
    return sum(gtU(ab(m), z, i, j) * cdU(ab(m), z, j, a) for j in range(cntU(z))) / sqrt(gnU(ab(m), z, i))
@table(MU)
def opU(p: Nat) -> Nat:
    return parU(oiU(p))
@table(MU, MU)
def chU(p: Nat, q: Nat) -> Nat:
    return (omU(p) + omU(q)) % 7 * 2 + (opU(p) + opU(q)) % 2
def qkU(t: Nat) -> Nat:
    return qkdU(t) if t < nqU() else t - nqU()
def ckU(t: Nat) -> Nat:
    return ckdU(t) if t < ncU() else t - ncU()
@table(nqU(), 4)
def qsU(t: Nat, j: Nat) -> Nat:
    return qkU(t) // 64 ** j % 64
@table(ncU(), 4)
def cmU(t: Nat, j: Nat) -> Nat:
    return ckU(t) // 7 ** j % 7
def qxU(t: Nat, k: Nat) -> Nat:
    return t if t < nqU() and qkdU(t) == k else nqU() + k
def cxU(t: Nat, k: Nat) -> Nat:
    return t if t < ncU() and ckdU(t) == k else ncU() + k
@table(nqU())
def qrU(t: Nat) -> Real:
    return (saU(qsU(t, 0) // 2) + saU(qsU(t, 1) // 2)) * (saU(qsU(t, 2) // 2) + saU(qsU(t, 3) // 2)) / ((saU(qsU(t, 0) // 2) + saU(qsU(t, 1) // 2)) + (saU(qsU(t, 2) // 2) + saU(qsU(t, 3) // 2)))
@table(nfU, nfU, nfU)
def p4U(i: Nat, j: Nat, k: Nat) -> Nat:
    return (parU(i) + parU(j) + parU(k)) % 2
@table(nfU, neU())
def ixU(i: Nat, a: Nat) -> Nat:
    return neU() * parU(i) + a
@table(ncU(), 4, nfU, neU())
def cfU(t: Nat, j: Nat, i: Nat, a: Nat) -> Real:
    return coU(cmU(t, j), parU(i), locU(i), a)
# ---- Upper bound: a configuration-interaction trial function
def nd() -> Nat: ...
def dt(i0: Nat, i1: Nat) -> Nat: ...
def dc(i0: Nat) -> Real: ...
def enuc() -> Real:
    return sum(0 if a == b and (a == 0 or s == t) else za(a) * za(b) / 2 / sqrt(sum(sq(nuc(a, s, c) - nuc(b, t, c)) for c in range(3))) for a in range(4) for s in range(2) for b in range(4) for t in range(2))
def kt(a: Real, b: Real, d: Real) -> Real:
    return a * b / (a + b) * (3 - 2 * (a * b / (a + b)) * d)
@table(2 * neU(), 2 * neU(), 7, 7)
def hp(u: Nat, v: Nat, k: Nat, l: Nat) -> Real:
    return pwU(u, v, k, l) * (kt(saU(u // 2), saU(v // 2), sum(sq(cenU(u, k, c) - cenU(v, l, c)) for c in range(3))) - sum(za(a) * kerU(saU(u // 2) + saU(v // 2), sum(sq(pcU(u, v, k, l, c) - nuc(a, s, c)) for c in range(3))) for a in range(4) for s in range(2)))
@table(7, 2, neU(), 7, 2, neU())
def hb(m: Nat, y: Nat, a: Nat, n: Nat, z: Nat, b: Nat) -> Real:
    return sum(sg(y * s) * sg(z * t) * sum(cs(6 * m * k + n * l) * hp(2 * a + s, 2 * b + t, k, l) for k in range(7) for l in range(7)) for s in range(nzU(a)) for t in range(nzU(b)))
@table(MU, MU)
def ho(p: Nat, q: Nat) -> Real:
    return sum(coU(omU(p), opU(p), locU(oiU(p)), a) * sum(coU(omU(q), opU(q), locU(oiU(q)), b) * hb(omU(p), opU(p), a, omU(q), opU(q), b) for b in range(cntU(opU(q)))) for a in range(cntU(opU(p))))
@table(12, 5)
def pm(t: Nat, k: Nat) -> Nat:
    return (t % 3 + (1 + t // 3 % 2) * k) % 3 if k < 3 else 3 + (k + 1 + t // 6) % 2
def df(p: Nat, q: Nat) -> Nat:
    return 0 if p == q else 1
shift = enuc() - (-2.79035)
assert all(dt(i, k) < MU for i in range(nd()) for k in range(5))
def upper() -> Real:
    @table(nqU(), 7, 7, 4)
    def d0U(t: Nat, i: Nat, j: Nat, k: Nat) -> Real:
        return (7 if k == 0 else 14) * (pwU(qsU(t, 0), qsU(t, 1), i, j) * pwU(qsU(t, 2), qsU(t, 3), k, 0) * kerU(qrU(t), sum(sq(pcU(qsU(t, 0), qsU(t, 1), i, j, c) - pcU(qsU(t, 2), qsU(t, 3), k, 0, c)) for c in range(3))))
    @table(nqU(), 4, 7, 4, 2)
    def d1U(t: Nat, a: Nat, j: Nat, k: Nat, r: Nat) -> Real:
        return sum(cs(a * i) * d0U(t, i, j, k) for i in range(7)) if r == 0 else sum(sn(a * i) * d0U(t, i, j, k) for i in range(7))
    @table(nqU(), 4, 7, 4, 2)
    def d2U(t: Nat, a: Nat, b: Nat, k: Nat, r: Nat) -> Real:
        return sum(cs(b * j) * d1U(t, a, j, k, 0) - sn(b * j) * d1U(t, a, j, k, 1) for j in range(7)) if r == 0 else sum(sn(b * j) * d1U(t, a, j, k, 0) + cs(b * j) * d1U(t, a, j, k, 1) for j in range(7))
    @table(4, 7, 7, nqU())
    def d3U(a: Nat, b: Nat, c: Nat, t: Nat) -> Real:
        return sum(cs(c * k) * d2U(t, a, b, k, 0) - sn(c * k) * d2U(t, a, b, k, 1) for k in range(4))
    def j5U(t: Nat, a: Nat, b: Nat, c: Nat) -> Real:
        return d3U(a, b, c, t) if a < 4 else d3U(ng(a), ng(b), ng(c), t)
    def j4U(u: Nat, v: Nat, w: Nat, x: Nat, a: Nat, b: Nat, c: Nat, d: Nat) -> Real:
        return j5U(qxU(qiU(tri(tri(u, v), tri(w, x))), u + 64 * (v + 64 * (w + 64 * x))), a, b, c)
    def j3U(u: Nat, v: Nat, w: Nat, x: Nat, a: Nat, b: Nat, c: Nat, d: Nat) -> Real:
        return j4U(w, x, u, v, c, d, a, b) if tri(u, v) < tri(w, x) else j4U(u, v, w, x, a, b, c, d)
    def j2U(u: Nat, v: Nat, w: Nat, x: Nat, a: Nat, b: Nat, c: Nat, d: Nat) -> Real:
        return j3U(u, v, x, w, a, b, d, c) if w < x else j3U(u, v, w, x, a, b, c, d)
    def j1U(u: Nat, v: Nat, w: Nat, x: Nat, a: Nat, b: Nat, c: Nat, d: Nat) -> Real:
        return j2U(v, u, w, x, b, a, c, d) if u < v else j2U(u, v, w, x, a, b, c, d)
    def j0U(u: Nat, v: Nat, w: Nat, x: Nat, a: Nat, b: Nat, c: Nat, d: Nat) -> Real:
        return j1U(flipU(u), flipU(v), flipU(w), flipU(x), a, b, c, d) if qiU(tri(tri(u, v), tri(w, x))) == 0 else j1U(u, v, w, x, a, b, c, d)
    def zsU(i: Nat, j: Nat, k: Nat, l: Nat, zi: Nat, zj: Nat, zk: Nat, zl: Nat, a: Nat, b: Nat, c: Nat, d: Nat) -> Real:
        return sum(sg(zi * p + zj * q + zk * r + zl * s) * j0U(2 * i + p, 2 * j + q, 2 * k + r, 2 * l + s, a, b, c, d) for p in range(nzU(i)) for q in range(nzU(j)) for r in range(nzU(k)) for s in range(nzU(l)))
    @table(ncU(), nfU, nfU, nfU, neU())
    def t0U(t: Nat, i: Nat, j: Nat, k: Nat, l: Nat) -> Real:
        return zsU(locU(i), locU(j), locU(k), l, parU(i), parU(j), parU(k), p4U(i, j, k), cmU(t, 0), cmU(t, 1), cmU(t, 2), cmU(t, 3)) if l < cntU(p4U(i, j, k)) else 0
    @table(ncU(), nfU, nfU, nfU, neU())
    def t1U(t: Nat, i: Nat, j: Nat, k: Nat, l: Nat) -> Real:
        return sum(coU(cmU(t, 3), p4U(i, j, k), l, a) * t0U(t, i, j, k, a) for a in range(cntU(p4U(i, j, k)))) if l < cntU(p4U(i, j, k)) else 0
    @table(ncU(), nfU, nfU, nfU, neU())
    def t2U(t: Nat, i: Nat, j: Nat, k: Nat, l: Nat) -> Real:
        return sum(cfU(t, 2, k, a) * t1U(t, i, j, ixU(k, a), l) for a in range(cntU(parU(k)))) if l < cntU(p4U(i, j, k)) else 0
    @table(ncU(), nfU, nfU, nfU, neU())
    def t3U(t: Nat, k: Nat, i: Nat, j: Nat, l: Nat) -> Real:
        return sum(cfU(t, 1, j, a) * t2U(t, i, ixU(j, a), k, l) for a in range(cntU(parU(j)))) if l < cntU(p4U(i, j, k)) else 0
    @table(ncU(), nfU, nfU, nfU, neU())
    def t4U(t: Nat, j: Nat, k: Nat, i: Nat, l: Nat) -> Real:
        return sum(cfU(t, 0, i, a) * t3U(t, k, ixU(i, a), j, l) for a in range(cntU(parU(i)))) if l < cntU(p4U(i, j, k)) else 0
    def e4U(i: Nat, j: Nat, k: Nat, l: Nat, a: Nat, b: Nat, c: Nat, d: Nat) -> Real:
        return t4U(cxU(cixU(a, b, c), a + 7 * (b + 7 * (c + 7 * d))), j, k, i, locU(l))
    def e3U(o: Nat, i: Nat, j: Nat, k: Nat, l: Nat, a: Nat, b: Nat, c: Nat, d: Nat) -> Real:
        return e4U(i, j, k, l, ng(a), ng(b), ng(c), ng(d)) if o // 8 == 1 else e4U(i, j, k, l, a, b, c, d)
    def e2U(o: Nat, i: Nat, j: Nat, k: Nat, l: Nat, a: Nat, b: Nat, c: Nat, d: Nat) -> Real:
        return e3U(o, k, l, i, j, c, d, a, b) if o // 4 % 2 == 1 else e3U(o, i, j, k, l, a, b, c, d)
    def e1U(o: Nat, i: Nat, j: Nat, k: Nat, l: Nat, a: Nat, b: Nat, c: Nat, d: Nat) -> Real:
        return e2U(o, i, j, l, k, a, b, d, c) if o // 2 % 2 == 1 else e2U(o, i, j, k, l, a, b, c, d)
    def e0U(o: Nat, i: Nat, j: Nat, k: Nat, l: Nat, a: Nat, b: Nat, c: Nat, d: Nat) -> Real:
        return e1U(o, j, i, k, l, b, a, c, d) if o % 2 == 1 else e1U(o, i, j, k, l, a, b, c, d)
    def twoU(p: Nat, q: Nat, r: Nat, s: Nat) -> Real:
        return e0U(copU(ng(omU(p)), omU(r), ng(omU(q))), oiU(p), oiU(r), oiU(q), oiU(s), ng(omU(p)), omU(r), ng(omU(q)), omU(s)) if chU(p, q) == chU(r, s) else 0
    @table(nd(), 12, 5)
    def dp(x: Nat, t: Nat, k: Nat) -> Nat:
        return dt(x, pm(t, k))
    def el(x: Nat, t: Nat, y: Nat, n: Nat) -> Real:
        return 0 if 2 < n else (shift if n == 0 else 0) + sum((ho(dp(x, t, i), dt(y, i)) if n == df(dp(x, t, i), dt(y, i)) else 0) + sum(twoU(dp(x, t, i), dp(x, t, j), dt(y, i), dt(y, j)) if n == df(dp(x, t, i), dt(y, i)) + df(dp(x, t, j), dt(y, j)) else 0 for j in range(i)) for i in range(5))
    @table(nd(), 5, MU)
    def miss(x: Nat, k: Nat, o: Nat) -> Nat:
        return prod(df(dp(x, t, k), o) for t in range(12))
    def hh(x: Nat, y: Nat) -> Real:
        return 0 if 2 < sum(miss(x, k, dt(y, k)) for k in range(5)) else dc(y) * sum(sg(t // 3 % 2 + t // 6) * el(x, t, y, sum(df(dp(x, t, k), dt(y, k)) for k in range(5))) for t in range(12))
    @table(nd())
    def hrow(x: Nat) -> Real:
        return dc(x) * (hh(x, x) + 2 * sum(hh(x, y) for y in range(x)))
    return sum(hrow(x) for x in range(nd()))
assert show(upper()) < 0
# ---- Orthonormal symmetry-adapted orbitals, set L
def neL() -> Nat: ...
def noL() -> Nat: ...
def saL(i0: Nat) -> Real: ...
def srL(i0: Nat) -> Real: ...
def szdL(i0: Nat) -> Real: ...
def cdL(i0: Nat, i1: Nat, i2: Nat, i3: Nat) -> Real: ...
def omL(i0: Nat) -> Nat: ...
def oiL(i0: Nat) -> Nat: ...
def nqL() -> Nat: ...
def qkdL(i0: Nat) -> Nat: ...
def qiL(i0: Nat) -> Nat: ...
def ncL() -> Nat: ...
def ckdL(i0: Nat) -> Nat: ...
def cixL(i0: Nat, i1: Nat, i2: Nat) -> Nat: ...
def copL(i0: Nat, i1: Nat, i2: Nat) -> Nat: ...
nfL = neL() + noL()
ML = 7 * nfL
assert noL() <= neL() and neL() <= 32 and all(0 < saL(a) for a in range(neL()))
assert all(omL(p) < 7 and oiL(p) < nfL and all(p == q or omL(p) != omL(q) or oiL(p) != oiL(q) for q in range(ML)) for p in range(ML))
def nzL(a: Nat) -> Nat:
    return 2 if a < noL() else 1
def flipL(u: Nat) -> Nat:
    return u // 2 * 2 + (1 - u % 2) if u // 2 < noL() else u
def cntL(z: Nat) -> Nat:
    return neL() if z == 0 else noL()
def parL(i: Nat) -> Nat:
    return 0 if i < neL() else 1
def locL(i: Nat) -> Nat:
    return i - neL() * parL(i)
def szL(a: Nat) -> Real:
    return szdL(a) if a < noL() else 0
@table(2 * neL(), 7, 3)
def cenL(u: Nat, k: Nat, c: Nat) -> Real:
    return srL(u // 2) * cs(k) if c == 0 else srL(u // 2) * sn(k) if c == 1 else sg(u % 2) * szL(u // 2)
@table(2 * neL(), 2 * neL(), 7, 7)
def pwL(u: Nat, v: Nat, k: Nat, l: Nat) -> Real:
    return fs(saL(u // 2), saL(v // 2), sum(sq(cenL(u, k, c) - cenL(v, l, c)) for c in range(3)))
@table(2 * neL(), 2 * neL(), 7, 7, 3)
def pcL(u: Nat, v: Nat, k: Nat, l: Nat, c: Nat) -> Real:
    return (saL(u // 2) * cenL(u, k, c) + saL(v // 2) * cenL(v, l, c)) / (saL(u // 2) + saL(v // 2))
@table(4, 2, neL(), neL())
def sbL(m: Nat, z: Nat, a: Nat, b: Nat) -> Real:
    return sum(sg(z * s) * sg(z * t) * sum(cs(6 * m * k + m * l) * pwL(2 * a + s, 2 * b + t, k, l) for k in range(7) for l in range(7)) for s in range(nzL(a)) for t in range(nzL(b)))
@table(4, 2, neL(), neL())
def ggL(m: Nat, z: Nat, i: Nat, j: Nat) -> Real:
    return sum(cdL(m, z, i, a) * sum(cdL(m, z, j, b) * sbL(m, z, a, b) for b in range(cntL(z))) for a in range(cntL(z)))
@table(4, 2, neL(), neL())
def gtL(m: Nat, z: Nat, i: Nat, a: Nat) -> Real:
    return (1 if i == a else 0) - sum(sum(gtL(m, z, j, b) * ggL(m, z, i, b) for b in range(cntL(z))) / sum(gtL(m, z, j, c) * sum(gtL(m, z, j, b) * ggL(m, z, c, b) for b in range(cntL(z))) for c in range(cntL(z))) * gtL(m, z, j, a) for j in range(i))
@table(4, 2, neL())
def gnL(m: Nat, z: Nat, j: Nat) -> Real:
    return sum(gtL(m, z, j, c) * sum(gtL(m, z, j, b) * ggL(m, z, c, b) for b in range(cntL(z))) for c in range(cntL(z)))
assert all(0 < gnL(m, z, j) for m in range(4) for z in range(2) for j in range(cntL(z)))
@table(7, 2, neL(), neL())
def coL(m: Nat, z: Nat, i: Nat, a: Nat) -> Real:
    return sum(gtL(ab(m), z, i, j) * cdL(ab(m), z, j, a) for j in range(cntL(z))) / sqrt(gnL(ab(m), z, i))
@table(ML)
def opL(p: Nat) -> Nat:
    return parL(oiL(p))
@table(ML, ML)
def chL(p: Nat, q: Nat) -> Nat:
    return (omL(p) + omL(q)) % 7 * 2 + (opL(p) + opL(q)) % 2
def qkL(t: Nat) -> Nat:
    return qkdL(t) if t < nqL() else t - nqL()
def ckL(t: Nat) -> Nat:
    return ckdL(t) if t < ncL() else t - ncL()
@table(nqL(), 4)
def qsL(t: Nat, j: Nat) -> Nat:
    return qkL(t) // 64 ** j % 64
@table(ncL(), 4)
def cmL(t: Nat, j: Nat) -> Nat:
    return ckL(t) // 7 ** j % 7
def qxL(t: Nat, k: Nat) -> Nat:
    return t if t < nqL() and qkdL(t) == k else nqL() + k
def cxL(t: Nat, k: Nat) -> Nat:
    return t if t < ncL() and ckdL(t) == k else ncL() + k
@table(nqL())
def qrL(t: Nat) -> Real:
    return (saL(qsL(t, 0) // 2) + saL(qsL(t, 1) // 2)) * (saL(qsL(t, 2) // 2) + saL(qsL(t, 3) // 2)) / ((saL(qsL(t, 0) // 2) + saL(qsL(t, 1) // 2)) + (saL(qsL(t, 2) // 2) + saL(qsL(t, 3) // 2)))
@table(nfL, nfL, nfL)
def p4L(i: Nat, j: Nat, k: Nat) -> Nat:
    return (parL(i) + parL(j) + parL(k)) % 2
@table(nfL, neL())
def ixL(i: Nat, a: Nat) -> Nat:
    return neL() * parL(i) + a
@table(ncL(), 4, nfL, neL())
def cfL(t: Nat, j: Nat, i: Nat, a: Nat) -> Real:
    return coL(cmL(t, j), parL(i), locL(i), a)
# ---- One-electron inequality  h - eps >= sum A(p, q) |p><q|
def eps() -> Real: ...
def eta() -> Real: ...
def cc() -> Real: ...
def kap() -> Real: ...
def r0() -> Real: ...
def nn() -> Nat: ...
def nw() -> Nat: ...
def nm() -> Nat: ...
def an(i0: Nat) -> Real: ...
def cn(i0: Nat) -> Real: ...
def md(i0: Nat, i1: Nat) -> Real: ...
def wc(i0: Nat) -> Real: ...
def nr() -> Nat: ...
def rr(i0: Nat) -> Real: ...
def gridn(i0: Nat) -> Nat: ...
def grid(i0: Nat, i1: Nat) -> Real: ...
def ad(i0: Nat, i1: Nat) -> Real: ...
def sk(i0: Nat) -> Nat: ...
def sN(i0: Nat) -> Nat: ...
def fr(i0: Nat, i1: Nat) -> Nat: ...
def tr(i0: Nat, i1: Nat) -> Nat: ...
def nl(i0: Nat, i1: Nat) -> Nat: ...
def xdb(i0: Nat, i1: Nat, i2: Nat, i3: Nat) -> Nat: ...
def xd(i0: Nat, i1: Nat, i2: Nat) -> Real:  # a signed integer, stored as four bytes
    return real(sum(256 ** w * xdb(w, i0, i1, i2) for w in range(4))) - 2155905152
def xrs(i0: Nat, i1: Nat) -> Real: ...
def xcs(i0: Nat, i1: Nat) -> Real: ...
def gdb(i0: Nat, i1: Nat, i2: Nat, i3: Nat) -> Nat: ...
def gd(i0: Nat, i1: Nat, i2: Nat) -> Real:  # a signed integer, stored as four bytes
    return real(sum(256 ** w * gdb(w, i0, i1, i2) for w in range(4))) - 2155905152
def tzd(i0: Nat, i1: Nat, i2: Nat) -> Real: ...
nP = 4 * neL()
nN = 4 * nn()
nG = nN + nw()
K0 = nP + nG
@table(ML, ML)
def A(p: Nat, q: Nat) -> Real:
    return ad(p, q) if opL(p) == opL(q) else 0
@table(nm())
def al(i: Nat) -> Real:
    return saL(i // 4) if i < nP else an((i - nP) // 4) if i < nP + nN else md(i, 0)
@table(nm(), 3)
def mc(i: Nat, c: Nat) -> Real:
    return cenL(2 * (i // 4), i % 4, c) if i < nP else nuc((i - nP) % 4, 0, c) if i < nP + nN else md(i, c + 1)
@table(nG)
def gc(j: Nat) -> Real:
    return cn(j // 4) * za(j % 4) / 2 if j < nN else wc(j - nN)
assert 0 < eta() and 0 < cc() and 0 < kap() and 0 < r0() and K0 <= nm() and all(0 < al(i) for i in range(nm())) and all(0 <= gc(j) for j in range(nG))
assert all(0 < an(j) and 0 <= cn(j) for j in range(nn())) and (1 + cc()) * rr(0) <= kap() and r0() <= rr(nr())
assert all(0 < rr(i) and (1 + cc()) / rr(i) <= kap() / sq(rr(i + 1)) + sum(cn(j) * an(j) * exp(-an(j) * sq(rr(i + 1))) for j in range(nn())) + (1 + cc()) / r0() for i in range(nr()))
gmax = gridn(0) + 1
def im(d: Nat) -> Nat:
    return 1 if d == 0 else 2
def gup(a: Real, c: Real, d: Nat, v: Nat) -> Real:
    return exp(a * (sq(max(grid(d, v + 1) - grid(d, v), grid(d, v) - grid(d, v - 1))) / 4 - sq(grid(d, v) - c)))
def gtan(a: Real, c: Real, d: Nat, v: Nat, e: Nat) -> Real:
    return exp(-a * sq((grid(d, v) + grid(d, v + 1)) / 2 - c)) * (1 - a * (sq(grid(d, v + e) - c) - sq((grid(d, v) + grid(d, v + 1)) / 2 - c)))
def glo(a: Real, c: Real, d: Nat, v: Nat, e: Nat) -> Real:
    return gtan(a, c, d, v, e) if 0 < gtan(a, c, d, v, 0) and 0 < gtan(a, c, d, v, 1) else 0
@table(3, gmax, nG)
def vu(d: Nat, v: Nat, j: Nat) -> Real:
    return sum(gup(min(al(nP + j), 25), sg(t) * mc(nP + j, d), d, v) for t in range(im(d)))
@table(3, gmax, nG)
def vl(d: Nat, v: Nat, j: Nat) -> Real:
    return sum(min(glo(al(nP + j), sg(t) * mc(nP + j, d), d, v, 0), glo(al(nP + j), sg(t) * mc(nP + j, d), d, v - 1, min(v, 1))) for t in range(im(d)))
@table(3, gmax, 4, 2)
def vd(d: Nat, v: Nat, a: Nat, s: Nat) -> Real:
    return sq(max(0, max(grid(d, v - 1) - nuc(a, s, d), nuc(a, s, d) - grid(d, v + 1))))
def vbad(x: Nat, y: Nat) -> Nat:
    @table(nG)
    def u(j: Nat) -> Real:
        return gc(j) * vu(0, x, j) * vu(1, y, j)
    @table(nw())
    def l(j: Nat) -> Real:
        return gc(nN + j) * al(nP + (nN + j)) * vl(0, x, nN + j) * vl(1, y, nN + j)
    return sum(0 if sum(u(j) * vu(2, z, j) for j in range(nG)) <= 1 - 56 * kap() and sum(za(a) * ((1 + cc()) / max(sqrt(vd(0, x, a, s) + vd(1, y, a, s) + vd(2, z, a, s)), r0())) for a in range(4) for s in range(2)) + (eps() + eta()) <= sum(l(j) * vl(2, z, nN + j) for j in range(nw())) else 1 for z in range(gridn(2) + 1))
assert all(grid(d, 0) <= (-13 if d == 0 else 0) and 13 <= grid(d, gridn(d)) and all(grid(d, v) <= grid(d, v + 1) for v in range(gridn(d) + 1)) for d in range(3))
assert all(vbad(x, y) == 0 for x in range(gridn(0) + 1) for y in range(gridn(1) + 1))
assert 7 * ((1 + cc()) / 10) + (eps() + eta()) <= 0 and all(all(abs(mc(nP + j, d)) <= 13 for j in range(nG)) and sum(4 * gc(j) * exp(-al(nP + j) * sq(13 - abs(mc(nP + j, d)))) for j in range(nG)) <= 1 - 56 * kap() for d in range(3))
@table(nm(), 2, 2, 3)
def ic(i: Nat, t: Nat, z: Nat, c: Nat) -> Real:
    return mc(i, 0) if c == 0 else sg(t) * mc(i, 1) if c == 1 else sg(z) * mc(i, 2)
def dd(i: Nat, t: Nat, j: Nat, u: Nat, z: Nat) -> Real:
    return sum(sq(ic(i, t, 0, c) - ic(j, u, z, c)) for c in range(3))
def pd(i: Nat, t: Nat, j: Nat, u: Nat, z: Nat, a: Nat, s: Nat) -> Real:
    return sum(sq((al(i) * ic(i, t, 0, c) + al(j) * ic(j, u, z, c)) / (al(i) + al(j)) - nuc(a, s, c)) for c in range(3))
@table(nm(), 2)
def zz(j: Nat, z: Nat) -> Nat:
    return 0 if mc(j, 2) == 0 else z
@table(nm(), 2, nm(), 2, 2)
def rawS(i: Nat, t: Nat, j: Nat, u: Nat, z: Nat) -> Real:
    return fs(al(i), al(j), dd(i, t, j, u, z))
@table(4, nm(), 2, nm(), 2, 2)
def rawR(a: Nat, i: Nat, t: Nat, j: Nat, u: Nat, z: Nat) -> Real:
    return rawS(i, t, j, u, z) * kerL(al(i) + al(j), pd(i, t, j, u, z, a, 0)) if j <= i and zz(j, z) == z else 0
@table(nm(), nm(), 2, 2)
def rawV(i: Nat, j: Nat, u: Nat, z: Nat) -> Real:
    return rawS(i, 0, j, u, z) * sum(za(a) * kerU(al(i) + al(j), pd(i, 0, j, u, z, a, s)) for a in range(4) for s in range(2)) if j <= i and zz(j, z) == z else 0
def kd(a: Real, b: Real, d: Real) -> Real:
    return sq(a * b / (a + b)) * (sq(5 - 2 * (a * b / (a + b)) * d) - 10)
@table(4, nm(), nm())
def mS(s: Nat, i: Nat, j: Nat) -> Real:
    return 4 * sum(sg(s % 2 * u) * sg(s // 2 * z) * rawS(i, 0, j, u, z) for u in range(2) for z in range(2))
@table(4, nm(), nm())
def mT(s: Nat, i: Nat, j: Nat) -> Real:
    return 4 * sum(sg(s % 2 * u) * sg(s // 2 * z) * (rawS(i, 0, j, u, z) * kt(al(i), al(j), dd(i, 0, j, u, z))) for u in range(2) for z in range(2))
def mD(s: Nat, i: Nat, j: Nat) -> Real:
    return 4 * sum(sg(s % 2 * u) * sg(s // 2 * z) * (rawS(i, 0, j, u, z) * kd(al(i), al(j), dd(i, 0, j, u, z))) for u in range(2) for z in range(2))
def mV0(s: Nat, i: Nat, j: Nat) -> Real:
    return 4 * sum(sg(s % 2 * u) * sg(s // 2 * z) * rawV(i, j, u, zz(j, z)) for u in range(2) for z in range(2))
def mV(s: Nat, i: Nat, j: Nat) -> Real:
    return mV0(s, i, j) if j <= i else mV0(s, j, i)
def mR0(s: Nat, a: Nat, i: Nat, t: Nat, j: Nat, u: Nat) -> Real:
    return 2 * sum(sg(s // 2 * z) * rawR(a, i, t, j, u, zz(j, z)) for z in range(2))
def mR(s: Nat, a: Nat, i: Nat, t: Nat, j: Nat, u: Nat) -> Real:
    return mR0(s, a, i, t, j, u) if j <= i else mR0(s, a, j, u, i, t)
Kx = sk(0)
Nx = sN(0)
assert all(all(tr(s, i) < nm() for i in range(sN(s))) and all(fr(s, k) < K0 and nl(s, k) <= sN(s) for k in range(sk(s))) and all(sum(1 if fr(s, k) == j else 0 for k in range(sk(s))) == 1 or (s % 2 == 1 and mc(j, 1) == 0) or (s // 2 == 1 and mc(j, 2) == 0) for j in range(K0)) for s in range(4))
def mm0(s: Nat, w: Nat, i: Nat, j: Nat) -> Real:
    return mT(s, i, j) - eps() * (1 + 2 / cc()) * mS(s, i, j) - (1 + 1 / cc()) * mV(s, i, j) - mD(s, i, j) / eta() if w == 0 else 2 / eta() * mT(s, i, j) + 2 / cc() * mS(s, i, j) if w == 1 else -mS(s, i, j) / eta()
@table(4, 3, Nx, Nx)
def mm(s: Nat, w: Nat, i: Nat, j: Nat) -> Real:
    return mm0(s, w, tr(s, i), tr(s, j)) if i <= j and j < sN(s) else 0
@table(4, 4, 2 * Nx, 2 * Nx)
def mu(s: Nat, a: Nat, i: Nat, j: Nat) -> Real:
    return mR(s, a, tr(s, i // 2), i % 2, tr(s, j // 2), j % 2) if i <= j and j < 2 * sN(s) else 0
def xx(s: Nat, k: Nat, i: Nat) -> Real:
    return xd(s, k, i) * xrs(s, i) * xcs(s, k)
@table(4, Kx, 4, 2 * Nx)
def xu(s: Nat, k: Nat, a: Nat, i: Nat) -> Real:
    return xx(s, k, i // 2 * 9 + 1 + 2 * a + i % 2)
@table(4, Kx, 2, Nx)
def xv(s: Nat, k: Nat, w: Nat, i: Nat) -> Real:
    return xx(s, k, 9 * i) if w == 0 else eps() * xx(s, k, 9 * i) + sum(za(a) * (xu(s, k, a, 2 * i) + sg(s % 2) * xu(s, k, a, 2 * i + 1)) for a in range(4))
@table(4, Kx, Kx)
def xg(s: Nat, k: Nat, j: Nat) -> Real:
    return gd(s, k, j) * xrs(s, 9 * Nx + j) * xcs(s, k)
def upm(s: Nat, k: Nat, w: Nat, v: Nat, i: Nat) -> Real:
    return mm(s, w, i, i) * xv(s, k, v, i) / 2 + sum(mm(s, w, i, i + 1 + d) * xv(s, k, v, i + 1 + d) for d in range(nl(s, k) - (i + 1)))
@table(4, Kx, Nx)
def h1(s: Nat, k: Nat, i: Nat) -> Real:
    return 2 * upm(s, k, 0, 0, i) + upm(s, k, 1, 1, i) if i < nl(s, k) else 0
@table(4, Kx, Nx)
def h2(s: Nat, k: Nat, i: Nat) -> Real:
    return upm(s, k, 1, 0, i) + 2 * upm(s, k, 2, 1, i) if i < nl(s, k) else 0
@table(4, 4, Kx, 2 * Nx)
def hu(s: Nat, a: Nat, k: Nat, i: Nat) -> Real:
    return mu(s, a, i, i) * xu(s, k, a, i) / 2 + sum(mu(s, a, i, i + 1 + d) * xu(s, k, a, i + 1 + d) for d in range(2 * nl(s, k) - (i + 1))) if i < 2 * nl(s, k) else 0
@table(4, Kx, Kx)
def ss(s: Nat, k: Nat, j: Nat) -> Real:
    return sum(xv(s, k, 0, i) * mS(s, fr(s, j), tr(s, i)) for i in range(nl(s, k))) if j < sk(s) else 0
@table(4, Kx, Kx)
def h3(s: Nat, k: Nat, j: Nat) -> Real:
    return -2 * ss(s, k, j) + (2 * sum(xv(s, k, 0, i) * mT(s, fr(s, j), tr(s, i)) for i in range(nl(s, k))) - 2 * sum(xv(s, k, 1, i) * mS(s, fr(s, j), tr(s, i)) for i in range(nl(s, k))) - sum(xg(s, k, i) * mS(s, fr(s, j), fr(s, i)) for i in range(sk(s)))) / eta() if j < sk(s) and k < sk(s) else 0
@table(4, Kx, Kx)
def qq(s: Nat, k: Nat, l: Nat) -> Real:
    return sum(xv(s, l, 0, i) * h1(s, k, i) + xv(s, l, 1, i) * h2(s, k, i) for i in range(min(nl(s, l), nl(s, k)))) - 4 / cc() * sum(za(a) * sum(xu(s, l, a, i) * hu(s, a, k, i) for i in range(min(2 * nl(s, l), 2 * nl(s, k)))) for a in range(4)) + sum(xg(s, l, j) * h3(s, k, j) for j in range(sk(s))) if l < sk(s) and k < sk(s) else 0
@table(4, Kx, Kx)
def ee(s: Nat, k: Nat, j: Nat) -> Real:
    return tzd(s, k, j) - ss(s, k, j)
@table(K0)
def fc(j: Nat) -> Real:
    return 0 if j < nP else gc(j - nP) * (al(j) / sqrt(ppi / al(j)) ** 3) / 4
@table(4, ML, K0)
def cz(s: Nat, p: Nat, j: Nat) -> Real:
    return coL(omL(p), opL(p), locL(oiL(p)), j // 4) * (nzL(j // 4) / 2) * (za(j % 4) * (cs(omL(p) * (j % 4)) if s % 2 == 0 else sn(omL(p) * (j % 4)))) if s // 2 == opL(p) and j < 4 * cntL(opL(p)) else 0
@table(4, Kx, ML)
def cq(s: Nat, k: Nat, p: Nat) -> Real:
    return sum(cz(s, p, fr(s, j)) * tzd(s, k, j) for j in range(sk(s)))
@table(4, Kx, ML)
def az(s: Nat, k: Nat, p: Nat) -> Real:
    return sum(A(p, q) * cq(s, k, q) for q in range(ML))
assert all(psd(sk(s), lambda a, b: sum(tzd(s, a, j) * tzd(s, b, j) for j in range(sk(s))) - (0.00000000000001 if a == b else 0)) for s in range(4))
assert all(psd(sk(s), lambda a, b: qq(s, a, b) + sum(2 * xg(s, a, j) * tzd(s, b, j) for j in range(sk(s))) - sum(fc(fr(s, j)) * ee(s, a, j) * ee(s, b, j) for j in range(sk(s))) - sum(cq(s, a, p) * az(s, b, p) for p in range(ML))) for s in range(4))
@table(nqL(), 7, 7, 4)
def d0L(t: Nat, i: Nat, j: Nat, k: Nat) -> Real:
    return (7 if k == 0 else 14) * (pwL(qsL(t, 0), qsL(t, 1), i, j) * pwL(qsL(t, 2), qsL(t, 3), k, 0) * kerL(qrL(t), sum(sq(pcL(qsL(t, 0), qsL(t, 1), i, j, c) - pcL(qsL(t, 2), qsL(t, 3), k, 0, c)) for c in range(3))))
@table(nqL(), 4, 7, 4, 2)
def d1L(t: Nat, a: Nat, j: Nat, k: Nat, r: Nat) -> Real:
    return sum(cs(a * i) * d0L(t, i, j, k) for i in range(7)) if r == 0 else sum(sn(a * i) * d0L(t, i, j, k) for i in range(7))
@table(nqL(), 4, 7, 4, 2)
def d2L(t: Nat, a: Nat, b: Nat, k: Nat, r: Nat) -> Real:
    return sum(cs(b * j) * d1L(t, a, j, k, 0) - sn(b * j) * d1L(t, a, j, k, 1) for j in range(7)) if r == 0 else sum(sn(b * j) * d1L(t, a, j, k, 0) + cs(b * j) * d1L(t, a, j, k, 1) for j in range(7))
@table(4, 7, 7, nqL())
def d3L(a: Nat, b: Nat, c: Nat, t: Nat) -> Real:
    return sum(cs(c * k) * d2L(t, a, b, k, 0) - sn(c * k) * d2L(t, a, b, k, 1) for k in range(4))
def j5L(t: Nat, a: Nat, b: Nat, c: Nat) -> Real:
    return d3L(a, b, c, t) if a < 4 else d3L(ng(a), ng(b), ng(c), t)
def j4L(u: Nat, v: Nat, w: Nat, x: Nat, a: Nat, b: Nat, c: Nat, d: Nat) -> Real:
    return j5L(qxL(qiL(tri(tri(u, v), tri(w, x))), u + 64 * (v + 64 * (w + 64 * x))), a, b, c)
def j3L(u: Nat, v: Nat, w: Nat, x: Nat, a: Nat, b: Nat, c: Nat, d: Nat) -> Real:
    return j4L(w, x, u, v, c, d, a, b) if tri(u, v) < tri(w, x) else j4L(u, v, w, x, a, b, c, d)
def j2L(u: Nat, v: Nat, w: Nat, x: Nat, a: Nat, b: Nat, c: Nat, d: Nat) -> Real:
    return j3L(u, v, x, w, a, b, d, c) if w < x else j3L(u, v, w, x, a, b, c, d)
def j1L(u: Nat, v: Nat, w: Nat, x: Nat, a: Nat, b: Nat, c: Nat, d: Nat) -> Real:
    return j2L(v, u, w, x, b, a, c, d) if u < v else j2L(u, v, w, x, a, b, c, d)
def j0L(u: Nat, v: Nat, w: Nat, x: Nat, a: Nat, b: Nat, c: Nat, d: Nat) -> Real:
    return j1L(flipL(u), flipL(v), flipL(w), flipL(x), a, b, c, d) if qiL(tri(tri(u, v), tri(w, x))) == 0 else j1L(u, v, w, x, a, b, c, d)
def zsL(i: Nat, j: Nat, k: Nat, l: Nat, zi: Nat, zj: Nat, zk: Nat, zl: Nat, a: Nat, b: Nat, c: Nat, d: Nat) -> Real:
    return sum(sg(zi * p + zj * q + zk * r + zl * s) * j0L(2 * i + p, 2 * j + q, 2 * k + r, 2 * l + s, a, b, c, d) for p in range(nzL(i)) for q in range(nzL(j)) for r in range(nzL(k)) for s in range(nzL(l)))
@table(ncL(), nfL, nfL, nfL, neL())
def t0L(t: Nat, i: Nat, j: Nat, k: Nat, l: Nat) -> Real:
    return zsL(locL(i), locL(j), locL(k), l, parL(i), parL(j), parL(k), p4L(i, j, k), cmL(t, 0), cmL(t, 1), cmL(t, 2), cmL(t, 3)) if l < cntL(p4L(i, j, k)) else 0
@table(ncL(), nfL, nfL, nfL, neL())
def t1L(t: Nat, i: Nat, j: Nat, k: Nat, l: Nat) -> Real:
    return sum(coL(cmL(t, 3), p4L(i, j, k), l, a) * t0L(t, i, j, k, a) for a in range(cntL(p4L(i, j, k)))) if l < cntL(p4L(i, j, k)) else 0
@table(ncL(), nfL, nfL, nfL, neL())
def t2L(t: Nat, i: Nat, j: Nat, k: Nat, l: Nat) -> Real:
    return sum(cfL(t, 2, k, a) * t1L(t, i, j, ixL(k, a), l) for a in range(cntL(parL(k)))) if l < cntL(p4L(i, j, k)) else 0
@table(ncL(), nfL, nfL, nfL, neL())
def t3L(t: Nat, k: Nat, i: Nat, j: Nat, l: Nat) -> Real:
    return sum(cfL(t, 1, j, a) * t2L(t, i, ixL(j, a), k, l) for a in range(cntL(parL(j)))) if l < cntL(p4L(i, j, k)) else 0
@table(ncL(), nfL, nfL, nfL, neL())
def t4L(t: Nat, j: Nat, k: Nat, i: Nat, l: Nat) -> Real:
    return sum(cfL(t, 0, i, a) * t3L(t, k, ixL(i, a), j, l) for a in range(cntL(parL(i)))) if l < cntL(p4L(i, j, k)) else 0
def e4L(i: Nat, j: Nat, k: Nat, l: Nat, a: Nat, b: Nat, c: Nat, d: Nat) -> Real:
    return t4L(cxL(cixL(a, b, c), a + 7 * (b + 7 * (c + 7 * d))), j, k, i, locL(l))
def e3L(o: Nat, i: Nat, j: Nat, k: Nat, l: Nat, a: Nat, b: Nat, c: Nat, d: Nat) -> Real:
    return e4L(i, j, k, l, ng(a), ng(b), ng(c), ng(d)) if o // 8 == 1 else e4L(i, j, k, l, a, b, c, d)
def e2L(o: Nat, i: Nat, j: Nat, k: Nat, l: Nat, a: Nat, b: Nat, c: Nat, d: Nat) -> Real:
    return e3L(o, k, l, i, j, c, d, a, b) if o // 4 % 2 == 1 else e3L(o, i, j, k, l, a, b, c, d)
def e1L(o: Nat, i: Nat, j: Nat, k: Nat, l: Nat, a: Nat, b: Nat, c: Nat, d: Nat) -> Real:
    return e2L(o, i, j, l, k, a, b, d, c) if o // 2 % 2 == 1 else e2L(o, i, j, k, l, a, b, c, d)
def e0L(o: Nat, i: Nat, j: Nat, k: Nat, l: Nat, a: Nat, b: Nat, c: Nat, d: Nat) -> Real:
    return e1L(o, j, i, k, l, b, a, c, d) if o % 2 == 1 else e1L(o, i, j, k, l, a, b, c, d)
def twoL(p: Nat, q: Nat, r: Nat, s: Nat) -> Real:
    return e0L(copL(ng(omL(p)), omL(r), ng(omL(q))), oiL(p), oiL(r), oiL(q), oiL(s), ng(omL(p)), omL(r), ng(omL(q)), omL(s)) if chL(p, q) == chL(r, s) else 0
# ---- Many-electron certificate: sums of squares, and the two-electron inequality
def M2() -> Nat: ...
def bar(i0: Nat) -> Nat: ...
def gsz(i0: Nat) -> Nat: ...
def grk(i0: Nat) -> Nat: ...
def gof(i0: Nat) -> Nat: ...
def gfd(i0: Nat) -> Real: ...
def grs(i0: Nat, i1: Nat) -> Real: ...
def gcs(i0: Nat, i1: Nat) -> Real: ...
def gsT() -> Nat: ...
def gsG() -> Nat: ...
def gkx() -> Nat: ...
def tcd(i0: Nat, i1: Nat, i2: Nat) -> Nat: ...
def tld(i0: Nat, i1: Nat) -> Nat: ...
def c2(i0: Nat, i1: Nat, i2: Nat) -> Nat: ...
def c1(i0: Nat, i1: Nat) -> Nat: ...
def c0() -> Nat: ...
def yd(i0: Nat, i1: Nat) -> Real: ...
def nu() -> Real: ...
def bn(i0: Nat) -> Nat: ...
def bnx() -> Nat: ...
def bP(i0: Nat, i1: Nat) -> Nat: ...
def bQ(i0: Nat, i1: Nat) -> Nat: ...
def lk(i0: Nat) -> Nat: ...
def lkx() -> Nat: ...
def cl(i0: Nat, i1: Nat) -> Nat: ...
def rl(i0: Nat, i1: Nat) -> Nat: ...
def lof(i0: Nat, i1: Nat) -> Nat: ...
def ldb(i0: Nat, i1: Nat) -> Nat: ...
def ld(i0: Nat) -> Real:  # a signed integer, stored as four bytes
    return real(sum(256 ** w * ldb(w, i0) for w in range(4))) - 2155905152
def lsc(i0: Nat, i1: Nat) -> Real: ...
def lu(i0: Nat, i1: Nat) -> Real: ...
assert M2() <= ML and 0 <= nu() and all(bar(p) < ML and omL(bar(p)) == ng(omL(p)) and oiL(bar(p)) == oiL(p) and (p < M2() or M2() <= bar(p)) for p in range(ML))
def gf(b: Nat, i: Nat, k: Nat) -> Real:
    return gfd(gof(b) + k * gsz(b) + i) * grs(b, i) * gcs(b, k) if i < gsz(b) and k < grk(b) else 0
@table(8, gsT(), gkx())
def gfT(b: Nat, i: Nat, k: Nat) -> Real:
    return gf(b, i, k)
@table(24, gsG(), gkx())
def gfG(b: Nat, i: Nat, k: Nat) -> Real:
    return gf(b + 8, i, k)
@table(8, gsT(), gsT())
def grT(b: Nat, i: Nat, j: Nat) -> Real:
    return sum(gfT(b, i, k) * gfT(b, j, k) for k in range(grk(b))) if j <= i and i < gsz(b) else 0
@table(24, gsG(), gsG())
def grG(b: Nat, i: Nat, j: Nat) -> Real:
    return sum(gfG(b, i, k) * gfG(b, j, k) for k in range(grk(b + 8))) if j <= i and i < gsz(b + 8) else 0
def gr(b: Nat, i: Nat, j: Nat) -> Real:
    return grT(b, i, j) if b < 8 else grG(b - 8, i, j)
def ok(u: Nat, v: Nat) -> Nat:
    return 1 if u // 4096 == v // 4096 and u // 4096 < 40 else 0
def X(u: Nat, v: Nat) -> Real:
    return 0 if ok(u, v) == 0 else gr(u // 4096, max(u % 4096, v % 4096), min(u % 4096, v % 4096))
@table(M2(), M2())
def tl(p: Nat, q: Nat) -> Nat:
    return min(tld(p, q), M2())
@table(M2(), M2(), M2())
def tc(p: Nat, q: Nat, r: Nat) -> Nat:
    return tcd(p, q, r) if p < tl(q, r) and q < tl(p, r) and r < tl(p, q) else 163840
def ml(p: Nat, q: Nat, r: Nat, s: Nat) -> Nat:
    return min(tl(p, q), tl(r, s))
def YQ(w: Nat, a: Nat, b: Nat, c: Nat, d: Nat) -> Real:
    return X(c2(w, a, b), c2(w, c, d))
def q0(w: Nat) -> Real:
    return 4 * sum(YQ(w, a, b, a, b) for a in range(M2()) for b in range(M2())) - 2 * sum(YQ(w, a, b, b, a) for a in range(M2()) for b in range(M2()))
def q1(w: Nat, a: Nat, b: Nat) -> Real:
    return sum(YQ(w, x, b, a, x) for x in range(M2())) + sum(YQ(w, b, x, x, a) for x in range(M2())) - 2 * sum(YQ(w, x, b, x, a) for x in range(M2())) - 2 * sum(YQ(w, b, x, a, x) for x in range(M2()))
z0 = 2 * sum(X(c1(1, x), c1(1, x)) for x in range(M2())) + X(c0(), c0()) + q0(2)
def z1(a: Nat, b: Nat) -> Real:
    return 2 * sum(X(tc(b, x, y), tc(a, x, y)) for x in range(M2()) for y in range(ml(b, x, a, x))) - sum(X(tc(b, x, y), tc(a, y, x)) for x in range(M2()) for y in range(ml(b, x, a, x))) + X(c1(0, a), c1(0, b)) - X(c1(1, b), c1(1, a)) + 4 * sum(X(tc(a, b, x), c1(1, x)) for x in range(M2())) - 2 * sum(X(tc(a, x, b), c1(1, x)) for x in range(M2())) + (sum(X(c2(0, x, a), c2(0, x, b)) for x in range(M2())) + 2 * X(c2(0, a, b), c0())) + 3 * sum(X(c2(1, x, a), c2(1, x, b)) for x in range(M2())) + q1(2, a, b)
def z2(a: Nat, b: Nat, c: Nat, d: Nat) -> Real:
    return sum(X(tc(x, b, a), tc(x, d, c)) for x in range(ml(b, a, d, c))) + 2 * sum(X(tc(d, b, x), tc(a, c, x)) for x in range(ml(d, b, a, c))) - sum(X(tc(d, x, b), tc(a, c, x)) for x in range(ml(d, b, a, c))) - sum(X(tc(d, b, x), tc(a, x, c)) for x in range(ml(d, b, a, c))) - sum(X(tc(c, x, b), tc(a, x, d)) for x in range(ml(c, b, a, d))) + 2 * (X(tc(d, b, a), c1(0, c)) - X(tc(a, c, d), c1(1, b))) + X(c2(0, c, a), c2(0, b, d)) + (-X(c2(1, c, a), c2(1, b, d)) - 2 * X(c2(1, d, a), c2(1, b, c))) + YQ(2, c, d, a, b)
def act(a: Nat, b: Nat, c: Nat, d: Nat) -> Nat:
    return ml(b, a, d, c) + ml(d, b, a, c) + ml(c, b, a, d) + ok(tc(d, b, a), c1(0, c)) + ok(tc(a, c, d), c1(1, b)) + ok(c2(0, c, a), c2(0, b, d)) + ok(c2(1, c, a), c2(1, b, d)) + ok(c2(1, d, a), c2(1, b, c)) + ok(c2(2, c, d), c2(2, a, b))
def chg(u: Nat, m: Nat, z: Nat) -> Nat:
    return 1 if 40 <= u // 4096 or u // 4096 % 8 == m % 7 * 2 + z % 2 else 0
assert all(chg(c1(0, p), omL(p), opL(p)) == 1 and chg(c1(1, p), omL(p), opL(p)) == 1 and all(chg(c2(0, p, q), 6 * omL(p) + omL(q), opL(p) + opL(q)) == 1 and chg(c2(1, p, q), 6 * omL(p) + omL(q), opL(p) + opL(q)) == 1 and chg(c2(2, p, q), omL(p) + omL(q), opL(p) + opL(q)) == 1 and all(chg(tc(p, q, r), 6 * omL(p) + omL(q) + omL(r), opL(p) + opL(q) + opL(r)) == 1 for r in range(M2())) for q in range(M2())) for p in range(M2()))
# An operator on the first na orbitals, nonnegative on their states with at most five electrons
def na() -> Nat: ...
def u0() -> Real: ...
def u1d(i0: Nat, i1: Nat) -> Real: ...
def u2d(i0: Nat, i1: Nat, i2: Nat, i3: Nat) -> Real: ...
def fn(i0: Nat) -> Nat: ...
def fl(i0: Nat, i1: Nat) -> Nat: ...
def u1(p: Nat, q: Nat) -> Real:
    return u1d(p, q) if omL(p) == omL(q) and opL(p) == opL(q) else 0
def u2(p: Nat, q: Nat, r: Nat, s: Nat) -> Real:
    return u2d(p, q, r, s) if chL(p, q) == chL(r, s) else 0
nb = 2 * na()
@table(nb)
def p2(x: Nat) -> Nat:
    return 2 ** x
def bit(S: Nat, x: Nat) -> Nat:
    return S // p2(x) % 2
def pop(S: Nat, x: Nat) -> Nat:
    return sum(bit(S, y) for y in range(x))
def dif(S: Nat, T: Nat) -> Nat:
    return sum(0 if bit(S, x) == 0 else 1 - bit(T, x) for x in range(nb))
def fblk(S: Nat) -> Nat:
    return (pop(S, nb) * 6 + sum(bit(S, x) * (x % 2) for x in range(nb))) * 14 + sum(bit(S, x) * omL(x // 2) for x in range(nb)) % 7 * 2 + sum(bit(S, x) * opL(x // 2) for x in range(nb)) % 2
def fcount(b: Nat, S: Nat) -> Nat:
    return sum(1 if fl(b, i) == S else 0 for i in range(fn(b)))
def f2(p: Nat, q: Nat, S: Nat, T: Nat) -> Real:
    return 0 if 1 < dif(S, T) else sum(0 if bit(S, x) == 0 else sum(sg(pop(S, x)) * sg(pop(T, y)) * u2(p, x // 2, q, y // 2) if S - p2(x) == T - p2(y) and x % 2 == y % 2 and bit(T, y) != 0 else 0 for y in range(nb)) for x in range(nb))
def f1(S: Nat, T: Nat) -> Real:
    return 0 if 2 < dif(S, T) else sum(0 if bit(S, x) == 0 else sum(sg(pop(S, x)) * sg(pop(T, y)) * ((u1(x // 2, y // 2) if S - p2(x) == T - p2(y) else 0) + f2(x // 2, y // 2, S - p2(x), T - p2(y))) if x % 2 == y % 2 and bit(T, y) != 0 else 0 for y in range(nb)) for x in range(nb))
def f0(S: Nat, T: Nat) -> Real:
    return (u0() if S == T else 0) + f1(S, T)
assert 0 < na() and na() <= M2() and all(5 < pop(S, nb) or (fblk(S) < 504 and fcount(fblk(S), S) == 1) for S in range(2 ** nb))
assert all(all(fl(b, i) < 2 ** nb and fblk(fl(b, i)) == b for i in range(fn(b))) and psd(fn(b), lambda i, j: f0(fl(b, i), fl(b, j))) for b in range(504))
@table(ML, ML)
def Y(p: Nat, q: Nat) -> Real:
    return yd(max(p, q), min(p, q)) if omL(p) == omL(q) and opL(p) == opL(q) else 0
assert psd(ML, lambda p, q: Y(p, q))
@table(ML, ML)
def AM(p: Nat, q: Nat) -> Real:
    return A(p, q) - (z1(p, q) if p < M2() and q < M2() else 0) - (u1(p, q) if p < na() and q < na() else 0) - 4 * Y(p, q) + (8 * nu() if p == q else 0)
assert psd(ML, lambda p, q: AM(p, q) + AM(bar(p), bar(q)))
assert -2.80762 <= show(enuc() + 5 * eps() - z0 - u0() - 20 * nu())
def Z(a: Nat, b: Nat, c: Nat, d: Nat) -> Real:
    return (Y(a, c) - (nu() if a == c else 0) if b == d else 0) - (z2(a, b, c, d) if a < M2() and b < M2() and c < M2() and d < M2() and act(a, b, c, d) != 0 else 0) - (u2(a, b, c, d) if a < na() and b < na() and c < na() and d < na() else 0)
def Zb(a: Nat, b: Nat, c: Nat, d: Nat) -> Real:
    return Z(a, b, c, d) + Z(bar(a), bar(b), bar(c), bar(d))
def wt(p: Nat, q: Nat) -> Real:
    return 1 / 2 if p == q else 1
def Zs(s: Nat, a: Nat, b: Nat, c: Nat, d: Nat) -> Real:
    return 0 if a != c and a != d and b != c and b != d and (M2() <= a or M2() <= b or M2() <= c or M2() <= d) else wt(a, b) * wt(c, d) * (Zb(a, b, c, d) + Zb(b, a, d, c) + sg(s) * (Zb(b, a, c, d) + Zb(a, b, d, c)))
assert all(all(bP(b, i) < ML and bQ(b, i) < ML and chL(bP(b, i), bQ(b, i)) == b // 2 and bP(b, i) <= bQ(b, i) and rl(b, i) <= lk(b) for i in range(bn(b))) and all(cl(b, k) <= bn(b) and 0 < lu(b, k) for k in range(lk(b))) and all(q < p or chL(p, q) != b // 2 or (b % 2 == 1 and p == q) or sum(1 if bP(b, i) == p and bQ(b, i) == q else 0 for i in range(bn(b))) == 1 for p in range(ML) for q in range(ML)) for b in range(16))
@table(16, bnx(), lkx())
def L(b: Nat, i: Nat, k: Nat) -> Real:
    return ld(lof(b, k) + i) * lsc(b, k) if i < cl(b, k) and k < rl(b, i) else 0
def Rb(b: Nat, i: Nat, j: Nat) -> Real:
    return (twoL(bP(b, i), bQ(b, i), bP(b, j), bQ(b, j)) + sg(b) * twoL(bP(b, i), bQ(b, i), bQ(b, j), bP(b, j))) / 2
def lbad(b: Nat) -> Nat:
    @table(cl(b, 0), cl(b, 0))
    def rh(i: Nat, j: Nat) -> Real:
        return Rb(b, i, j) if j <= i else 0
    @table(cl(b, 0), cl(b, 0))
    def rf(i: Nat, j: Nat) -> Real:
        return rh(i, j) if j <= i else rh(j, i)
    @table(lk(b), cl(b, 0))
    def lt(k: Nat, i: Nat) -> Real:
        return L(b, i, k)
    @table(cl(b, 0), lk(b))
    def rx(i: Nat, k: Nat) -> Real:
        return sum(lt(k, j) * rf(i, j) for j in range(cl(b, k))) if i < cl(b, k) else 0
    @table(lk(b), lk(b))
    def g(l: Nat, k: Nat) -> Real:
        return sum(lt(l, i) * rx(i, k) for i in range(cl(b, l))) if cl(b, l) <= cl(b, k) else 0
    return sum(0 if sum(abs(g(l, k) if cl(b, l) <= cl(b, k) else g(k, l)) * lu(b, l) for l in range(lk(b))) <= lu(b, k) else 1 for k in range(lk(b)))
assert all(lbad(4 * b + c) == 0 for b in range(4) for c in range(4))
def ent(b: Nat, i: Nat, j: Nat) -> Real:
    return (0 if i < j else (1 if i == j else 2) * sum(L(b, i, k) * L(b, j, k) for k in range(min(rl(b, i), rl(b, j))))) + Zs(b, bP(b, i), bQ(b, i), bP(b, j), bQ(b, j))
assert all(psd(bn(4 * b + c), lambda i, j: ent(4 * b + c, bn(4 * b + c) - 1 - i, bn(4 * b + c) - 1 - j)) for b in range(4) for c in range(4))
```

The certificate's arrays, by value or by size: neU = 22; noU = 8; saU: 22; srU: 22; szdU: 22; cdU: 4 × 2 × 22 × 22; omU: 210; oiU: 210; nqU = 57482; qkdU: 57482; qiU: 536129; ncU = 40; ckdU: 40; cixU: 7 × 7 × 7; copU: 7 × 7 × 7; neL = 25; noL = 11; saL: 25; srL: 25; szdL: 25; cdL: 4 × 2 × 25 × 25; omL: 252; oiL: 252; nqL = 114587; qkdL: 114587; qiL: 879800; ncL = 40; ckdL: 40; cixL: 7 × 7 × 7; copL: 7 × 7 × 7; nd = 25000; dt: 25000 × 5; dc: 25000; eps = -1.05; eta = 0.13; cc = 0.1; kap = 0.00044642857142857147; r0 = 0.2; nn = 6; nw = 211; nm = 611; an = [52.5, 210.0, 1050.0, 7000.0, 70000.0, 700000.0]; cn: 6; md: 611 × 4; wc: 211; nr = 20000; rr: 20001; gridn = [180, 90, 71]; grid: 3 × 183; ad: 252 × 252; sk = [335, 267, 190, 153]; sN = [611, 611, 296, 296]; xrs: 4 × 5834; xcs: 4 × 335; tzd: 4 × 335 × 335; fr: 4 × 335; tr: 4 × 611; nl: 4 × 335; c0 = 33303; M2 = 167; bar: 252; gsz: 32; grk = [16, 10, 15, 8, 15, 10, 14, 9, 35, 20, 35, 22, 36, 22, 35, 20, 35, 18, 35, 20, 35, 20, 34, 20, 0, 0, 0, 0, 0, 0, 0, 0]; gof: 33; gfd: 428895; grs: 32 × 2593; gcs: 32 × 36; gsT = 2593; gsG = 536; gkx = 36; tcd: 167 × 167 × 167; tld: 167 × 167; c2: 3 × 167 × 167; c1: 2 × 167; na = 11; u0 = 0.10992940049238137; u1d: 11 × 11; u2d: 11 × 11 × 11 × 11; fn: 504; fl: 504 × 838; ….

The calls to `show` printed:

```text
[-1.237073270813515139576815e-6 +/- 2.12e-17]
[-2.807546916805961373792368 +/- 4.34e-25]
```

## Proof

Comments that start with `-->` or `/->` are Lean's own output: what is new in the first goal and its hypotheses before the next tactic, apart from very long entries. In them, … is a subterm that hasn't changed since that goal or hypothesis was last shown.

```lean
-- Left out here: 27 repetitive declarations (d0U, d1U, d2U, …, hrow).
lemma upper_eq : Numerics.upper = ∑ x ∈ Finset.range Numerics.nd, Numerics.hrow x := by
  delta Numerics.upper
  extract_lets -merge d0U_ d1U_ d2U_ d3U_ j5U_ j4U_ j3U_ j2U_ j1U_ j0U_ zsU_ t0U_ t1U_ t2U_ t3U_ t4U_ e4U_ e3U_ e2U_ e1U_ e0U_ twoU_ dp_ el_ miss_ hh_ hrow_
  --> d0U_ : ℕ → ℕ → ℕ → ℕ → ℝ;  d1U_ d2U_ : ℕ → ℕ → ℕ → ℕ → ℕ → ℝ;  d3U_ j5U_ : ℕ → ℕ → ℕ → ℕ → ℝ
  --> j4U_ j3U_ j2U_ j1U_ j0U_ : ℕ → ℕ → ℕ → ℕ → ℕ → ℕ → ℕ → ℕ → ℝ
  --> zsU_ : ℕ → ℕ → ℕ → ℕ → ℕ → ℕ → ℕ → ℕ → ℕ → ℕ → ℕ → ℕ → ℝ
  --> t0U_ t1U_ t2U_ t3U_ t4U_ : ℕ → ℕ → ℕ → ℕ → ℕ → ℝ;  e4U_ : ℕ → ℕ → ℕ → ℕ → ℕ → ℕ → ℕ → ℕ → ℝ
  --> e3U_ e2U_ e1U_ e0U_ : ℕ → ℕ → ℕ → ℕ → ℕ → ℕ → ℕ → ℕ → ℕ → ℝ;  twoU_ : ℕ → ℕ → ℕ → ℕ → ℝ
  --> dp_ : ℕ → ℕ → ℕ → ℕ;  el_ : ℕ → ℕ → ℕ → ℕ → ℝ;  miss_ : ℕ → ℕ → ℕ → ℕ;  hh_ : ℕ → ℕ → ℝ
  --> hrow_ : ℕ → ℝ
  --> ⊢ ∑ x ∈ Finset.range Numerics.nd, hrow_ x = ∑ x ∈ Finset.range Numerics.nd, Numerics.hrow x
  have h : d0U_ = Numerics.d0U := rfl
  clear_value d0U_; subst h
  have h : d1U_ = Numerics.d1U := rfl
  clear_value d1U_; subst h
  have h : d2U_ = Numerics.d2U := rfl
  clear_value d2U_; subst h
  have h : d3U_ = Numerics.d3U := rfl
  clear_value d3U_; subst h
  have h : j5U_ = Numerics.j5U := rfl
  clear_value j5U_; subst h
  have h : j4U_ = Numerics.j4U := rfl
  clear_value j4U_; subst h
  have h : j3U_ = Numerics.j3U := rfl
  clear_value j3U_; subst h
  have h : j2U_ = Numerics.j2U := rfl
  clear_value j2U_; subst h
  have h : j1U_ = Numerics.j1U := rfl
  clear_value j1U_; subst h
  have h : j0U_ = Numerics.j0U := rfl
  clear_value j0U_; subst h
  have h : zsU_ = Numerics.zsU := rfl
  clear_value zsU_; subst h
  have h : t0U_ = Numerics.t0U := rfl
  clear_value t0U_; subst h
  have h : t1U_ = Numerics.t1U := rfl
  clear_value t1U_; subst h
  have h : t2U_ = Numerics.t2U := rfl
  clear_value t2U_; subst h
  have h : t3U_ = Numerics.t3U := rfl
  clear_value t3U_; subst h
  have h : t4U_ = Numerics.t4U := rfl
  clear_value t4U_; subst h
  have h : e4U_ = Numerics.e4U := rfl
  clear_value e4U_; subst h
  have h : e3U_ = Numerics.e3U := rfl
  clear_value e3U_; subst h
  have h : e2U_ = Numerics.e2U := rfl
  clear_value e2U_; subst h
  have h : e1U_ = Numerics.e1U := rfl
  clear_value e1U_; subst h
  have h : e0U_ = Numerics.e0U := rfl
  clear_value e0U_; subst h
  have h : twoU_ = Numerics.twoU := rfl
  clear_value twoU_; subst h
  have h : dp_ = Numerics.dp := rfl
  clear_value dp_; subst h
  have h : el_ = Numerics.el := rfl
  clear_value el_; subst h
  have h : miss_ = Numerics.miss := rfl
  clear_value miss_; subst h
  have h : hh_ = Numerics.hh := rfl
  clear_value hh_; subst h
  have h : hrow_ = Numerics.hrow := rfl
  clear_value hrow_; subst h
  --> ⊢ ∑ x ∈ Finset.range Numerics.nd, Numerics.hrow x = ∑ x ∈ Finset.range Numerics.nd, Numerics.hrow x
  rfl

noncomputable section
open Finset

structure CAR (ι V : Type) [DecidableEq ι] [AddCommGroup V] [Module ℝ V] where
  B : V →ₗ[ℝ] V →ₗ[ℝ] ℝ
  a : ι → Fin 2 → V →ₗ[ℝ] V
  c : ι → Fin 2 → V →ₗ[ℝ] V
  symm : ∀ u v, B u v = B v u
  pos : ∀ u, 0 ≤ B u u
  adj : ∀ p s u v, B (c p s u) v = B u (a p s v)
  aa : ∀ p s q t u, a p s (a q t u) = - a q t (a p s u)
  ac : ∀ p s q t u, a p s (c q t u) = ((if p = q then 1 else 0) * (if s = t then 1 else 0) : ℝ) • u - c q t (a p s u)

def dl {ι : Type} [DecidableEq ι] (p q : ι) : ℝ := if p = q then 1 else 0
lemma dl_comm {ι : Type} [DecidableEq ι] (p q : ι) : dl p q = dl q p := by simp [dl, eq_comm]

def Gram (X : ℕ → ℕ → ℝ) : Prop := ∃ (S : Finset (ℕ × ℕ)) (L : ℕ → ℕ × ℕ → ℝ), ∀ i j, X i j = ∑ k ∈ S, L i k * L j k

lemma Gram.symm {X} (h : Gram X) (i j) : X i j = X j i := by
  obtain ⟨S, L, h⟩ := h; /-> S : Finset (ℕ × ℕ);  L : ℕ → ℕ × ℕ → ℝ;  h : ∀ (i j : ℕ), X i j = ∑ k ∈ S, L i k * L j k -/ simp [h, mul_comm]

namespace CAR
variable {ι V : Type} [DecidableEq ι] [AddCommGroup V] [Module ℝ V] (C : CAR ι V) (ψ : V)

def comap {κ : Type} [DecidableEq κ] (f : κ → ι) (hf : Function.Injective f) : CAR κ V where
  B := C.B
  a p := C.a (f p)
  c p := C.c (f p)
  symm := C.symm
  pos := C.pos
  adj _ := C.adj _
  aa _ _ _ := C.aa _ _ _
  ac p s q t u := by simp only [C.ac, hf.eq_iff]

lemma adj' (p s u v) : C.B u (C.c p s v) = C.B (C.a p s u) v := by rw [C.symm, C.adj, C.symm]
lemma ac' (p s q t u) : C.a p s (C.c q t u) = (dl p q * dl s t) • u - C.c q t (C.a p s u) := C.ac ..

def d1 (p : ι) (s : Fin 2) (q : ι) (t : Fin 2) : ℝ := C.B (C.a p s ψ) (C.a q t ψ)
def d2 (p : ι) (s : Fin 2) (q : ι) (t : Fin 2) (r : ι) (u : Fin 2) (v : ι) (w : Fin 2) : ℝ := C.B (C.a q t (C.a p s ψ)) (C.a v w (C.a r u ψ))
def g1 (p q : ι) : ℝ := ∑ s, C.d1 ψ p s q s
def g2 (p q r v : ι) : ℝ := ∑ s, ∑ t, C.d2 ψ p s q t r s v t

lemma d2l (p s q t r u v w) : C.d2 ψ p s q t r u v w = - C.d2 ψ q t p s r u v w := by
  unfold d2; rw [C.aa q t p s]; /-> ⊢ (C.B (-(C.a p s) ((C.a q t) ψ))) ((C.a v w) ((C.a r u) ψ)) = -(C.B ((C.a p s) ((C.a q t) ψ))) ((C.a v w) ((C.a r u) ψ)) -/ simp
lemma d2r (p s q t r u v w) : C.d2 ψ p s q t r u v w = - C.d2 ψ p s q t v w r u := by
  unfold d2; rw [C.aa v w r u]; /-> ⊢ (C.B ((C.a q t) ((C.a p s) ψ))) (-(C.a r u) ((C.a v w) ψ)) = -(C.B ((C.a q t) ((C.a p s) ψ))) ((C.a r u) ((C.a v w) ψ)) -/ simp
lemma g2_swap (p q r v) : C.g2 ψ p q r v = C.g2 ψ q p v r := by
  unfold g2; rw [sum_comm]; congr! 2; /-> x✝¹ : Fin 2;  a✝¹ : x✝¹ ∈ univ;  x✝ : Fin 2;  a✝ : x✝ ∈ univ  ⊢ C.d2 ψ p x✝ q x✝¹ r x✝ v x✝¹ = C.d2 ψ q x✝¹ p x✝ v x✝¹ r x✝ -/ rw [d2l, d2r, neg_neg]

lemma gram1 {X} (h : Gram X) {α : Type} [Fintype α] (f : α → ℕ) (w : α → V) :
    0 ≤ ∑ i, ∑ j, X (f i) (f j) * C.B (w i) (w j) := by
  obtain ⟨S, L, h⟩ := h
  --> S : Finset (ℕ × ℕ);  L : ℕ → ℕ × ℕ → ℝ;  h : ∀ (i j : ℕ), X i j = ∑ k ∈ S, L i k * L j k
  have := sum_nonneg fun k (_ : k ∈ S) => C.pos (∑ i, L (f i) k • w i)
  --> this : 0 ≤ ∑ i ∈ S, (C.B (∑ i_1, L (f i_1) i • w i_1)) (∑ i_1, L (f i_1) i • w i_1)
  refine this.trans_eq ?_
  --> ⊢ ∑ i ∈ S, (C.B (∑ i_1, L (f i_1) i • w i_1)) (∑ i_1, L (f i_1) i • w i_1) = …
  simp only [h, map_sum, LinearMap.sum_apply, map_smul, LinearMap.smul_apply, smul_eq_mul, mul_sum, sum_mul]
  --> ⊢ ∑ x ∈ S, ∑ x_1, ∑ i, L (f x_1) x * (L (f i) x * (C.B (w i)) (w x_1)) = ∑ x, ∑ x_1, ∑ i ∈ S, L (f x) i * L (f x_1) i * (C.B (w x)) (w x_1)
  rw [sum_comm]; refine sum_congr rfl fun i _ => ?_
  --> i : α;  x✝ : i ∈ univ
  --> ⊢ ∑ x ∈ S, ∑ i_1, L (f i) x * (L (f i_1) x * (C.B (w i_1)) (w i)) = ∑ x, ∑ i_1 ∈ S, L (f i) i_1 * L (f x) i_1 * (C.B (w i)) (w x)
  rw [sum_comm]; refine sum_congr rfl fun j _ => sum_congr rfl fun k _ => ?_
  --> j : α;  x✝¹ : j ∈ univ;  k : ℕ × ℕ;  x✝ : k ∈ S
  --> ⊢ L (f i) k * (L (f j) k * (C.B (w j)) (w i)) = L (f i) k * L (f j) k * (C.B (w i)) (w j)
  rw [C.symm]; /-> ⊢ L (f i) k * (L (f j) k * (C.B (w i)) (w j)) = L (f i) k * L (f j) k * (C.B (w i)) (w j) -/ ring

lemma gram2 {X} (h : Gram X) {α β : Type} [Fintype α] [Fintype β] (f : α → ℕ) (g : β → ℕ) (w : α → V) (v : β → V) :
    0 ≤ ∑ i, ∑ j, X (f i) (f j) * C.B (w i) (w j) + 2 * ∑ i, ∑ j, X (f i) (g j) * C.B (w i) (v j)
      + ∑ i, ∑ j, X (g i) (g j) * C.B (v i) (v j) := by
  have := C.gram1 h (Sum.elim f g) (Sum.elim w v)
  --> this : 0 ≤ ∑ i, ∑ j, X (Sum.elim f g i) (Sum.elim f g j) * (C.B (Sum.elim w v i)) (Sum.elim w v j)
  simp only [Fintype.sum_sum_type, Sum.elim_inl, Sum.elim_inr, sum_add_distrib] at this
  --> this : 0 ≤ ∑ a₁, ∑ a₁_1, X (f a₁) (f a₁_1) * (C.B (w a₁)) (w a₁_1) + ∑ a₂, ∑ a₁, X (g a₂) (f a₁) * (C.B (v a₂)) (w a₁) + (∑ a₁, ∑ a₂, X (f a₁) (g a₂) * (C.B (w a₁)) (v a₂) + ∑ a₂, ∑ a₂_1, X (g a₂) (g a₂_1) * (C.B (v a₂)) (v a₂_1))
  have e : ∑ j, ∑ i, X (g j) (f i) * C.B (v j) (w i) = ∑ i, ∑ j, X (f i) (g j) * C.B (w i) (v j) := by
    rw [sum_comm]; congr! 3; /-> x✝¹ : α;  a✝¹ : x✝¹ ∈ univ;  x✝ : β;  a✝ : x✝ ∈ univ  ⊢ X (g x✝) (f x✝¹) = X (f x✝¹) (g x✝) -/ exacts [h.symm _ _, C.symm _ _]
  linarith

lemma mG (p q s t a b c d) : C.B (C.c p a (C.a q b ψ)) (C.c s c (C.a t d ψ)) =
    dl p s * dl a c * C.d1 ψ q b t d + C.d2 ψ q b s c p a t d := by
  rw [d2r, C.adj, ac']; simp [adj', d1, d2]; /-> ⊢ dl p s * dl a c * (C.B ((C.a q b) ψ)) ((C.a t d) ψ) - (C.B ((C.a s c) ((C.a q b) ψ))) ((C.a p a) ((C.a t d) ψ)) = dl p s * dl a c * (C.B ((C.a q b) ψ)) ((C.a t d) ψ) + -(C.B ((C.a s c) ((C.a q b) ψ))) ((C.a p a) ((C.a t d) ψ)) -/ ring
lemma mC (p s a c) : C.B (C.c p a ψ) (C.c s c ψ) = dl p s * dl a c * C.B ψ ψ - C.d1 ψ s c p a := by
  rw [C.adj, ac']; /-> ⊢ (C.B ψ) ((dl p s * dl a c) • ψ - (C.c s c) ((C.a p a) ψ)) = dl p s * dl a c * (C.B ψ) ψ - C.d1 ψ s c p a -/ simp [adj', d1]
lemma mQ (p q s t a b c d) : C.B (C.c p a (C.c q b ψ)) (C.c s c (C.c t d ψ)) =
    (dl p s * dl a c * dl q t * dl b d - dl p t * dl a d * dl q s * dl b c) * C.B ψ ψ
    - dl p s * dl a c * C.d1 ψ t d q b - dl q t * dl b d * C.d1 ψ s c p a
    + dl p t * dl a d * C.d1 ψ s c q b + dl q s * dl b c * C.d1 ψ t d p a + C.d2 ψ s c t d p a q b := by
  rw [C.adj, C.adj]; simp only [ac', map_sub, map_smul]; simp only [adj', d1, d2, smul_eq_mul]; ring
lemma mT (p q r s t u a b c d e f) :
    C.B (C.c p a (C.a q b (C.a r c ψ))) (C.c s d (C.a t e (C.a u f ψ))) +
    C.B (C.c r c (C.c q b (C.a p a ψ))) (C.c u f (C.c t e (C.a s d ψ))) =
    dl p s * dl a d * C.d2 ψ r c q b u f t e
    + (dl u r * dl f c * dl t q * dl e b - dl u q * dl f b * dl t r * dl e c) * C.d1 ψ s d p a
    + dl u r * dl f c * C.d2 ψ s d q b t e p a - dl u q * dl f b * C.d2 ψ s d r c t e p a
    - dl t r * dl e c * C.d2 ψ s d q b u f p a - dl t q * dl e b * C.d2 ψ s d r c p a u f := by
  have h (p q r a b c) : C.a p a (C.a q b (C.a r c ψ)) = C.a q b (C.a r c (C.a p a ψ)) := by
    rw [C.aa p a, C.aa p a]; /-> ⊢ -(C.a q b) (-(C.a r c) ((C.a p a) ψ)) = (C.a q b) ((C.a r c) ((C.a p a) ψ)) -/ simp
  rw [d2r C ψ s d q b t, d2r C ψ s d r c t, d2r C ψ s d q b u, C.symm (C.c r c _), C.adj, C.adj, C.adj]
  --> ⊢ (C.B ((C.a q b) ((C.a r c) ψ))) ((C.a p a) …) + (C.B ((C.a s d) ψ)) ((C.a t e) ((C.a u f) …)) = … + dl u r * dl f c * -C.d2 ψ s d q b p a t e - dl u q * dl f b * -C.d2 ψ s d r c p a t e - dl t r * dl e c * -C.d2 ψ s d q b p a u f - …
  simp only [ac', map_sub, map_smul]; simp only [adj', d1, d2, smul_eq_mul]
  rw [h s q r, h p t u]; ring
lemma mTc (p q r s a b c d) : C.B (C.c r c (C.c q b (C.a p a ψ))) (C.c s d ψ) =
    dl r s * dl c d * C.d1 ψ p a q b - dl q s * dl b d * C.d1 ψ p a r c - C.d2 ψ p a s d q b r c := by
  rw [d2r, C.adj, C.adj]; simp only [ac', map_sub, map_smul]; simp only [adj', d1, d2, smul_eq_mul]; /-> ⊢ dl r s * dl c d * (C.B ((C.a p a) ψ)) ((C.a q b) ψ) - (dl q s * dl b d * (C.B ((C.a p a) ψ)) ((C.a r c) ψ) - (C.B ((C.a s d) ((C.a p a) ψ))) ((C.a q b) ((C.a r c) ψ))) = dl r s * dl c d * (C.B ((C.a p a) ψ)) ((C.a q b) ψ) - dl q s * dl b d * (C.B ((C.a p a) ψ)) ((C.a r c) ψ) - -(C.B ((C.a s d) ((C.a p a) ψ))) ((C.a q b) ((C.a r c) ψ)) -/ ring

lemma dl2 : dl (0 : Fin 2) 0 = 1 ∧ dl (1 : Fin 2) 1 = 1 ∧ dl (0 : Fin 2) 1 = 0 ∧ dl (1 : Fin 2) 0 = 0 := by
  simp [dl]

end CAR
end

noncomputable section
open Finset
namespace CAR
variable {ι V : Type} [DecidableEq ι] [AddCommGroup V] [Module ℝ V] (C : CAR ι V) (ψ : V)
variable [Fintype ι]
abbrev Co (ι : Type) := ℝ × (ι → ι → ℝ) × (ι → ι → ι → ι → ℝ)
def Lam : Co ι →ₗ[ℝ] ℝ where
  toFun x := x.1 * C.B ψ ψ + ∑ p, ∑ q, x.2.1 p q * C.g1 ψ p q + ∑ p, ∑ q, ∑ r, ∑ s, x.2.2 p q r s * C.g2 ψ p q r s
  map_add' x y := by simp [add_mul, sum_add_distrib]; ring
  map_smul' c x := by simp [mul_add, mul_sum, mul_assoc]
def e0 : Co ι := (1, 0, 0)
def e1 (p q : ι) : Co ι := (0, fun a b => if p = a then if q = b then 1 else 0 else 0, 0)
def e2 (p q r s : ι) : Co ι := (0, 0, fun a b c d => if p = a then if q = b then if r = c then if s = d then 1 else 0 else 0 else 0 else 0)
lemma L0 : C.Lam ψ e0 = C.B ψ ψ := by simp [Lam, e0]
lemma L1 (p q) : C.Lam ψ (e1 p q) = C.g1 ψ p q := by simp [Lam, e1]
lemma L2 (p q r s) : C.Lam ψ (e2 p q r s) = C.g2 ψ p q r s := by simp [Lam, e2]
lemma Lm (c : ℝ) (x) : c * C.Lam ψ x = C.Lam ψ (c • x) := by simp

lemma iz1 (p : Prop) [Decidable p] (a b : ℝ) : a * (if p then b else 0) = if p then a * b else 0 := by simp
lemma iz2 (p : Prop) [Decidable p] (a b : ℝ) : (if p then b else 0) * a = if p then b * a else 0 := by simp
lemma coext {x y : Co ι} (h0 : ∀ F : Co ι →ₗ[ℝ] ℝ, F e0 = 1 → (∀ p q, F (e1 p q) = 0) → (∀ p q r s, F (e2 p q r s) = 0) → F x = y.1)
    (h1 : ∀ a b (F : Co ι →ₗ[ℝ] ℝ), F e0 = 0 → (∀ p q, F (e1 p q) = if p = a then if q = b then 1 else 0 else 0) → (∀ p q r s, F (e2 p q r s) = 0) → F x = y.2.1 a b)
    (h2 : ∀ a b c d (F : Co ι →ₗ[ℝ] ℝ), F e0 = 0 → (∀ p q, F (e1 p q) = 0) → (∀ p q r s, F (e2 p q r s) = if p = a then if q = b then if r = c then if s = d then 1 else 0 else 0 else 0 else 0) → F x = y.2.2 a b c d) : x = y := by
  ext a b c d
  --> ⊢ x.1 = y.1
  · exact h0 ⟨⟨fun x => x.1, fun _ _ => rfl⟩, fun _ _ => rfl⟩ rfl (fun _ _ => rfl) fun _ _ _ _ => rfl
  --> a b : ι  ⊢ x.2.1 a b = y.2.1 a b
  · exact h1 a b ⟨⟨fun x => x.2.1 a b, fun _ _ => rfl⟩, fun _ _ => rfl⟩ rfl (fun _ _ => rfl) fun _ _ _ _ => rfl
  --> a b c d : ι  ⊢ x.2.2 a b c d = y.2.2 a b c d
  · exact h2 a b c d ⟨⟨fun x => x.2.2 a b c d, fun _ _ => rfl⟩, fun _ _ => rfl⟩ rfl (fun _ _ => rfl) fun _ _ _ _ => rfl
macro "cofin" : tactic => `(tactic| (
  refine coext ?_ (fun a b => ?_) (fun a b c d => ?_) <;> intro F k0 k1 k2 <;>
  simp only [map_sum, F.map_add, F.map_sub, F.map_smul, smul_eq_mul, k0, k1, k2, mul_zero, add_zero, zero_add, sub_zero, sum_const_zero, Fintype.sum_unique] <;>
  (try simp only [mul_add, mul_sub, sum_add_distrib, sum_sub_distrib, mul_zero, sum_const_zero]) <;>
  (try simp only [dl, iz1, iz2, mul_one, one_mul]) <;>
  (try simp (maxSteps := 10000000) only [sum_ite_irrel, sum_const_zero, Fintype.sum_ite_eq, Fintype.sum_ite_eq']) <;>
  (try simp only [← sum_mul]) <;> ring))

lemma valGs {X} (h : Gram X) (f : ι → ι → ℕ) (o : ℕ) :
    0 ≤ C.Lam ψ (X o o, fun a b => ∑ x, X (f x a) (f x b) + 2 * X (f a b) o, fun a b c d => X (f c a) (f b d)) := by
  have := C.gram2 h (fun x : ι × ι => f x.1 x.2) (fun _ : Unit => o) (fun x => ∑ s, C.c x.1 s (C.a x.2 s ψ)) (fun _ => ψ)
  --> this : 0 ≤ ∑ i, ∑ j, X (f i.1 i.2) (f j.1 j.2) * (C.B (∑ s, (C.c i.1 s) ((C.a i.2 s) ψ))) (∑ s, (C.c j.1 s) ((C.a j.2 s) ψ)) + 2 * ∑ i, ∑ j, X (f i.1 i.2) o * (C.B (∑ s, (C.c i.1 s) ((C.a i.2 s) ψ))) ψ + ∑ i, ∑ j, X o o * (C.B ψ) ψ
  have h1 (p q s t) : C.B (∑ a, C.c p a (C.a q a ψ)) (∑ a, C.c s a (C.a t a ψ)) = C.Lam ψ (dl p s • e1 q t + e2 q s p t) := by
    simp [L1, L2, g1, g2, mG, dl2]; /-> ⊢ dl p s * C.d1 ψ q 0 t 0 + C.d2 ψ q 0 s 0 p 0 t 0 + C.d2 ψ q 0 s 1 p 0 t 1 + (C.d2 ψ q 1 s 0 p 1 t 0 + (dl p s * C.d1 ψ q 1 t 1 + C.d2 ψ q 1 s 1 p 1 t 1)) = dl p s * (C.d1 ψ q 0 t 0 + C.d1 ψ q 1 t 1) + (C.d2 ψ q 0 s 0 p 0 t 0 + C.d2 ψ q 0 s 1 p 0 t 1 + (C.d2 ψ q 1 s 0 p 1 t 0 + C.d2 ψ q 1 s 1 p 1 t 1)) -/ ring
  have h2 (p q) : C.B (∑ a, C.c p a (C.a q a ψ)) ψ = C.Lam ψ (e1 p q) := by
    rw [C.symm]; /-> ⊢ (C.B ψ) (∑ a, (C.c p a) ((C.a q a) ψ)) = (C.Lam ψ) (e1 p q) -/ simp [L1, g1, d1, adj']
  simp only [h1, h2, ← L0, Fintype.sum_prod_type, Lm] at this
  --> this : 0 ≤ ∑ x, ∑ x_1, ∑ x_2, ∑ x_3, (C.Lam ψ) (X (f x x_1) (f x_2 x_3) • (dl x x_2 • e1 x_1 x_3 + e2 x_1 x_2 x x_3)) + 2 * ∑ x, ∑ x_1, ∑ x_2, (C.Lam ψ) (X (f x x_1) o • e1 x x_1) + ∑ x, ∑ x, (C.Lam ψ) (X o o • e0)
  simp only [← map_sum, Lm, ← map_add] at this
  --> this : 0 ≤ (C.Lam ψ) (∑ x, ∑ x_1, ∑ x_2, ∑ x_3, X (f x x_1) (f x_2 x_3) • … + 2 • ∑ x, ∑ x_1, ∑ x_2, X (f x x_1) o • e1 x x_1 + ∑ x, ∑ x, X o o • e0)
  refine this.trans_eq (congrArg _ ?_); /-> ⊢ ∑ x, ∑ x_1, ∑ x_2, ∑ x_3, X (f x x_1) (f x_2 x_3) • (dl x x_2 • e1 x_1 x_3 + e2 x_1 x_2 x x_3) + 2 • ∑ x, ∑ x_1, ∑ x_2, X (f x x_1) o • e1 x x_1 + ∑ x, ∑ x, X o o • e0 = … -/ cofin

lemma valGt {X} (h : Gram X) (f : ι → ι → ℕ) :
    0 ≤ C.Lam ψ (0, fun a b => 3 * ∑ x, X (f x a) (f x b), fun a b c d => - X (f c a) (f b d) - 2 * X (f d a) (f b c)) := by
  have a1 := C.gram1 h (fun x : ι × ι => f x.1 x.2) (fun x => C.c x.1 0 (C.a x.2 0 ψ) - C.c x.1 1 (C.a x.2 1 ψ))
  --> a1 : 0 ≤ ∑ i, ∑ j, X (f i.1 i.2) (f j.1 j.2) * (C.B ((C.c i.1 0) ((C.a i.2 0) ψ) - (C.c i.1 1) ((C.a i.2 1) ψ))) ((C.c j.1 0) ((C.a j.2 0) ψ) - (C.c j.1 1) ((C.a j.2 1) ψ))
  have a2 (s t) := C.gram1 h (fun x : ι × ι => f x.1 x.2) (fun x => C.c x.1 s (C.a x.2 t ψ))
  --> a2 : ∀ (s t : Fin 2), 0 ≤ ∑ i, ∑ j, X (f i.1 i.2) (f j.1 j.2) * (C.B ((C.c i.1 s) ((C.a i.2 t) ψ))) ((C.c j.1 s) ((C.a j.2 t) ψ))
  have a3 := add_nonneg (a2 0 1) (a2 1 0)
  --> a3 : 0 ≤ ∑ i, ∑ j, X (f i.1 i.2) (f j.1 j.2) * (C.B ((C.c i.1 0) ((C.a i.2 1) ψ))) ((C.c j.1 0) ((C.a j.2 1) ψ)) + ∑ i, ∑ j, X (f i.1 i.2) (f j.1 j.2) * (C.B ((C.c i.1 1) ((C.a i.2 0) ψ))) ((C.c j.1 1) ((C.a j.2 0) ψ))
  have : 0 ≤ ∑ x : ι × ι, ∑ y : ι × ι, X (f x.1 x.2) (f y.1 y.2) * C.Lam ψ ((3 * dl x.1 y.1) • e1 x.2 y.2 - e2 x.2 y.1 x.1 y.2 - (2:ℝ) • e2 x.2 y.1 y.2 x.1) := by
    refine (add_nonneg a1 (add_nonneg a3 a3)).trans_eq ?_
    simp only [← sum_add_distrib]
    refine sum_congr rfl fun ⟨p, q⟩ _ => sum_congr rfl fun ⟨s, t⟩ _ => ?_
    --> x✝³ : ι × ι;  p q : ι;  x✝² : (p, q) ∈ univ;  x✝¹ : ι × ι;  s t : ι;  x✝ : (s, t) ∈ univ  ⊢ (long)
    simp [L1, L2, g1, g2, mG, dl2, d2r C ψ q _ s _ t _ p]; ring
  simp only [Fintype.sum_prod_type, ← map_sum, Lm] at this
  --> this : 0 ≤ (C.Lam ψ) (∑ x, ∑ x_1, ∑ x_2, ∑ x_3, X (f x x_1) (f x_2 x_3) • ((3 * dl x x_2) • e1 x_1 x_3 - e2 x_1 x_2 x x_3 - 2 • e2 x_1 x_2 x_3 x))
  refine this.trans_eq (congrArg _ ?_); /-> ⊢ ∑ x, ∑ x_1, ∑ x_2, ∑ x_3, X (f x x_1) (f x_2 x_3) • ((3 * dl x x_2) • e1 x_1 x_3 - e2 x_1 x_2 x x_3 - 2 • e2 x_1 x_2 x_3 x) = … -/ cofin

lemma valQ {X} (h : Gram X) (f : ι → ι → ℕ) (e : ι → ι → ℝ) (Y : ι → ι → ι → ι → ℝ)
    (hY : ∀ a b c d, Y a b c d = X (f a b) (f c d) * (e a b * e c d)) :
    0 ≤ C.Lam ψ (4 * ∑ a, ∑ b, Y a b a b - 2 * ∑ a, ∑ b, Y a b b a,
      fun a b => ∑ x, Y x b a x + ∑ x, Y b x x a - 2 * ∑ x, Y x b x a - 2 * ∑ x, Y b x a x, fun a b c d => Y c d a b) := by
  have a2 (s t) := C.gram1 h (fun x : ι × ι => f x.1 x.2) (fun x => e x.1 x.2 • C.c x.1 s (C.c x.2 t ψ))
  --> a2 : ∀ (s t : Fin 2), 0 ≤ ∑ i, ∑ j, X (f i.1 i.2) (f j.1 j.2) * (C.B (e i.1 i.2 • (C.c i.1 s) ((C.c i.2 t) ψ))) (e j.1 j.2 • (C.c j.1 s) ((C.c j.2 t) ψ))
  have : 0 ≤ ∑ x : ι × ι, ∑ y : ι × ι, Y x.1 x.2 y.1 y.2 * C.Lam ψ ((4 * dl x.1 y.1 * dl x.2 y.2) • e0 - (2 * dl x.1 y.2 * dl x.2 y.1) • e0
      - (2 * dl x.1 y.1) • e1 y.2 x.2 - (2 * dl x.2 y.2) • e1 y.1 x.1 + dl x.1 y.2 • e1 y.1 x.2 + dl x.2 y.1 • e1 y.2 x.1 + e2 y.1 y.2 x.1 x.2) := by
    refine (add_nonneg (add_nonneg (a2 0 1) (a2 1 0)) (add_nonneg (a2 0 0) (a2 1 1))).trans_eq ?_
    simp only [← sum_add_distrib]
    refine sum_congr rfl fun ⟨p, q⟩ _ => sum_congr rfl fun ⟨s, t⟩ _ => ?_
    --> x✝³ : ι × ι;  p q : ι;  x✝² : (p, q) ∈ univ;  x✝¹ : ι × ι;  s t : ι;  x✝ : (s, t) ∈ univ  ⊢ (long)
    simp [L0, L1, L2, g1, g2, mQ, dl2, hY]; ring
  simp only [Fintype.sum_prod_type, ← map_sum, Lm] at this
  --> this : 0 ≤ (C.Lam ψ) (∑ x, ∑ x_1, ∑ x_2, ∑ x_3, Y x x_1 x_2 x_3 • ((4 * dl x x_2 * dl x_1 x_3) • e0 - (2 * dl x x_3 * dl x_1 x_2) • e0 - (2 * dl x x_2) • e1 x_3 x_1 - (2 * dl x_1 x_3) • e1 x_2 x + dl x x_3 • e1 x_2 x_1 + dl x_1 x_2 • e1 x_3 x + e2 x_2 x_3 x x_1))
  refine this.trans_eq (congrArg _ ?_); /-> ⊢ ∑ x, ∑ x_1, ∑ x_2, ∑ x_3, Y x x_1 x_2 x_3 • ((4 * dl x x_2 * dl x_1 x_3) • e0 - (2 * dl x x_3 * dl x_1 x_2) • e0 - (2 * dl x x_2) • e1 x_3 x_1 - (2 * dl x_1 x_3) • e1 x_2 x + dl x x_3 • e1 x_2 x_1 + dl x_1 x_2 • e1 x_3 x + e2 x_2 x_3 x x_1) = … -/ cofin

lemma valT {X} (h : Gram X) (f : ι → ι → ι → ℕ) (fa fc : ι → ℕ) :
    0 ≤ C.Lam ψ (2 * ∑ x, X (fc x) (fc x),
      fun a b => 2 * ∑ x, ∑ y, X (f b x y) (f a x y) - ∑ x, ∑ y, X (f b x y) (f a y x) + X (fa a) (fa b) - X (fc b) (fc a)
        + 4 * ∑ x, X (f a b x) (fc x) - 2 * ∑ x, X (f a x b) (fc x),
      fun a b c d => ∑ x, X (f x b a) (f x d c) + 2 * ∑ x, X (f d b x) (f a c x) - ∑ x, X (f d x b) (f a c x)
        - ∑ x, X (f d b x) (f a x c) - ∑ x, X (f c x b) (f a x d) + 2 * (X (f d b a) (fa c) - X (f a c d) (fc b))) := by
  let w (s) (x : ι × ι × ι) := ∑ t, C.c x.1 t (C.a x.2.1 t (C.a x.2.2 s ψ))
  let v (s) (x : ι × ι × ι) := ∑ t, C.c x.2.2 s (C.c x.2.1 t (C.a x.1 t ψ))
  let F (x : ι × ι × ι) := f x.1 x.2.1 x.2.2
  have a1 (s) := C.gram2 h F fa (w s) (fun p => C.a p s ψ)
  --> a1 : ∀ (s : Fin 2), 0 ≤ ∑ i, ∑ j, X (F i) (F j) * (C.B (w s i)) (w s j) + 2 * ∑ i, ∑ j, X (F i) (fa j) * (C.B (w s i)) ((C.a j s) ψ) + ∑ i, ∑ j, X (fa i) (fa j) * (C.B ((C.a i s) ψ)) ((C.a j s) ψ)
  have a2 (s) := C.gram2 h F fc (v s) (fun p => C.c p s ψ)
  --> a2 : ∀ (s : Fin 2), 0 ≤ ∑ i, ∑ j, X (F i) (F j) * (C.B (v s i)) (v s j) + 2 * ∑ i, ∑ j, X (F i) (fc j) * (C.B (v s i)) ((C.c j s) ψ) + ∑ i, ∑ j, X (fc i) (fc j) * (C.B ((C.c i s) ψ)) ((C.c j s) ψ)
  have : 0 ≤ ∑ x, ∑ y, X (F x) (F y) * (∑ s, (C.B (w s x) (w s y) + C.B (v s x) (v s y)))
      + 2 * ∑ x, ∑ y, X (F x) (fa y) * (∑ s, C.B (w s x) (C.a y s ψ))
      + 2 * ∑ x, ∑ y, X (F x) (fc y) * (∑ s, C.B (v s x) (C.c y s ψ))
      + ∑ x, ∑ y, X (fa x) (fa y) * (∑ s, C.B (C.a x s ψ) (C.a y s ψ))
      + ∑ x, ∑ y, X (fc x) (fc y) * (∑ s, C.B (C.c x s ψ) (C.c y s ψ)) := by
    simp only [Fin.sum_univ_two, mul_add, sum_add_distrib]
    linarith [a1 0, a1 1, a2 0, a2 1]
  have h1 (p q r s t u) : ∑ a, (C.B (w a (p,q,r)) (w a (s,t,u)) + C.B (v a (p,q,r)) (v a (s,t,u))) =
      C.Lam ψ (dl p s • e2 r q u t + (2 * dl u r * dl t q) • e1 s p - (dl u q * dl t r) • e1 s p + (2 * dl u r) • e2 s q t p
        - dl u q • e2 s r t p - dl t r • e2 s q u p - dl t q • e2 s r p u) := by
    simp only [w, v, map_sum, LinearMap.sum_apply, ← sum_add_distrib, mT]
    --> ⊢ ∑ x, ∑ x_1, ∑ x_2, (dl p s * dl x_2 x_1 * C.d2 ψ r x q x_2 u x t x_1 + (dl u r * dl x x * dl t q * dl x_1 x_2 - dl u q * dl x x_2 * dl t r * dl x_1 x) * C.d1 ψ s x_1 p x_2 + dl u r * dl x x * C.d2 ψ s x_1 q x_2 t x_1 p x_2 - dl u q * dl x x_2 * C.d2 ψ s x_1 r x t x_1 p x_2 - dl t r * dl x_1 x * C.d2 ψ s x_1 q x_2 u x p x_2 - dl t q * dl x_1 x_2 * C.d2 ψ s x_1 r x p x_2 u x) = …
    simp [L1, L2, g1, g2, dl2]; ring
  have h2 (p q r s) : ∑ a, C.B (w a (p,q,r)) (C.a s a ψ) = C.Lam ψ (e2 r q s p) := by
    simp [w, L2, g2, d2, C.adj]
  have h3 (p q r s) : ∑ a, C.B (v a (p,q,r)) (C.c s a ψ) = C.Lam ψ ((2 * dl r s) • e1 p q - dl q s • e1 p r - e2 p s q r) := by
    simp [v, L1, L2, g1, g2, mTc, dl2]; ring
  have h4 (p s) : ∑ a, C.B (C.a p a ψ) (C.a s a ψ) = C.Lam ψ (e1 p s) := by simp [L1, g1, d1]
  have h5 (p s) : ∑ a, C.B (C.c p a ψ) (C.c s a ψ) = C.Lam ψ ((2 * dl p s) • e0 - e1 s p) := by
    simp [L0, L1, g1, mC, dl2]; /-> ⊢ dl p s * (C.B ψ) ψ + dl p s * (C.B ψ) ψ = 2 * dl p s * (C.B ψ) ψ -/ ring
  simp only [Fintype.sum_prod_type, h1, h2, h3, h4, h5, F] at this
  simp only [← map_sum, Lm, ← map_add] at this
  refine this.trans_eq (congrArg _ ?_); clear * -; cofin

lemma integer (S : Finset (ι × Fin 2)) : ∀ (k : ℤ) (u : V),
    0 ≤ ∑ p ∈ S, ∑ q ∈ S, C.B (C.a q.1 q.2 (C.a p.1 p.2 u)) (C.a q.1 q.2 (C.a p.1 p.2 u))
      - 2 * k * ∑ p ∈ S, C.B (C.a p.1 p.2 u) (C.a p.1 p.2 u) + k * (k + 1) * C.B u u := by
  induction S using Finset.induction_on with
  | empty =>
    --> ⊢ ∀ (k : ℤ) (u : V), 0 ≤ ∑ p ∈ ∅, ∑ q ∈ ∅, … - 2 * ↑k * ∑ p ∈ ∅, … + ↑k * (↑k + 1) * (C.B u) u
    intro k u
    --> k : ℤ;  u : V
    have : 0 ≤ k * (k + 1) := by rcases le_or_gt 0 k with h | h <;> nlinarith
    simp; /-> ⊢ 0 ≤ ↑k * (↑k + 1) * (C.B u) u -/ exact mul_nonneg (by exact_mod_cast this) (C.pos u)
  | insert r S hr ih =>
    --> r : ι × Fin 2;  hr : r ∉ S
    --> ih : ∀ (k : ℤ) (u : V), 0 ≤ ∑ p ∈ S, ∑ q ∈ S, (C.B ((C.a q.1 q.2) ((C.a p.1 p.2) u))) ((C.a q.1 q.2) ((C.a p.1 p.2) u)) - 2 * ↑k * ∑ p ∈ S, (C.B ((C.a p.1 p.2) u)) ((C.a p.1 p.2) u) + ↑k * (↑k + 1) * (C.B u) u
    --> ⊢ ∀ (k : ℤ) (u : V), 0 ≤ ∑ p ∈ insert r S, ∑ q ∈ insert r S, … - 2 * ↑k * ∑ p ∈ insert r S, … + ↑k * (↑k + 1) * (C.B u) u
    intro k u
    --> k : ℤ;  u : V
    have h1 := ih k (C.c r.1 r.2 u)
    --> h1 : 0 ≤ ∑ p ∈ S, ∑ q ∈ S, (C.B ((C.a q.1 q.2) ((C.a p.1 p.2) ((C.c r.1 r.2) u)))) ((C.a q.1 q.2) ((C.a p.1 p.2) ((C.c r.1 r.2) u))) - 2 * ↑k * ∑ p ∈ S, (C.B ((C.a p.1 p.2) ((C.c r.1 r.2) u))) ((C.a p.1 p.2) ((C.c r.1 r.2) u)) + ↑k * (↑k + 1) * (C.B ((C.c r.1 r.2) u)) ((C.c r.1 r.2) u)
    have h2 := ih (k - 1) (C.a r.1 r.2 u)
    --> h2 : 0 ≤ ∑ p ∈ S, ∑ q ∈ S, (C.B ((C.a q.1 q.2) ((C.a p.1 p.2) ((C.a r.1 r.2) u)))) ((C.a q.1 q.2) ((C.a p.1 p.2) ((C.a r.1 r.2) u))) - 2 * ↑(k - 1) * ∑ p ∈ S, (C.B ((C.a p.1 p.2) ((C.a r.1 r.2) u))) ((C.a p.1 p.2) ((C.a r.1 r.2) u)) + ↑(k - 1) * (↑(k - 1) + 1) * (C.B ((C.a r.1 r.2) u)) ((C.a r.1 r.2) u)
    have e (p) (hp : p ∈ S) (v) : C.a p.1 p.2 (C.c r.1 r.2 v) = - C.c r.1 r.2 (C.a p.1 p.2 v) := by
      have : ¬ (p.1 = r.1 ∧ p.2 = r.2) := fun h => hr (Prod.ext h.1 h.2 ▸ hp)
      rw [C.ac]; split_ifs <;> simp; /-> h✝¹ : p.1 = r.1;  h✝ : p.2 = r.2  ⊢ v = 0 -/ tauto
    have n (v) : C.B (C.c r.1 r.2 v) (C.c r.1 r.2 v) = C.B v v - C.B (C.a r.1 r.2 v) (C.a r.1 r.2 v) := by
      simp [mC, dl, d1]
    have z : C.B (C.a r.1 r.2 (C.a r.1 r.2 u)) (C.a r.1 r.2 (C.a r.1 r.2 u)) = 0 := by
      have := C.d2l u r.1 r.2 r.1 r.2 r.1 r.2 r.1 r.2; unfold d2 at this; /-> this : (C.B ((C.a r.1 r.2) ((C.a r.1 r.2) u))) ((C.a r.1 r.2) ((C.a r.1 r.2) u)) = -(C.B ((C.a r.1 r.2) ((C.a r.1 r.2) u))) ((C.a r.1 r.2) ((C.a r.1 r.2) u)) -/ linarith
    have f (p) (hp : p ∈ S) (v) : C.a p.1 p.2 (C.a r.1 r.2 v) = - C.a r.1 r.2 (C.a p.1 p.2 v) := C.aa ..
    simp +contextual only [e, map_neg, neg_neg, LinearMap.neg_apply, n, sum_sub_distrib] at h1
    simp +contextual only [f, map_neg, neg_neg, LinearMap.neg_apply] at h2
    --> h2 : 0 ≤ ∑ x ∈ S, ∑ x_1 ∈ S, (C.B ((C.a r.1 r.2) ((C.a x_1.1 x_1.2) ((C.a x.1 x.2) u)))) ((C.a r.1 r.2) ((C.a x_1.1 x_1.2) ((C.a x.1 x.2) u))) - 2 * ↑(k - 1) * ∑ x ∈ S, (C.B ((C.a r.1 r.2) ((C.a x.1 x.2) u))) ((C.a r.1 r.2) ((C.a x.1 x.2) u)) + …
    simp only [sum_insert hr, sum_add_distrib, z]
    --> ⊢ 0 ≤ 0 + ∑ q ∈ S, (C.B ((C.a q.1 q.2) ((C.a r.1 r.2) u))) ((C.a q.1 q.2) ((C.a r.1 r.2) u)) + (∑ x ∈ S, (C.B ((C.a r.1 r.2) ((C.a x.1 x.2) u))) ((C.a r.1 r.2) ((C.a x.1 x.2) u)) + ∑ x ∈ S, ∑ q ∈ S, (C.B ((C.a q.1 q.2) ((C.a x.1 x.2) u))) ((C.a q.1 q.2) ((C.a x.1 x.2) u))) - 2 * ↑k * ((C.B ((C.a r.1 r.2) u)) ((C.a r.1 r.2) u) + ∑ p ∈ S, …) + ↑k * (↑k + 1) * (C.B u) u
    simp +contextual only [f, map_neg, neg_neg, LinearMap.neg_apply]
    --> ⊢ 0 ≤ 0 + … + (∑ x ∈ S, (C.B ((C.a r.1 r.2) ((C.a x.1 x.2) u))) ((C.a r.1 r.2) ((C.a x.1 x.2) u)) + …) - … + ↑k * (↑k + 1) * (C.B u) u
    push_cast at h2; /-> h2 : 0 ≤ … - 2 * (↑k - 1) * … + (↑k - 1) * (↑k - 1 + 1) * … -/ linarith

lemma valN : 0 ≤ C.Lam ψ (20, fun a b => -8 * dl a b, fun a b c d => dl a c * dl b d) := by
  have := C.integer univ 4 ψ
  --> this : 0 ≤ ∑ p, ∑ q, (C.B ((C.a q.1 q.2) ((C.a p.1 p.2) ψ))) ((C.a q.1 q.2) ((C.a p.1 p.2) ψ)) - 2 * ↑4 * ∑ p, (C.B ((C.a p.1 p.2) ψ)) ((C.a p.1 p.2) ψ) + ↑4 * (↑4 + 1) * (C.B ψ) ψ
  simp [Lam, dl, Fintype.sum_prod_type, g1, g2, d1, d2, sum_add_distrib, ← mul_sum] at this ⊢
  --> ⊢ 0 ≤ 20 * (C.B ψ) ψ + -(8 * (∑ x, (C.B ((C.a x 0) ψ)) ((C.a x 0) ψ) + ∑ x, (C.B ((C.a x 1) ψ)) ((C.a x 1) ψ))) + (∑ x, ∑ x_1, (C.B ((C.a x_1 0) ((C.a x 0) ψ))) ((C.a x_1 0) ((C.a x 0) ψ)) + ∑ x, ∑ x_1, (C.B ((C.a x_1 0) ((C.a x 1) ψ))) ((C.a x_1 0) ((C.a x 1) ψ)) + (∑ x, ∑ x_1, (C.B ((C.a x_1 1) ((C.a x 0) ψ))) ((C.a x_1 1) ((C.a x 0) ψ)) + ∑ x, ∑ x_1, (C.B ((C.a x_1 1) ((C.a x 1) ψ))) ((C.a x_1 1) ((C.a x 1) ψ))))
  linarith

lemma valY (Y : ι → ι → ℝ) (hs : ∀ p q, Y p q = Y q p) (hY : ∀ x : ι → ℝ, 0 ≤ ∑ p, ∑ q, x p * Y p q * x q)
    (hB : ∀ (x : ι → ℝ) s, ∑ q, ∑ t, C.B (C.a q t (∑ p, x p • C.a p s ψ)) (C.a q t (∑ p, x p • C.a p s ψ))
      ≤ 4 * C.B (∑ p, x p • C.a p s ψ) (∑ p, x p • C.a p s ψ)) :
    0 ≤ C.Lam ψ (0, fun a b => 4 * Y a b, fun a b c d => - (Y a c * dl b d)) := by
  let Z : Matrix ι ι ℝ := Matrix.of fun p r => 4 * C.g1 ψ p r - ∑ q, C.g2 ψ p q r q
  have ps (A : Matrix ι ι ℝ) (h1 : ∀ p q, A p q = A q p) (h2 : ∀ x : ι → ℝ, 0 ≤ ∑ p, ∑ q, x p * A p q * x q) : A.PosSemidef :=
    .of_dotProduct_mulVec_nonneg (by ext i j; simpa using h1 j i) fun x => by
      --> A : Matrix ι ι ℝ;  h1 : ∀ (p q : ι), A p q = A q p
      --> h2 : ∀ (x : ι → ℝ), 0 ≤ ∑ p, ∑ q, x p * A p q * x q;  x : ι → ℝ  ⊢ 0 ≤ star x ⬝ᵥ A.mulVec x
      simpa [dotProduct, Matrix.mulVec, mul_sum, mul_assoc] using h2 x
  let D : V →ₗ[ℝ] V →ₗ[ℝ] ℝ := (4:ℝ) • C.B - ∑ q, ∑ t, C.B.compl₁₂ (C.a q t) (C.a q t)
  have hD (u v) : D u v = 4 * C.B u v - ∑ q, ∑ t, C.B (C.a q t u) (C.a q t v) := by simp [D]
  have Ds (u v) : D u v = D v u := by simp only [hD, C.symm]
  have hZ (p r) : Z p r = D (C.a p 0 ψ) (C.a r 0 ψ) + D (C.a p 1 ψ) (C.a r 1 ψ) := by
    simp [Z, hD, g1, g2, d1, d2, sum_add_distrib]; ring
  have h := (ps (Matrix.of Y) hs hY).hadamard (ps Z (fun p q => by simp only [hZ, Ds]) fun x => by
    --> x : ι → ℝ  ⊢ 0 ≤ ∑ p, ∑ q, x p * Z p q * x q
    have this (s) : 0 ≤ ∑ p, ∑ q, x p * D (C.a p s ψ) (C.a q s ψ) * x q := by
      have := sub_nonneg.2 (hB x s)
      --> this : 0 ≤ 4 * (C.B (∑ p, x p • (C.a p s) ψ)) (∑ p, x p • (C.a p s) ψ) - ∑ q, ∑ t, (C.B ((C.a q t) (∑ p, x p • (C.a p s) ψ))) ((C.a q t) (∑ p, x p • (C.a p s) ψ))
      rw [← hD] at this
      --> this : 0 ≤ (D (∑ p, x p • (C.a p s) ψ)) (∑ p, x p • (C.a p s) ψ)
      simp only [map_sum, LinearMap.sum_apply, map_smul, LinearMap.smul_apply, smul_eq_mul, mul_sum] at this
      --> this : 0 ≤ ∑ x_1, ∑ i, x x_1 * (x i * (D ((C.a i s) ψ)) ((C.a x_1 s) ψ))
      refine this.trans_eq ?_; congr! 2; rw [Ds]; /-> x✝¹ : ι;  a✝¹ : x✝¹ ∈ univ;  x✝ : ι;  a✝ : x✝ ∈ univ  ⊢ x x✝¹ * (x x✝ * (D ((C.a x✝¹ s) ψ)) ((C.a x✝ s) ψ)) = x x✝¹ * (D ((C.a x✝¹ s) ψ)) ((C.a x✝ s) ψ) * x x✝ -/ ring
    simpa only [hZ, mul_add, add_mul, sum_add_distrib] using add_nonneg (this 0) (this 1))
  --> h : ((Matrix.of Y).hadamard Z).PosSemidef
  refine (h.dotProduct_mulVec_nonneg 1).trans_eq ?_
  --> ⊢ star 1 ⬝ᵥ ((Matrix.of Y).hadamard Z).mulVec 1 = …
  simp [dotProduct, Matrix.mulVec, Z, Lam, dl, mul_sub, mul_sum]
  --> ⊢ ∑ x, ∑ x_1, Y x x_1 * (4 * C.g1 ψ x x_1) - ∑ x, ∑ x_1, ∑ i, Y x x_1 * C.g2 ψ x i x_1 i = ∑ x, ∑ x_1, 4 * Y x x_1 * C.g1 ψ x x_1 + -∑ x, ∑ x_1, ∑ x_2, Y x x_2 * C.g2 ψ x x_1 x_2 x_1
  rw [sub_eq_add_neg]; congr 1
  --> ⊢ ∑ x, ∑ x_1, Y x x_1 * (4 * C.g1 ψ x x_1) = ∑ x, ∑ x_1, 4 * Y x x_1 * C.g1 ψ x x_1
  · congr! 2; /-> x✝¹ : ι;  a✝¹ : x✝¹ ∈ univ;  x✝ : ι;  a✝ : x✝ ∈ univ  ⊢ Y x✝¹ x✝ * (4 * C.g1 ψ x✝¹ x✝) = 4 * Y x✝¹ x✝ * C.g1 ψ x✝¹ x✝ -/ ring
  --> ⊢ -∑ x, ∑ x_1, ∑ i, Y x x_1 * C.g2 ψ x i x_1 i = -∑ x, ∑ x_1, ∑ x_2, Y x x_2 * C.g2 ψ x x_1 x_2 x_1
  · congr 1; /-> ⊢ ∑ x, ∑ x_1, ∑ i, Y x x_1 * C.g2 ψ x i x_1 i = ∑ x, ∑ x_1, ∑ x_2, Y x x_2 * C.g2 ψ x x_1 x_2 x_1 -/ exact sum_congr rfl fun _ _ => sum_comm
end CAR
end

noncomputable section
open Finset
namespace CAR
variable {ι V : Type} [DecidableEq ι] [AddCommGroup V] [Module ℝ V] (C : CAR ι V)
def Kill : ℕ → Submodule ℝ V
  | 0 => ⊥
  | n + 1 => ⨅ p, ⨅ s, (Kill n).comap (C.a p s)
lemma kill_succ {n u} : u ∈ C.Kill (n + 1) ↔ ∀ p s, C.a p s u ∈ C.Kill n := by simp [Kill]
lemma kill_zero {u} : u ∈ C.Kill 0 ↔ u = 0 := by simp [Kill]
lemma kill_c (p s) : ∀ {n u}, u ∈ C.Kill n → C.c p s u ∈ C.Kill (n + 1)
  | 0, u, h => by rw [C.kill_zero.1 h]; /-> ⊢ (C.c p s) 0 ∈ C.Kill (0 + 1) -/ simp
  | n + 1, u, h => C.kill_succ.2 fun q t => by
    --> ⊢ (C.a q t) ((C.c p s) u) ∈ C.Kill (n + 1)
    rw [C.ac]; /-> ⊢ ((if q = p then 1 else 0) * if t = s then 1 else 0) • u - (C.c p s) ((C.a q t) u) ∈ C.Kill (n + 1) -/ exact sub_mem (Submodule.smul_mem _ _ h) (kill_c p s (C.kill_succ.1 h q t))
lemma kill_a (p s) : ∀ {n u}, u ∈ C.Kill n → C.a p s u ∈ C.Kill (n - 1)
  | 0, u, h => by rw [C.kill_zero.1 h]; /-> ⊢ (C.a p s) 0 ∈ C.Kill (0 - 1) -/ simp
  | _ + 1, _, h => C.kill_succ.1 h p s

variable (m : ℕ → ι × Fin 2)
def am (x : ℕ) := C.a (m x).1 (m x).2
def pc (S k : ℕ) : ℕ := ∑ x ∈ range k, (S.testBit x).toNat
def amp (S : ℕ) : ℕ → V →ₗ[ℝ] V
  | 0 => .id
  | k + 1 => (if S.testBit k then C.am m k else C.am m k ∘ₗ C.c (m k).1 (m k).2) ∘ₗ amp S k
lemma amp_congr {S T : ℕ} : ∀ k, (∀ x < k, S.testBit x = T.testBit x) → C.amp m S k = C.amp m T k
  | 0, _ => rfl
  | k + 1, h => by rw [amp, amp, amp_congr k fun x l => h x (by omega), h k (by simp)]
lemma amp_kill {n u} (h : u ∈ C.Kill n) (S) : ∀ k, C.amp m S k u ∈ C.Kill (n - pc S k)
  | 0 => h
  | k + 1 => by
    --> ⊢ (C.amp m S (k + 1)) u ∈ C.Kill (n - pc S (k + 1))
    rw [amp, pc, sum_range_succ, ← pc, ← Nat.sub_sub]; cases S.testBit k
    --> ⊢ ((if false = true then C.am m k else C.am m k ∘ₗ C.c (m k).1 (m k).2) ∘ₗ C.amp m S k) u ∈ C.Kill (n - pc S k - false.toNat)
    exacts [C.kill_a _ _ (C.kill_c _ _ (amp_kill h S k)), C.kill_a _ _ (amp_kill h S k)]
lemma parseval (u v) : ∀ k, ∑ S ∈ range (2 ^ k), C.B (C.amp m S k u) (C.amp m S k v) = C.B u v
  | 0 => by simp [amp]
  | k + 1 => by
    --> ⊢ ∑ S ∈ range (2 ^ (k + 1)), (C.B ((C.amp m S (k + 1)) u)) ((C.amp m S (k + 1)) v) = (C.B u) v
    rw [← parseval u v k, pow_succ, mul_two, sum_range_add, ← sum_add_distrib]
    --> ⊢ ∑ x ∈ range (2 ^ k), ((C.B ((C.amp m x (k + 1)) u)) ((C.amp m x (k + 1)) v) + (C.B ((C.amp m (2 ^ k + x) (k + 1)) u)) ((C.amp m (2 ^ k + x) (k + 1)) v)) = ∑ S ∈ range (2 ^ k), (C.B ((C.amp m S k) u)) ((C.amp m S k) v)
    refine sum_congr rfl fun S h => ?_
    --> S : ℕ;  h : S ∈ range (2 ^ k)
    --> ⊢ (C.B ((C.amp m S (k + 1)) u)) ((C.amp m S (k + 1)) v) + (C.B ((C.amp m (2 ^ k + S) (k + 1)) u)) ((C.amp m (2 ^ k + S) (k + 1)) v) = …
    have b := Nat.testBit_lt_two_pow (mem_range.1 h)
    --> b : S.testBit k = false
    simp only [amp, Nat.testBit_two_pow_add_eq, b, C.amp_congr m k fun x l => Nat.testBit_two_pow_add_gt l S, Bool.not_false, if_true, Bool.false_eq_true, if_false, LinearMap.comp_apply, am]
    --> ⊢ (C.B ((C.a (m k).1 (m k).2) ((C.c (m k).1 (m k).2) ((C.amp m S k) u)))) ((C.a (m k).1 (m k).2) ((C.c (m k).1 (m k).2) ((C.amp m S k) v))) + (C.B ((C.a (m k).1 (m k).2) ((C.amp m S k) u))) ((C.a (m k).1 (m k).2) ((C.amp m S k) v)) = …
    generalize C.amp m S k u = u, C.amp m S k v = v, (m k).1 = p, (m k).2 = s
    --> p : ι;  s : Fin 2
    --> ⊢ (C.B ((C.a p s) ((C.c p s) u))) ((C.a p s) ((C.c p s) v)) + (C.B ((C.a p s) u)) ((C.a p s) v) = (C.B u) v
    have z (u) : C.a p s (C.a p s u) = 0 := by
      have := C.aa p s p s u; rw [eq_neg_iff_add_eq_zero, ← two_smul ℝ] at this; /-> this : 2 • (C.a p s) ((C.a p s) u) = 0 -/ simpa using this
    simp [C.ac, C.adj, C.adj', z]
lemma bit_add {S x : ℕ} (h : S.testBit x = false) (y) : (S + 2 ^ x).testBit y = (S.testBit y || decide (x = y)) := by
  induction x generalizing S y with
  | zero =>
    --> h : S.testBit 0 = false  ⊢ (S + 2 ^ 0).testBit y = (S.testBit y || decide (0 = y))
    have : S % 2 = 0 := by simpa using h
    cases y <;> simp [Nat.testBit_succ]; omega; congr 1; /-> ⊢ (S + 1) / 2 = S / 2 -/ omega
  | succ x ih =>
    --> ih : ∀ {S : ℕ}, S.testBit x = false → ∀ (y : ℕ), (S + 2 ^ x).testBit y = (S.testBit y || decide (x = y))
    --> h : S.testBit (x + 1) = false  ⊢ (S + 2 ^ (x + 1)).testBit y = (S.testBit y || decide (x + 1 = y))
    rw [Nat.testBit_succ] at h
    --> h : (S / 2).testBit x = false
    cases y with
    --> ⊢ (S + 2 ^ (x + 1)).testBit 0 = (S.testBit 0 || decide (x + 1 = 0))
    | zero => simp [pow_succ]
    --> ⊢ (S + 2 ^ (x + 1)).testBit (y + 1) = (S.testBit (y + 1) || decide (x + 1 = y + 1))
    | succ y => rw [Nat.testBit_succ, show (S + 2 ^ (x + 1)) / 2 = S / 2 + 2 ^ x by omega, ih h, Nat.testBit_succ]; /-> ⊢ ((S / 2).testBit y || decide (x = y)) = ((S / 2).testBit y || decide (x + 1 = y + 1)) -/ simp
def ee (S x : ℕ) : ℝ := if S.testBit x then (-1) ^ pc S x else 0
lemma amp_a {n} (hm : ∀ x < n, ∀ y < n, m x = m y → x = y) {x} (hx : x < n) (S u) :
    C.amp m S n (C.am m x u) = if S.testBit x then 0 else ee (S + 2 ^ x) x • C.amp m (S + 2 ^ x) n u := by
  have z (p s u) : C.a p s (C.a p s u) = 0 := by
    have := C.aa p s p s u; rw [eq_neg_iff_add_eq_zero, ← two_smul ℝ] at this; simpa using this
  have a (k) : k ≤ x → C.amp m S k (C.am m x u) = ((-1) ^ pc S k : ℝ) • C.am m x (C.amp m S k u) := by
    induction k with
    --> ⊢ 0 ≤ x → (C.amp m S 0) ((C.am m x) u) = (-1) ^ pc S 0 • (C.am m x) ((C.amp m S 0) u)
    | zero => simp [amp, pc]
    | succ k ih =>
      --> ih : k ≤ x → (C.amp m S k) ((C.am m x) u) = (-1) ^ pc S k • (C.am m x) ((C.amp m S k) u)
      --> ⊢ k + 1 ≤ x → (C.amp m S (k + 1)) ((C.am m x) u) = (-1) ^ pc S (k + 1) • (C.am m x) ((C.amp m S (k + 1)) u)
      intro h
      --> h : k + 1 ≤ x
      have e (v) : C.c (m k).1 (m k).2 (C.am m x v) = - C.am m x (C.c (m k).1 (m k).2 v) := by
        have : ¬ ((m x).1 = (m k).1 ∧ (m x).2 = (m k).2) := fun e => by have := hm x hx k (by omega) (Prod.ext e.1 e.2); /-> e : (m x).1 = (m k).1 ∧ (m x).2 = (m k).2;  this : x = k  ⊢ False -/ omega
        rw [am, C.ac]; split_ifs <;> simp; /-> h✝¹ : (m x).1 = (m k).1;  h✝ : (m x).2 = (m k).2  ⊢ (C.c (m k).1 (m k).2) ((C.a (m x).1 (m x).2) v) = (C.c (m k).1 (m k).2) ((C.a (m x).1 (m x).2) v) - v -/ tauto
      have f (v) : C.am m k (C.am m x v) = - C.am m x (C.am m k v) := C.aa ..
      rw [amp, pc, sum_range_succ, ← pc]; /-> ⊢ ((if S.testBit k = true then C.am m k else C.am m k ∘ₗ C.c (m k).1 (m k).2) ∘ₗ C.amp m S k) ((C.am m x) u) = (-1) ^ (pc S k + (S.testBit k).toNat) • (C.am m x) (((if S.testBit k = true then C.am m k else C.am m k ∘ₗ C.c (m k).1 (m k).2) ∘ₗ C.amp m S k) u) -/ cases S.testBit k <;> simp [ih (by omega), e, f, pow_succ]
  clear hm
  induction n, hx using Nat.le_induction with
  | base =>
    --> ⊢ (C.amp m S x.succ) ((C.am m x) u) = if S.testBit x = true then 0 else ee (S + 2 ^ x) x • (C.amp m (S + 2 ^ x) x.succ) u
    rw [amp, LinearMap.comp_apply, a x le_rfl]; cases b : S.testBit x
    --> b : S.testBit x = false
    --> ⊢ (if false = true then C.am m x else C.am m x ∘ₗ C.c (m x).1 (m x).2) ((-1) ^ pc S x • (C.am m x) ((C.amp m S x) u)) = if false = true then 0 else …
    · have l (y) (h : y < x) : (S + 2 ^ x).testBit y = S.testBit y := by simp [bit_add b, h.ne']
      have p : pc (S + 2 ^ x) x = pc S x := sum_congr rfl fun y h => by rw [l y (mem_range.1 h)]
      simp [amp, ee, bit_add b, C.amp_congr m x l, p, am, C.ac, z]
    --> b : S.testBit x = true
    --> ⊢ (if true = true then C.am m x else C.am m x ∘ₗ C.c (m x).1 (m x).2) ((-1) ^ pc S x • (C.am m x) ((C.amp m S x) u)) = if true = true then 0 else …
    · simp [am, z]
  | succ k h ih =>
    --> k : ℕ;  h : x.succ ≤ k
    --> ih : (C.amp m S k) ((C.am m x) u) = if S.testBit x = true then 0 else ee (S + 2 ^ x) x • (C.amp m (S + 2 ^ x) k) u
    --> ⊢ (C.amp m S (k + 1)) ((C.am m x) u) = if S.testBit x = true then 0 else ee (S + 2 ^ x) x • (C.amp m (S + 2 ^ x) (k + 1)) u
    rw [amp, LinearMap.comp_apply, ih]; cases b : S.testBit x
    --> b : S.testBit x = false
    --> ⊢ (if S.testBit k = true then C.am m k else C.am m k ∘ₗ C.c (m k).1 (m k).2) (if false = true then 0 else ee (S + 2 ^ x) x • (C.amp m (S + 2 ^ x) k) u) = if false = true then 0 else …
    · simp [amp, bit_add b, show x ≠ k by omega]
    --> b : S.testBit x = true
    --> ⊢ (if S.testBit k = true then C.am m k else C.am m k ∘ₗ C.c (m k).1 (m k).2) (if true = true then 0 else ee (S + 2 ^ x) x • (C.amp m (S + 2 ^ x) k) u) = if true = true then 0 else …
    · simp
lemma amp_sum {n} (hm : ∀ x < n, ∀ y < n, m x = m y → x = y) {x} (hx : x < n) (F : ℕ → V →ₗ[ℝ] ℝ) (u) :
    ∑ S ∈ range (2 ^ n), F S (C.amp m S n (C.am m x u)) = ∑ S ∈ range (2 ^ n), ee S x * F (S - 2 ^ x) (C.amp m S n u) := by
  simp only [C.amp_a m hm hx]
  --> ⊢ ∑ x_1 ∈ range (2 ^ n), (F x_1) (if x_1.testBit x = true then 0 else ee (x_1 + 2 ^ x) x • (C.amp m (x_1 + 2 ^ x) n) u) = …
  have b {S : ℕ} (h : F S (if S.testBit x then 0 else ee (S + 2 ^ x) x • C.amp m (S + 2 ^ x) n u) ≠ 0) : S.testBit x = false := by
    by_contra k; /-> k : ¬S.testBit x = false  ⊢ False -/ simp_all
  refine sum_bij_ne_zero (fun S _ _ => S + 2 ^ x) (fun S h k => ?_) (fun _ _ _ _ _ _ => by simp) (fun T h k => ?_) fun S _ k => by simp [b k]
  --> S : ℕ;  h : S ∈ range (2 ^ n)
  --> k : (F S) (if S.testBit x = true then 0 else ee (S + 2 ^ x) x • (C.amp m (S + 2 ^ x) n) u) ≠ 0
  --> ⊢ S + 2 ^ x ∈ range (2 ^ n)
  · refine mem_range.2 (Nat.lt_pow_two_of_testBit _ fun i hi => ?_)
    --> i : ℕ;  hi : i ≥ n  ⊢ (S + 2 ^ x).testBit i = false
    simp [bit_add (b k), Nat.testBit_lt_two_pow ((mem_range.1 h).trans_le (Nat.pow_le_pow_right two_pos hi))]; /-> ⊢ ¬x = i -/ omega
  --> T : ℕ;  h : T ∈ range (2 ^ n);  k : ee T x * (F (T - 2 ^ x)) ((C.amp m T n) u) ≠ 0
  --> ⊢ ∃ a, ∃ (_ : a ∈ range (2 ^ n)) (_ : (F a) (if a.testBit x = true then 0 else ee (a + 2 ^ x) x • (C.amp m (a + 2 ^ x) n) u) ≠ 0), a + 2 ^ x = T
  have t : T.testBit x = true := by by_contra e; /-> e : ¬T.testBit x = true  ⊢ False -/ simp [ee, e] at k
  obtain ⟨S, rfl⟩ := Nat.exists_eq_add_of_le' (Nat.ge_two_pow_of_testBit t)
  --> S : ℕ;  h : S + 2 ^ x ∈ range (2 ^ n)
  --> k : ee (S + 2 ^ x) x * (F (S + 2 ^ x - 2 ^ x)) ((C.amp m (S + 2 ^ x) n) u) ≠ 0
  --> t : (S + 2 ^ x).testBit x = true  ⊢ ∃ a, ∃ (_ : a ∈ range (2 ^ n)) (_ : …), a + 2 ^ x = S + 2 ^ x
  rw [add_comm, Nat.testBit_two_pow_add_eq] at t
  --> t : (!S.testBit x) = true
  refine ⟨S, mem_range.2 ((Nat.le_add_right _ _).trans_lt (mem_range.1 h)), ?_, rfl⟩
  --> ⊢ (F S) (if S.testBit x = true then 0 else ee (S + 2 ^ x) x • (C.amp m (S + 2 ^ x) n) u) ≠ 0
  simp at t; /-> t : S.testBit x = false -/ simpa [t] using k
def rho (n : ℕ) (u v : V) (G : ℕ → ℕ → ℝ) : ℝ := ∑ S ∈ range (2 ^ n), ∑ T ∈ range (2 ^ n), G S T * C.B (C.amp m S n u) (C.amp m T n v)
lemma rho0 (n u v) : C.B u v = C.rho m n u v dl := by
  rw [← C.parseval m u v n]; /-> ⊢ ∑ S ∈ range (2 ^ n), (C.B ((C.amp m S n) u)) ((C.amp m S n) v) = C.rho m n u v dl -/ exact sum_congr rfl fun S h => by simp [dl, mem_range.1 h]
lemma rho1 {n} (hm : ∀ x < n, ∀ y < n, m x = m y → x = y) {x y} (hx : x < n) (hy : y < n) (u v G) :
    C.rho m n (C.am m x u) (C.am m y v) G = C.rho m n u v fun S T => ee S x * ee T y * G (S - 2 ^ x) (T - 2 ^ y) := by
  have a {y} (hy : y < n) (u v G) : C.rho m n u (C.am m y v) G = C.rho m n v u fun T S => ee T y * G S (T - 2 ^ y) := by
    unfold rho; conv_rhs => rw [sum_comm]
    --> ⊢ ∑ S ∈ range (2 ^ n), ∑ T ∈ range (2 ^ n), G S T * (C.B ((C.amp m S n) u)) ((C.amp m T n) ((C.am m y) v)) = ∑ y_1 ∈ range (2 ^ n), ∑ x ∈ range (2 ^ n), (fun T S => ee T y * G S (T - 2 ^ y)) x y_1 * (C.B ((C.amp m x n) v)) ((C.amp m y_1 n) u)
    refine sum_congr rfl fun S _ => (C.amp_sum m hm hy (fun T => G S T • C.B (C.amp m S n u)) v).trans (sum_congr rfl fun T _ => ?_)
    --> S : ℕ;  x✝¹ : S ∈ range (2 ^ n);  T : ℕ;  x✝ : T ∈ range (2 ^ n)
    --> ⊢ ee T y * (G S (T - 2 ^ y) • C.B ((C.amp m S n) u)) ((C.amp m T n) v) = … T S * (C.B ((C.amp m T n) v)) ((C.amp m S n) u)
    rw [C.symm (C.amp m T n v), mul_assoc]; /-> ⊢ … = ee T y * (G S (T - 2 ^ y) * (C.B ((C.amp m S n) u)) ((C.amp m T n) v)) -/ rfl
  rw [a hy, a hx]; /-> ⊢ (C.rho m n u v fun T S => ee T x * (ee S y * G (T - 2 ^ x) (S - 2 ^ y))) = … -/ simp only [mul_assoc]
end CAR
end

noncomputable section
open Finset MeasureTheory ComplexConjugate

section Cons
variable {X : Type} [MeasureSpace X] [SigmaFinite (volume : Measure X)] {E : Type} [NormedAddCommGroup E] [NormedSpace ℝ E] {n : ℕ}
lemma cons_eq : (fun p : X × (Fin n → X) => (Fin.cons p.1 p.2 : Fin (n+1) → X)) = (MeasurableEquiv.piFinSuccAbove (fun _ => X) 0).symm := by
  ext1 p; simp [MeasurableEquiv.piFinSuccAbove, Fin.consEquiv]
lemma cons_int {F : (Fin (n+1) → X) → E} : Integrable (fun p : X × (Fin n → X) => F (Fin.cons p.1 p.2)) (volume.prod volume) ↔ Integrable F := by
  have := (volume_preserving_piFinSuccAbove (fun _ : Fin (n+1) => X) 0).symm.integrable_comp_emb (MeasurableEquiv.measurableEmbedding _) (g := F)
  --> this : Integrable (F ∘ ⇑(MeasurableEquiv.piFinSuccAbove (fun x => X) 0).symm) volume ↔ Integrable F volume
  rwa [← cons_eq] at this
lemma int_cons0 (F : (Fin (n+1) → X) → E) : ∫ l, F l = ∫ p : X × (Fin n → X), F (Fin.cons p.1 p.2) ∂(volume.prod volume) := by
  have := (volume_preserving_piFinSuccAbove (fun _ : Fin (n+1) => X) 0).symm.integral_comp' F
  rw [← cons_eq] at this; exact this.symm
lemma int_cons {F : (Fin (n+1) → X) → E} (h : Integrable F) : ∫ l, F l = ∫ l, ∫ x, F (Fin.cons x l) := by
  rw [int_cons0, integral_prod_symm _ (cons_int.2 h)]
lemma int_perm (σ : Equiv.Perm (Fin n)) (F : (Fin n → X) → E) : ∫ l : Fin n → X, F (l ∘ σ) = ∫ l, F l :=
  (volume_measurePreserving_piCongrLeft (fun _ : Fin n => X) σ).symm.integral_comp' F
lemma perm_int (σ : Equiv.Perm (Fin n)) (F : (Fin n → X) → E) : Integrable (fun l : Fin n → X => F (l ∘ σ)) ↔ Integrable F :=
  (volume_measurePreserving_piCongrLeft (fun _ : Fin n => X) σ).symm.integrable_comp_emb (MeasurableEquiv.measurableEmbedding _) (g := F)
end Cons

def sgn {n} (σ : Equiv.Perm (Fin n)) : ℝ := (Equiv.Perm.sign σ : ℤ)
lemma sgn_mul {n} (σ τ : Equiv.Perm (Fin n)) : sgn (σ * τ) = sgn σ * sgn τ := by simp [sgn]
lemma sgn_sq {n} (σ : Equiv.Perm (Fin n)) : sgn σ * sgn σ = 1 := by
  unfold sgn; rcases Int.units_eq_one_or (Equiv.Perm.sign σ) with h | h <;> simp [h]
lemma sgn_sqc {n} (σ : Equiv.Perm (Fin n)) : (sgn σ : ℂ) * sgn σ = 1 := by exact_mod_cast sgn_sq σ

namespace Fock
variable {X : Type} [MeasureSpace X] [SigmaFinite (volume : Measure X)] {n : ℕ}

structure Orb (φ : X → ℂ) : Prop where
  m : Measurable φ
  i : Integrable φ
  b : ∃ C, ∀ x, ‖φ x‖ ≤ C

def Env (F : (Fin n → X) → ℂ) : Prop := Measurable F ∧ ∃ (g : X → ℝ) (B C : ℝ), Integrable g ∧ (∀ x, 0 ≤ g x) ∧ (∀ x, g x ≤ B) ∧ 0 ≤ C ∧ ∀ l, ‖F l‖ ≤ C * ∏ i, g (l i)
def Anti (F : (Fin n → X) → ℂ) : Prop := ∀ (σ : Equiv.Perm (Fin n)) l, F (l ∘ σ) = sgn σ * F l

lemma Env.zero : Env (fun _ : Fin n → X => 0) := ⟨measurable_const, 0, 0, 0, by simp⟩
lemma Env.add {F G : (Fin n → X) → ℂ} (hF : Env F) (hG : Env G) : Env (fun l => F l + G l) := by
  obtain ⟨m, g, B, C, a, b, c, d, e⟩ := hF
  --> m : Measurable F;  g : X → ℝ;  B C : ℝ;  a : Integrable g volume;  b : ∀ (x : X), 0 ≤ g x
  --> c : ∀ (x : X), g x ≤ B;  d : 0 ≤ C;  e : ∀ (l : Fin n → X), ‖F l‖ ≤ C * ∏ i, g (l i)
  obtain ⟨m', g', B', C', a', b', c', d', e'⟩ := hG
  --> m' : Measurable G;  g' : X → ℝ;  B' C' : ℝ;  a' : Integrable g' volume;  b' : ∀ (x : X), 0 ≤ g' x
  --> c' : ∀ (x : X), g' x ≤ B';  d' : 0 ≤ C';  e' : ∀ (l : Fin n → X), ‖G l‖ ≤ C' * ∏ i, g' (l i)
  refine ⟨m.add m', fun x => g x + g' x, B + B', C + C', a.add a', fun x => add_nonneg (b x) (b' x), fun x => add_le_add (c x) (c' x), by positivity, fun l => ?_⟩
  --> l : Fin n → X  ⊢ ‖(fun l => F l + G l) l‖ ≤ (C + C') * ∏ i, (fun x => g x + g' x) (l i)
  rw [add_mul]
  --> ⊢ ‖(fun l => F l + G l) l‖ ≤ C * ∏ i, (fun x => g x + g' x) (l i) + C' * ∏ i, (fun x => g x + g' x) (l i)
  refine norm_add_le_of_le ((e l).trans ?_) ((e' l).trans ?_) <;> gcongr <;> simp [b, b']
lemma Env.smul {F : (Fin n → X) → ℂ} (hF : Env F) (z : ℂ) : Env (fun l => z * F l) := by
  obtain ⟨m, g, B, C, a, b, c, d, e⟩ := hF
  --> m : Measurable F;  g : X → ℝ;  B C : ℝ;  a : Integrable g volume;  b : ∀ (x : X), 0 ≤ g x
  --> c : ∀ (x : X), g x ≤ B;  d : 0 ≤ C;  e : ∀ (l : Fin n → X), ‖F l‖ ≤ C * ∏ i, g (l i)
  refine ⟨m.const_mul z, g, B, ‖z‖ * C, a, b, c, by positivity, fun l => ?_⟩
  --> l : Fin n → X  ⊢ ‖(fun l => z * F l) l‖ ≤ ‖z‖ * C * ∏ i, g (l i)
  rw [norm_mul, mul_assoc]; gcongr; /-> ⊢ ‖F l‖ ≤ C * ∏ i, g (l i) -/ exact e l
lemma Env.sum {α : Type} (S : Finset α) {F : α → (Fin n → X) → ℂ} (hF : ∀ a, Env (F a)) : Env (fun l => ∑ a ∈ S, F a l) := by
  classical
  induction S using Finset.induction_on with
  --> ⊢ Env fun l => ∑ a ∈ ∅, F a l
  | empty => simpa using Env.zero
  --> a : α;  h : a ∉ S;  ih : Env fun l => ∑ a ∈ S, F a l  ⊢ Env fun l => ∑ a ∈ insert a S, F a l
  | insert a S h ih => simpa [sum_insert h] using (hF a).add ih
lemma Env.perm {F : (Fin n → X) → ℂ} (hF : Env F) (σ : Equiv.Perm (Fin n)) : Env (fun l => F (l ∘ σ)) := by
  obtain ⟨m, g, B, C, a, b, c, d, e⟩ := hF
  --> m : Measurable F;  g : X → ℝ;  B C : ℝ;  a : Integrable g volume;  b : ∀ (x : X), 0 ≤ g x
  --> c : ∀ (x : X), g x ≤ B;  d : 0 ≤ C;  e : ∀ (l : Fin n → X), ‖F l‖ ≤ C * ∏ i, g (l i)
  refine ⟨m.comp (measurable_pi_lambda _ fun i => measurable_pi_apply _), g, B, C, a, b, c, d, fun l => ?_⟩
  --> l : Fin n → X  ⊢ ‖(fun l => F (l ∘ ⇑σ)) l‖ ≤ C * ∏ i, g (l i)
  rw [← Equiv.prod_comp σ]; /-> ⊢ ‖(fun l => F (l ∘ ⇑σ)) l‖ ≤ C * ∏ i, g (l (σ i)) -/ exact e _
lemma Env.int {F G : (Fin n → X) → ℂ} (hF : Env F) (hG : Env G) : Integrable fun l => conj (F l) * G l := by
  obtain ⟨m, g, B, C, a, b, c, d, e⟩ := hF
  --> m : Measurable F;  g : X → ℝ;  B C : ℝ;  a : Integrable g volume;  b : ∀ (x : X), 0 ≤ g x
  --> c : ∀ (x : X), g x ≤ B;  d : 0 ≤ C;  e : ∀ (l : Fin n → X), ‖F l‖ ≤ C * ∏ i, g (l i)
  obtain ⟨m', g', B', C', a', b', c', d', e'⟩ := hG
  --> m' : Measurable G;  g' : X → ℝ;  B' C' : ℝ;  a' : Integrable g' volume;  b' : ∀ (x : X), 0 ≤ g' x
  --> c' : ∀ (x : X), g' x ≤ B';  d' : 0 ≤ C';  e' : ∀ (l : Fin n → X), ‖G l‖ ≤ C' * ∏ i, g' (l i)
  have : Integrable G := ((Integrable.fintype_prod fun _ : Fin n => a').const_mul C').mono' m'.aestronglyMeasurable (.of_forall e')
  refine this.bdd_mul (c := C * ∏ _i : Fin n, B) (Complex.continuous_conj.measurable.comp m).aestronglyMeasurable (.of_forall fun l => ?_)
  --> l : Fin n → X  ⊢ ‖(starRingEnd ℂ) (F l)‖ ≤ C * ∏ _i, B
  rw [Complex.norm_conj]; refine (e l).trans ?_; /-> ⊢ C * ∏ i, g (l i) ≤ C * ∏ _i, B -/ gcongr <;> simp [b, c]

def ten (φ : X → ℂ) (F : (Fin n → X) → ℂ) (l : Fin (n+1) → X) : ℂ := φ (l 0) * F (Fin.tail l)
def ann (φ : X → ℂ) (F : (Fin (n+1) → X) → ℂ) (l : Fin n → X) : ℂ := ∫ x, conj (φ x) * F (Fin.cons x l)
def cre (φ : X → ℂ) (F : (Fin n → X) → ℂ) (l : Fin (n+1) → X) : ℂ :=
  (n.factorial : ℂ)⁻¹ * ∑ σ : Equiv.Perm (Fin (n+1)), sgn σ * ten φ F (l ∘ σ)

variable {φ χ : X → ℂ}
lemma Env.ten {F : (Fin n → X) → ℂ} (hF : Env F) (h : Orb φ) : Env (ten φ F) := by
  obtain ⟨m, g, B, C, a, b, c, d, e⟩ := hF
  --> m : Measurable F;  g : X → ℝ;  B C : ℝ;  a : Integrable g volume;  b : ∀ (x : X), 0 ≤ g x
  --> c : ∀ (x : X), g x ≤ B;  d : 0 ≤ C;  e : ∀ (l : Fin n → X), ‖F l‖ ≤ C * ∏ i, g (l i)
  obtain ⟨B', c'⟩ := h.b
  --> B' : ℝ;  c' : ∀ (x : X), ‖φ x‖ ≤ B'
  refine ⟨(h.m.comp (measurable_pi_apply 0)).mul (m.comp (measurable_pi_lambda _ fun i => measurable_pi_apply _)),
    fun x => g x + ‖φ x‖, B + B', C, a.add h.i.norm, fun x => add_nonneg (b x) (norm_nonneg _), fun x => add_le_add (c x) (c' x), d, fun l => ?_⟩
  --> l : Fin (n + 1) → X  ⊢ ‖Fock.ten φ F l‖ ≤ C * ∏ i, (fun x => g x + ‖φ x‖) (l i)
  rw [Fock.ten, norm_mul, Fin.prod_univ_succ, mul_left_comm]
  --> ⊢ ‖φ (l 0)‖ * ‖F (Fin.tail l)‖ ≤ (fun x => g x + ‖φ x‖) (l 0) * (C * ∏ i, (fun x => g x + ‖φ x‖) (l i.succ))
  refine mul_le_mul (by simp [b]) ((e _).trans ?_) (norm_nonneg _) (add_nonneg (b _) (norm_nonneg _))
  --> ⊢ C * ∏ i, g (Fin.tail l i) ≤ C * ∏ i, (fun x => g x + ‖φ x‖) (l i.succ)
  gcongr <;> simp [b, Fin.tail]
lemma Env.cre {F : (Fin n → X) → ℂ} (hF : Env F) (h : Orb φ) : Env (cre φ F) :=
  (Env.sum _ fun σ => ((hF.ten h).perm σ).smul _).smul _
lemma Orb.mul (h : Orb φ) (k : Integrable χ) : Integrable fun x => conj (φ x) * χ x := by
  obtain ⟨B, c⟩ := h.b
  --> B : ℝ;  c : ∀ (x : X), ‖φ x‖ ≤ B
  exact k.bdd_mul (c := B) (Complex.continuous_conj.measurable.comp h.m).aestronglyMeasurable (.of_forall (by simpa using c))
lemma mcons : Measurable (fun p : X × (Fin n → X) => (Fin.cons p.1 p.2 : Fin (n+1) → X)) := by
  rw [cons_eq]; exact MeasurableEquiv.measurable _
lemma Env.slice {F : (Fin (n+1) → X) → ℂ} (hF : Env F) (l) : Orb fun x => F (Fin.cons x l) := by
  obtain ⟨m, g, B, C, a, b, c, d, e⟩ := hF
  --> m : Measurable F;  g : X → ℝ;  B C : ℝ;  a : Integrable g volume;  b : ∀ (x : X), 0 ≤ g x
  --> c : ∀ (x : X), g x ≤ B;  d : 0 ≤ C;  e : ∀ (l : Fin (n + 1) → X), ‖F l‖ ≤ C * ∏ i, g (l i)
  have m' : Measurable fun x => F (Fin.cons x l) := (m.comp mcons).comp (measurable_id.prodMk (measurable_const (a := l)))
  have e' (x) : ‖F (Fin.cons x l)‖ ≤ C * (g x * ∏ i, g (l i)) := by simpa [Fin.prod_univ_succ] using e (Fin.cons x l)
  refine ⟨m', ((a.mul_const _).const_mul C).mono' m'.aestronglyMeasurable (.of_forall e'), C * (B * ∏ i, g (l i)), fun x => (e' x).trans ?_⟩
  --> x : X  ⊢ C * (g x * ∏ i, g (l i)) ≤ C * (B * ∏ i, g (l i))
  have := prod_nonneg fun i (_ : i ∈ univ) => b (l i)
  --> this : 0 ≤ ∏ i, g (l i)
  gcongr; /-> ⊢ g x ≤ B -/ exact c x
lemma Env.ann {F : (Fin (n+1) → X) → ℂ} (hF : Env F) (h : Orb φ) : Env (ann φ F) := by
  obtain ⟨m, g, B, C, a, b, c, d, e⟩ := hF
  --> m : Measurable F;  g : X → ℝ;  B C : ℝ;  a : Integrable g volume;  b : ∀ (x : X), 0 ≤ g x
  --> c : ∀ (x : X), g x ≤ B;  d : 0 ≤ C;  e : ∀ (l : Fin (n + 1) → X), ‖F l‖ ≤ C * ∏ i, g (l i)
  obtain ⟨B', c'⟩ := h.b
  --> B' : ℝ;  c' : ∀ (x : X), ‖φ x‖ ≤ B'
  refine ⟨?_, g, B, ∫ x, |B'| * (C * g x), a, b, c, integral_nonneg fun x => by have := b x; positivity, fun l => ?_⟩
  --> ⊢ Measurable (Fock.ann φ F)
  · exact (((Complex.continuous_conj.measurable.comp h.m).comp measurable_fst).mul (m.comp mcons)).stronglyMeasurable.integral_prod_left'.measurable
  --> l : Fin n → X  ⊢ ‖Fock.ann φ F l‖ ≤ (∫ (x : X), |B'| * (C * g x)) * ∏ i, g (l i)
  · rw [← integral_mul_const]
    --> ⊢ ‖Fock.ann φ F l‖ ≤ ∫ (a : X), |B'| * (C * g a) * ∏ i, g (l i)
    refine norm_integral_le_of_norm_le (((a.const_mul _).const_mul _).mul_const _) (.of_forall fun x => ?_)
    --> x : X  ⊢ ‖(starRingEnd ℂ) (φ x) * F (Fin.cons x l)‖ ≤ |B'| * (C * g x) * ∏ i, g (l i)
    rw [norm_mul, Complex.norm_conj, mul_assoc]; gcongr
    --> ⊢ ‖φ x‖ ≤ |B'|
    · exact (c' x).trans (le_abs_self _)
    --> ⊢ ‖F (Fin.cons x l)‖ ≤ C * g x * ∏ i, g (l i)
    · simpa [Fin.prod_univ_succ, mul_assoc] using e (Fin.cons x l)

lemma Anti.ann {F : (Fin (n+1) → X) → ℂ} (hF : Anti F) : Anti (ann φ F) := by
  intro σ l
  --> σ : Equiv.Perm (Fin n);  l : Fin n → X  ⊢ Fock.ann φ F (l ∘ ⇑σ) = ↑(sgn σ) * Fock.ann φ F l
  unfold Fock.ann; rw [← integral_const_mul]; congr 1; ext x
  --> x : X
  --> ⊢ (starRingEnd ℂ) (φ x) * F (Fin.cons x (l ∘ ⇑σ)) = ↑(sgn σ) * ((starRingEnd ℂ) (φ x) * F (Fin.cons x l))
  have : (Fin.cons x (l ∘ σ) : Fin (n+1) → X) = Fin.cons x l ∘ Equiv.Perm.decomposeFin.symm (0, σ) := by
    ext i; /-> i : Fin (n + 1)  ⊢ Fin.cons x (l ∘ ⇑σ) i = (Fin.cons x l ∘ ⇑(Equiv.Perm.decomposeFin.symm (0, σ))) i -/ cases i using Fin.cases <;> simp
  rw [this, hF]; simp [sgn]; /-> ⊢ (starRingEnd ℂ) (φ x) * (↑↑(Equiv.Perm.sign σ) * F (Fin.cons x l)) = ↑↑(Equiv.Perm.sign σ) * … -/ ring
lemma anti_cre (F : (Fin n → X) → ℂ) : Anti (cre φ F) := by
  intro σ l
  --> σ : Equiv.Perm (Fin (n + 1));  l : Fin (n + 1) → X  ⊢ cre φ F (l ∘ ⇑σ) = ↑(sgn σ) * cre φ F l
  unfold cre; rw [mul_left_comm]; congr 1
  --> ⊢ ∑ σ_1, ↑(sgn σ_1) * ten φ F ((l ∘ ⇑σ) ∘ ⇑σ_1) = ↑(sgn σ) * ∑ σ, ↑(sgn σ) * ten φ F (l ∘ ⇑σ)
  rw [mul_sum]; refine Fintype.sum_equiv (Equiv.mulLeft σ) _ _ fun τ => ?_
  --> τ : Equiv.Perm (Fin (n + 1))
  --> ⊢ ↑(sgn τ) * ten φ F ((l ∘ ⇑σ) ∘ ⇑τ) = ↑(sgn σ) * (↑(sgn ((Equiv.mulLeft σ) τ)) * ten φ F (l ∘ ⇑((Equiv.mulLeft σ) τ)))
  simp [sgn_mul, ← mul_assoc, sgn_sqc, Function.comp_assoc]
lemma cons_swap (x : X) (l : Fin n → X) (j : Fin n) :
    (Fin.cons x l : Fin (n+1) → X) ∘ Equiv.swap 0 j.succ = Fin.cons (l j) (Function.update l j x) := by
  ext i; cases i using Fin.cases with
  --> ⊢ (Fin.cons x l ∘ ⇑(Equiv.swap 0 j.succ)) 0 = Fin.cons (l j) (Function.update l j x) 0
  | zero => simp
  --> i : Fin n
  --> ⊢ (Fin.cons x l ∘ ⇑(Equiv.swap 0 j.succ)) i.succ = Fin.cons (l j) (Function.update l j x) i.succ
  | succ i => by_cases h : i = j <;> simp [h, Equiv.swap_apply_def]
lemma Anti.upd {F : (Fin (n+1) → X) → ℂ} (hF : Anti F) (x y l j) :
    F (Fin.cons y (Function.update l j x)) = - F (Fin.cons x (Function.update l j y)) := by
  have := hF (Equiv.swap 0 j.succ) (Fin.cons x (Function.update l j y))
  --> this : F (Fin.cons x (Function.update l j y) ∘ ⇑(Equiv.swap 0 j.succ)) = ↑(sgn (Equiv.swap 0 j.succ)) * F (Fin.cons x (Function.update l j y))
  rw [cons_swap] at this
  --> this : F (Fin.cons (Function.update l j y j) (Function.update (Function.update l j y) j x)) = …
  simpa [sgn, (Fin.succ_ne_zero j).symm, -Fin.cons_update] using this
lemma Anti.sw {F : (Fin (n+2) → X) → ℂ} (hF : Anti F) (x y l) :
    F (Fin.cons y (Fin.cons x l)) = - F (Fin.cons x (Fin.cons y l)) := by
  simpa only [Fin.update_cons_zero] using hF.upd x y (Fin.cons x l) 0
lemma cre_cons {F : (Fin n → X) → ℂ} (hF : Anti F) (x l) :
    cre φ F (Fin.cons x l) = φ x * F l - ∑ j, φ (l j) * F (Function.update l j x) := by
  have this (m : Fin (n+1) → X) (i τ) : sgn (Equiv.Perm.decomposeFin.symm (i, τ)) * ten φ F (m ∘ Equiv.Perm.decomposeFin.symm (i, τ))
      = (if i = 0 then 1 else -1) * ten φ F (m ∘ Equiv.swap 0 i) := by
    have e : Fin.tail (m ∘ Equiv.Perm.decomposeFin.symm (i, τ)) = Fin.tail (m ∘ Equiv.swap 0 i) ∘ τ := by
      ext k; /-> k : Fin n  ⊢ Fin.tail (m ∘ ⇑(Equiv.Perm.decomposeFin.symm (i, τ))) k = (Fin.tail (m ∘ ⇑(Equiv.swap 0 i)) ∘ ⇑τ) k -/ simp [Fin.tail]
    have s : (sgn (Equiv.Perm.decomposeFin.symm (i, τ)) : ℂ) = (if i = 0 then 1 else -1) * sgn τ := by
      by_cases h : i = 0 <;> simp [sgn, h]
    simp only [ten, e, s, hF τ, Function.comp_apply, Equiv.Perm.decomposeFin_symm_apply_zero, Equiv.swap_apply_left]
    --> ⊢ (if i = 0 then 1 else -1) * ↑(sgn τ) * (φ (m i) * (↑(sgn τ) * F (Fin.tail (m ∘ ⇑(Equiv.swap 0 i))))) = (if i = 0 then 1 else -1) * (φ (m i) * F (Fin.tail (m ∘ ⇑(Equiv.swap 0 i))))
    have := sgn_sqc τ; /-> this : ↑(sgn τ) * ↑(sgn τ) = 1 -/ grind
  rw [cre, ← Equiv.sum_comp Equiv.Perm.decomposeFin.symm, Fintype.sum_prod_type]
  --> ⊢ (↑n.factorial)⁻¹ * ∑ x_1, ∑ y, ↑(sgn (Equiv.Perm.decomposeFin.symm (x_1, y))) * ten φ F (Fin.cons x l ∘ ⇑(Equiv.Perm.decomposeFin.symm (x_1, y))) = …
  simp only [this, sum_const, card_univ, Fintype.card_perm, Fintype.card_fin, nsmul_eq_mul, ← mul_sum]
  --> ⊢ (↑n.factorial)⁻¹ * (↑n.factorial * ∑ i, (if i = 0 then 1 else -1) * ten φ F (Fin.cons x l ∘ ⇑(Equiv.swap 0 i))) = …
  rw [inv_mul_cancel_left₀ (by simp [Nat.factorial_ne_zero]), Fin.sum_univ_succ]
  --> ⊢ (if 0 = 0 then 1 else -1) * ten φ F (Fin.cons x l ∘ ⇑(Equiv.swap 0 0)) + ∑ i, (if i.succ = 0 then 1 else -1) * ten φ F (Fin.cons x l ∘ ⇑(Equiv.swap 0 i.succ)) = …
  simp [cons_swap, ten, -Fin.cons_update, sub_eq_add_neg]

lemma ann_cre0 {F : (Fin 0 → X) → ℂ} (hF : Anti F) (l) : ann χ (cre φ F) l = (∫ x, conj (χ x) * φ x) * F l := by
  simp [ann, cre_cons hF, ← mul_assoc, integral_mul_const]
lemma ann_cre {F : (Fin (n+1) → X) → ℂ} (hF : Anti F) (eF : Env F) (h : Orb φ) (k : Orb χ) (l) :
    ann χ (cre φ F) l = (∫ x, conj (χ x) * φ x) * F l - cre φ (ann χ F) l := by
  cases l using Fin.consCases with | _ y m
  --> y : X;  m : Fin n → X
  --> ⊢ ann χ (cre φ F) (Fin.cons y m) = … * F (Fin.cons y m) - cre φ (ann χ F) (Fin.cons y m)
  have i (l) := k.mul (eF.slice l).i
  --> i : ∀ (l : Fin n → X), Integrable (fun x => (starRingEnd ℂ) (χ x) * F (Fin.cons x l)) volume
  have e (x) : conj (χ x) * cre φ F (Fin.cons x (Fin.cons y m)) = conj (χ x) * φ x * F (Fin.cons y m) -
      (φ y * (conj (χ x) * F (Fin.cons x m)) - ∑ j, φ (m j) * (conj (χ x) * F (Fin.cons x (Function.update m j y)))) := by
    simp only [cre_cons hF, Fin.sum_univ_succ, Fin.cons_zero, Fin.cons_succ, Fin.update_cons_zero, ← Fin.cons_update, hF.upd x y, mul_left_comm (φ _) (conj _), ← mul_sum, mul_neg, sum_neg_distrib]
    --> ⊢ (starRingEnd ℂ) (χ x) * (φ x * F (Fin.cons y m) - (φ y * F (Fin.cons x m) + -∑ x_1, φ (m x_1) * F (Fin.cons x (Function.update m x_1 y)))) = … - ((starRingEnd ℂ) (χ x) * (φ y * F (Fin.cons x m)) - (starRingEnd ℂ) (χ x) * ∑ i, φ (m i) * F (Fin.cons x (Function.update m i y)))
    ring
  have j := integrable_finset_sum univ fun j _ => (i (Function.update m j y)).const_mul (φ (m j))
  --> j : Integrable (fun a => ∑ i, φ (m i) * ((starRingEnd ℂ) (χ a) * F (Fin.cons a (Function.update m i y)))) volume
  rw [cre_cons hF.ann]; simp only [ann, e]
  --> ⊢ ∫ (x : X), (starRingEnd ℂ) (χ x) * φ x * F (Fin.cons y m) - (φ y * ((starRingEnd ℂ) (χ x) * F (Fin.cons x m)) - ∑ j, φ (m j) * ((starRingEnd ℂ) (χ x) * F (Fin.cons x (Function.update m j y)))) = … - ((φ y * ∫ (x : X), (starRingEnd ℂ) (χ x) * F (Fin.cons x m)) - ∑ j, φ (m j) * ∫ (x : X), (starRingEnd ℂ) (χ x) * F (Fin.cons x (Function.update m j y)))
  rw [integral_sub ((k.mul h.i).mul_const _) (by exact ((i m).const_mul _).sub j), integral_sub ((i m).const_mul _) j, integral_finset_sum _ fun j _ => (i _).const_mul _]
  --> ⊢ (∫ (a : X), (starRingEnd ℂ) (χ a) * φ a * F (Fin.cons y m)) - ((∫ (a : X), φ y * ((starRingEnd ℂ) (χ a) * F (Fin.cons a m))) - ∑ i, ∫ (a : X), φ (m i) * ((starRingEnd ℂ) (χ a) * F (Fin.cons a (Function.update m i y)))) = …
  simp only [integral_const_mul, integral_mul_const]
lemma ann_ann {F : (Fin (n+2) → X) → ℂ} (hF : Anti F) (eF : Env F) (h : Orb φ) (k : Orb χ) (l) :
    ann χ (ann φ F) l = - ann φ (ann χ F) l := by
  simp only [ann, ← integral_const_mul, ← integral_neg]
  --> ⊢ ∫ (x : X) (a : X), (starRingEnd ℂ) (χ x) * ((starRingEnd ℂ) (φ a) * F (Fin.cons a (Fin.cons x l))) = ∫ (a : X) (a_1 : X), -((starRingEnd ℂ) (φ a) * ((starRingEnd ℂ) (χ a_1) * F (Fin.cons a_1 (Fin.cons a l))))
  rw [integral_integral_swap]
  --> ⊢ ∫ (y : X) (x : X), (starRingEnd ℂ) (χ x) * ((starRingEnd ℂ) (φ y) * F (Fin.cons y (Fin.cons x l))) = …
  · congr 1; ext x; congr 1; ext y; rw [hF.sw y x]; /-> x y : X  ⊢ (starRingEnd ℂ) (χ y) * ((starRingEnd ℂ) (φ x) * -F (Fin.cons y (Fin.cons x l))) = -((starRingEnd ℂ) (φ x) * ((starRingEnd ℂ) (χ y) * F (Fin.cons y (Fin.cons x l)))) -/ ring
  --> ⊢ Integrable (Function.uncurry fun x a => …) (volume.prod volume)
  obtain ⟨m, g, B, C, a, b, c, d, e⟩ := eF
  --> m : Measurable F;  g : X → ℝ;  B C : ℝ;  a : Integrable g volume;  b : ∀ (x : X), 0 ≤ g x
  --> c : ∀ (x : X), g x ≤ B;  d : 0 ≤ C;  e : ∀ (l : Fin (n + 2) → X), ‖F l‖ ≤ C * ∏ i, g (l i)
  have m1 : Measurable fun p : X × X => F (Fin.cons p.2 (Fin.cons p.1 l)) :=
    (m.comp mcons).comp (measurable_snd.prodMk (mcons.comp (measurable_fst.prodMk (measurable_const (a := l)))))
  have := h.m; have := k.m
  --> this✝ : Measurable φ;  this : Measurable χ
  refine ((k.i.norm.mul_prod h.i.norm).mul_const (C * ∏ _i : Fin (n+2), B)).mono' (Measurable.aestronglyMeasurable ?_) (.of_forall fun p => ?_)
  --> ⊢ Measurable …
  · exact Measurable.mul (by fun_prop) (Measurable.mul (by fun_prop) m1)
  --> p : X × X  ⊢ ‖Function.uncurry (fun x a => …) p‖ ≤ ‖χ p.1‖ * ‖φ p.2‖ * (C * ∏ _i, B)
  · simp only [Function.uncurry, norm_mul, Complex.norm_conj, mul_assoc]; gcongr
    --> ⊢ ‖F (Fin.cons p.2 (Fin.cons p.1 l))‖ ≤ C * ∏ _i, B
    refine (e _).trans ?_; /-> ⊢ C * ∏ i, g (Fin.cons p.2 (Fin.cons p.1 l) i) ≤ C * ∏ _i, B -/ gcongr <;> simp [b, c]

def ip (F G : (Fin n → X) → ℂ) : ℂ := (n.factorial : ℂ)⁻¹ * ∫ l, conj (F l) * G l
lemma ip_cre {F : (Fin n → X) → ℂ} {G} (eF : Env F) (eG : Env G) (hG : Anti G) (h : Orb φ) :
    ip (cre φ F) G = ip F (ann φ G) := by
  have i := (eF.ten h).int eG
  --> i : Integrable (fun l => (starRingEnd ℂ) (ten φ F l) * G l) volume
  have e (l) : conj (cre φ F l) * G l = (n.factorial : ℂ)⁻¹ * ∑ σ : Equiv.Perm (Fin (n+1)), conj (ten φ F (l ∘ σ)) * G (l ∘ σ) := by
    simp only [cre, map_mul, map_sum, mul_assoc, sum_mul, hG _ l, map_inv₀, map_natCast, Complex.conj_ofReal]
    --> ⊢ (↑n.factorial)⁻¹ * ∑ x, ↑(sgn x) * ((starRingEnd ℂ) (ten φ F (l ∘ ⇑x)) * G l) = (↑n.factorial)⁻¹ * ∑ x, (starRingEnd ℂ) (ten φ F (l ∘ ⇑x)) * (↑(sgn x) * G l)
    congr! 2; /-> x✝ : Equiv.Perm (Fin (n + 1));  a✝ : x✝ ∈ univ  ⊢ ↑(sgn x✝) * ((starRingEnd ℂ) (ten φ F (l ∘ ⇑x✝)) * G l) = (starRingEnd ℂ) (ten φ F (l ∘ ⇑x✝)) * (↑(sgn x✝) * G l) -/ ring
  simp only [ip, e]
  --> ⊢ (↑(n + 1).factorial)⁻¹ * ∫ (l : Fin (n + 1) → X), (↑n.factorial)⁻¹ * ∑ σ, (starRingEnd ℂ) (ten φ F (l ∘ ⇑σ)) * G (l ∘ ⇑σ) = (↑n.factorial)⁻¹ * ∫ (l : Fin n → X), (starRingEnd ℂ) (F l) * ann φ G l
  rw [integral_const_mul, integral_finset_sum _ fun σ _ => (perm_int σ _).2 i, mul_left_comm]
  --> ⊢ (↑n.factorial)⁻¹ * ((↑(n + 1).factorial)⁻¹ * ∑ i, ∫ (a : Fin (n + 1) → X), (starRingEnd ℂ) (ten φ F (a ∘ ⇑i)) * G (a ∘ ⇑i)) = …
  simp only [int_perm _ (fun l => conj (ten φ F l) * G l), sum_const, card_univ, Fintype.card_perm, Fintype.card_fin, nsmul_eq_mul]
  --> ⊢ (↑n.factorial)⁻¹ * ((↑(n + 1).factorial)⁻¹ * (↑(n + 1).factorial * ∫ (l : Fin (n + 1) → X), (starRingEnd ℂ) (ten φ F l) * G l)) = …
  rw [inv_mul_cancel_left₀ (by simp [Nat.factorial_ne_zero]), int_cons i]
  --> ⊢ (↑n.factorial)⁻¹ * ∫ (l : Fin n → X) (x : X), (starRingEnd ℂ) (ten φ F (Fin.cons x l)) * G (Fin.cons x l) = …
  congr 2; ext l; rw [ann, ← integral_const_mul]; congr 1; ext x; simp [ten]; /-> l : Fin n → X;  x : X  ⊢ (starRingEnd ℂ) (φ x) * (starRingEnd ℂ) (F l) * G (Fin.cons x l) = (starRingEnd ℂ) (F l) * ((starRingEnd ℂ) (φ x) * G (Fin.cons x l)) -/ ring

variable (X) in
def Sp : Submodule ℝ (∀ n, (Fin n → X) → ℂ) where
  carrier := {F | (∀ n, Env (F n)) ∧ (∀ n, Anti (F n)) ∧ ∃ N, ∀ n ≥ N, F n = 0}
  zero_mem' := ⟨fun n => Env.zero, fun n σ l => by simp, 0, by simp⟩
  add_mem' := by
    --> ⊢ ∀ {a b : (n : ℕ) → (Fin n → X) → ℂ}, a ∈ {F | (∀ (n : ℕ), Env (F n)) ∧ (∀ (n : ℕ), Anti (F n)) ∧ ∃ N, ∀ n ≥ N, F n = 0} → b ∈ {F | (∀ (n : ℕ), Env (F n)) ∧ (∀ (n : ℕ), Anti (F n)) ∧ ∃ N, ∀ n ≥ N, F n = 0} → a + b ∈ {F | (∀ (n : ℕ), Env (F n)) ∧ (∀ (n : ℕ), Anti (F n)) ∧ ∃ N, ∀ n ≥ N, F n = 0}
    rintro F G ⟨a, b, N, c⟩ ⟨a', b', N', c'⟩
    --> F G : (n : ℕ) → (Fin n → X) → ℂ;  a : ∀ (n : ℕ), Env (F n);  b : ∀ (n : ℕ), Anti (F n);  N : ℕ
    --> c : ∀ n ≥ N, F n = 0;  a' : ∀ (n : ℕ), Env (G n);  b' : ∀ (n : ℕ), Anti (G n);  N' : ℕ
    --> c' : ∀ n ≥ N', G n = 0
    --> ⊢ F + G ∈ {F | (∀ (n : ℕ), Env (F n)) ∧ (∀ (n : ℕ), Anti (F n)) ∧ ∃ N, ∀ n ≥ N, F n = 0}
    exact ⟨fun n => (a n).add (a' n), fun n σ l => by simp [b n σ l, b' n σ l, mul_add], N + N', fun n h => by simp [c n (by omega), c' n (by omega)]⟩
  smul_mem' := by
    --> ⊢ ∀ (c : ℝ) {x : (n : ℕ) → (Fin n → X) → ℂ}, x ∈ {F | (∀ (n : ℕ), Env (F n)) ∧ (∀ (n : ℕ), Anti (F n)) ∧ ∃ N, ∀ n ≥ N, F n = 0} → c • x ∈ {F | (∀ (n : ℕ), Env (F n)) ∧ (∀ (n : ℕ), Anti (F n)) ∧ ∃ N, ∀ n ≥ N, F n = 0}
    rintro r F ⟨a, b, N, c⟩
    --> r : ℝ;  F : (n : ℕ) → (Fin n → X) → ℂ;  a : ∀ (n : ℕ), Env (F n);  b : ∀ (n : ℕ), Anti (F n);  N : ℕ
    --> c : ∀ n ≥ N, F n = 0
    --> ⊢ r • F ∈ {F | (∀ (n : ℕ), Env (F n)) ∧ (∀ (n : ℕ), Anti (F n)) ∧ ∃ N, ∀ n ≥ N, F n = 0}
    exact ⟨fun n => (a n).smul r, fun n σ l => by simp [b n σ l]; ring, N, fun n h => by simp [c n h]⟩

lemma summ (F G : Sp X) : Summable fun n => (ip (F.1 n) (G.1 n)).re := by
  obtain ⟨N, h⟩ := F.2.2.2
  --> N : ℕ;  h : ∀ n ≥ N, ↑F n = 0
  exact summable_of_ne_finset_zero (s := range N) fun n hn => by simp [h n (by simpa using hn), ip]
def BB (F G : Sp X) : ℝ := ∑' n, (ip (F.1 n) (G.1 n)).re
lemma ip_re {F G : (Fin n → X) → ℂ} (a : Env F) (b : Env G) : (ip F G).re = (n.factorial : ℝ)⁻¹ * ∫ l, (conj (F l) * G l).re := by
  rw [ip, ← Complex.ofReal_natCast, ← Complex.ofReal_inv, Complex.re_ofReal_mul]; congr 1; /-> ⊢ (∫ (l : Fin n → X), (starRingEnd ℂ) (F l) * G l).re = ∫ (l : Fin n → X), ((starRingEnd ℂ) (F l) * G l).re -/ exact (integral_re (a.int b)).symm
lemma BB_symm (F G : Sp X) : BB F G = BB G F := by
  unfold BB; congr 1; ext n; rw [ip_re (F.2.1 n) (G.2.1 n), ip_re (G.2.1 n) (F.2.1 n)]; congr 2; ext l; simp; /-> n : ℕ;  l : Fin n → X  ⊢ (↑F n l).re * (↑G n l).re + (↑F n l).im * (↑G n l).im = (↑G n l).re * (↑F n l).re + (↑G n l).im * (↑F n l).im -/ ring
lemma BB_add (F G H : Sp X) : BB F (G + H) = BB F G + BB F H := by
  unfold BB; rw [← (summ F G).tsum_add (summ F H)]; congr 1; ext n
  --> n : ℕ  ⊢ (ip (↑F n) (↑(G + H) n)).re = (ip (↑F n) (↑G n)).re + (ip (↑F n) (↑H n)).re
  rw [← Complex.add_re]; congr 1
  --> ⊢ ip (↑F n) (↑(G + H) n) = ip (↑F n) (↑G n) + ip (↑F n) (↑H n)
  simp [ip, mul_add, integral_add ((F.2.1 n).int (G.2.1 n)) ((F.2.1 n).int (H.2.1 n))]
lemma BB_smul (r : ℝ) (F G : Sp X) : BB F (r • G) = r * BB F G := by
  unfold BB; rw [← tsum_mul_left]; congr 1; ext n
  --> n : ℕ  ⊢ (ip (↑F n) (↑(r • G) n)).re = r * (ip (↑F n) (↑G n)).re
  rw [← Complex.re_ofReal_mul]; congr 1
  --> ⊢ ip (↑F n) (↑(r • G) n) = ↑r * ip (↑F n) (↑G n)
  simp only [ip, SetLike.val_smul, Pi.smul_apply, Complex.real_smul, mul_left_comm _ (r:ℂ), integral_const_mul]

def An (h : Orb φ) : Sp X →ₗ[ℝ] Sp X where
  toFun F := ⟨fun n => ann φ (F.1 (n+1)), fun n => (F.2.1 _).ann h, fun n => (F.2.2.1 _).ann, by
    --> ⊢ ∃ N, ∀ n ≥ N, (fun n => ann φ (↑F (n + 1))) n = 0
    obtain ⟨N, h⟩ := F.2.2.2
    --> N : ℕ;  h : ∀ n ≥ N, ↑F n = 0
    exact ⟨N, fun n hn => by ext l; /-> hn : n ≥ N;  l : Fin n → X  ⊢ (fun n => ann φ (↑F (n + 1))) n l = 0 l -/ simp [h (n+1) (by omega), ann]⟩⟩
  map_add' F G := by
    --> ⊢ ⟨fun n => ann φ (↑(F + G) (n + 1)), ⋯⟩ = ⟨fun n => ann φ (↑F (n + 1)), ⋯⟩ + ⟨fun n => ann φ (↑G (n + 1)), ⋯⟩
    ext n l; /-> l : Fin n → X  ⊢ ↑… n l = ↑(⟨fun n => ann φ (↑F (n + 1)), ⋯⟩ + ⟨fun n => ann φ (↑G (n + 1)), ⋯⟩) n l -/ simp [ann, mul_add, integral_add (h.mul ((F.2.1 _).slice l).i) (h.mul ((G.2.1 _).slice l).i)]
  map_smul' r F := by
    --> ⊢ ⟨fun n => ann φ (↑(r • F) (n + 1)), ⋯⟩ = (RingHom.id ℝ) r • ⟨fun n => ann φ (↑F (n + 1)), ⋯⟩
    ext n l; /-> l : Fin n → X  ⊢ ↑⟨fun n => ann φ (↑(r • F) (n + 1)), ⋯⟩ n l = ↑((RingHom.id ℝ) r • ⟨fun n => ann φ (↑F (n + 1)), ⋯⟩) n l -/ simp [ann, mul_left_comm _ (r:ℂ), integral_const_mul]
def cr0 (φ : X → ℂ) (F : ∀ n, (Fin n → X) → ℂ) : ∀ n, (Fin n → X) → ℂ
  | 0 => 0
  | n+1 => cre φ (F n)
def Cr (h : Orb φ) : Sp X →ₗ[ℝ] Sp X where
  toFun F := ⟨cr0 φ F.1, by rintro (_ | n); exacts [Env.zero, (F.2.1 _).cre h], by rintro (_ | n); exacts [fun _ _ => by simp [cr0], anti_cre _], by
    --> ⊢ ∃ N, ∀ n ≥ N, cr0 φ (↑F) n = 0
    obtain ⟨N, h⟩ := F.2.2.2
    --> N : ℕ;  h : ∀ n ≥ N, ↑F n = 0
    refine ⟨N + 1, ?_⟩
    --> ⊢ ∀ n ≥ N + 1, cr0 φ (↑F) n = 0
    rintro (_ | n) hn
    --> hn : 0 ≥ N + 1  ⊢ cr0 φ (↑F) 0 = 0
    · rfl
    --> hn : n + 1 ≥ N + 1  ⊢ cr0 φ (↑F) (n + 1) = 0
    · ext l; /-> l : Fin (n + 1) → X  ⊢ cr0 φ (↑F) (n + 1) l = 0 l -/ simp [cr0, h n (by omega), cre, ten]⟩
  map_add' F G := by
    --> ⊢ ⟨cr0 φ ↑(F + G), ⋯⟩ = ⟨cr0 φ ↑F, ⋯⟩ + ⟨cr0 φ ↑G, ⋯⟩
    ext n l; /-> l : Fin n → X  ⊢ ↑⟨cr0 φ ↑(F + G), ⋯⟩ n l = ↑(⟨cr0 φ ↑F, ⋯⟩ + ⟨cr0 φ ↑G, ⋯⟩) n l -/ cases n <;> simp [cr0, cre, ten, mul_add, sum_add_distrib]
  map_smul' r F := by
    --> ⊢ ⟨cr0 φ ↑(r • F), ⋯⟩ = (RingHom.id ℝ) r • ⟨cr0 φ ↑F, ⋯⟩
    ext n l; /-> l : Fin n → X  ⊢ ↑⟨cr0 φ ↑(r • F), ⋯⟩ n l = ↑((RingHom.id ℝ) r • ⟨cr0 φ ↑F, ⋯⟩) n l -/ cases n <;> simp [cr0, cre, ten, mul_left_comm _ (r:ℂ), ← mul_sum]

def car {ι : Type} [DecidableEq ι] (φ : ι → Fin 2 → X → ℂ) (h : ∀ p s, Orb (φ p s))
    (o : ∀ p s q t, ∫ x, conj (φ p s x) * φ q t x = (dl p q * dl s t : ℝ)) : CAR ι (Sp X) where
  B := LinearMap.mk₂ ℝ BB (fun F G H => by simp only [BB_symm _ H, BB_add]) (fun r F G => by simp only [BB_symm _ G, BB_smul, smul_eq_mul]) BB_add BB_smul
  a p s := An (h p s)
  c p s := Cr (h p s)
  symm := BB_symm
  pos F := tsum_nonneg fun n => by
    --> ⊢ 0 ≤ (ip (↑F n) (↑F n)).re
    rw [ip_re (F.2.1 n) (F.2.1 n)]
    --> ⊢ 0 ≤ (↑n.factorial)⁻¹ * ∫ (l : Fin n → X), ((starRingEnd ℂ) (↑F n l) * ↑F n l).re
    exact mul_nonneg (by positivity) (integral_nonneg fun l => by simp; /-> l : Fin n → X  ⊢ 0 ≤ (↑F n l).re * (↑F n l).re + (↑F n l).im * (↑F n l).im -/ nlinarith)
  adj p s F G := by
    --> ⊢ ((LinearMap.mk₂ ℝ BB ⋯ ⋯ ⋯ ⋯) ((Cr ⋯) F)) G = ((LinearMap.mk₂ ℝ BB ⋯ ⋯ ⋯ ⋯) F) ((An ⋯) G)
    show BB _ _ = BB _ _
    --> ⊢ BB ((Cr ⋯) F) G = BB F ((An ⋯) G)
    unfold BB; rw [(summ _ _).tsum_eq_zero_add]
    --> ⊢ (ip (↑((Cr ⋯) F) 0) (↑G 0)).re + ∑' (b : ℕ), (ip (↑((Cr ⋯) F) (b + 1)) (↑G (b + 1))).re = ∑' (n : ℕ), (ip (↑F n) (↑((An ⋯) G) n)).re
    have : (ip ((Cr (h p s) F).1 0) (G.1 0)).re = 0 := by simp [Cr, cr0, ip]
    rw [this, zero_add]; congr 1; ext n; congr 1
    --> ⊢ ip (↑((Cr ⋯) F) (n + 1)) (↑G (n + 1)) = ip (↑F n) (↑((An ⋯) G) n)
    exact ip_cre (F.2.1 _) (G.2.1 _) (G.2.2.1 _) (h p s)
  aa p s q t F := by ext n l; /-> l : Fin n → X  ⊢ ↑((An ⋯) ((An ⋯) F)) n l = ↑(-(An ⋯) ((An ⋯) F)) n l -/ exact ann_ann (F.2.2.1 _) (F.2.1 _) (h _ _) (h _ _) l
  ac p s q t F := by
    --> ⊢ (An ⋯) ((Cr ⋯) F) = ((if p = q then 1 else 0) * if s = t then 1 else 0) • F - (Cr ⋯) ((An ⋯) F)
    ext n l; rcases n with _ | n
    --> l : Fin 0 → X
    --> ⊢ ↑((An ⋯) ((Cr ⋯) F)) 0 l = ↑(((if p = q then 1 else 0) * if s = t then 1 else 0) • F - (Cr ⋯) ((An ⋯) F)) 0 l
    · refine (ann_cre0 (F.2.2.1 _) l).trans ?_; rw [o]; /-> ⊢ ↑(dl p q * dl s t) * ↑F 0 l = … -/ exact (sub_zero _).symm
    --> l : Fin (n + 1) → X  ⊢ ↑((An ⋯) ((Cr ⋯) F)) (n + 1) l = ↑(… - (Cr ⋯) ((An ⋯) F)) (n + 1) l
    · refine (ann_cre (F.2.2.1 _) (F.2.1 _) (h _ _) (h _ _) l).trans ?_; rw [o]; /-> ⊢ ↑(dl p q * dl s t) * ↑F (n + 1) l - cre (φ q t) (ann (φ p s) (↑F (n + 1))) l = … -/ rfl

def Lev (n : ℕ) (F : Sp X) : Prop := ∀ k ≠ n, F.1 k = 0
lemma Lev.an {F : Sp X} (hF : Lev (n+1) F) (h : Orb φ) : Lev n (An h F) := fun k hk => by
  --> ⊢ ↑((An h) F) k = 0
  ext l; /-> l : Fin k → X  ⊢ ↑((An h) F) k l = 0 l -/ simp [An, ann, hF (k+1) (by omega)]
lemma Lev.bb {F : Sp X} (hF : Lev n F) (G) : BB F G = (n.factorial : ℝ)⁻¹ * ∫ l, (conj (F.1 n l) * G.1 n l).re := by
  rw [BB, tsum_eq_single n fun k hk => by simp [hF k hk, ip], ip_re (F.2.1 n) (G.2.1 n)]

lemma bessel1 {α : Type} [Fintype α] [DecidableEq α] (φ : α → X → ℂ) (h : ∀ p, Orb (φ p))
    (o : ∀ p q, ∫ x, conj (φ p x) * φ q x = if p = q then 1 else 0) (k : Orb χ) :
    ∑ p, (conj (∫ x, conj (φ p x) * χ x) * ∫ x, conj (φ p x) * χ x).re ≤ ∫ x, (conj (χ x) * χ x).re := by
  have m {f : X → ℂ} (h : Orb f) : MemLp f 2 := (memLp_two_iff_integrable_sq_norm h.i.1).2 (by simpa [sq] using (h.mul h.i).norm)
  have e {f g : X → ℂ} (h : Orb f) (k : Orb g) : inner ℂ ((m h).toLp f) ((m k).toLp g) = ∫ x, conj (f x) * g x := by
    rw [L2.inner_def]; apply integral_congr_ae
    --> ⊢ (fun a => inner ℂ (↑↑(MemLp.toLp f ⋯) a) (↑↑(MemLp.toLp g ⋯) a)) =ᵐ[volume] fun a => (starRingEnd ℂ) (f a) * g a
    filter_upwards [(m h).coeFn_toLp, (m k).coeFn_toLp] with x a b
    --> x : X;  a : ↑↑(MemLp.toLp f ⋯) x = f x;  b : ↑↑(MemLp.toLp g ⋯) x = g x
    --> ⊢ inner ℂ (↑↑(MemLp.toLp f ⋯) x) (↑↑(MemLp.toLp g ⋯) x) = (starRingEnd ℂ) (f x) * g x
    simp [a, b, mul_comm]
  have := (orthonormal_iff_ite.2 fun p q => (e (h p) (h q)).trans (o p q)).sum_inner_products_le ((m k).toLp χ) (s := univ)
  --> this : ∑ i, ‖inner ℂ (MemLp.toLp (φ i) ⋯) (MemLp.toLp χ ⋯)‖ ^ 2 ≤ ‖MemLp.toLp χ ⋯‖ ^ 2
  rw [← inner_self_eq_norm_sq (𝕜 := ℂ) ((m k).toLp χ), e k k, ← integral_re (k.mul k.i)] at this
  --> this : ∑ i, ‖inner ℂ (MemLp.toLp (φ i) ⋯) (MemLp.toLp χ ⋯)‖ ^ 2 ≤ ∫ (x : X), RCLike.re ((starRingEnd ℂ) (χ x) * χ x)
  refine le_trans (le_of_eq (sum_congr rfl fun p _ => ?_)) this
  --> p : α;  x✝ : p ∈ univ  ⊢ … = ‖inner ℂ (MemLp.toLp (φ p) ⋯) (MemLp.toLp χ ⋯)‖ ^ 2
  rw [e (h p) k, Complex.conj_mul']; /-> ⊢ (↑‖∫ (x : X), (starRingEnd ℂ) (φ p x) * χ x‖ ^ 2).re = ‖∫ (x : X), (starRingEnd ℂ) (φ p x) * χ x‖ ^ 2 -/ norm_cast
lemma bessel {α : Type} [Fintype α] [DecidableEq α] (φ : α → X → ℂ) (h : ∀ p, Orb (φ p))
    (o : ∀ p q, ∫ x, conj (φ p x) * φ q x = if p = q then 1 else 0) {F : Sp X} (hF : Lev 4 F) :
    ∑ p, BB (An (h p) F) (An (h p) F) ≤ 4 * BB F F := by
  have i (G : Sp X) (n) : Integrable fun l => (conj (G.1 n l) * G.1 n l).re := ((G.2.1 n).int (G.2.1 n)).re
  simp only [(hF.an _).bb, hF.bb, ← mul_sum]
  --> ⊢ (↑(Nat.factorial 3))⁻¹ * ∑ i, ∫ (l : Fin 3 → X), ((starRingEnd ℂ) (↑((An ⋯) F) 3 l) * ↑((An ⋯) F) 3 l).re ≤ 4 * ((↑(Nat.factorial 4))⁻¹ * ∫ (l : Fin 4 → X), ((starRingEnd ℂ) (↑F 4 l) * ↑F 4 l).re)
  rw [← integral_finset_sum _ fun p _ => i _ _, int_cons (i F 4), ← mul_assoc, show (4:ℝ) * ((4:ℕ).factorial : ℝ)⁻¹ = ((3:ℕ).factorial : ℝ)⁻¹ by norm_num [Nat.factorial]]
  --> ⊢ (↑(Nat.factorial 3))⁻¹ * ∫ (a : Fin 3 → X), ∑ i, ((starRingEnd ℂ) (↑((An ⋯) F) 3 a) * ↑((An ⋯) F) 3 a).re ≤ (↑(Nat.factorial 3))⁻¹ * ∫ (l : Fin 3 → X) (x : X), ((starRingEnd ℂ) (↑F 4 (Fin.cons x l)) * ↑F 4 (Fin.cons x l)).re
  refine mul_le_mul_of_nonneg_left (integral_mono (integrable_finset_sum _ fun p _ => i _ _) (cons_int.2 (i F 4)).integral_prod_right fun l => ?_) (by positivity)
  --> l : Fin 3 → X  ⊢ ∑ i, ((starRingEnd ℂ) (↑((An ⋯) F) 3 l) * ↑((An ⋯) F) 3 l).re ≤ ∫ (x : X), …
  exact bessel1 φ h o ((F.2.1 4).slice l)
end Fock
end

noncomputable section
open Finset MeasureTheory Real

def ga (a : ℝ) (c x : Space) : ℝ := exp (-a * ‖x - c‖ ^ 2)
lemma nsq (x : Space) : ‖x‖ ^ 2 = x 0 ^ 2 + x 1 ^ 2 + x 2 ^ 2 := by
  simp [EuclideanSpace.norm_sq_eq, Fin.sum_univ_three]
@[fun_prop] lemma ga_cont (a c) : Continuous (ga a c) := by unfold ga; fun_prop
lemma ga_pos (a c x) : 0 < ga a c x := exp_pos _
lemma ga_prod (a c x) : ga a c x = ∏ k, exp (-a * (x k - c k) ^ 2) := by
  rw [← exp_sum, ga, nsq, Fin.sum_univ_three]; congr 1; simp; ring
lemma int_prod3 (f : Fin 3 → ℝ → ℝ) : ∫ x : Space, ∏ k, f k (x k) = ∏ k, ∫ t, f k t := by
  rw [← (PiLp.volume_preserving_toLp (Fin 3)).integral_comp (MeasurableEquiv.toLp 2 _).measurableEmbedding]
  exact integral_fintype_prod_volume_eq_prod f
lemma ga_int (a c) : ∫ x, ga a c x = √(π / a) ^ 3 := by
  simp only [ga_prod]; rw [int_prod3 fun k t => exp (-a * (t - c k) ^ 2)]
  simp only [integral_sub_right_eq_self (fun t => exp (-a * t ^ 2)), integral_gaussian]; simp
lemma ga_integrable {a} (h : 0 < a) (c) : Integrable (ga a c) :=
  .of_integral_ne_zero (by rw [ga_int]; positivity)
def ctr (a : ℝ) (A : Space) (b : ℝ) (B : Space) : Space := (a + b)⁻¹ • (a • A + b • B)
lemma ctr_apply (a A b B k) : ctr a A b B k = (a * A k + b * B k) / (a + b) := by simp [ctr]; ring
lemma ga_mul {a b} (h : 0 < a + b) (A B x) : ga a A x * ga b B x = exp (-(a * b / (a + b) * ‖A - B‖ ^ 2)) * ga (a + b) (ctr a A b B) x := by
  simp only [ga, ← exp_add, nsq, PiLp.sub_apply, ctr_apply]; congr 1; field_simp; ring

section Dec
variable {𝕜 : Type} [RCLike 𝕜] {f g : Space → 𝕜}
def Dec (f : Space → 𝕜) : Prop := Continuous f ∧ ∃ C b, 0 ≤ C ∧ 0 < b ∧ ∀ x, ‖f x‖ ≤ C * ga b 0 x
lemma Dec.int (h : Dec f) : Integrable f := by
  obtain ⟨c, C, b, _, hb, h⟩ := h
  --> c : Continuous f;  C b : ℝ;  left✝ : 0 ≤ C;  hb : 0 < b;  h : ∀ (x : Space), ‖f x‖ ≤ C * ga b 0 x
  exact ((ga_integrable hb 0).const_mul C).mono' c.aestronglyMeasurable (.of_forall h)
lemma ga_mono {a b} (h : a ≤ b) (c x) : ga b c x ≤ ga a c x := by unfold ga; /-> ⊢ rexp (-b * ‖x - c‖ ^ 2) ≤ rexp (-a * ‖x - c‖ ^ 2) -/ gcongr
lemma ga_le {a} (h : 0 ≤ a) (c x) : ga a c x ≤ 1 := (ga_mono h c x).trans (by simp [ga])
lemma Dec.bdd (h : Dec f) : ∃ C, ∀ x, ‖f x‖ ≤ C := by
  obtain ⟨c, C, b, hC, hb, h⟩ := h
  --> c : Continuous f;  C b : ℝ;  hC : 0 ≤ C;  hb : 0 < b;  h : ∀ (x : Space), ‖f x‖ ≤ C * ga b 0 x
  exact ⟨C, fun x => (h x).trans (mul_le_of_le_one_right hC (ga_le hb.le _ _))⟩
lemma Dec.zero : Dec (fun _ => (0 : 𝕜)) := ⟨continuous_const, 0, 1, by simp⟩
lemma Dec.add (h : Dec f) (k : Dec g) : Dec fun x => f x + g x := by
  obtain ⟨c, C, b, hC, hb, h⟩ := h
  --> c : Continuous f;  C b : ℝ;  hC : 0 ≤ C;  hb : 0 < b;  h : ∀ (x : Space), ‖f x‖ ≤ C * ga b 0 x
  obtain ⟨c', C', b', hC', hb', h'⟩ := k
  --> c' : Continuous g;  C' b' : ℝ;  hC' : 0 ≤ C';  hb' : 0 < b'
  --> h' : ∀ (x : Space), ‖g x‖ ≤ C' * ga b' 0 x
  refine ⟨c.add c', C + C', min b b', by positivity, by positivity, fun x => ?_⟩
  --> x : Space  ⊢ ‖(fun x => f x + g x) x‖ ≤ (C + C') * ga (min b b') 0 x
  rw [add_mul]; /-> ⊢ ‖(fun x => f x + g x) x‖ ≤ C * ga (min b b') 0 x + C' * ga (min b b') 0 x -/ refine norm_add_le_of_le ((h x).trans ?_) ((h' x).trans ?_) <;> gcongr <;> exact ga_mono (by simp) _ _
lemma Dec.lin (h : Dec f) (c' : Continuous g) (D : ℝ) (k : ∀ x, ‖g x‖ ≤ D * (1 + ‖x‖ ^ 2)) : Dec fun x => g x * f x := by
  obtain ⟨c, C, b, hC, hb, h⟩ := h
  --> c : Continuous f;  C b : ℝ;  hC : 0 ≤ C;  hb : 0 < b;  h : ∀ (x : Space), ‖f x‖ ≤ C * ga b 0 x
  have hD : 0 ≤ D := by simpa using (norm_nonneg _).trans (k 0)
  refine ⟨c'.mul c, D * (1 + 2 / b) * C, b / 2, by positivity, by positivity, fun x => ?_⟩
  --> x : Space  ⊢ ‖(fun x => g x * f x) x‖ ≤ D * (1 + 2 / b) * C * ga (b / 2) 0 x
  have : 1 + ‖x‖ ^ 2 ≤ (1 + 2 / b) * exp (b / 2 * ‖x‖ ^ 2) := by
    refine le_trans ?_ (mul_le_mul_of_nonneg_left (add_one_le_exp _) (by positivity))
    --> ⊢ 1 + ‖x‖ ^ 2 ≤ (1 + 2 / b) * (b / 2 * ‖x‖ ^ 2 + 1)
    rw [show (1 + 2 / b) * (b / 2 * ‖x‖ ^ 2 + 1) = 1 + ‖x‖ ^ 2 + (2 / b + b / 2 * ‖x‖ ^ 2) by field_simp; /-> ⊢ (b + 2) * (b * ‖x‖ ^ 2 + 2) = 2 * b * (1 + ‖x‖ ^ 2) + (2 ^ 2 + b ^ 2 * ‖x‖ ^ 2) -/ ring]
    --> ⊢ 1 + ‖x‖ ^ 2 ≤ 1 + ‖x‖ ^ 2 + (2 / b + b / 2 * ‖x‖ ^ 2)
    exact le_add_of_nonneg_right (by positivity)
  rw [norm_mul]; grw [h x, k x, this]
  --> ⊢ D * ((1 + 2 / b) * rexp (b / 2 * ‖x‖ ^ 2)) * (C * ga b 0 x) ≤ D * (1 + 2 / b) * C * ga (b / 2) 0 x
  · apply le_of_eq; rw [show ga (b / 2) 0 x = exp (b / 2 * ‖x‖ ^ 2) * ga b 0 x by simp only [ga, ← exp_add, sub_zero]; congr 1; ring]; /-> ⊢ … = D * (1 + 2 / b) * C * (rexp (b / 2 * ‖x‖ ^ 2) * ga b 0 x) -/ ring
  --> ⊢ 0 ≤ C * ga b 0 x
  all_goals exact mul_nonneg hC (ga_pos _ _ _).le
lemma Dec.bmul (h : Dec f) (c' : Continuous g) (D : ℝ) (k : ∀ x, ‖g x‖ ≤ D) : Dec fun x => g x * f x :=
  h.lin c' D fun x => (k x).trans (le_mul_of_one_le_right ((norm_nonneg _).trans (k x)) (by simp))
lemma Dec.mul (h : Dec f) (k : Dec g) : Dec fun x => f x * g x := by
  obtain ⟨C, b⟩ := h.bdd; /-> C : ℝ;  b : ∀ (x : Space), ‖f x‖ ≤ C -/ exact k.bmul h.1 C b
lemma Dec.smul (h : Dec f) (c : 𝕜) : Dec fun x => c * f x := h.bmul continuous_const ‖c‖ fun _ => le_rfl
lemma Dec.sub (h : Dec f) (k : Dec g) : Dec fun x => f x - g x := by simpa [sub_eq_add_neg] using h.add (k.smul (-1))
lemma Dec.sum {α : Type} (S : Finset α) {F : α → Space → 𝕜} (hF : ∀ a ∈ S, Dec (F a)) : Dec (fun l => ∑ a ∈ S, F a l) := by
  classical
  induction S using Finset.induction_on with
  --> hF : ∀ a ∈ ∅, Dec (F a)  ⊢ Dec fun l => ∑ a ∈ ∅, F a l
  | empty => simpa using Dec.zero
  --> a : α;  h : a ∉ S;  ih : (∀ a ∈ S, Dec (F a)) → Dec fun l => ∑ a ∈ S, F a l
  --> hF : ∀ a_1 ∈ insert a S, Dec (F a_1)  ⊢ Dec fun l => ∑ a ∈ insert a S, F a l
  | insert a S h ih => simpa [sum_insert h] using (hF a (by simp)).add (ih fun a h => hF a (by simp [h]))
lemma Dec.of_le {𝕜' : Type} [RCLike 𝕜'] {g : Space → 𝕜'} (h : Dec f) (c' : Continuous g) (k : ∀ x, ‖g x‖ ≤ ‖f x‖) : Dec g := by
  obtain ⟨c, C, b, hC, hb, h⟩ := h
  --> c : Continuous f;  C b : ℝ;  hC : 0 ≤ C;  hb : 0 < b;  h : ∀ (x : Space), ‖f x‖ ≤ C * ga b 0 x
  exact ⟨c', C, b, hC, hb, fun x => (k x).trans (h x)⟩
lemma Dec.cplx {f : Space → ℝ} (h : Dec f) : Dec fun x => (f x : ℂ) := h.of_le (Complex.continuous_ofReal.comp h.1) (by simp)
lemma Dec.conj {f : Space → ℂ} (h : Dec f) : Dec fun x => starRingEnd ℂ (f x) := h.of_le (Complex.continuous_conj.comp h.1) (by simp)
lemma dec_ga {a} (h : 0 < a) (c) : Dec (ga a c) := by
  refine ⟨ga_cont a c, exp (a * ‖c‖ ^ 2), a / 2, by positivity, by positivity, fun x => ?_⟩
  --> x : Space  ⊢ ‖ga a c x‖ ≤ rexp (a * ‖c‖ ^ 2) * ga (a / 2) 0 x
  simp only [ga, norm_eq_abs, abs_exp, ← exp_add, sub_zero, exp_le_exp]
  --> ⊢ -a * ‖x - c‖ ^ 2 ≤ a * ‖c‖ ^ 2 + -(a / 2) * ‖x‖ ^ 2
  have : ‖x‖ ^ 2 ≤ 2 * ‖x - c‖ ^ 2 + 2 * ‖c‖ ^ 2 := by
    have := norm_sub_norm_le x c; /-> this : ‖x‖ - ‖c‖ ≤ ‖x - c‖ -/ nlinarith [sq_nonneg (‖x - c‖ - ‖c‖), norm_nonneg x]
  nlinarith
lemma Dec.coord {f : Space → ℝ} (h : Dec f) (k) (c : ℝ) : Dec fun x => (x k - c) * f x := by
  have := (h.lin (g := fun x => x k) (by fun_prop) 1 fun x => by have := PiLp.norm_apply_le x k; nlinarith [sq_nonneg (‖x‖ - 1), norm_nonneg x]).sub (h.smul c)
  --> this : Dec fun x => x.ofLp k * f x - c * f x
  simpa [sub_mul] using this
lemma Dec.shift (h : Dec f) (c : Space) : Dec fun x => f (x - c) := by
  obtain ⟨c', C, b, hC, hb, h⟩ := h
  --> c' : Continuous f;  C b : ℝ;  hC : 0 ≤ C;  hb : 0 < b;  h : ∀ (x : Space), ‖f x‖ ≤ C * ga b 0 x
  exact ((dec_ga hb c).smul C).of_le (by fun_prop) fun x => (h _).trans (by simp [ga, abs_of_nonneg hC])

def Wt (w : Space → ℝ) : Prop := Measurable w ∧ ∀ f : Space → ℝ, Dec f → Integrable fun x => w x * f x
lemma Wt.const (c : ℝ) : Wt fun _ => c := ⟨measurable_const, fun _ h => h.int.const_mul c⟩
lemma Wt.add {v w} (h : Wt v) (k : Wt w) : Wt fun x => v x + w x :=
  ⟨h.1.add k.1, fun f d => by simp only [add_mul]; /-> ⊢ Integrable (fun x => v x * f x + w x * f x) volume -/ exact (h.2 f d).add (k.2 f d)⟩
lemma Wt.smul {v} (h : Wt v) (c : ℝ) : Wt fun x => c * v x :=
  ⟨h.1.const_mul c, fun f d => by simp only [mul_assoc]; /-> ⊢ Integrable (fun x => c * (v x * f x)) volume -/ exact (h.2 f d).const_mul c⟩
lemma Wt.sum {α : Type} (S : Finset α) {w : α → Space → ℝ} (h : ∀ a, Wt (w a)) : Wt fun x => ∑ a ∈ S, w a x :=
  ⟨Finset.measurable_sum _ fun a _ => (h a).1, fun f d => by simp only [sum_mul]; /-> ⊢ Integrable (fun x => ∑ i ∈ S, w i x * f x) volume -/ exact integrable_finset_sum _ fun a _ => (h a).2 f d⟩
lemma Wt.shift {w} (h : Wt w) (c : Space) : Wt fun x => w (x - c) :=
  ⟨h.1.comp (by fun_prop), fun f d => by simpa using (h.2 _ (d.shift (-c))).comp_sub_right c⟩
lemma wt_norm : Wt fun x => ‖x‖ :=
  ⟨by fun_prop, fun f d => (d.lin continuous_norm 1 fun x => by simp; nlinarith [sq_nonneg (‖x‖ - 1), norm_nonneg x]).int⟩
lemma wt_inv : Wt fun x => 1 / ‖x‖ := by
  refine ⟨by fun_prop, fun f d => ?_⟩
  --> f : Space → ℝ;  d : Dec f  ⊢ Integrable (fun x => (fun x => 1 / ‖x‖) x * f x) volume
  obtain ⟨C, b⟩ := d.bdd
  --> C : ℝ;  b : ∀ (x : Space), ‖f x‖ ≤ C
  have m : AEStronglyMeasurable (fun x => 1 / ‖x‖ * f x) := by have := d.1; /-> this : Continuous f -/ exact Measurable.aestronglyMeasurable (by fun_prop)
  rw [← integrableOn_univ, ← Set.union_compl_self (Metric.ball 0 1)]
  --> ⊢ IntegrableOn (fun x => (fun x => 1 / ‖x‖) x * f x) (Metric.ball 0 1 ∪ (Metric.ball 0 1)ᶜ) volume
  refine .union (integrableOn_ball_of_norm_le_rpow (C := C) (α := 1) (by simp) (by simp) (.of_forall fun x => ?_) m) (Integrable.mono d.int.integrableOn m.restrict ?_)
  --> x : Space  ⊢ ‖(fun x => 1 / ‖x‖) x * f x‖ ≤ C * ‖x‖ ^ (-1)
  · rw [rpow_neg_one, norm_mul, mul_comm]; simp only [one_div, norm_inv, norm_norm]; gcongr; /-> ⊢ ‖f x‖ ≤ C -/ exact b x
  --> ⊢ ∀ᵐ (a : Space) ∂volume.restrict (Metric.ball 0 1)ᶜ, ‖(fun x => 1 / ‖x‖) a * f a‖ ≤ ‖f a‖
  · filter_upwards [ae_restrict_mem Metric.isOpen_ball.measurableSet.compl] with x hx
    --> x : Space;  hx : x ∈ (Metric.ball 0 1)ᶜ  ⊢ ‖1 / ‖x‖ * f x‖ ≤ ‖f x‖
    rw [norm_mul]; refine mul_le_of_le_one_left (norm_nonneg _) ?_
    --> ⊢ ‖1 / ‖x‖‖ ≤ 1
    simp at hx ⊢; /-> hx : 1 ≤ ‖x‖  ⊢ ‖x‖⁻¹ ≤ 1 -/ exact inv_le_one_of_one_le₀ hx
lemma Wt.cint {w} (h : Wt w) {f : Space → ℂ} (d : Dec f) : Integrable fun x => (w x : ℂ) * f x := by
  have c := d.1; have m := h.1
  --> c : Continuous f;  m : Measurable w
  refine (h.2 (fun x => ‖f x‖) (d.of_le c.norm (by simp))).mono (Measurable.aestronglyMeasurable (by fun_prop)) (.of_forall (by simp))
end Dec

lemma mom_int {p : ℝ} (h : 0 < p) (n : ℕ) : Integrable fun t : ℝ => t ^ n * exp (-p * t ^ 2) := …  -- left out, as it's much like another proof
lemma mom4 {p : ℝ} (h : 0 < p) (c0 c1 c2 c3 c4 : ℝ) :
    ∫ t : ℝ, (c0 + c1 * t + c2 * t ^ 2 + c3 * t ^ 3 + c4 * t ^ 4) * exp (-p * t ^ 2) = (c0 + c2 / (2 * p) + 3 * c4 / (4 * p ^ 2)) * √(π / p) := …  -- left out, as it's proved elsewhere

lemma mom3d {p : ℝ} (h : 0 < p) (P A B : Space) (u0 u1 v0 v1 : Fin 3 → ℝ) :
    ∫ x : Space, (∏ k, (u0 k + u1 k * (x k - A k) ^ 2) * (v0 k + v1 k * (x k - B k) ^ 2)) * ga p P x =
    (∏ k, ((u0 k + u1 k * ((P k - A k) ^ 2 + 1 / (2 * p))) * (v0 k + v1 k * ((P k - B k) ^ 2 + 1 / (2 * p)))
      + u1 k * v1 k * (2 * (P k - A k) * (P k - B k) / p + 1 / (2 * p ^ 2)))) * √(π / p) ^ 3 := by
  rw [show √(π / p) ^ 3 = ∏ _k : Fin 3, √(π / p) by simp]
  --> ⊢ … = … * ∏ _k, √(π / p)
  simp only [ga_prod, ← prod_mul_distrib]
  --> ⊢ ∫ (x : Space), ∏ x_1, (u0 x_1 + u1 x_1 * (x.ofLp x_1 - A.ofLp x_1) ^ 2) * (v0 x_1 + v1 x_1 * (x.ofLp x_1 - B.ofLp x_1) ^ 2) * rexp (-p * (x.ofLp x_1 - P.ofLp x_1) ^ 2) = ∏ x, ((u0 x + u1 x * ((P.ofLp x - A.ofLp x) ^ 2 + 1 / (2 * p))) * (v0 x + v1 x * ((P.ofLp x - B.ofLp x) ^ 2 + 1 / (2 * p))) + u1 x * v1 x * (2 * (P.ofLp x - A.ofLp x) * (P.ofLp x - B.ofLp x) / p + 1 / (2 * p ^ 2))) * √(π / p)
  rw [int_prod3 fun k t => (u0 k + u1 k * (t - A k) ^ 2) * (v0 k + v1 k * (t - B k) ^ 2) * exp (-p * (t - P k) ^ 2)]
  --> ⊢ ∏ k, ∫ (t : ℝ), (u0 k + u1 k * (t - A.ofLp k) ^ 2) * (v0 k + v1 k * (t - B.ofLp k) ^ 2) * rexp (-p * (t - P.ofLp k) ^ 2) = …
  refine prod_congr rfl fun k _ => ?_
  --> k : Fin 3;  x✝ : k ∈ univ
  --> ⊢ … = ((u0 k + u1 k * ((P.ofLp k - A.ofLp k) ^ 2 + 1 / (2 * p))) * (v0 k + v1 k * ((P.ofLp k - B.ofLp k) ^ 2 + 1 / (2 * p))) + u1 k * v1 k * (2 * (P.ofLp k - A.ofLp k) * (P.ofLp k - B.ofLp k) / p + 1 / (2 * p ^ 2))) * √(π / p)
  rw [← integral_add_right_eq_self _ (P k)]
  --> ⊢ ∫ (x : (fun x => ℝ) k), (u0 k + u1 k * (x + P.ofLp k - A.ofLp k) ^ 2) * (v0 k + v1 k * (x + P.ofLp k - B.ofLp k) ^ 2) * rexp (-p * (x + P.ofLp k - P.ofLp k) ^ 2) ∂volume = …
  simp only [add_sub_cancel_right]; simp only [add_sub_assoc]
  --> ⊢ ∫ (x : ℝ), (u0 k + u1 k * (x + (P.ofLp k - A.ofLp k)) ^ 2) * (v0 k + v1 k * (x + (P.ofLp k - B.ofLp k)) ^ 2) * rexp (-p * x ^ 2) ∂volume = …
  generalize P k - A k = a, P k - B k = b, u0 k = u, u1 k = u', v0 k = v, v1 k = v'
  --> a b u u' v v' : ℝ
  --> ⊢ ∫ (x : ℝ), (u + u' * (x + a) ^ 2) * (v + v' * (x + b) ^ 2) * rexp (-p * x ^ 2) ∂volume = ((u + u' * (a ^ 2 + 1 / (2 * p))) * (v + v' * (b ^ 2 + 1 / (2 * p))) + u' * v' * (2 * a * b / p + 1 / (2 * p ^ 2))) * √(π / p)
  convert mom4 h ((u + u' * a ^ 2) * (v + v' * b ^ 2)) (2 * a * u' * (v + v' * b ^ 2) + 2 * b * v' * (u + u' * a ^ 2))
    (u' * (v + v' * b ^ 2) + v' * (u + u' * a ^ 2) + 4 * a * b * u' * v') (2 * (a + b) * u' * v') (u' * v') using 1
  --> ⊢ … = ∫ (t : ℝ), ((u + u' * a ^ 2) * (v + v' * b ^ 2) + (2 * a * u' * (v + v' * b ^ 2) + 2 * b * v' * (u + u' * a ^ 2)) * t + (u' * (v + v' * b ^ 2) + v' * (u + u' * a ^ 2) + 4 * a * b * u' * v') * t ^ 2 + 2 * (a + b) * u' * v' * t ^ 3 + u' * v' * t ^ 4) * rexp (-p * t ^ 2)
  · congr 1; ext t; /-> t : ℝ  ⊢ (u + u' * (t + a) ^ 2) * (v + v' * (t + b) ^ 2) * rexp (-p * t ^ 2) = … -/ ring
  --> ⊢ … = ((u + u' * a ^ 2) * (v + v' * b ^ 2) + (u' * (v + v' * b ^ 2) + v' * (u + u' * a ^ 2) + 4 * a * b * u' * v') / (2 * p) + 3 * (u' * v') / (4 * p ^ 2)) * √(π / p)
  · ring

lemma Dec.sq {f : Space → ℝ} (h : Dec f) (k) (c : ℝ) : Dec fun x => (x k - c) ^ 2 * f x := by
  simpa only [pow_two, mul_assoc] using (h.coord k c).coord k c
lemma nsq' (x c : Space) : ‖x - c‖ ^ 2 = ∑ k, (x k - c k) ^ 2 := by simp [EuclideanSpace.norm_sq_eq]
lemma Dec.nsq {f : Space → ℝ} (h : Dec f) (c : Space) : Dec fun x => ‖x - c‖ ^ 2 * f x := by
  simp only [nsq', sum_mul]; /-> ⊢ Dec fun x => ∑ i, (x.ofLp i - c.ofLp i) ^ 2 * f x -/ exact Dec.sum _ fun k _ => h.sq k _
lemma mom_r2 {p : ℝ} (h : 0 < p) (P A : Space) : ∫ x, ‖x - A‖ ^ 2 * ga p P x = (‖P - A‖ ^ 2 + 3 / (2 * p)) * √(π / p) ^ 3 := by
  have this (k) := mom3d h P A A (fun i => if i = k then 0 else 1) (fun i => if i = k then 1 else 0) 1 0
  simp only [nsq', sum_mul]; rw [integral_finset_sum _ fun k _ => ((dec_ga h P).sq k _).int]
  have a := this 0; have b := this 1; have c := this 2
  simp [Fin.prod_univ_three] at a b c
  simp only [Fin.sum_univ_three, a, b, c]; ring
lemma mom_r4 {p : ℝ} (h : 0 < p) (P A B : Space) : ∫ x, ‖x - A‖ ^ 2 * (‖x - B‖ ^ 2 * ga p P x) =
    ((‖P - A‖ ^ 2 + 3 / (2 * p)) * (‖P - B‖ ^ 2 + 3 / (2 * p)) + 2 * (∑ k, (P k - A k) * (P k - B k)) / p + 3 / (2 * p ^ 2)) * √(π / p) ^ 3 := by
  have this (k l) : ∫ x : Space, (x k - A k) ^ 2 * ((x l - B l) ^ 2 * ga p P x) = (((P k - A k) ^ 2 + 1 / (2 * p)) * ((P l - B l) ^ 2 + 1 / (2 * p))
      + if k = l then 2 * (P k - A k) * (P k - B k) / p + 1 / (2 * p ^ 2) else 0) * √(π / p) ^ 3 := by
    convert mom3d h P A B (fun i => if i = k then 0 else 1) (fun i => if i = k then 1 else 0) (fun i => if i = l then 0 else 1) (fun i => if i = l then 1 else 0) using 2
    --> ⊢ (fun x => …) = fun x => (∏ k_1, ((if k_1 = k then 0 else 1) + (if k_1 = k then 1 else 0) * (x.ofLp k_1 - A.ofLp k_1) ^ 2) * ((if k_1 = l then 0 else 1) + (if k_1 = l then 1 else 0) * (x.ofLp k_1 - B.ofLp k_1) ^ 2)) * ga p P x
    · ext x; rw [← mul_assoc]; congr 1; /-> x : Space  ⊢ (x.ofLp k - A.ofLp k) ^ 2 * (x.ofLp l - B.ofLp l) ^ 2 = ∏ k_1, … -/ fin_cases k <;> fin_cases l <;> simp [Fin.prod_univ_three] <;> ring
    --> ⊢ … = ∏ k_1, (((if k_1 = k then 0 else 1) + (if k_1 = k then 1 else 0) * ((P.ofLp k_1 - A.ofLp k_1) ^ 2 + 1 / (2 * p))) * ((if k_1 = l then 0 else 1) + (if k_1 = l then 1 else 0) * ((P.ofLp k_1 - B.ofLp k_1) ^ 2 + 1 / (2 * p))) + ((if k_1 = k then 1 else 0) * if k_1 = l then 1 else 0) * (2 * (P.ofLp k_1 - A.ofLp k_1) * (P.ofLp k_1 - B.ofLp k_1) / p + 1 / (2 * p ^ 2)))
    · fin_cases k <;> fin_cases l <;> simp [Fin.prod_univ_three] <;> ring
  simp only [nsq' _ A, sum_mul]; rw [integral_finset_sum _ fun k _ => (((dec_ga h P).nsq B).sq k _).int]
  --> ⊢ ∑ i, ∫ (a : Space), (a.ofLp i - A.ofLp i) ^ 2 * (‖a - B‖ ^ 2 * ga p P a) = ((∑ x, (P.ofLp x - A.ofLp x) ^ 2 + 3 / (2 * p)) * (‖P - B‖ ^ 2 + 3 / (2 * p)) + (2 * ∑ x, (P.ofLp x - A.ofLp x) * (P.ofLp x - B.ofLp x)) / p + 3 / (2 * p ^ 2)) * √(π / p) ^ 3
  simp only [nsq', sum_mul, mul_sum]
  --> ⊢ ∑ x, ∫ (a : Space), ∑ i, (a.ofLp x - A.ofLp x) ^ 2 * ((a.ofLp i - B.ofLp i) ^ 2 * ga p P a) = (… * (∑ x, (P.ofLp x - B.ofLp x) ^ 2 + 3 / (2 * p)) + (∑ i, 2 * ((P.ofLp i - A.ofLp i) * (P.ofLp i - B.ofLp i))) / p + 3 / (2 * p ^ 2)) * √(π / p) ^ 3
  simp only [fun k => integral_finset_sum univ fun l _ => (((dec_ga h P).sq l (B l)).sq k (A k)).int, this]
  --> ⊢ ∑ x, ∑ x_1, (((P.ofLp x - A.ofLp x) ^ 2 + 1 / (2 * p)) * ((P.ofLp x_1 - B.ofLp x_1) ^ 2 + 1 / (2 * p)) + if x = x_1 then 2 * (P.ofLp x - A.ofLp x) * (P.ofLp x - B.ofLp x) / p + 1 / (2 * p ^ 2) else 0) * √(π / p) ^ 3 = …
  simp [Fin.sum_univ_three]; ring

def la (a : ℝ) (c x : Space) : ℝ := (3 * a - 2 * a ^ 2 * ‖x - c‖ ^ 2) * ga a c x
lemma dec_la {a} (h : 0 < a) (c) : Dec (la a c) := by
  convert ((dec_ga h c).smul (3 * a)).sub (((dec_ga h c).nsq c).smul (2 * a ^ 2)) using 2; unfold la; /-> ⊢ (3 * a - 2 * a ^ 2 * ‖x✝ - c‖ ^ 2) * ga a c x✝ = 3 * a * ga a c x✝ - 2 * a ^ 2 * (‖x✝ - c‖ ^ 2 * ga a c x✝) -/ ring
def fS (a b d : ℝ) : ℝ := exp (-(a * b / (a + b) * d)) * √(π / (a + b)) ^ 3
section
variable {a b : ℝ} (ha : 0 < a) (hb : 0 < b) (A B : Space)
include ha hb
lemma int_gen (u0 u1 v0 v1 : ℝ) : ∫ x, ((u0 - u1 * ‖x - A‖ ^ 2) * ga a A x) * ((v0 - v1 * ‖x - B‖ ^ 2) * ga b B x) =
    fS a b (‖A - B‖ ^ 2) * ((u0 - u1 * ((b / (a + b)) ^ 2 * ‖A - B‖ ^ 2 + 3 / (2 * (a + b)))) * (v0 - v1 * ((a / (a + b)) ^ 2 * ‖A - B‖ ^ 2 + 3 / (2 * (a + b))))
      + u1 * v1 * (3 / (2 * (a + b) ^ 2) - 2 * a * b * ‖A - B‖ ^ 2 / (a + b) ^ 3)) := by
  have h := add_pos ha hb
  --> h : 0 < a + b
  have d := dec_ga h (ctr a A b B)
  --> d : Dec (ga (a + b) (ctr a A b B))
  have e (x) : ((u0 - u1 * ‖x - A‖ ^ 2) * ga a A x) * ((v0 - v1 * ‖x - B‖ ^ 2) * ga b B x) = exp (-(a * b / (a + b) * ‖A - B‖ ^ 2)) *
      ((u0 * v0 * ga (a + b) (ctr a A b B) x - u1 * v0 * (‖x - A‖ ^ 2 * ga (a + b) (ctr a A b B) x)) -
      (u0 * v1 * (‖x - B‖ ^ 2 * ga (a + b) (ctr a A b B) x) - u1 * v1 * (‖x - A‖ ^ 2 * (‖x - B‖ ^ 2 * ga (a + b) (ctr a A b B) x)))) := by
    linear_combination (u0 - u1 * ‖x - A‖ ^ 2) * (v0 - v1 * ‖x - B‖ ^ 2) * ga_mul h A B x
  simp only [e]
  --> ⊢ ∫ (x : Space), rexp (-(a * b / (a + b) * ‖A - B‖ ^ 2)) * (u0 * v0 * ga (a + b) (ctr a A b B) x - u1 * v0 * (‖x - A‖ ^ 2 * ga (a + b) (ctr a A b B) x) - (u0 * v1 * (‖x - B‖ ^ 2 * ga (a + b) (ctr a A b B) x) - u1 * v1 * (‖x - A‖ ^ 2 * (‖x - B‖ ^ 2 * ga (a + b) (ctr a A b B) x)))) = …
  rw [integral_const_mul, integral_sub ((d.smul _).sub ((d.nsq A).smul _)).int (((d.nsq B).smul _).sub (((d.nsq B).nsq A).smul _)).int,
    integral_sub (d.smul _).int ((d.nsq A).smul _).int, integral_sub ((d.nsq B).smul _).int (((d.nsq B).nsq A).smul _).int]
  --> ⊢ … * (((∫ (a_1 : Space), u0 * v0 * ga (a + b) (ctr a A b B) a_1) - ∫ (a_1 : Space), u1 * v0 * (‖a_1 - A‖ ^ 2 * ga (a + b) (ctr a A b B) a_1)) - ((∫ (a_1 : Space), u0 * v1 * (‖a_1 - B‖ ^ 2 * ga (a + b) (ctr a A b B) a_1)) - ∫ (a_1 : Space), u1 * v1 * (‖a_1 - A‖ ^ 2 * (‖a_1 - B‖ ^ 2 * ga (a + b) (ctr a A b B) a_1)))) = …
  simp only [integral_const_mul, mom_r2 h, mom_r4 h, ga_int, fS]
  generalize exp _ = E; generalize √_ = S
  --> E S : ℝ
  --> ⊢ E * (u0 * v0 * S ^ 3 - u1 * v0 * ((‖ctr a A b B - A‖ ^ 2 + 3 / (2 * (a + b))) * S ^ 3) - (u0 * v1 * ((‖ctr a A b B - B‖ ^ 2 + 3 / (2 * (a + b))) * S ^ 3) - u1 * v1 * (((‖ctr a A b B - A‖ ^ 2 + 3 / (2 * (a + b))) * (‖ctr a A b B - B‖ ^ 2 + 3 / (2 * (a + b))) + (2 * ∑ x, ((ctr a A b B).ofLp x - A.ofLp x) * ((ctr a A b B).ofLp x - B.ofLp x)) / (a + b) + 3 / (2 * (a + b) ^ 2)) * S ^ 3))) = E * S ^ 3 * …
  simp only [nsq, Fin.sum_univ_three, PiLp.sub_apply, ctr_apply]; field_simp; ring
lemma int_S : ∫ x, ga a A x * ga b B x = fS a b (‖A - B‖ ^ 2) := by simpa using int_gen ha hb A B 1 0 1 0
lemma int_T : ∫ x, ga a A x * la b B x = fS a b (‖A - B‖ ^ 2) * (a * b / (a + b) * (3 - 2 * (a * b / (a + b)) * ‖A - B‖ ^ 2)) := by
  have := int_gen ha hb A B 1 0 (3 * b) (2 * b ^ 2)
  --> this : ∫ (x : Space), (1 - 0 * ‖x - A‖ ^ 2) * ga a A x * ((3 * b - 2 * b ^ 2 * ‖x - B‖ ^ 2) * ga b B x) = fS a b (‖A - B‖ ^ 2) * ((1 - 0 * ((b / (a + b)) ^ 2 * ‖A - B‖ ^ 2 + 3 / (2 * (a + b)))) * (3 * b - 2 * b ^ 2 * ((a / (a + b)) ^ 2 * ‖A - B‖ ^ 2 + 3 / (2 * (a + b)))) + 0 * (2 * b ^ 2) * (3 / (2 * (a + b) ^ 2) - 2 * a * b * ‖A - B‖ ^ 2 / (a + b) ^ 3))
  simp only [zero_mul, sub_zero, one_mul] at this
  --> this : ∫ (x : Space), ga a A x * … = fS a b (‖A - B‖ ^ 2) * (3 * b - … + 0)
  unfold la; rw [this]; congr 1; field_simp; /-> ⊢ b * (3 * (a + b) ^ 2 - b * (2 * a ^ 2 * ‖A - B‖ ^ 2 + 3 * (a + b))) + (a + b) ^ 2 * 0 = b * a * (3 * (a + b) - b * 2 * a * ‖A - B‖ ^ 2) -/ ring
lemma int_D : ∫ x, la a A x * la b B x = fS a b (‖A - B‖ ^ 2) * ((a * b / (a + b)) ^ 2 * ((5 - 2 * (a * b / (a + b)) * ‖A - B‖ ^ 2) ^ 2 - 10)) := by
  unfold la; rw [int_gen ha hb]; congr 1; field_simp; /-> ⊢ (3 * (a + b) ^ 2 - a * (2 * b ^ 2 * ‖A - B‖ ^ 2 + 3 * (a + b))) * (3 * (a + b) ^ 2 - b * (a ^ 2 * 2 * ‖A - B‖ ^ 2 + 3 * (a + b))) + a * 2 * b * (a + b) * (3 * (a + b) - a * 2 ^ 2 * b * ‖A - B‖ ^ 2) = a * b * (((a + b) * 5 - a * 2 * b * ‖A - B‖ ^ 2) ^ 2 - (a + b) ^ 2 * 10) -/ ring
end

def F0 (x : ℝ) : ℝ := ∫ t in (0:ℝ)..1, exp (-x * t ^ 2)
lemma inv_rep {f : Space → ℝ} (d : Dec f) : ∫ x, 1 / ‖x‖ * f x = 2 / √π * ∫ t in Set.Ioi 0, ∫ x, ga (t ^ 2) 0 x * f x := by
  have e (x : Space) : ∫ t in Set.Ioi 0, ga (t ^ 2) 0 x = √π / 2 * (1 / ‖x‖) := by
    have := integral_gaussian_Ioi (‖x‖ ^ 2)
    --> this : ∫ (x_1 : ℝ) in Set.Ioi 0, rexp (-‖x‖ ^ 2 * x_1 ^ 2) = √(π / ‖x‖ ^ 2) / 2
    rw [sqrt_div pi_pos.le, sqrt_sq (norm_nonneg _)] at this
    --> this : ∫ (x_1 : ℝ) in Set.Ioi 0, rexp (-‖x‖ ^ 2 * x_1 ^ 2) = √π / ‖x‖ / 2
    convert this using 1
    --> ⊢ ∫ (t : ℝ) in Set.Ioi 0, ga (t ^ 2) 0 x = ∫ (x_1 : ℝ) in Set.Ioi 0, rexp (-‖x‖ ^ 2 * x_1 ^ 2)
    · simp [ga, mul_comm]
    --> ⊢ √π / 2 * (1 / ‖x‖) = √π / ‖x‖ / 2
    · ring
  have c := d.1
  --> c : Continuous f
  rw [integral_integral_swap]
  --> ⊢ ∫ (x : Space), 1 / ‖x‖ * f x = 2 / √π * ∫ (y : Space), ∫ (x : ℝ) in Set.Ioi 0, ga (x ^ 2) 0 y * f y
  · simp only [integral_mul_const, e, mul_assoc, integral_const_mul]; /-> ⊢ ∫ (x : Space), 1 / ‖x‖ * f x = 2 / √π * (√π / 2 * ∫ (a : Space), 1 / ‖a‖ * f a) -/ field_simp
  --> ⊢ Integrable (Function.uncurry fun t x => ga (t ^ 2) 0 x * f x) ((volume.restrict (Set.Ioi 0)).prod volume)
  rw [integrable_prod_iff' (Continuous.aestronglyMeasurable (by unfold ga; /-> ⊢ Continuous (Function.uncurry fun t x => rexp (-t ^ 2 * ‖x - 0‖ ^ 2) * f x) -/ fun_prop))]
  --> ⊢ (∀ᵐ (y : Space), Integrable (fun x => Function.uncurry (fun t x => ga (t ^ 2) 0 x * f x) (x, y)) (volume.restrict (Set.Ioi 0))) ∧ Integrable (fun y => ∫ (x : ℝ) in Set.Ioi 0, ‖Function.uncurry (fun t x => ga (t ^ 2) 0 x * f x) (x, y)‖) volume
  constructor
  --> ⊢ ∀ᵐ (y : Space), …
  · filter_upwards [compl_mem_ae_iff.2 (measure_singleton (0 : Space))] with x hx
    --> x : Space;  hx : x ∈ {0}ᶜ
    --> ⊢ Integrable (fun x_1 => Function.uncurry (fun t x => ga (t ^ 2) 0 x * f x) (x_1, x)) (volume.restrict (Set.Ioi 0))
    have : 0 < ‖x‖ := by simpa using hx
    exact Integrable.mul_const (.of_integral_ne_zero (by rw [e]; positivity)) (f x)
  --> ⊢ Integrable (fun y => ∫ (x : ℝ) in Set.Ioi 0, ‖Function.uncurry (fun t x => ga (t ^ 2) 0 x * f x) (x, y)‖) volume
  · simp only [Function.uncurry, norm_mul, norm_of_nonneg (ga_pos _ _ _).le, integral_mul_const, e, mul_assoc]
    --> ⊢ Integrable (fun y => √π / 2 * (1 / ‖y‖ * ‖f y‖)) volume
    exact (wt_inv.2 _ (d.of_le c.norm (by simp))).const_mul _
lemma subst_u {p : ℝ} (h : 0 < p) {g : ℝ → ℝ} (c : Continuous g) (g0 : ∀ u, u ^ 2 ≤ 1 → 0 ≤ g u) :
    ∫ t in Set.Ioi 0, g (t / √(t ^ 2 + p)) * √(π / (t ^ 2 + p)) ^ 3 = √π ^ 3 / p * ∫ u in (0:ℝ)..1, g u := by
  have G (u) := (c.integral_hasStrictDerivAt 0 u).hasDerivAt
  --> G : ∀ (u : ℝ), HasDerivAt (fun u => ∫ (x : ℝ) in 0..u, g x) (g u) u
  have l : Filter.Tendsto (fun t => t / √(t ^ 2 + p)) .atTop (nhds 1) := by
    have : ContinuousAt (fun s : ℝ => 1 / √(1 + p * s ^ 2)) 0 := by fun_prop (disch := simp)
    have := this.tendsto.comp tendsto_inv_atTop_zero
    --> this : Filter.Tendsto ((fun s => 1 / √(1 + p * s ^ 2)) ∘ fun r => r⁻¹) Filter.atTop (nhds (1 / √(1 + p * 0 ^ 2)))
    simp at this
    --> this : Filter.Tendsto ((fun s => (√(1 + p * s ^ 2))⁻¹) ∘ fun r => r⁻¹) Filter.atTop (nhds 1)
    refine this.congr' ?_
    --> ⊢ ((fun s => (√(1 + p * s ^ 2))⁻¹) ∘ fun r => r⁻¹) =ᶠ[Filter.atTop] fun t => t / √(t ^ 2 + p)
    filter_upwards [Filter.eventually_gt_atTop 0] with t ht
    --> t : ℝ;  ht : 0 < t  ⊢ ((fun s => (√(1 + p * s ^ 2))⁻¹) ∘ fun r => r⁻¹) t = t / √(t ^ 2 + p)
    rw [show t ^ 2 + p = t ^ 2 * (1 + p * t⁻¹ ^ 2) by field_simp, sqrt_mul (sq_nonneg _), sqrt_sq ht.le]
    --> ⊢ ((fun s => (√(1 + p * s ^ 2))⁻¹) ∘ fun r => r⁻¹) t = t / (t * √(1 + p * t⁻¹ ^ 2))
    simp only [Function.comp]; /-> ⊢ (√(1 + p * t⁻¹ ^ 2))⁻¹ = t / (t * √(1 + p * t⁻¹ ^ 2)) -/ field_simp
  have := integral_Ioi_of_hasDerivAt_of_nonneg' (a := 0) (g := fun t => √π ^ 3 / p * ∫ u in (0:ℝ)..t / √(t ^ 2 + p), g u)
    (g' := fun t => g (t / √(t ^ 2 + p)) * √(π / (t ^ 2 + p)) ^ 3) (fun t _ => ?_) (fun t _ => ?_) (((G 1).continuousAt.tendsto.comp l).const_mul _)
  --> this : ∫ (x : ℝ) in Set.Ioi 0, g (x / √(x ^ 2 + p)) * √(π / (x ^ 2 + p)) ^ 3 = (√π ^ 3 / p * ∫ (x : ℝ) in 0..1, g x) - √π ^ 3 / p * ∫ (u : ℝ) in 0..0 / √(0 ^ 2 + p), g u
  · simpa using this
  --> t : ℝ;  x✝ : t ∈ Set.Ici 0
  --> ⊢ HasDerivAt (fun t => √π ^ 3 / p * ∫ (u : ℝ) in 0..t / √(t ^ 2 + p), g u) (g (t / √(t ^ 2 + p)) * √(π / (t ^ 2 + p)) ^ 3) t
  · have q : 0 < t ^ 2 + p := by positivity
    refine (((G _).comp t ((hasDerivAt_id' t).fun_div (((hasDerivAt_pow 2 t).add_const p).sqrt q.ne') (by positivity))).const_mul _).congr_deriv ?_
    --> ⊢ √π ^ 3 / p * (g (t / √(t ^ 2 + p)) * ((1 * √(t ^ 2 + p) - t * (↑2 * t ^ (2 - 1) / (2 * √(t ^ 2 + p)))) / √(t ^ 2 + p) ^ 2)) = g (t / √(t ^ 2 + p)) * √(π / (t ^ 2 + p)) ^ 3
    rw [sqrt_div pi_pos.le]; norm_num; field_simp; rw [sq_sqrt q.le]; /-> ⊢ g (t / √(t ^ 2 + p)) * (t ^ 2 + p - t ^ 2) = p * g (t / √(t ^ 2 + p)) -/ ring
  --> t : ℝ;  x✝ : t ∈ Set.Ioi 0  ⊢ 0 ≤ g (t / √(t ^ 2 + p)) * √(π / (t ^ 2 + p)) ^ 3
  · refine mul_nonneg (g0 _ ?_) (by positivity)
    --> ⊢ (t / √(t ^ 2 + p)) ^ 2 ≤ 1
    rw [div_pow, sq_sqrt (by positivity), div_le_one (by positivity)]; /-> ⊢ t ^ 2 ≤ t ^ 2 + p -/ linarith
def kV (p d : ℝ) : ℝ := 2 * √(p / π) * F0 (p * d)
def kR (p d : ℝ) : ℝ := ((1 + 2 * (p * d)) * F0 (p * d) + exp (-(p * d))) / √(π * p)
lemma int_V0 {p : ℝ} (h : 0 < p) (P : Space) : ∫ x, 1 / ‖x‖ * ga p P x = √(π / p) ^ 3 * kV p (‖P‖ ^ 2) := by
  have e (t : ℝ) : ∫ x, ga (t ^ 2) 0 x * ga p P x = exp (-(p * ‖P‖ ^ 2) * (t / √(t ^ 2 + p)) ^ 2) * √(π / (t ^ 2 + p)) ^ 3 := by
    have q : 0 < t ^ 2 + p := by positivity
    simp only [ga_mul q, integral_const_mul, ga_int, div_pow, sq_sqrt q.le, zero_sub, norm_neg]; congr 2; /-> ⊢ -(t ^ 2 * p / (t ^ 2 + p) * ‖P‖ ^ 2) = -(p * ‖P‖ ^ 2) * (t ^ 2 / (t ^ 2 + p)) -/ ring
  rw [inv_rep (dec_ga h P)]; simp only [e]
  --> ⊢ 2 / √π * ∫ (t : ℝ) in Set.Ioi 0, rexp (-(p * ‖P‖ ^ 2) * (t / √(t ^ 2 + p)) ^ 2) * √(π / (t ^ 2 + p)) ^ 3 = √(π / p) ^ 3 * kV p (‖P‖ ^ 2)
  rw [subst_u h (g := fun u => exp (-(p * ‖P‖ ^ 2) * u ^ 2)) (by fun_prop) (fun _ _ => by positivity), kV, ← F0, sqrt_div pi_pos.le, sqrt_div h.le]
  --> ⊢ 2 / √π * (√π ^ 3 / p * F0 (p * ‖P‖ ^ 2)) = (√π / √p) ^ 3 * (2 * (√p / √π) * F0 (p * ‖P‖ ^ 2))
  field_simp; rw [sq_sqrt h.le]; /-> ⊢ F0 (p * ‖P‖ ^ 2) * p = p * F0 (p * ‖P‖ ^ 2) -/ ring
lemma int_R0 {p : ℝ} (h : 0 < p) (P : Space) : ∫ x, ‖x‖ * ga p P x = √(π / p) ^ 3 * kR p (‖P‖ ^ 2) := by
  let g (y u : ℝ) := exp (-y * u ^ 2) * (3 * (1 - u ^ 2) / 2 + y * (1 - u ^ 2) ^ 2)
  have e (t : ℝ) : ∫ x, ga (t ^ 2) 0 x * (‖x - 0‖ ^ 2 * ga p P x) = p⁻¹ * (g (p * ‖P‖ ^ 2) (t / √(t ^ 2 + p)) * √(π / (t ^ 2 + p)) ^ 3) := by
    have q : 0 < t ^ 2 + p := by positivity
    simp only [mul_left_comm (ga _ _ _), ga_mul q]
    --> ⊢ ∫ (x : Space), ‖x - 0‖ ^ 2 * (rexp (-(t ^ 2 * p / (t ^ 2 + p) * ‖0 - P‖ ^ 2)) * ga (t ^ 2 + p) (ctr (t ^ 2) 0 p P) x) = …
    simp only [mul_left_comm _ (exp _), integral_const_mul, mom_r2 q, g, div_pow, sq_sqrt q.le, zero_sub, norm_neg]
    --> ⊢ rexp (-(t ^ 2 * p / (t ^ 2 + p) * ‖P‖ ^ 2)) * ((‖ctr (t ^ 2) 0 p P - 0‖ ^ 2 + 3 / (2 * (t ^ 2 + p))) * √(π / (t ^ 2 + p)) ^ 3) = p⁻¹ * (rexp (-(p * ‖P‖ ^ 2) * (t ^ 2 / (t ^ 2 + p))) * (3 * (1 - t ^ 2 / (t ^ 2 + p)) / 2 + p * ‖P‖ ^ 2 * (1 - t ^ 2 / (t ^ 2 + p)) ^ 2) * √(π / (t ^ 2 + p)) ^ 3)
    rw [show -(t ^ 2 * p / (t ^ 2 + p) * ‖P‖ ^ 2) = -(p * ‖P‖ ^ 2) * (t ^ 2 / (t ^ 2 + p)) by ring]
    --> ⊢ … * ((‖ctr (t ^ 2) 0 p P - 0‖ ^ 2 + 3 / (2 * (t ^ 2 + p))) * √(π / (t ^ 2 + p)) ^ 3) = p⁻¹ * (rexp (-(p * ‖P‖ ^ 2) * (t ^ 2 / (t ^ 2 + p))) * … * √(π / (t ^ 2 + p)) ^ 3)
    generalize exp _ = E
    --> E : ℝ  ⊢ E * … = p⁻¹ * (E * … * √(π / (t ^ 2 + p)) ^ 3)
    simp only [nsq, ctr_apply, sub_zero, PiLp.zero_apply]; field_simp; /-> ⊢ E * p * (((t ^ 2 * 0 + p * P.ofLp 0) ^ 2 + (t ^ 2 * 0 + p * P.ofLp 1) ^ 2 + (t ^ 2 * 0 + p * P.ofLp 2) ^ 2) * 2 + (t ^ 2 + p) * 3) = E * (t ^ 2 + p - t ^ 2) * ((t ^ 2 + p) * 3 + p * 2 * (t ^ 2 + p - t ^ 2) * (P.ofLp 0 ^ 2 + P.ofLp 1 ^ 2 + P.ofLp 2 ^ 2)) -/ ring
  have k (y) : ∫ u in (0:ℝ)..1, g y u = ((1 + 2 * y) * F0 y + exp (-y)) / 2 := by
    have := intervalIntegral.integral_eq_sub_of_hasDerivAt (a := 0) (b := 1) (f := fun u => (u - u ^ 3 / 2) * exp (-y * u ^ 2))
      (f' := fun u => g y u - (1 / 2 + y) * exp (-y * u ^ 2)) (fun u _ => (((hasDerivAt_id' u).fun_sub ((hasDerivAt_pow 3 u).div_const 2)).fun_mul ((hasDerivAt_pow 2 u).const_mul _).exp).congr_deriv (by norm_num [g]; /-> u : ℝ;  x✝ : u ∈ Set.uIcc 0 1  ⊢ (1 - 3 * u ^ 2 / 2) * rexp (-(y * u ^ 2)) + -((u - u ^ 3 / 2) * (rexp (-(y * u ^ 2)) * (y * (2 * u)))) = rexp (-(y * u ^ 2)) * (3 * (1 - u ^ 2) / 2 + y * (1 - u ^ 2) ^ 2) - (1 / 2 + y) * rexp (-(y * u ^ 2)) -/ ring))
      (Continuous.intervalIntegrable (by fun_prop) _ _)
    --> this : ∫ (y_1 : ℝ) in 0..1, g y y_1 - (1 / 2 + y) * rexp (-y * y_1 ^ 2) = (1 - 1 ^ 3 / 2) * rexp (-y * 1 ^ 2) - (0 - 0 ^ 3 / 2) * rexp (-y * 0 ^ 2)
    rw [intervalIntegral.integral_sub (Continuous.intervalIntegrable (by fun_prop) _ _) (Continuous.intervalIntegrable (by fun_prop) _ _), intervalIntegral.integral_const_mul, ← F0] at this
    --> this : (∫ (x : ℝ) in 0..1, g y x) - (1 / 2 + y) * F0 y = …
    norm_num at this; /-> this : (∫ (x : ℝ) in 0..1, g y x) - (1 / 2 + y) * F0 y = 1 / 2 * rexp (-y) -/ linarith
  have z (x : Space) : ‖x‖ * ga p P x = 1 / ‖x‖ * (‖x - 0‖ ^ 2 * ga p P x) := by
    rw [sub_zero]; by_cases h : ‖x‖ = 0
    --> h : ‖x‖ = 0  ⊢ ‖x‖ * ga p P x = 1 / ‖x‖ * (‖x‖ ^ 2 * ga p P x)
    · simp [h]
    --> h : ¬‖x‖ = 0  ⊢ ‖x‖ * ga p P x = 1 / ‖x‖ * (‖x‖ ^ 2 * ga p P x)
    · field_simp
  simp only [z]; rw [inv_rep ((dec_ga h P).nsq 0)]; simp only [e]
  --> ⊢ 2 / √π * ∫ (t : ℝ) in Set.Ioi 0, p⁻¹ * (g (p * ‖P‖ ^ 2) (t / √(t ^ 2 + p)) * √(π / (t ^ 2 + p)) ^ 3) = √(π / p) ^ 3 * kR p (‖P‖ ^ 2)
  rw [integral_const_mul, subst_u h (by fun_prop) (fun u hu => by have := sub_nonneg.2 hu; simp only [g]; positivity), k, kR, sqrt_div pi_pos.le, sqrt_mul pi_pos.le]
  --> ⊢ 2 / √π * (p⁻¹ * (√π ^ 3 / p * (((1 + 2 * (p * ‖P‖ ^ 2)) * F0 (p * ‖P‖ ^ 2) + rexp (-(p * ‖P‖ ^ 2))) / 2))) = (√π / √p) ^ 3 * (((1 + 2 * (p * ‖P‖ ^ 2)) * F0 (p * ‖P‖ ^ 2) + rexp (-(p * ‖P‖ ^ 2))) / (√π * √p))
  generalize _ + exp _ = I
  --> I : ℝ  ⊢ 2 / √π * (p⁻¹ * (√π ^ 3 / p * (I / 2))) = (√π / √p) ^ 3 * (I / (√π * √p))
  have := sq_sqrt h.le
  --> this : √p ^ 2 = p
  field_simp; rw [show √p ^ 4 = (√p ^ 2) ^ 2 by ring, this]; /-> ⊢ I * p ^ 2 = p ^ 2 * I -/ ring

structure Ker (w : Space → ℝ) (k : ℝ → ℝ → ℝ) : Prop where
  wt : Wt w
  rad : ∀ x y, ‖x‖ = ‖y‖ → w x = w y
  eq : ∀ {p}, 0 < p → ∀ P, ∫ x, w x * ga p P x = √(π / p) ^ 3 * k p (‖P‖ ^ 2)
lemma kerV : Ker (fun x => 1 / ‖x‖) kV := ⟨wt_inv, fun _ _ h => by rw [h], int_V0⟩
lemma kerR : Ker (fun x => ‖x‖) kR := ⟨wt_norm, fun _ _ h => h, int_R0⟩
lemma Ker.one {w k} (K : Ker w k) {a b} (ha : 0 < a) (hb : 0 < b) (A B C : Space) :
    ∫ x, w (x - C) * (ga a A x * ga b B x) = fS a b (‖A - B‖ ^ 2) * k (a + b) (‖ctr a A b B - C‖ ^ 2) := by
  simp only [ga_mul (add_pos ha hb), mul_left_comm _ (exp _), integral_const_mul, fS, mul_assoc]
  --> ⊢ rexp (-(a * b / (a + b) * ‖A - B‖ ^ 2)) * ∫ (a_1 : Space), w (a_1 - C) * ga (a + b) (ctr a A b B) a_1 = rexp (-(a * b / (a + b) * ‖A - B‖ ^ 2)) * (√(π / (a + b)) ^ 3 * k (a + b) (‖ctr a A b B - C‖ ^ 2))
  rw [← K.eq (add_pos ha hb), ← integral_add_right_eq_self _ C]; congr 2; ext x
  --> x : Space  ⊢ w (x + C - C) * ga (a + b) (ctr a A b B) (x + C) = w x * ga (a + b) (ctr a A b B - C) x
  simp [ga, sub_sub_eq_add_sub]
lemma conv_ga {p q} (hp : 0 < p) (hq : 0 < q) (P Q x : Space) : ∫ y, ga p P (x + y) * ga q Q y = √(π / (p + q)) ^ 3 * ga (p * q / (p + q)) (P - Q) x := by
  have this (y) : ga p P (x + y) = ga p (P - x) y := by unfold ga; congr 4; /-> ⊢ x + y - P = y - (P - x) -/ abel
  simp only [this, int_S hp hq, fS]; rw [ga, mul_comm, neg_mul, ← norm_neg]; congr 6; /-> ⊢ -(P - x - Q) = x - (P - Q) -/ abel
lemma Wt.int2g {w} (K : Wt w) {p q} (hp : 0 < p) (hq : 0 < q) (P Q : Space) :
    Integrable (fun z : Space × Space => w z.1 * (ga p P (z.1 + z.2) * ga q Q z.2)) (volume.prod volume) := by
  have := K.1
  --> this : Measurable w
  rw [integrable_prod_iff (Measurable.aestronglyMeasurable (by unfold ga; /-> ⊢ Measurable fun z => w z.1 * (rexp (-p * ‖z.1 + z.2 - P‖ ^ 2) * rexp (-q * ‖z.2 - Q‖ ^ 2)) -/ fun_prop))]
  --> ⊢ (∀ᵐ (x : Space), Integrable (fun y => w (x, y).1 * (ga p P ((x, y).1 + (x, y).2) * ga q Q (x, y).2)) volume) ∧ Integrable (fun x => ∫ (y : Space), ‖w (x, y).1 * (ga p P ((x, y).1 + (x, y).2) * ga q Q (x, y).2)‖) volume
  refine ⟨.of_forall fun x => ?_, ?_⟩
  --> x : Space
  --> ⊢ Integrable (fun y => w (x, y).1 * (ga p P ((x, y).1 + (x, y).2) * ga q Q (x, y).2)) volume
  · simpa [add_comm] using ((((dec_ga hp P).shift (-x)).mul (dec_ga hq Q)).smul (w x)).int
  --> ⊢ Integrable (fun x => ∫ (y : Space), ‖w (x, y).1 * (ga p P ((x, y).1 + (x, y).2) * ga q Q (x, y).2)‖) volume
  · simp only [norm_mul, norm_of_nonneg (ga_pos _ _ _).le, integral_const_mul, conv_ga hp hq]
    --> ⊢ Integrable (fun x => ‖w x‖ * (√(π / (p + q)) ^ 3 * ga (p * q / (p + q)) (P - Q) x)) volume
    have := (K.2 _ ((dec_ga (a := p * q / (p + q)) (by positivity) (P - Q)).smul (√(π / (p + q)) ^ 3))).norm
    --> this : Integrable (fun a => ‖w a * (√(π / (p + q)) ^ 3 * ga (p * q / (p + q)) (P - Q) a)‖) volume
    simpa only [norm_mul, norm_of_nonneg (ga_pos _ _ _).le, norm_pow, norm_of_nonneg (sqrt_nonneg _)] using this
lemma Wt.int2 {w} (K : Wt w) {f g : Space → ℂ} (hf : Dec f) (hg : Dec g) :
    Integrable (fun z : Space × Space => w (z.1 - z.2) * (f z.1 * g z.2)) (volume.prod volume) := by
  obtain ⟨c, C, b, hC, hb, h⟩ := hf
  --> c : Continuous f;  C b : ℝ;  hC : 0 ≤ C;  hb : 0 < b;  h : ∀ (x : Space), ‖f x‖ ≤ C * ga b 0 x
  obtain ⟨c', C', b', hC', hb', h'⟩ := hg
  --> c' : Continuous g;  C' b' : ℝ;  hC' : 0 ≤ C';  hb' : 0 < b'
  --> h' : ∀ (x : Space), ‖g x‖ ≤ C' * ga b' 0 x
  have m := K.1
  --> m : Measurable w
  have := ((measurePreserving_sub_prod volume volume).integrable_comp_of_integrable (K.int2g hb hb' 0 0)).norm.const_mul (C * C')
  --> this : Integrable (fun x => C * C' * ‖((fun z => w z.1 * (ga b 0 (z.1 + z.2) * ga b' 0 z.2)) ∘ fun z => (z.1 - z.2, z.2)) x‖) (volume.prod volume)
  refine this.mono' (Measurable.aestronglyMeasurable (by fun_prop)) (.of_forall fun z => ?_)
  --> z : Space × Space
  --> ⊢ ‖↑(w (z.1 - z.2)) * (f z.1 * g z.2)‖ ≤ C * C' * ‖((fun z => w z.1 * (ga b 0 (z.1 + z.2) * ga b' 0 z.2)) ∘ fun z => (z.1 - z.2, z.2)) z‖
  simp only [Function.comp, norm_mul, norm_of_nonneg (ga_pos _ _ _).le, sub_add_cancel, Complex.norm_real]
  --> ⊢ ‖w (z.1 - z.2)‖ * (‖f z.1‖ * ‖g z.2‖) ≤ C * C' * (‖w (z.1 - z.2)‖ * (ga b 0 z.1 * ga b' 0 z.2))
  exact (mul_le_mul_of_nonneg_left (mul_le_mul (h _) (h' _) (norm_nonneg _) ((norm_nonneg _).trans (h _))) (norm_nonneg _)).trans_eq (by ring)
lemma Ker.two {w k} (K : Ker w k) {p q} (hp : 0 < p) (hq : 0 < q) (P Q : Space) :
    ∫ z : Space × Space, w (z.1 - z.2) * (ga p P z.1 * ga q Q z.2) ∂(volume.prod volume) = √(π / p) ^ 3 * √(π / q) ^ 3 * k (p * q / (p + q)) (‖P - Q‖ ^ 2) := by
  have i := K.wt.int2g hp hq P Q
  --> i : Integrable (fun z => w z.1 * (ga p P (z.1 + z.2) * ga q Q z.2)) (volume.prod volume)
  have m := measurePreserving_sub_prod (volume : Measure Space) volume
  --> m : MeasurePreserving (fun z => (z.1 - z.2, z.2)) (volume.prod volume) (volume.prod volume)
  have := integral_map m.measurable.aemeasurable (m.map_eq.symm ▸ i.1)
  --> this : ∫ (y : Space × Space), w y.1 * (ga p P (y.1 + y.2) * ga q Q y.2) ∂Measure.map (fun z => (z.1 - z.2, z.2)) (volume.prod volume) = ∫ (x : Space × Space), w (x.1 - x.2, x.2).1 * (ga p P ((x.1 - x.2, x.2).1 + (x.1 - x.2, x.2).2) * ga q Q (x.1 - x.2, x.2).2) ∂volume.prod volume
  simp only [m.map_eq, sub_add_cancel] at this
  --> this : ∫ (y : Space × Space), … ∂volume.prod volume = ∫ (x : Space × Space), w (x.1 - x.2) * (ga p P x.1 * ga q Q x.2) ∂volume.prod volume
  rw [← this, integral_prod _ i]
  --> ⊢ ∫ (x : Space) (y : Space), w (x, y).1 * (ga p P ((x, y).1 + (x, y).2) * ga q Q (x, y).2) = …
  simp only [integral_const_mul, conv_ga hp hq, mul_left_comm (w _) (√_ ^ 3)]
  --> ⊢ √(π / (p + q)) ^ 3 * ∫ (a : Space), w a * ga (p * q / (p + q)) (P - Q) a = …
  rw [K.eq (by positivity), ← mul_assoc, ← mul_pow, ← mul_pow, ← sqrt_mul (by positivity), ← sqrt_mul (by positivity)]
  --> ⊢ √(π / (p + q) * (π / (p * q / (p + q)))) ^ 3 * k (p * q / (p + q)) (‖P - Q‖ ^ 2) = √(π / p * (π / q)) ^ 3 * k (p * q / (p + q)) (‖P - Q‖ ^ 2)
  congr 3; /-> ⊢ π / (p + q) * (π / (p * q / (p + q))) = π / p * (π / q) -/ field_simp
end

noncomputable section
open Finset MeasureTheory Real

section Poin
variable {α β : Type} [MeasurableSpace α] [MeasurableSpace β]
def BM (f : α → ℝ) : Prop := Measurable f ∧ ∃ C, ∀ x, ‖f x‖ ≤ C
lemma BM.int {f : α → ℝ} (h : BM f) (μ : Measure α) [IsFiniteMeasure μ] : Integrable f μ := by
  obtain ⟨m, C, h⟩ := h; exact .of_bound m.aestronglyMeasurable C (.of_forall h)
lemma BM.const (c : ℝ) : BM fun _ : α => c := ⟨measurable_const, _, fun _ => le_rfl⟩
lemma BM.sq {f : α → ℝ} (h : BM f) : BM fun x => f x ^ 2 := by
  obtain ⟨m, C, h⟩ := h; exact ⟨m.pow_const 2, C ^ 2, fun x => by rw [norm_pow]; gcongr; exact h x⟩
lemma BM.sub {f g : α → ℝ} (h : BM f) (k : BM g) : BM fun x => f x - g x := by
  obtain ⟨m, C, h⟩ := h; obtain ⟨m', C', h'⟩ := k; exact ⟨m.sub m', C + C', fun x => norm_sub_le_of_le (h x) (h' x)⟩
lemma BM.add {f g : α → ℝ} (h : BM f) (k : BM g) : BM fun x => f x + g x := by
  obtain ⟨m, C, h⟩ := h; obtain ⟨m', C', h'⟩ := k; exact ⟨m.add m', C + C', fun x => norm_add_le_of_le (h x) (h' x)⟩
lemma BM.comp {f : α → ℝ} (h : BM f) (g : β → α) (k : Measurable g) : BM fun x => f (g x) := by
  obtain ⟨m, C, h⟩ := h; exact ⟨m.comp k, C, fun x => h _⟩
lemma BM.avg {f : α × β → ℝ} (h : BM f) (ν : Measure β) [IsFiniteMeasure ν] : BM fun x => ∫ y, f (x, y) ∂ν := …  -- left out, as it's much like another proof
lemma BM.var {f : α → ℝ} (h : BM f) (μ : Measure α) [IsProbabilityMeasure μ] (c : ℝ) :
    ∫ x, (f x - c) ^ 2 ∂μ = ∫ x, f x ^ 2 ∂μ - 2 * c * ∫ x, f x ∂μ + c ^ 2 := …  -- left out, as it's much like another proof
lemma BM.jen {f : α → ℝ} (h : BM f) (μ : Measure α) [IsProbabilityMeasure μ] : (∫ x, f x ∂μ) ^ 2 ≤ ∫ x, f x ^ 2 ∂μ := by
  have := (integral_nonneg fun x => sq_nonneg _).trans_eq (h.var μ (∫ x, f x ∂μ)); /-> this : 0 ≤ ∫ (x : α), f x ^ 2 ∂μ - (2 * ∫ (x : α), f x ∂μ) * ∫ (x : α), f x ∂μ + (∫ (x : α), f x ∂μ) ^ 2 -/ linarith
def Poin (v : ℝ) (μ : Measure α) (f e : α → ℝ) : Prop := ∫ x, f x ^ 2 ∂μ - (∫ x, f x ∂μ) ^ 2 ≤ v * ∫ x, e x ∂μ
lemma Poin.prod {v} (μ : Measure α) (ν : Measure β) [IsProbabilityMeasure μ] [IsProbabilityMeasure ν] {f e1 e2 : α × β → ℝ}
    (h : BM f) (h1 : BM e1) (h2 : BM e2) (p1 : ∀ y, Poin v μ (fun x => f (x, y)) fun x => e1 (x, y))
    (p2 : ∀ x, Poin v ν (fun y => f (x, y)) fun y => e2 (x, y)) : Poin v (μ.prod ν) f fun z => e1 z + e2 z := by
  have g := h.avg ν
  --> g : BM fun x => ∫ (y : β), f (x, y) ∂ν
  have k : BM fun y => ∫ x, f (x, y) ∂μ := (h.comp Prod.swap measurable_swap).avg μ
  have u := h.sub (k.comp Prod.snd measurable_snd)
  --> u : BM fun x => f x - ∫ (x_1 : α), f (x_1, x.2) ∂μ
  have a := integral_mono ((h.sq.avg ν).sub g.sq |>.int μ) (((h2.avg ν).int μ).const_mul v) p2
  --> a : ∫ (x : α), ∫ (y : β), f (x, y) ^ 2 ∂ν - (∫ (y : β), f (x, y) ∂ν) ^ 2 ∂μ ≤ ∫ (x : α), v * ∫ (y : β), e2 (x, y) ∂ν ∂μ
  rw [integral_sub ((h.sq.avg ν).int μ) (g.sq.int μ), integral_const_mul, ← integral_prod _ (h2.int _), ← integral_prod _ (h.sq.int _)] at a
  --> a : ∫ (z : α × β), f z ^ 2 ∂μ.prod ν - ∫ (a : α), (∫ (y : β), f (a, y) ∂ν) ^ 2 ∂μ ≤ v * ∫ (z : α × β), e2 z ∂μ.prod ν
  have b := integral_mono ((u.avg ν).sq.int μ) ((u.sq.avg ν).int μ) fun x => (u.comp (Prod.mk x) (by fun_prop)).jen ν
  --> b : ∫ (x : α), (∫ (y : β), f (x, y) - ∫ (x_1 : α), f (x_1, (x, y).2) ∂μ ∂ν) ^ 2 ∂μ ≤ ∫ (x : α), ∫ (y : β), (f (x, y) - ∫ (x_1 : α), f (x_1, (x, y).2) ∂μ) ^ 2 ∂ν ∂μ
  rw [← integral_prod _ (u.sq.int _), integral_prod_symm _ (u.sq.int _)] at b
  --> b : … ≤ ∫ (y : β), ∫ (x : α), … ∂μ ∂ν
  have c := integral_mono (u.sq.int (μ.prod ν)).integral_prod_right ((h1.int (μ.prod ν)).integral_prod_right.const_mul v) fun y => by
    --> y : β
    --> ⊢ ∫ (x : α), (f (x, y) - ∫ (x_1 : α), f (x_1, (x, y).2) ∂μ) ^ 2 ∂μ ≤ v * ∫ (x : α), e1 (x, y) ∂μ
    have := p1 y; unfold Poin at this; dsimp only at this ⊢
    --> this : ∫ (x : α), f (x, y) ^ 2 ∂μ - (∫ (x : α), f (x, y) ∂μ) ^ 2 ≤ v * ∫ (x : α), e1 (x, y) ∂μ
    --> ⊢ ∫ (x : α), (f (x, y) - ∫ (x : α), f (x, y) ∂μ) ^ 2 ∂μ ≤ v * ∫ (x : α), e1 (x, y) ∂μ
    rw [(h.comp (fun x => (x, y)) (by fun_prop)).var]; /-> ⊢ ∫ (x : α), f (x, y) ^ 2 ∂μ - (2 * ∫ (x : α), f (x, y) ∂μ) * ∫ (x : α), f (x, y) ∂μ + (∫ (x : α), f (x, y) ∂μ) ^ 2 ≤ v * ∫ (x : α), e1 (x, y) ∂μ -/ linarith
  --> c : ∫ (x : β), ∫ (x_1 : α), (f (x_1, x) - ∫ (x_2 : α), f (x_2, (x_1, x).2) ∂μ) ^ 2 ∂μ ∂ν ≤ ∫ (x : β), v * ∫ (x_1 : α), e1 (x_1, x) ∂μ ∂ν
  rw [integral_const_mul, ← integral_prod_symm _ (h1.int _)] at c
  --> c : … ≤ v * ∫ (z : α × β), e1 z ∂μ.prod ν
  simp only [fun x => integral_sub ((h.comp (Prod.mk x) (by fun_prop)).int ν) (k.int ν)] at b c
  --> c : ∫ (x : β), ∫ (x_1 : α), (f (x_1, x) - ∫ (x_2 : α), f (x_2, x) ∂μ) ^ 2 ∂μ ∂ν ≤ v * ∫ (z : α × β), e1 z ∂μ.prod ν
  --> b : ∫ (x : α), (∫ (a : β), f (x, a) ∂ν - ∫ (a : β), ∫ (x : α), f (x, a) ∂μ ∂ν) ^ 2 ∂μ ≤ ∫ (y : β), ∫ (x : α), (f (x, y) - ∫ (x : α), f (x, y) ∂μ) ^ 2 ∂μ ∂ν
  rw [g.var, ← integral_prod _ (h.int _), ← integral_prod_symm _ (h.int _)] at b
  --> b : ∫ (x : α), (∫ (y : β), f (x, y) ∂ν) ^ 2 ∂μ - (2 * ∫ (z : α × β), f z ∂μ.prod ν) * ∫ (z : α × β), f z ∂μ.prod ν + (∫ (z : α × β), f z ∂μ.prod ν) ^ 2 ≤ …
  unfold Poin; rw [integral_add (h1.int _) (h2.int _)]; /-> ⊢ ∫ (x : α × β), f x ^ 2 ∂μ.prod ν - (∫ (x : α × β), f x ∂μ.prod ν) ^ 2 ≤ v * (∫ (a : α × β), e1 a ∂μ.prod ν + ∫ (a : α × β), e2 a ∂μ.prod ν) -/ linarith
end Poin

def gm (a c : ℝ) : Measure ℝ := ProbabilityTheory.gaussianReal c (1 / (2 * a)).toNNReal
instance gm_prob (a c) : IsProbabilityMeasure (gm a c) := by unfold gm; infer_instance
lemma gm_int {a} (h : 0 < a) (c) (f : ℝ → ℝ) : ∫ x, f x ∂gm a c = (√(π / a))⁻¹ * ∫ x, exp (-a * (x - c) ^ 2) * f x := by
  rw [gm, ProbabilityTheory.integral_gaussianReal_eq_integral_smul (by simpa using h), ← integral_const_mul]
  --> ⊢ ∫ (x : ℝ), ProbabilityTheory.gaussianPDFReal c (1 / (2 * a)).toNNReal x • f x = ∫ (a_1 : ℝ), (√(π / a))⁻¹ * (rexp (-a * (a_1 - c) ^ 2) * f a_1)
  congr 1; ext x
  --> x : ℝ  ⊢ … = (√(π / a))⁻¹ * (rexp (-a * (x - c) ^ 2) * f x)
  rw [ProbabilityTheory.gaussianPDFReal, Real.coe_toNNReal _ (by positivity), smul_eq_mul, ← mul_assoc _ (exp _)]
  --> ⊢ (√(2 * π * (1 / (2 * a))))⁻¹ * rexp (-(x - c) ^ 2 / (2 * (1 / (2 * a)))) * f x = (√(π / a))⁻¹ * rexp (-a * (x - c) ^ 2) * f x
  congr 3 <;> field_simp
lemma poin1 {a} (h : 0 < a) (c) {f g : ℝ → ℝ} (d : ∀ x, HasDerivAt f (g x) x) (bf : BM f) (bg : BM g) :
    Poin (1 / (2 * a)) (gm a c) f fun x => g x ^ 2 := by
  have i {u : ℝ → ℝ} (b : BM u) : Integrable fun x => exp (-a * (x - c) ^ 2) * u x := by
    obtain ⟨m, C, b⟩ := b
    --> m : Measurable u;  C : ℝ;  b : ∀ (x : ℝ), ‖u x‖ ≤ C
    exact ((integrable_exp_neg_mul_sq h).comp_sub_right c).mul_bdd m.aestronglyMeasurable (.of_forall b)
  have i2 := (i (bf.sub (.const (f c))).sq).const_mul (2 * a)
  --> i2 : Integrable (fun x => 2 * a * (rexp (-a * (x - c) ^ 2) * (f x - f c) ^ 2)) volume
  let H x := exp (-a * (x - c) ^ 2) * (f x - f c) ^ 2 / (x - c)
  let φ x := exp (-a * (x - c) ^ 2) * g x ^ 2 - 2 * a * (exp (-a * (x - c) ^ 2) * (f x - f c) ^ 2)
  have iφ : Integrable φ := (i bg.sq).sub i2
  have dH (x) : ∃ y, HasDerivAt H y x ∧ y ≤ φ x := by
    by_cases e : x = c
    --> e : x = c
    · subst e
      --> i : ∀ {u : ℝ → ℝ}, BM u → Integrable (fun x_1 => rexp (-a * (x_1 - x) ^ 2) * u x_1) volume
      --> i2 : Integrable (fun x_1 => 2 * a * (rexp (-a * (x_1 - x) ^ 2) * (f x_1 - f x) ^ 2)) volume
      refine ⟨exp (-a * (x - x) ^ 2) * g x ^ 2, hasDerivAt_iff_tendsto_slope.2 ?_, by simp [φ]⟩
      --> ⊢ Filter.Tendsto (slope H x) (nhdsWithin x {x}ᶜ) (nhds (rexp (-a * (x - x) ^ 2) * g x ^ 2))
      have : Continuous fun y => exp (-a * (y - x) ^ 2) := by fun_prop
      refine (((this.tendsto x).mono_left nhdsWithin_le_nhds).mul ((hasDerivAt_iff_tendsto_slope.1 (d x)).pow 2)).congr fun y => ?_
      --> y : ℝ  ⊢ rexp (-a * (y - x) ^ 2) * slope f x y ^ 2 = slope H x y
      simp [slope_def_field, H]; /-> ⊢ rexp (-(a * (y - x) ^ 2)) * ((f y - f x) / (y - x)) ^ 2 = rexp (-(a * (y - x) ^ 2)) * (f y - f x) ^ 2 / (y - x) / (y - x) -/ ring
    --> e : ¬x = c
    · have n := sub_ne_zero.2 e
      --> n : x - c ≠ 0
      have l := (hasDerivAt_id' x).sub_const c
      --> l : HasDerivAt (fun x => x - c) 1 x
      refine ⟨φ x - exp (-a * (x - c) ^ 2) * (g x - (f x - f c) / (x - c)) ^ 2, ?_, sub_le_self _ (by positivity)⟩
      --> ⊢ HasDerivAt H (φ x - rexp (-a * (x - c) ^ 2) * (g x - (f x - f c) / (x - c)) ^ 2) x
      refine ((((l.fun_pow 2).const_mul (-a)).exp.fun_mul (((d x).sub_const (f c)).fun_pow 2)).fun_div l n).congr_deriv ?_
      --> ⊢ ((rexp (-a * (x - c) ^ 2) * (-a * (↑2 * (x - c) ^ (2 - 1) * 1)) * (f x - f c) ^ 2 + rexp (-a * (x - c) ^ 2) * (↑2 * (f x - f c) ^ (2 - 1) * g x)) * (x - c) - rexp (-a * (x - c) ^ 2) * (f x - f c) ^ 2 * 1) / (x - c) ^ 2 = φ x - …
      simp only [φ]; generalize exp _ = E; norm_num; field_simp; /-> E : ℝ  ⊢ E * (f x - f c) * (2 * (x - c) * (-(a * (x - c) * (f x - f c)) + g x) - (f x - f c)) = E * ((x - c) ^ 2 * (g x ^ 2 - a * 2 * (f x - f c) ^ 2) - ((x - c) * g x - (f x - f c)) ^ 2) -/ ring
  choose H' d1 d2 using dH
  --> H' : ℝ → ℝ;  d1 : ∀ (x : ℝ), HasDerivAt H (H' x) x;  d2 : ∀ (x : ℝ), H' x ≤ φ x
  have : 0 ≤ ∫ x, φ x := by
    refine ge_of_tendsto (intervalIntegral_tendsto_integral iφ Filter.tendsto_neg_atTop_atBot Filter.tendsto_id) ?_
    --> ⊢ ∀ᶠ (c : ℝ) in Filter.atTop, 0 ≤ ∫ (x : ℝ) in -c..id c, φ x
    filter_upwards [Filter.eventually_ge_atTop c, Filter.eventually_ge_atTop (-c)] with R h1 h2
    --> R : ℝ;  h1 : c ≤ R;  h2 : -c ≤ R  ⊢ 0 ≤ ∫ (x : ℝ) in -R..id R, φ x
    have := intervalIntegral.sub_le_integral_of_hasDeriv_right_of_le (a := -R) (b := R) (by linarith) (fun x _ => (d1 x).continuousAt.continuousWithinAt)
      (fun x _ => (d1 x).hasDerivWithinAt) iφ.integrableOn fun x _ => d2 x
    --> this : H R - H (-R) ≤ ∫ (y : ℝ) in -R..R, φ y
    have p : 0 ≤ H R := div_nonneg (by positivity) (by linarith)
    have q : H (-R) ≤ 0 := div_nonpos_of_nonneg_of_nonpos (by positivity) (by linarith)
    simp only [id]; /-> ⊢ 0 ≤ ∫ (x : ℝ) in -R..R, φ x -/ linarith
  rw [integral_sub (i bg.sq) i2, integral_const_mul] at this
  --> this : 0 ≤ (∫ (a_1 : ℝ), rexp (-a * (a_1 - c) ^ 2) * g a_1 ^ 2) - 2 * a * ∫ (a_1 : ℝ), rexp (-a * (a_1 - c) ^ 2) * (f a_1 - f c) ^ 2
  have k : ∫ x, (f x - f c) ^ 2 ∂gm a c ≤ 1 / (2 * a) * ∫ x, g x ^ 2 ∂gm a c := by
    rw [gm_int h, gm_int h, mul_left_comm]; refine mul_le_mul_of_nonneg_left ?_ (by positivity)
    --> ⊢ ∫ (x : ℝ), rexp (-a * (x - c) ^ 2) * (f x - f c) ^ 2 ≤ 1 / (2 * a) * ∫ (x : ℝ), rexp (-a * (x - c) ^ 2) * g x ^ 2
    rw [one_div, le_inv_mul_iff₀ (by positivity)]; /-> ⊢ 2 * a * ∫ (x : ℝ), rexp (-a * (x - c) ^ 2) * (f x - f c) ^ 2 ≤ ∫ (x : ℝ), rexp (-a * (x - c) ^ 2) * g x ^ 2 -/ linarith
  rw [bf.var] at k
  --> k : ∫ (x : ℝ), f x ^ 2 ∂gm a c - 2 * f c * ∫ (x : ℝ), f x ∂gm a c + f c ^ 2 ≤ …
  unfold Poin; /-> ⊢ ∫ (x : ℝ), f x ^ 2 ∂gm a c - (∫ (x : ℝ), f x ∂gm a c) ^ 2 ≤ 1 / (2 * a) * ∫ (x : ℝ), (fun x => g x ^ 2) x ∂gm a c -/ linarith [sq_nonneg (f c - ∫ x, f x ∂gm a c)]

def ek (k : Fin 3) : Space := EuclideanSpace.single k 1
def DD (k : Fin 3) (f : Space → ℝ) (x : Space) : ℝ := fderiv ℝ f x (ek k)
def HD (f : Space → ℝ) (g : Fin 3 → Space → ℝ) : Prop := Differentiable ℝ f ∧ ∀ k x, DD k f x = g k x
structure Ni (f : Space → ℝ) : Prop where
  df : Differentiable ℝ f
  d : Dec f
  dd : ∀ k, Dec (DD k f)
lemma Dec.bm {f : Space → ℝ} (h : Dec f) : BM f := ⟨h.1.measurable, h.bdd⟩
lemma Dec.pw {f : Space → ℝ} (h : Dec f) : Dec fun x => f x ^ 2 := by simpa only [pow_two] using h.mul h
def mk3 (z : ℝ × ℝ × ℝ) : Space := z.1 • ek 0 + z.2.1 • ek 1 + z.2.2 • ek 2
lemma mk3_mp : MeasurePreserving mk3 := by
  have := (PiLp.volume_preserving_toLp (Fin 3)).comp ((volume_preserving_piFinSuccAbove (fun _ : Fin 3 => ℝ) 0).symm.comp
    ((MeasurePreserving.id (volume : Measure ℝ)).prod (volume_preserving_finTwoArrow ℝ).symm))
  convert this using 1
  · ext z k; fin_cases k <;> simp [mk3, ek, MeasurableEquiv.piFinSuccAbove, MeasurableEquiv.finTwoArrow, Fin.consEquiv] <;> rfl
  all_goals rfl
lemma gm3 {a} (h : 0 < a) (c : Space) {f : Space → ℝ} (d : Dec f) :
    ∫ z, f (mk3 z) ∂(gm a (c 0)).prod ((gm a (c 1)).prod (gm a (c 2))) = (√(π / a) ^ 3)⁻¹ * ∫ x, ga a c x * f x := by
  have b := d.bm.comp mk3 mk3_mp.measurable
  --> b : BM fun x => f (mk3 x)
  have i := ((dec_ga h c).mul d).int
  --> i : Integrable (fun x => ga a c x * f x) volume
  have j : Integrable (fun z => ga a c (mk3 z) * f (mk3 z)) (volume.prod (volume.prod volume)) := mk3_mp.integrable_comp_of_integrable i
  have e := integral_map mk3_mp.measurable.aemeasurable (mk3_mp.map_eq.symm ▸ i.1)
  --> e : ∫ (y : Space), ga a c y * f y ∂Measure.map mk3 volume = ∫ (x : ℝ × ℝ × ℝ), ga a c (mk3 x) * f (mk3 x) ∂volume
  rw [mk3_mp.map_eq] at e
  --> e : ∫ (y : Space), ga a c y * f y ∂volume = ∫ (x : ℝ × ℝ × ℝ), ga a c (mk3 x) * f (mk3 x) ∂volume
  rw [e.trans (integral_prod _ j), integral_prod _ (b.int _), gm_int h, ← integral_const_mul, ← integral_const_mul]
  --> ⊢ ∫ (a_1 : ℝ), (√(π / a))⁻¹ * (rexp (-a * (a_1 - c.ofLp 0) ^ 2) * ∫ (y : ℝ × ℝ), f (mk3 (a_1, y)) ∂(gm a (c.ofLp 1)).prod (gm a (c.ofLp 2))) = ∫ (a_1 : ℝ), (√(π / a) ^ 3)⁻¹ * ∫ (y : ℝ × ℝ), ga a c (mk3 (a_1, y)) * f (mk3 (a_1, y))
  apply integral_congr_ae
  --> ⊢ (fun a_1 => …) =ᵐ[volume] fun a_1 => …
  filter_upwards [j.prod_right_ae] with x hx
  --> x : ℝ;  hx : Integrable (fun y => ga a c (mk3 (x, y)) * f (mk3 (x, y))) (volume.prod volume)
  --> ⊢ (√(π / a))⁻¹ * (rexp (-a * (x - c.ofLp 0) ^ 2) * ∫ (y : ℝ × ℝ), f (mk3 (x, y)) ∂…) = (√(π / a) ^ 3)⁻¹ * ∫ (y : ℝ × ℝ), ga a c (mk3 (x, y)) * f (mk3 (x, y))
  rw [Measure.volume_eq_prod, integral_prod _ hx, integral_prod _ ((b.comp (Prod.mk x) (by fun_prop)).int _)]
  --> ⊢ (√(π / a))⁻¹ * (rexp (-a * (x - c.ofLp 0) ^ 2) * ∫ (x_1 : ℝ), ∫ (y : ℝ), f (mk3 (x, x_1, y)) ∂gm a (c.ofLp 2) ∂gm a (c.ofLp 1)) = (√(π / a) ^ 3)⁻¹ * ∫ (x_1 : ℝ) (y : ℝ), ga a c (mk3 (x, x_1, y)) * f (mk3 (x, x_1, y))
  simp only [gm_int h]; simp only [← integral_const_mul]
  --> ⊢ ∫ (a_1 : ℝ) (a_2 : ℝ), (√(π / a))⁻¹ * (rexp (-a * (x - c.ofLp 0) ^ 2) * ((√(π / a))⁻¹ * (rexp (-a * (a_1 - c.ofLp 1) ^ 2) * ((√(π / a))⁻¹ * (rexp (-a * (a_2 - c.ofLp 2) ^ 2) * f (mk3 (x, a_1, a_2))))))) = ∫ (a_1 : ℝ) (a_2 : ℝ), (√(π / a) ^ 3)⁻¹ * (ga a c (mk3 (x, a_1, a_2)) * f (mk3 (x, a_1, a_2)))
  congr 1; ext y; congr 1; ext z
  --> y z : ℝ
  --> ⊢ (√(π / a))⁻¹ * (rexp (-a * (x - c.ofLp 0) ^ 2) * ((√(π / a))⁻¹ * (rexp (-a * (y - c.ofLp 1) ^ 2) * ((√(π / a))⁻¹ * (rexp (-a * (z - c.ofLp 2) ^ 2) * f (mk3 (x, y, z))))))) = (√(π / a) ^ 3)⁻¹ * (ga a c (mk3 (x, y, z)) * f (mk3 (x, y, z)))
  generalize f _ = F
  --> F : ℝ
  --> ⊢ (√(π / a))⁻¹ * (rexp (-a * (x - c.ofLp 0) ^ 2) * ((√(π / a))⁻¹ * (rexp (-a * (y - c.ofLp 1) ^ 2) * ((√(π / a))⁻¹ * (rexp (-a * (z - c.ofLp 2) ^ 2) * F))))) = (√(π / a) ^ 3)⁻¹ * (ga a c (mk3 (x, y, z)) * F)
  simp [ga_prod, Fin.prod_univ_three, mk3, ek]; /-> ⊢ (√(π / a))⁻¹ * (rexp (-(a * (x - c.ofLp 0) ^ 2)) * ((√(π / a))⁻¹ * (rexp (-(a * (y - c.ofLp 1) ^ 2)) * ((√(π / a))⁻¹ * (rexp (-(a * (z - c.ofLp 2) ^ 2)) * F))))) = (√(π / a) ^ 3)⁻¹ * (rexp (-(a * (x - c.ofLp 0) ^ 2)) * rexp (-(a * (y - c.ofLp 1) ^ 2)) * rexp (-(a * (z - c.ofLp 2) ^ 2)) * F) -/ ring
def gs (f : Space → ℝ) (x : Space) : ℝ := ∑ k, DD k f x ^ 2
lemma gs_nn (f x) : 0 ≤ gs f x := sum_nonneg fun _ _ => sq_nonneg _
lemma Ni.gs {f} (n : Ni f) : Dec (gs f) := Dec.sum _ fun k _ => (n.dd k).pw
lemma poin3 {a} (h : 0 < a) (c : Space) {f} (n : Ni f) :
    a * ∫ x, ga a c x * f x ^ 2 ≤ a / √(π / a) ^ 3 * (∫ x, ga a c x * f x) ^ 2 + (∫ x, ga a c x * gs f x) / 2 := by
  have b := n.d.bm.comp mk3 mk3_mp.measurable
  --> b : BM fun x => f (mk3 x)
  have e (k) := (n.dd k).bm.comp mk3 mk3_mp.measurable
  --> e : ∀ (k : Fin 3), BM fun x => DD k f (mk3 x)
  have l (k c) (γ : ℝ → Space) (d : ∀ t, HasDerivAt γ ((1:ℝ) • ek k) t) : Poin (1 / (2 * a)) (gm a c) (fun t => f (γ t)) fun t => DD k f (γ t) ^ 2 := by
    have m := (continuous_iff_continuousAt.2 fun t => (d t).continuousAt).measurable
    --> m : Measurable γ
    rw [one_smul] at d
    --> d : ∀ (t : ℝ), HasDerivAt γ (ek k) t
    exact poin1 h c (fun t => (n.df _).hasFDerivAt.comp_hasDerivAt t (d t)) (n.d.bm.comp _ m) ((n.dd k).bm.comp _ m)
  have s (k) (t : ℝ) := (hasDerivAt_id' t).smul_const (ek k)
  --> s : ∀ (k : Fin 3) (t : ℝ), HasDerivAt (fun y => y • ek k) (1 • ek k) t
  have := Poin.prod (v := 1 / (2 * a)) (gm a (c 0)) ((gm a (c 1)).prod (gm a (c 2))) b (e 0).sq ((e 1).sq.add (e 2).sq)
    (fun y => l 0 _ _ fun t => ((s 0 t).add_const (y.1 • ek 1)).add_const (y.2 • ek 2)) fun x =>
    Poin.prod _ _ (b.comp (Prod.mk x) (by fun_prop)) ((e 1).sq.comp (Prod.mk x) (by fun_prop)) ((e 2).sq.comp (Prod.mk x) (by fun_prop))
      (fun z => l 1 _ _ fun t => ((s 1 t).const_add (x • ek 0)).add_const (z • ek 2)) fun y => l 2 _ _ fun t => (s 2 t).const_add (x • ek 0 + y • ek 1)
  --> this : Poin (1 / (2 * a)) ((gm a (c.ofLp 0)).prod ((gm a (c.ofLp 1)).prod (gm a (c.ofLp 2)))) (fun x => f (mk3 x)) fun z => DD 0 f (mk3 z) ^ 2 + (DD 1 f (mk3 z) ^ 2 + DD 2 f (mk3 z) ^ 2)
  have g (x) : DD 0 f x ^ 2 + (DD 1 f x ^ 2 + DD 2 f x ^ 2) = gs f x := by simp [gs, Fin.sum_univ_three, add_assoc]
  simp only [Poin, g, gm3 h c n.d, gm3 h c n.d.pw, gm3 h c n.gs] at this
  --> this : ((√(π / a) ^ 3)⁻¹ * ∫ (x : Space), ga a c x * f x ^ 2) - ((√(π / a) ^ 3)⁻¹ * ∫ (x : Space), ga a c x * f x) ^ 2 ≤ 1 / (2 * a) * ((√(π / a) ^ 3)⁻¹ * ∫ (x : Space), ga a c x * gs f x)
  have p : 0 < √(π / a) ^ 3 := by positivity
  generalize √(π / a) ^ 3 = N at *
  --> N : ℝ
  --> this : (N⁻¹ * ∫ (x : Space), ga a c x * f x ^ 2) - (N⁻¹ * ∫ (x : Space), ga a c x * f x) ^ 2 ≤ 1 / (2 * a) * (N⁻¹ * ∫ (x : Space), ga a c x * gs f x)
  --> p : 0 < N  ⊢ … ≤ a / N * (∫ (x : Space), ga a c x * f x) ^ 2 + …
  field_simp at this ⊢; /-> this : ((N * ∫ (x : Space), ga a c x * f x ^ 2) - (∫ (x : Space), ga a c x * f x) ^ 2) * 2 * a ≤ N * ∫ (x : Space), ga a c x * gs f x  ⊢ (N * ∫ (x : Space), ga a c x * f x ^ 2) * 2 * a ≤ (∫ (x : Space), ga a c x * f x) ^ 2 * 2 * a + N * ∫ (x : Space), ga a c x * gs f x -/ linarith

lemma HD.mk' {f : Space → ℝ} {g : Fin 3 → Space → ℝ} (d : Differentiable ℝ f) (h : ∀ k x, HasDerivAt (fun t : ℝ => f (x + t • ek k)) (g k x) 0) : HD f g :=
  ⟨d, fun k x => HasDerivAt.unique ((d x).hasFDerivAt.hasLineDerivAt (ek k)) (h k x)⟩
lemma dnsq (x c : Space) (k) : HasDerivAt (fun t : ℝ => ‖x + t • ek k - c‖ ^ 2) (2 * (x k - c k)) 0 := by
  refine ((((hasDerivAt_id' (0:ℝ)).smul_const (ek k)).const_add x).sub_const c).norm_sq.congr_deriv ?_
  simp [ek, EuclideanSpace.inner_single_right]
@[fun_prop] lemma diff_nsq (c : Space) : Differentiable ℝ fun x : Space => ‖x - c‖ ^ 2 := by simp only [nsq']; fun_prop
lemma dco (x c : Space) (k j) : HasDerivAt (fun t : ℝ => (x + t • ek k) j - c j) (ek k j) 0 := by
  simpa using (((hasDerivAt_id' (0:ℝ)).mul_const (ek k j)).const_add (x j)).sub_const (c j)
lemma hd_ga (a c) : HD (ga a c) fun k x => -2 * a * ((x k - c k) * ga a c x) :=
  .mk' ((diff_nsq c).const_mul _).exp fun k x => ((dnsq x c k).const_mul (-a)).exp.congr_deriv (by simp [ga]; /-> ⊢ rexp (-(a * ‖x - c‖ ^ 2)) * (a * (2 * (x.ofLp k - c.ofLp k))) = 2 * a * ((x.ofLp k - c.ofLp k) * rexp (-(a * ‖x - c‖ ^ 2))) -/ ring)
lemma ni_ga {a} (h : 0 < a) (c) : Ni (ga a c) :=
  ⟨(hd_ga a c).1, dec_ga h c, fun k => by rw [funext ((hd_ga a c).2 k)]; /-> ⊢ Dec ((fun k x => -2 * a * ((x.ofLp k - c.ofLp k) * ga a c x)) k) -/ exact ((dec_ga h c).coord k _).smul _⟩
lemma DD_mul {f g} (a : Differentiable ℝ f) (b : Differentiable ℝ g) (k x) : DD k (fun x => f x * g x) x = f x * DD k g x + g x * DD k f x := by
  simp [DD, fderiv_fun_mul (a x) (b x)]
lemma DD_add {f g} (a : Differentiable ℝ f) (b : Differentiable ℝ g) (k x) : DD k (fun x => f x + g x) x = DD k f x + DD k g x := by
  simp [DD, fderiv_fun_add (a x) (b x)]
lemma DD_smul {f} (a : Differentiable ℝ f) (c : ℝ) (k x) : DD k (fun x => c * f x) x = c * DD k f x := by
  simp [DD, fderiv_const_mul (a x)]
lemma Ni.add {f g} (a : Ni f) (b : Ni g) : Ni fun x => f x + g x :=
  ⟨a.df.add b.df, a.d.add b.d, fun k => by rw [funext (DD_add a.df b.df k)]; /-> ⊢ Dec fun x => DD k f x + DD k g x -/ exact (a.dd k).add (b.dd k)⟩
lemma Ni.smul {f} (a : Ni f) (c : ℝ) : Ni fun x => c * f x :=
  ⟨a.df.const_mul c, a.d.smul c, fun k => by rw [funext (DD_smul a.df c k)]; /-> ⊢ Dec fun x => c * DD k f x -/ exact (a.dd k).smul c⟩
lemma parts {f g : Space → ℝ} (k) (a : Differentiable ℝ f) (b : Ni g) (u : BM f) (v : BM (DD k f)) :
    ∫ x, f x * DD k g x = - ∫ x, DD k f x * g x := by
  have i {f g : Space → ℝ} (u : BM f) (d : Dec g) : Integrable fun x => f x * g x := by
    obtain ⟨m, C, b⟩ := u; /-> u : BM f✝;  m : Measurable f;  C : ℝ;  b : ∀ (x : Space), ‖f x‖ ≤ C -/ exact d.int.bdd_mul m.aestronglyMeasurable (.of_forall b)
  exact integral_mul_fderiv_eq_neg_fderiv_mul_of_integrable (i v b.d) (i u (b.dd k)) (i u b.d) (fun x _ => a x) fun x _ => b.df x

lemma hardy {f} (n : Ni f) (c : Space) {δ : ℝ} (h : 0 < δ) : ∫ x, (‖x - c‖ ^ 2 + δ)⁻¹ * f x ^ 2 ≤ 4 * ∫ x, gs f x := by
  have p (x : Space) : 0 < ‖x - c‖ ^ 2 + δ := by positivity
  let F k (x : Space) := (x k - c k) / (‖x - c‖ ^ 2 + δ)
  let G k (x : Space) := ((‖x - c‖ ^ 2 + δ) - 2 * (x k - c k) ^ 2) / (‖x - c‖ ^ 2 + δ) ^ 2
  have le (k) (x : Space) : (x k - c k) ^ 2 ≤ ‖x - c‖ ^ 2 := by
    rw [nsq']; /-> ⊢ (x.ofLp k - c.ofLp k) ^ 2 ≤ ∑ k, (x.ofLp k - c.ofLp k) ^ 2 -/ exact single_le_sum (f := fun k => (x k - c k) ^ 2) (fun _ _ => sq_nonneg _) (mem_univ k)
  have dF (j) : Differentiable ℝ (F j) := by
    simp only [F, div_eq_mul_inv]
    --> ⊢ Differentiable ℝ fun x => (x.ofLp j - c.ofLp j) * (‖x - c‖ ^ 2 + δ)⁻¹
    exact Differentiable.fun_mul (by fun_prop) (((diff_nsq c).add_const δ).fun_inv fun x => (p x).ne')
  have e (j) : DD j (F j) = G j := by
    ext x
    --> x : Space  ⊢ DD j (F j) x = G j x
    rw [(HD.mk' (dF j) fun k x => (dco x c k j).fun_div ((dnsq x c k).add_const δ) (p _).ne').2]
    --> ⊢ (fun k x => ((ek k).ofLp j * (‖x + 0 • ek k - c‖ ^ 2 + δ) - ((x + 0 • ek k).ofLp j - c.ofLp j) * (2 * (x.ofLp k - c.ofLp k))) / (‖x + 0 • ek k - c‖ ^ 2 + δ) ^ 2) j x = G j x
    simp [G, ek]; /-> ⊢ (‖x - c‖ ^ 2 + δ - (x.ofLp j - c.ofLp j) * (2 * (x.ofLp j - c.ofLp j))) / (‖x - c‖ ^ 2 + δ) ^ 2 = (‖x - c‖ ^ 2 + δ - 2 * (x.ofLp j - c.ofLp j) ^ 2) / (‖x - c‖ ^ 2 + δ) ^ 2 -/ ring
  have cG (k) : Continuous (G k) := by simp only [G]; /-> ⊢ Continuous fun x => (‖x - c‖ ^ 2 + δ - 2 * (x.ofLp k - c.ofLp k) ^ 2) / (‖x - c‖ ^ 2 + δ) ^ 2 -/ fun_prop (disch := intros; /-> ⊢ (‖x✝ - c‖ ^ 2 + δ) ^ 2 ≠ 0 -/ positivity)
  have bF (k x) : ‖F k x‖ ≤ 1 + δ⁻¹ := by
    rw [norm_div, norm_of_nonneg (p x).le, div_le_iff₀ (p x), norm_eq_abs]
    --> ⊢ |x.ofLp k - c.ofLp k| ≤ (1 + δ⁻¹) * (‖x - c‖ ^ 2 + δ)
    have : 0 ≤ δ⁻¹ * ‖x - c‖ ^ 2 := by positivity
    nlinarith [le k x, sq_abs (x k - c k), sq_nonneg (|x k - c k| - 1), abs_nonneg (x k - c k), inv_mul_cancel₀ h.ne']
  have bI (x : Space) : (‖x - c‖ ^ 2 + δ)⁻¹ ≤ δ⁻¹ := inv_anti₀ h (by simp)
  have bG (k x) : ‖G k x‖ ≤ δ⁻¹ := by
    refine le_trans ?_ (bI x)
    --> ⊢ ‖G k x‖ ≤ (‖x - c‖ ^ 2 + δ)⁻¹
    rw [norm_div, norm_of_nonneg (sq_nonneg _), div_le_iff₀ (by positivity), pow_two (_ + δ), inv_mul_cancel_left₀ (p x).ne', norm_eq_abs, abs_le]
    --> ⊢ -(‖x - c‖ ^ 2 + δ) ≤ ‖x - c‖ ^ 2 + δ - 2 * (x.ofLp k - c.ofLp k) ^ 2 ∧ ‖x - c‖ ^ 2 + δ - 2 * (x.ofLp k - c.ofLp k) ^ 2 ≤ ‖x - c‖ ^ 2 + δ
    constructor <;> linarith [le k x, sq_nonneg (x k - c k)]
  have n2 : Ni fun x => f x * f x := ⟨n.df.mul n.df, n.d.mul n.d, fun k => by
    --> k : Fin 3  ⊢ Dec (DD k fun x => f x * f x)
    rw [funext (DD_mul n.df n.df k)]; /-> ⊢ Dec fun x => f x * DD k f x + f x * DD k f x -/ exact (n.d.mul (n.dd k)).add (n.d.mul (n.dd k))⟩
  have d1 (k) := (n2.dd k).bmul (dF k).continuous _ (bF k)
  --> d1 : ∀ (k : Fin 3), Dec fun x => F k x * DD k (fun x => f x * f x) x
  have d2 (k) := n2.d.bmul (cG k) _ (bG k)
  --> d2 : ∀ (k : Fin 3), Dec fun x => G k x * (f x * f x)
  have z : ∫ x, ∑ k, (F k x * DD k (fun x => f x * f x) x + G k x * (f x * f x)) = 0 := by
    rw [integral_finset_sum _ fun k _ => ((d1 k).add (d2 k)).int]
    --> ⊢ ∑ i, ∫ (a : Space), F i a * DD i (fun x => f x * f x) a + G i a * (f a * f a) = 0
    refine sum_eq_zero fun k _ => ?_
    --> k : Fin 3;  x✝ : k ∈ univ
    --> ⊢ ∫ (a : Space), F k a * DD k (fun x => f x * f x) a + G k a * (f a * f a) = 0
    rw [integral_add (d1 k).int (d2 k).int, parts k (dF k) n2 ⟨(dF k).continuous.measurable, _, bF k⟩ (by rw [e]; exact ⟨(cG k).measurable, _, bG k⟩), e, neg_add_cancel]
  have d3 := Dec.sum univ fun k _ => (d1 k).add (d2 k)
  --> d3 : Dec fun l => ∑ a, (F a l * DD a (fun x => f x * f x) l + G a l * (f l * f l))
  have : ∫ x, (‖x - c‖ ^ 2 + δ)⁻¹ * f x ^ 2 ≤ _ := integral_mono_of_nonneg (.of_forall fun x => by simp only [Pi.zero_apply]; positivity) ((n.gs.smul 4).add (d3.smul 2)).int (.of_forall fun x => by
    --> x : Space
    --> ⊢ (fun x => (‖x - c‖ ^ 2 + δ)⁻¹ * f x ^ 2) x ≤ (fun x => 4 * gs f x + 2 * ∑ a, (F a x * DD a (fun x => f x * f x) x + G a x * (f x * f x))) x
    have : 0 ≤ ∑ k, (2 * DD k f x + F k x * f x) ^ 2 + 5 * δ * f x ^ 2 / (‖x - c‖ ^ 2 + δ) ^ 2 := by positivity
    refine sub_nonneg.1 (this.trans_eq ?_)
    --> ⊢ ∑ k, (2 * DD k f x + F k x * f x) ^ 2 + 5 * δ * f x ^ 2 / (‖x - c‖ ^ 2 + δ) ^ 2 = … - (fun x => (‖x - c‖ ^ 2 + δ)⁻¹ * f x ^ 2) x
    have q := p x
    --> q : 0 < ‖x - c‖ ^ 2 + δ
    simp only [F, G, gs, DD_mul n.df n.df, nsq', Fin.sum_univ_three] at q ⊢
    --> q : 0 < (x.ofLp 0 - c.ofLp 0) ^ 2 + (x.ofLp 1 - c.ofLp 1) ^ 2 + (x.ofLp 2 - c.ofLp 2) ^ 2 + δ
    --> ⊢ (long)
    generalize x 0 - c 0 = u, x 1 - c 1 = v, x 2 - c 2 = w at *
    --> u v w : ℝ;  q : 0 < u ^ 2 + v ^ 2 + w ^ 2 + δ  ⊢ (long)
    field_simp; ring)
  --> this : ∫ (x : Space), (‖x - c‖ ^ 2 + δ)⁻¹ * f x ^ 2 ≤ ∫ (a : Space), 4 * gs f a + 2 * ∑ a_1, (F a_1 a * DD a_1 (fun x => f x * f x) a + G a_1 a * (f a * f a))
  rw [integral_add (n.gs.smul 4).int (d3.smul 2).int, integral_const_mul, integral_const_mul, z] at this
  --> this : ∫ (x : Space), (‖x - c‖ ^ 2 + δ)⁻¹ * f x ^ 2 ≤ (4 * ∫ (a : Space), gs f a) + 2 * 0
  linarith

lemma hardy_gen {f} (n : Ni f) (c : Space) {Z κ : ℝ} (hκ : 0 ≤ κ) {U : Space → ℝ} (hU : Wt U)
    (h : ∀ x, x ≠ c → ∀ r, ‖x - c‖ ≤ r → Z / r ≤ κ / r ^ 2 + U x) :
    Z * ∫ x, 1 / ‖x - c‖ * f x ^ 2 ≤ 4 * κ * (∫ x, gs f x) + ∫ x, U x * f x ^ 2 := by
  have cf := n.d.1
  --> cf : Continuous f
  have ae := compl_mem_ae_iff.2 (measure_singleton (μ := volume) c)
  --> ae : {c}ᶜ ∈ MeasureTheory.ae volume
  have t : Filter.Tendsto (fun δ : ℝ => ∫ x, 1 / √(‖x - c‖ ^ 2 + δ) * f x ^ 2) (nhdsWithin 0 (Set.Ioi 0)) (nhds (∫ x, 1 / ‖x - c‖ * f x ^ 2)) := by
    refine tendsto_integral_filter_of_dominated_convergence _ (.of_forall fun δ => Measurable.aestronglyMeasurable (by fun_prop)) ?_ ((wt_inv.shift c).2 _ n.d.pw) ?_
    --> ⊢ ∀ᶠ (n : ℝ) in nhdsWithin 0 (Set.Ioi 0), ∀ᵐ (a : Space), ‖1 / √(‖a - c‖ ^ 2 + n) * f a ^ 2‖ ≤ (fun x => 1 / ‖x - c‖) a * f a ^ 2
    · filter_upwards [self_mem_nhdsWithin] with δ (hδ : 0 < δ)
      --> δ : ℝ;  hδ : 0 < δ  ⊢ ∀ᵐ (a : Space), ‖1 / √(‖a - c‖ ^ 2 + δ) * f a ^ 2‖ ≤ 1 / ‖a - c‖ * f a ^ 2
      filter_upwards [ae] with x hx
      --> x : Space;  hx : x ∈ {c}ᶜ  ⊢ ‖1 / √(‖x - c‖ ^ 2 + δ) * f x ^ 2‖ ≤ 1 / ‖x - c‖ * f x ^ 2
      have : 0 < ‖x - c‖ := by simpa [sub_eq_zero] using hx
      rw [norm_of_nonneg (by positivity)]; gcongr; /-> ⊢ ‖x - c‖ ≤ √(‖x - c‖ ^ 2 + δ) -/ exact le_sqrt_of_sq_le (by linarith)
    --> ⊢ ∀ᵐ (a : Space), Filter.Tendsto (fun n => 1 / √(‖a - c‖ ^ 2 + n) * f a ^ 2) (nhdsWithin 0 (Set.Ioi 0)) (nhds (1 / ‖a - c‖ * f a ^ 2))
    · filter_upwards [ae] with x hx
      --> x : Space;  hx : x ∈ {c}ᶜ
      --> ⊢ Filter.Tendsto (fun n => 1 / √(‖x - c‖ ^ 2 + n) * f x ^ 2) (nhdsWithin 0 (Set.Ioi 0)) (nhds (1 / ‖x - c‖ * f x ^ 2))
      have : 0 < ‖x - c‖ := by simpa [sub_eq_zero] using hx
      have : ContinuousAt (fun δ : ℝ => 1 / √(‖x - c‖ ^ 2 + δ) * f x ^ 2) 0 := by fun_prop (disch := positivity)
      simpa using this.tendsto.mono_left nhdsWithin_le_nhds
  refine le_of_tendsto (t.const_mul Z) ?_
  --> ⊢ ∀ᶠ (c_1 : ℝ) in nhdsWithin 0 (Set.Ioi 0), Z * ∫ (x : Space), 1 / √(‖x - c‖ ^ 2 + c_1) * f x ^ 2 ≤ …
  filter_upwards [self_mem_nhdsWithin] with δ (hδ : 0 < δ)
  --> δ : ℝ;  hδ : 0 < δ  ⊢ Z * ∫ (x : Space), 1 / √(‖x - c‖ ^ 2 + δ) * f x ^ 2 ≤ …
  have d1 := n.d.pw.bmul (g := fun x => (‖x - c‖ ^ 2 + δ)⁻¹) (by fun_prop (disch := intros; positivity)) δ⁻¹ fun x => by
    --> x : Space  ⊢ ‖(‖x - c‖ ^ 2 + δ)⁻¹‖ ≤ δ⁻¹
    rw [norm_of_nonneg (by positivity)]; /-> ⊢ (‖x - c‖ ^ 2 + δ)⁻¹ ≤ δ⁻¹ -/ exact inv_anti₀ hδ (by simp)
  --> d1 : Dec fun x => (‖x - c‖ ^ 2 + δ)⁻¹ * f x ^ 2
  have d2 := n.d.pw.bmul (g := fun x => 1 / √(‖x - c‖ ^ 2 + δ)) (by fun_prop (disch := intros; positivity)) (1 / √δ) fun x => by
    --> x : Space  ⊢ ‖1 / √(‖x - c‖ ^ 2 + δ)‖ ≤ 1 / √δ
    rw [norm_of_nonneg (by positivity)]; gcongr; /-> ⊢ δ ≤ ‖x - c‖ ^ 2 + δ -/ simp
  --> d2 : Dec fun x => 1 / √(‖x - c‖ ^ 2 + δ) * f x ^ 2
  have := integral_mono_ae (d2.smul Z).int ((d1.smul κ).int.add (hU.2 _ n.d.pw)) (by
    --> ⊢ (fun x => Z * (1 / √(‖x - c‖ ^ 2 + δ) * f x ^ 2)) ≤ᵐ[volume] (fun x => κ * ((‖x - c‖ ^ 2 + δ)⁻¹ * f x ^ 2)) + fun x => U x * f x ^ 2
    filter_upwards [ae] with x hx
    --> x : Space;  hx : x ∈ {c}ᶜ  ⊢ … ≤ (… + fun x => U x * f x ^ 2) x
    have := h x hx √(‖x - c‖ ^ 2 + δ) (le_sqrt_of_sq_le (by linarith))
    --> this : Z / √(‖x - c‖ ^ 2 + δ) ≤ κ / √(‖x - c‖ ^ 2 + δ) ^ 2 + U x
    rw [sq_sqrt (by positivity)] at this
    --> this : Z / √(‖x - c‖ ^ 2 + δ) ≤ κ / (‖x - c‖ ^ 2 + δ) + U x
    simp only [Pi.add_apply]; /-> ⊢ Z * (1 / √(‖x - c‖ ^ 2 + δ) * f x ^ 2) ≤ κ * ((‖x - c‖ ^ 2 + δ)⁻¹ * f x ^ 2) + U x * f x ^ 2 -/ linear_combination f x ^ 2 * this)
  --> this : ∫ (x : Space), Z * (1 / √(‖x - c‖ ^ 2 + δ) * f x ^ 2) ≤ ∫ (x : Space), ((fun x => κ * ((‖x - c‖ ^ 2 + δ)⁻¹ * f x ^ 2)) + fun x => U x * f x ^ 2) x
  rw [integral_add' (d1.smul κ).int (hU.2 _ n.d.pw), integral_const_mul, integral_const_mul] at this
  --> this : Z * ∫ (a : Space), 1 / √(‖a - c‖ ^ 2 + δ) * f a ^ 2 ≤ (κ * ∫ (a : Space), (‖a - c‖ ^ 2 + δ)⁻¹ * f a ^ 2) + ∫ (a : Space), U a * f a ^ 2
  nlinarith [hardy n c hδ]

structure Lap (s l : Space → ℝ) : Prop where
  n : Ni s
  d : Dec l
  eq : ∀ q, Ni q → ∫ x, ∑ k, DD k s x * DD k q x = 2 * ∫ x, l x * q x
lemma lap_ga {a} (h : 0 < a) (c) : Lap (ga a c) (la a c) := by
  refine ⟨ni_ga h c, dec_la h c, fun q n => ?_⟩
  --> q : Space → ℝ;  n : Ni q
  --> ⊢ ∫ (x : Space), ∑ k, DD k (ga a c) x * DD k q x = 2 * ∫ (x : Space), la a c x * q x
  have d := dec_ga h c
  --> d : Dec (ga a c)
  have hd (j) := HD.mk' (f := fun x => -2 * a * ((x j - c j) * ga a c x)) (by have := (hd_ga a c).1; /-> j : Fin 3;  this : Differentiable ℝ (ga a c)  ⊢ Differentiable ℝ fun x => -2 * a * ((x.ofLp j - c.ofLp j) * ga a c x) -/ fun_prop)
    fun k x => ((dco x c k j).fun_mul ((dnsq x c k).const_mul (-a)).exp).const_mul (-2 * a)
  --> hd : ∀ (j : Fin 3), HD (fun x => -2 * a * ((x.ofLp j - c.ofLp j) * ga a c x)) fun k x => -2 * a * ((ek k).ofLp j * rexp (-a * ‖x + 0 • ek k - c‖ ^ 2) + ((x + 0 • ek k).ofLp j - c.ofLp j) * (rexp (-a * ‖x + 0 • ek k - c‖ ^ 2) * (-a * (2 * (x.ofLp k - c.ofLp k)))))
  have e (k) : DD k (DD k (ga a c)) = fun x => 4 * a ^ 2 * ((x k - c k) ^ 2 * ga a c x) - 2 * a * ga a c x := by
    ext x; rw [funext ((hd_ga a c).2 k), (hd k).2]; simp [ek, ga]; /-> x : Space  ⊢ -(2 * a * (rexp (-(a * ‖x - c‖ ^ 2)) + -((x.ofLp k - c.ofLp k) * (rexp (-(a * ‖x - c‖ ^ 2)) * (a * (2 * (x.ofLp k - c.ofLp k))))))) = 4 * a ^ 2 * ((x.ofLp k - c.ofLp k) ^ 2 * rexp (-(a * ‖x - c‖ ^ 2))) - 2 * a * rexp (-(a * ‖x - c‖ ^ 2)) -/ ring
  have d2 (k) : Dec (DD k (DD k (ga a c))) := by rw [e]; /-> ⊢ Dec fun x => 4 * a ^ 2 * ((x.ofLp k - c.ofLp k) ^ 2 * ga a c x) - 2 * a * ga a c x -/ exact ((d.sq k _).smul _).sub (d.smul _)
  rw [integral_finset_sum _ fun k _ => (((ni_ga h c).dd k).mul (n.dd k)).int]
  --> ⊢ ∑ i, ∫ (a_1 : Space), DD i (ga a c) a_1 * DD i q a_1 = 2 * ∫ (x : Space), la a c x * q x
  simp only [fun k => parts k (f := DD k (ga a c)) (by rw [funext ((hd_ga a c).2 k)]; exact (hd k).1) n ((ni_ga h c).dd k).bm (d2 k).bm]
  --> ⊢ ∑ x, -∫ (x_1 : Space), DD x (DD x (ga a c)) x_1 * q x_1 = 2 * ∫ (x : Space), la a c x * q x
  rw [sum_neg_distrib, ← integral_finset_sum _ fun k _ => ((d2 k).mul n.d).int, ← integral_neg, ← integral_const_mul]
  --> ⊢ ∫ (a_1 : Space), -∑ i, DD i (DD i (ga a c)) a_1 * q a_1 = ∫ (a_1 : Space), 2 * (la a c a_1 * q a_1)
  congr 1; ext x; simp only [e, la, nsq', Fin.sum_univ_three]; /-> x : Space  ⊢ -((4 * a ^ 2 * ((x.ofLp 0 - c.ofLp 0) ^ 2 * ga a c x) - 2 * a * ga a c x) * q x + (4 * a ^ 2 * ((x.ofLp 1 - c.ofLp 1) ^ 2 * ga a c x) - 2 * a * ga a c x) * q x + (4 * a ^ 2 * ((x.ofLp 2 - c.ofLp 2) ^ 2 * ga a c x) - 2 * a * ga a c x) * q x) = 2 * ((3 * a - 2 * a ^ 2 * ((x.ofLp 0 - c.ofLp 0) ^ 2 + (x.ofLp 1 - c.ofLp 1) ^ 2 + (x.ofLp 2 - c.ofLp 2) ^ 2)) * ga a c x * q x) -/ ring
lemma Lap.add {s l s' l'} (a : Lap s l) (b : Lap s' l') : Lap (fun x => s x + s' x) fun x => l x + l' x := by
  refine ⟨a.n.add b.n, a.d.add b.d, fun q n => ?_⟩
  --> q : Space → ℝ;  n : Ni q
  --> ⊢ ∫ (x : Space), ∑ k, DD k (fun x => s x + s' x) x * DD k q x = 2 * ∫ (x : Space), (l x + l' x) * q x
  simp only [DD_add a.n.df b.n.df, add_mul, sum_add_distrib]
  --> ⊢ ∫ (x : Space), ∑ x_1, DD x_1 s x * DD x_1 q x + ∑ x_1, DD x_1 s' x * DD x_1 q x = 2 * ∫ (x : Space), l x * q x + l' x * q x
  rw [integral_add (Dec.sum _ fun k _ => (a.n.dd k).mul (n.dd k)).int (Dec.sum _ fun k _ => (b.n.dd k).mul (n.dd k)).int,
    integral_add (a.d.mul n.d).int (b.d.mul n.d).int, a.eq q n, b.eq q n, mul_add]
lemma Lap.smul {s l} (a : Lap s l) (c : ℝ) : Lap (fun x => c * s x) fun x => c * l x := by
  refine ⟨a.n.smul c, a.d.smul c, fun q n => ?_⟩
  --> q : Space → ℝ;  n : Ni q
  --> ⊢ ∫ (x : Space), ∑ k, DD k (fun x => c * s x) x * DD k q x = 2 * ∫ (x : Space), c * l x * q x
  simp only [DD_smul a.n.df, mul_assoc, ← mul_sum, integral_const_mul, a.eq q n]; /-> ⊢ c * (2 * ∫ (x : Space), l x * q x) = 2 * (c * ∫ (a : Space), l a * q a) -/ ring
lemma Lap.sum {α : Type} (S : Finset α) {s l : α → Space → ℝ} (h : ∀ a ∈ S, Lap (s a) (l a)) : Lap (fun x => ∑ a ∈ S, s a x) fun x => ∑ a ∈ S, l a x := by
  classical
  induction S using Finset.induction_on with
  --> h : ∀ a ∈ ∅, Lap (s a) (l a)  ⊢ Lap (fun x => ∑ a ∈ ∅, s a x) fun x => ∑ a ∈ ∅, l a x
  | empty => simpa using (lap_ga one_pos 0).smul 0
  --> a : α;  k : a ∉ S
  --> ih : (∀ a ∈ S, Lap (s a) (l a)) → Lap (fun x => ∑ a ∈ S, s a x) fun x => ∑ a ∈ S, l a x
  --> h : ∀ a_1 ∈ insert a S, Lap (s a_1) (l a_1)
  --> ⊢ Lap (fun x => ∑ a ∈ insert a S, s a x) fun x => ∑ a ∈ insert a S, l a x
  | insert a S k ih => simpa [sum_insert k] using (h a (by simp)).add (ih fun a k => h a (by simp [k]))
end

noncomputable section
open Finset MeasureTheory ComplexConjugate
open Numerics (za nuc sg nx ny)

def v3 (f : ℕ → ℝ) : Space := !₂[f 0, f 1, f 2]
@[simp] lemma v3_apply (f) (k : Fin 3) : v3 f k = f k := by fin_cases k <;> rfl
lemma sq_eq (x : ℝ) : Numerics.sq x = x ^ 2 := (pow_two x).symm
lemma v3_d (f g) : ‖v3 f - v3 g‖ ^ 2 = ∑ c ∈ range 3, Numerics.sq (f c - g c) := by
  simp [nsq, sum_range_succ, sq_eq]
lemma v3_ctr (a f b g) : ctr a (v3 f) b (v3 g) = v3 fun c => (a * f c + b * g c) / (a + b) := by
  ext k; /-> k : Fin 3  ⊢ (ctr a (v3 f) b (v3 g)).ofLp k = (v3 fun c => (a * f c + b * g c) / (a + b)).ofLp k -/ simp [ctr_apply]
def NC (a s : ℕ) : Space := v3 (nuc a s)
def Vn (x : Space) : ℝ := ∑ a ∈ range 4, ∑ s ∈ range 2, za a * (1 / ‖x - NC a s‖)
lemma wt_Vn : Wt Vn := Wt.sum _ fun _ => Wt.sum _ fun _ => (wt_inv.shift _).smul _
lemma Vn_eq (x : Space) : (nuclei.map fun n => n.1 / ‖x - n.2‖).sum = Vn x := by
  simp [nuclei, Vn, sum_range_succ, NC, v3, nuc, za, nx, ny, sg]; ring
lemma enuc_eq : nuclearRepulsion nuclei = Numerics.enuc := by
  simp only [nuclearRepulsion, nuclei, List.map, List.sum_cons, List.sum_nil, EuclideanSpace.norm_eq, Fin.sum_univ_three, Numerics.enuc, sum_range_succ, sum_range_zero, sq_eq]
  generalize Real.sqrt = S
  --> S : ℝ → ℝ  ⊢ (long)
  simp [nuc, za, nx, ny, sg]; norm_num; ring
lemma int_Vn {f} (d : Dec f) : ∫ x, Vn x * f x = ∑ a ∈ range 4, ∑ s ∈ range 2, za a * ∫ x, 1 / ‖x - NC a s‖ * f x := by
  have i (a s) := ((wt_inv.shift (NC a s)).2 f d).const_mul (za a)
  --> i : ∀ (a s : ℕ), Integrable (fun x => za a * ((fun x => 1 / ‖x - NC a s‖) x * f x)) volume
  simp only [Vn, sum_mul, mul_assoc]
  --> ⊢ ∫ (x : Space), ∑ x_1 ∈ range 4, ∑ x_2 ∈ range 2, za x_1 * (1 / ‖x - NC x_1 x_2‖ * f x) = …
  rw [integral_finset_sum _ fun a _ => integrable_finset_sum _ fun s _ => i a s]
  --> ⊢ ∑ i ∈ range 4, ∫ (a : Space), ∑ i_1 ∈ range 2, za i * ((fun x => 1 / ‖x - NC i i_1‖) a * f a) ∂volume = …
  simp only [fun a => integral_finset_sum (range 2) fun s _ => i a s, integral_const_mul]

abbrev Conf := Fin 5 → Space
def K2 (w : Space → ℝ) (f g : Space → ℂ) : ℂ := ∫ z : Space × Space, w (z.1 - z.2) * (f z.1 * g z.2) ∂(volume.prod volume)
lemma prod1 {w} (W : Wt w) {g : Fin 5 → Space → ℂ} (d : ∀ k, Dec (g k)) (i) :
    Integrable (fun x : Conf => w (x i) * ∏ k, g k (x k)) ∧
    ∫ x : Conf, w (x i) * ∏ k, g k (x k) = (∫ x, w x * g i x) * ∏ k ∈ univ.erase i, ∫ x, g k x := by
  let G := Function.update g i fun x => w x * g i x
  have e (x : Conf) : w (x i) * ∏ k, g k (x k) = ∏ k, G k (x k) := by
    rw [← mul_prod_erase _ _ (mem_univ i), ← mul_prod_erase _ _ (mem_univ i), ← mul_assoc]
    --> ⊢ ↑(w (x i)) * g i (x i) * ∏ x_1 ∈ univ.erase i, g x_1 (x x_1) = G i (x i) * ∏ x_1 ∈ univ.erase i, G x_1 (x x_1)
    congr 1; simp [G]; /-> ⊢ ∏ x_1 ∈ univ.erase i, g x_1 (x x_1) = ∏ x_1 ∈ univ.erase i, G x_1 (x x_1) -/ exact prod_congr rfl fun k h => by simp [G, ne_of_mem_erase h]
  simp only [e]; constructor
  --> ⊢ Integrable (fun x => ∏ k, G k (x k)) volume
  · refine Integrable.fintype_prod fun k => ?_
    --> k : Fin 5  ⊢ Integrable (G k) volume
    by_cases h : k = i
    --> h : k = i
    · simpa [G, h] using W.cint (d i)
    --> h : ¬k = i
    · simpa [G, h] using (d k).int
  --> ⊢ ∫ (x : Conf), ∏ k, G k (x k) = (∫ (x : Space), ↑(w x) * g i x) * ∏ k ∈ univ.erase i, ∫ (x : Space), g k x
  · rw [integral_fintype_prod_volume_eq_prod, ← mul_prod_erase _ _ (mem_univ i)]
    --> ⊢ (∫ (x : Space), G i x) * ∏ x ∈ univ.erase i, ∫ (x_1 : Space), G x x_1 = …
    congr 1; simp [G]; /-> ⊢ ∏ x ∈ univ.erase i, ∫ (x_1 : Space), G x x_1 = ∏ k ∈ univ.erase i, ∫ (x : Space), g k x -/ exact prod_congr rfl fun k h => by simp [G, ne_of_mem_erase h]
def cc2 : (Space × Space) × (Fin 3 → Space) ≃ᵐ Conf :=
  (MeasurableEquiv.prodAssoc.trans ((MeasurableEquiv.refl _).prodCongr (MeasurableEquiv.piFinSuccAbove (fun _ : Fin 4 => Space) 0).symm)).trans (MeasurableEquiv.piFinSuccAbove (fun _ => Space) 0).symm
lemma cc2_eq (z) : cc2 z = Fin.cons z.1.1 (Fin.cons z.1.2 z.2) := by
  simp only [cc2, MeasurableEquiv.trans_apply, ← cons_eq]
  --> ⊢ Fin.cons (((MeasurableEquiv.refl Space).prodCongr (MeasurableEquiv.piFinSuccAbove (fun x => Space) 0).symm) (MeasurableEquiv.prodAssoc z)).1 (((MeasurableEquiv.refl Space).prodCongr (MeasurableEquiv.piFinSuccAbove (fun x => Space) 0).symm) (MeasurableEquiv.prodAssoc z)).2 = Fin.cons z.1.1 (Fin.cons z.1.2 z.2)
  congr 1; /-> ⊢ … = Fin.cons z.1.2 z.2 -/ exact (congrFun cons_eq (z.1.2, z.2)).symm
lemma cc2_mp : MeasurePreserving cc2 ((volume.prod volume).prod volume) volume :=
  (volume_preserving_piFinSuccAbove (fun _ : Fin 5 => Space) 0).symm.comp
    (((MeasurePreserving.id volume).prod (volume_preserving_piFinSuccAbove (fun _ : Fin 4 => Space) 0).symm).comp (measurePreserving_prodAssoc _ _ _))
lemma ex_perm {i j : Fin 5} (h : i ≠ j) : ∃ σ : Equiv.Perm (Fin 5), σ 0 = i ∧ σ 1 = j :=
  ⟨Equiv.swap 0 i * Equiv.swap 1 (Equiv.swap 0 i j), by revert i j; decide⟩
lemma prod2 {w} (W : Wt w) {g : Fin 5 → Space → ℂ} (d : ∀ k, Dec (g k)) {i j} (h : i ≠ j) :
    Integrable (fun x : Conf => w (x i - x j) * ∏ k, g k (x k)) ∧
    ∫ x : Conf, w (x i - x j) * ∏ k, g k (x k) = K2 w (g i) (g j) * ∏ k, if k = i ∨ k = j then 1 else ∫ x, g k x := by
  obtain ⟨σ, rfl, rfl⟩ := ex_perm h
  --> σ : Equiv.Perm (Fin 5);  h : σ 0 ≠ σ 1
  --> ⊢ Integrable (fun x => ↑(w (x (σ 0) - x (σ 1))) * ∏ k, g k (x k)) volume ∧ ∫ (x : Conf), ↑(w (x (σ 0) - x (σ 1))) * ∏ k, g k (x k) = K2 w (g (σ 0)) (g (σ 1)) * ∏ k, if k = σ 0 ∨ k = σ 1 then 1 else ∫ (x : Space), g k x
  let F (x : Conf) := w (x 0 - x 1) * ∏ k, g (σ k) (x k)
  have e (x : Conf) : w (x (σ 0) - x (σ 1)) * ∏ k, g k (x k) = F (x ∘ σ) := by rw [← Equiv.prod_comp σ]; /-> ⊢ ↑(w (x (σ 0) - x (σ 1))) * ∏ i, g (σ i) (x (σ i)) = F (x ∘ ⇑σ) -/ rfl
  have e2 (z) : F (cc2 z) = (w (z.1.1 - z.1.2) * (g (σ 0) z.1.1 * g (σ 1) z.1.2)) * ∏ k : Fin 3, g (σ k.succ.succ) (z.2 k) := by
    simp only [F, cc2_eq]; rw [Fin.prod_univ_succ, Fin.prod_univ_succ]; /-> ⊢ ↑(w (Fin.cons z.1.1 (Fin.cons z.1.2 z.2) 0 - Fin.cons z.1.1 (Fin.cons z.1.2 z.2) 1)) * (g (σ 0) (Fin.cons z.1.1 (Fin.cons z.1.2 z.2) 0) * (g (σ (Fin.succ 0)) (Fin.cons z.1.1 (Fin.cons z.1.2 z.2) (Fin.succ 0)) * ∏ i, g (σ i.succ.succ) (Fin.cons z.1.1 (Fin.cons z.1.2 z.2) i.succ.succ))) = … -/ simp [mul_assoc]
  simp only [e]
  --> ⊢ Integrable (fun x => F (x ∘ ⇑σ)) volume ∧ ∫ (x : Conf), F (x ∘ ⇑σ) = …
  rw [perm_int, int_perm, ← cc2_mp.integrable_comp_emb cc2.measurableEmbedding, ← cc2_mp.integral_comp']
  --> ⊢ Integrable (F ∘ ⇑cc2) ((volume.prod volume).prod volume) ∧ ∫ (x : (Space × Space) × (Fin 3 → Space)), F (cc2 x) ∂(volume.prod volume).prod volume = …
  simp only [Function.comp_def, e2]
  --> ⊢ Integrable (fun x => ↑(w (x.1.1 - x.1.2)) * (g (σ 0) x.1.1 * g (σ 1) x.1.2) * ∏ k, g (σ k.succ.succ) (x.2 k)) ((volume.prod volume).prod volume) ∧ ∫ (x : (Space × Space) × (Fin 3 → Space)), ↑(w (x.1.1 - x.1.2)) * (g (σ 0) x.1.1 * g (σ 1) x.1.2) * ∏ k, g (σ k.succ.succ) (x.2 k) ∂(volume.prod volume).prod volume = …
  refine ⟨(W.int2 (d _) (d _)).mul_prod (Integrable.fintype_prod fun k => (d _).int), ?_⟩
  --> ⊢ ∫ (x : (Space × Space) × (Fin 3 → Space)), ↑(w (x.1.1 - x.1.2)) * (g (σ 0) x.1.1 * g (σ 1) x.1.2) * ∏ k, g (σ k.succ.succ) (x.2 k) ∂(volume.prod volume).prod volume = K2 w (g (σ 0)) (g (σ 1)) * ∏ k, if k = σ 0 ∨ k = σ 1 then 1 else ∫ (x : Space), g k x
  rw [integral_prod_mul (fun z : Space × Space => w (z.1 - z.2) * (g (σ 0) z.1 * g (σ 1) z.2)) (fun y : Fin 3 → Space => ∏ k : Fin 3, g (σ k.succ.succ) (y k)), integral_fintype_prod_volume_eq_prod, ← Equiv.prod_comp σ]
  --> ⊢ (∫ (x : Space × Space), ↑(w (x.1 - x.2)) * (g (σ 0) x.1 * g (σ 1) x.2) ∂volume.prod volume) * ∏ i, ∫ (x : Space), g (σ i.succ.succ) x = K2 w (g (σ 0)) (g (σ 1)) * ∏ i, if σ i = σ 0 ∨ σ i = σ 1 then 1 else ∫ (x : Space), g (σ i) x
  simp [K2, Fin.prod_univ_succ]

def WN (w : Conf → ℝ) : Prop := Measurable w ∧ ∀ g : Fin 5 → Space → ℂ, (∀ k, Dec (g k)) → Integrable fun x : Conf => w x * ∏ k, g k (x k)
lemma Wt.wn1 {w} (W : Wt w) (i) : WN fun x => w (x i) := ⟨W.1.comp (by fun_prop), fun _ d => (prod1 W d i).1⟩
lemma wn2 (i j) : WN fun x => 1 / ‖x i - x j‖ := ⟨by fun_prop, fun _ d => by
  --> ⊢ Integrable (fun x => ↑((fun x => 1 / ‖x i - x j‖) x) * ∏ k, x✝ k (x k)) volume
  by_cases h : i = j
  --> h : i = j
  · simp [h]
  --> h : ¬i = j
  · exact (prod2 wt_inv d h).1⟩
lemma cs_bound {X : Type} [TopologicalSpace X] {f g : X → ℝ} (c : Continuous f) (s : HasCompactSupport f) (p : ∀ x, 0 < g x) (d : Continuous g) : ∃ C, ∀ x, ‖f x‖ ≤ C * g x := by
  obtain ⟨C, h⟩ := (s.mul_right (f' := g⁻¹)).exists_bound_of_continuous (c.mul (d.inv₀ fun x => (p x).ne'))
  --> C : ℝ;  h : ∀ (x : X), ‖(f * g⁻¹) x‖ ≤ C
  refine ⟨C, fun x => ?_⟩
  --> x : X
  have := h x
  --> this : ‖(f * g⁻¹) x‖ ≤ C
  rwa [Pi.mul_apply, Pi.inv_apply, norm_mul, norm_inv, Real.norm_of_nonneg (p x).le, mul_inv_le_iff₀ (p x)] at this
lemma WN.cs {w} (W : WN w) {f : Conf → ℝ} (c : Continuous f) (s : HasCompactSupport f) : Integrable fun x => w x * f x := by
  have p (x : Conf) : 0 < ∏ k, ga 1 0 (x k) := prod_pos fun _ _ => ga_pos _ _ _
  obtain ⟨C, h⟩ := cs_bound c s p (by fun_prop)
  --> C : ℝ;  h : ∀ (x : Conf), ‖f x‖ ≤ C * ∏ k, ga 1 0 (x k)
  refine ((W.2 _ fun _ => (dec_ga one_pos 0).cplx).norm.const_mul C).mono' (W.1.mul c.measurable).aestronglyMeasurable (.of_forall fun x => ?_)
  --> x : Conf  ⊢ ‖w x * f x‖ ≤ C * ‖↑(w x) * ∏ k, ↑(ga 1 0 (x k))‖
  have := h x
  --> this : ‖f x‖ ≤ C * ∏ k, ga 1 0 (x k)
  rw [← Real.norm_of_nonneg (p x).le] at this
  --> this : ‖f x‖ ≤ C * ‖∏ k, ga 1 0 (x k)‖
  rw [← Complex.ofReal_prod, norm_mul, norm_mul, Complex.norm_real, Complex.norm_real, mul_left_comm]; /-> ⊢ ‖w x‖ * ‖f x‖ ≤ ‖w x‖ * (C * ‖∏ i, ga 1 0 (x i)‖) -/ gcongr
lemma pot_eq (x : Conf) : (molecule 5 3 nuclei).potential x = ∑ i, (∑ j ∈ Iio i, 1 / ‖x i - x j‖ - Vn (x i)) + Numerics.enuc := by
  simp only [molecule, coulomb, Vn_eq, enuc_eq]
def pD (i : Fin 5) (k : Fin 3) (ψ : Conf → ℝ) (x : Conf) : ℝ := fderiv ℝ ψ x (Pi.single i (ek k))
lemma kin_eq (ψ x) : kinetic (molecule 5 3 nuclei).mass ψ x = ∑ i, ∑ k, pD i k ψ x ^ 2 / 2 := by
  simp only [kinetic, molecule, mul_one, pD, ek]
def cf1 (φ : Space → ℂ) (f : Space → ℝ) : ℂ := ∫ x, conj (φ x) * f x
def hform (f : Space → ℝ) : ℝ := (∫ x, gs f x) / 2 - ∫ x, Vn x * f x ^ 2
end

noncomputable section
open Finset MeasureTheory ComplexConjugate

structure Sm (ψ : Conf → ℝ) : Prop where
  d : ContDiff ℝ (⊤ : ℕ∞) ψ
  s : HasCompactSupport ψ
def H1 (i : Fin 5) (ψ : Conf → ℝ) : ℝ := ∫ x, ∑ k, pD i k ψ x ^ 2 / 2 - Vn (x i) * ψ x ^ 2
def H2 (i j : Fin 5) (ψ : Conf → ℝ) : ℝ := ∫ x, 1 / ‖x i - x j‖ * ψ x ^ 2
def En (ψ : Conf → ℝ) : ℝ := ∑ i, H1 i ψ + (∑ i, ∑ j, H2 i j ψ) / 2
def pL (σ : Equiv.Perm (Fin 5)) : Conf ≃L[ℝ] Conf := (LinearEquiv.funCongrLeft ℝ Space σ).toContinuousLinearEquiv
lemma dec_cs {f : Space → ℝ} (c : Continuous f) (s : HasCompactSupport f) : Dec f := by
  obtain ⟨C, h⟩ := cs_bound c s (ga_pos 1 0) (ga_cont 1 0)
  --> C : ℝ;  h : ∀ (x : Space), ‖f x‖ ≤ C * ga 1 0 x
  exact ⟨c, |C|, 1, abs_nonneg _, one_pos, fun x => (h x).trans (mul_le_mul_of_nonneg_right (le_abs_self _) (ga_pos _ _ _).le)⟩
namespace Sm
variable {ψ : Conf → ℝ} (h : Sm ψ)
include h
lemma df : Differentiable ℝ ψ := h.d.differentiable (by simp)
lemma iw {w} (W : WN w) : Integrable fun x => w x * ψ x ^ 2 := W.cs (h.d.continuous.pow 2) (h.s.comp_left (g := fun t : ℝ => t ^ 2) (by simp))
lemma i0 : Integrable fun x => ψ x ^ 2 := by simpa using h.iw ((Wt.const 1).wn1 0)
lemma i1 (i) : Integrable fun x => ∑ k, pD i k ψ x ^ 2 / 2 - Vn (x i) * ψ x ^ 2 := by
  refine (integrable_finset_sum _ fun k _ => Integrable.div_const ?_ 2).sub (h.iw (wt_Vn.wn1 i))
  --> k : Fin 3;  x✝ : k ∈ univ  ⊢ Integrable (fun x => pD i k ψ x ^ 2) volume
  have c : Continuous (pD i k ψ) := (h.d.continuous_fderiv (by simp)).clm_apply continuous_const
  have s : HasCompactSupport (pD i k ψ) := h.s.fderiv_apply ℝ _
  have s2 : HasCompactSupport fun x => pD i k ψ x ^ 2 := s.comp_left (g := fun t : ℝ => t ^ 2) (by simp)
  exact Continuous.integrable_of_hasCompactSupport (by fun_prop) s2
lemma energy : (molecule 5 3 nuclei).energy ψ = En ψ + Numerics.enuc * ∫ x, ψ x ^ 2 := by
  have e (x) : kinetic (molecule 5 3 nuclei).mass ψ x + (molecule 5 3 nuclei).potential x * ψ x ^ 2 =
      ∑ i, ((∑ k, pD i k ψ x ^ 2 / 2 - Vn (x i) * ψ x ^ 2) + ∑ j ∈ Iio i, 1 / ‖x i - x j‖ * ψ x ^ 2) + Numerics.enuc * ψ x ^ 2 := by
    simp only [kin_eq, pot_eq, sum_add_distrib, sum_sub_distrib, ← sum_mul]; /-> ⊢ ∑ i, ∑ k, pD i k ψ x ^ 2 / 2 + (∑ x_1, ∑ j < x_1, 1 / ‖x x_1 - x j‖ - ∑ x_1, Vn (x x_1) + Numerics.enuc) * ψ x ^ 2 = ∑ i, ∑ k, pD i k ψ x ^ 2 / 2 - (∑ x_1, Vn (x x_1)) * ψ x ^ 2 + (∑ i, ∑ i_1 < i, 1 / ‖x i - x i_1‖) * ψ x ^ 2 + Numerics.enuc * ψ x ^ 2 -/ ring
  have j (i) := integrable_finset_sum (Iio i) fun j _ => h.iw (wn2 i j)
  --> j : ∀ (i : Fin 5), Integrable (fun a => ∑ i_1 < i, 1 / ‖a i - a i_1‖ * ψ a ^ 2) volume
  simp only [Particles.energy, e]
  --> ⊢ ∫ (x : Fin 5 → Space), ∑ i, (∑ k, pD i k ψ x ^ 2 / 2 - Vn (x i) * ψ x ^ 2 + ∑ j < i, 1 / ‖x i - x j‖ * ψ x ^ 2) + Numerics.enuc * ψ x ^ 2 = …
  rw [integral_add (integrable_finset_sum _ fun i _ => (h.i1 i).fun_add (j i)) (h.i0.const_mul _), integral_finset_sum _ fun i _ => (h.i1 i).fun_add (j i), integral_const_mul]
  --> ⊢ (∑ i, ∫ (a : Conf), ∑ k, pD i k ψ a ^ 2 / 2 - Vn (a i) * ψ a ^ 2 + ∑ i_1 < i, 1 / ‖a i - a i_1‖ * ψ a ^ 2) + Numerics.enuc * ∫ (a : Conf), ψ a ^ 2 = …
  simp only [fun i => integral_add (h.i1 i) (j i), fun i => integral_finset_sum (Iio i) fun j _ => h.iw (wn2 i j)]
  --> ⊢ ∑ x, ((∫ (a : Conf), ∑ k, pD x k ψ a ^ 2 / 2 - Vn (a x) * ψ a ^ 2) + ∑ i < x, ∫ (a : Conf), 1 / ‖a x - a i‖ * ψ a ^ 2) + … = En ψ + Numerics.enuc * ∫ (a : Conf), ψ a ^ 2
  rw [sum_add_distrib, En]; congr 2
  --> ⊢ ∑ x, ∑ i < x, ∫ (a : Conf), 1 / ‖a x - a i‖ * ψ a ^ 2 = (∑ i, ∑ j, H2 i j ψ) / 2
  change ∑ i, ∑ j ∈ Iio i, H2 i j ψ = _
  --> ⊢ ∑ i, ∑ j < i, H2 i j ψ = (∑ i, ∑ j, H2 i j ψ) / 2
  have s (i j) : H2 i j ψ = (if j < i then H2 i j ψ else 0) + if i < j then H2 j i ψ else 0 := by
    rcases lt_trichotomy i j with h | rfl | h
    --> h : i < j
    · simp [h, h.not_gt, H2, norm_sub_rev]
    --> j : ∀ (i : Fin 5), Integrable (fun a => ∑ i_1 < i, 1 / ‖a i - a i_1‖ * ψ a ^ 2) volume
    --> ⊢ H2 i i ψ = (if i < i then H2 i i ψ else 0) + if i < i then H2 i i ψ else 0
    · simp [H2]
    --> h : j < i
    · simp [h, h.not_gt]
  rw [sum_congr rfl fun i _ => sum_congr (s₁ := univ) rfl fun j _ => s i j]
  --> ⊢ ∑ i, ∑ j < i, H2 i j ψ = (∑ i, ∑ j, ((if j < i then H2 i j ψ else 0) + if i < j then H2 j i ψ else 0)) / 2
  simp only [sum_add_distrib]; rw [sum_comm (f := fun i j => if i < j then _ else _)]
  --> ⊢ ∑ i, ∑ j < i, H2 i j ψ = ((∑ x, ∑ x_1, if x_1 < x then H2 x x_1 ψ else 0) + ∑ y, ∑ x, if x < y then H2 y x ψ else 0) / 2
  simp [← sum_filter, filter_gt_eq_Iio]
lemma perm (c : ℝ) (σ : Equiv.Perm (Fin 5)) : Sm fun x => c * ψ (x ∘ σ) :=
  ⟨contDiff_const.mul (h.d.comp (pL σ).contDiff), (h.s.comp_homeomorph (pL σ).toHomeomorph).mul_left⟩
lemma p1 (c : ℝ) (σ : Equiv.Perm (Fin 5)) (i) : H1 (σ i) (fun x => c * ψ (x ∘ σ)) = c ^ 2 * H1 i ψ := by
  have e (k x) : pD (σ i) k (fun x => c * ψ (x ∘ σ)) x = c * pD i k ψ (x ∘ σ) := by
    have : fderiv ℝ (fun x => c * ψ (x ∘ σ)) x = _ := (((h.df _).hasFDerivAt.comp x (pL σ).hasFDerivAt).const_mul c).fderiv
    --> this : fderiv ℝ (fun x => c * ψ (x ∘ ⇑σ)) x = c • fderiv ℝ ψ ((pL σ) x) ∘SL ↑(pL σ)
    rw [pD, this]; change c * fderiv ℝ ψ (x ∘ σ) ((Pi.single (σ i) (ek k) : Conf) ∘ σ) = _
    --> ⊢ c * (fderiv ℝ ψ (x ∘ ⇑σ)) (Pi.single (σ i) (ek k) ∘ ⇑σ) = c * pD i k ψ (x ∘ ⇑σ)
    unfold pD; congr 2; ext1 j; /-> j : Fin 5  ⊢ (Pi.single (σ i) (ek k) ∘ ⇑σ) j = Pi.single i (ek k) j -/ simp [Pi.single_apply]
  rw [H1, H1, ← integral_const_mul]; refine Eq.trans ?_ (int_perm σ _)
  --> ⊢ ∫ (x : Conf), ∑ k, pD (σ i) k (fun x => c * ψ (x ∘ ⇑σ)) x ^ 2 / 2 - Vn (x (σ i)) * (c * ψ (x ∘ ⇑σ)) ^ 2 = ∫ (l : Fin 5 → Space), c ^ 2 * (∑ k, pD i k ψ (l ∘ ⇑σ) ^ 2 / 2 - Vn ((l ∘ ⇑σ) i) * ψ (l ∘ ⇑σ) ^ 2)
  congr 1; ext x; simp only [e, Fin.sum_univ_three, Function.comp_apply]; /-> x : Conf  ⊢ (c * pD i 0 ψ (x ∘ ⇑σ)) ^ 2 / 2 + (c * pD i 1 ψ (x ∘ ⇑σ)) ^ 2 / 2 + (c * pD i 2 ψ (x ∘ ⇑σ)) ^ 2 / 2 - Vn (x (σ i)) * (c * ψ (x ∘ ⇑σ)) ^ 2 = c ^ 2 * (pD i 0 ψ (x ∘ ⇑σ) ^ 2 / 2 + pD i 1 ψ (x ∘ ⇑σ) ^ 2 / 2 + pD i 2 ψ (x ∘ ⇑σ) ^ 2 / 2 - Vn (x (σ i)) * ψ (x ∘ ⇑σ) ^ 2) -/ ring
omit h in
lemma p2 (c : ℝ) (σ : Equiv.Perm (Fin 5)) (i j) : H2 (σ i) (σ j) (fun x => c * ψ (x ∘ σ)) = c ^ 2 * H2 i j ψ := by
  rw [H2, H2, ← integral_const_mul]; refine Eq.trans ?_ (int_perm σ _)
  --> ⊢ ∫ (x : Conf), 1 / ‖x (σ i) - x (σ j)‖ * (c * ψ (x ∘ ⇑σ)) ^ 2 = ∫ (l : Fin 5 → Space), c ^ 2 * (1 / ‖(l ∘ ⇑σ) i - (l ∘ ⇑σ) j‖ * ψ (l ∘ ⇑σ) ^ 2)
  congr 1; ext x; simp only [Function.comp_apply]; /-> x : Conf  ⊢ 1 / ‖x (σ i) - x (σ j)‖ * (c * ψ (x ∘ ⇑σ)) ^ 2 = c ^ 2 * (1 / ‖x (σ i) - x (σ j)‖ * ψ (x ∘ ⇑σ) ^ 2) -/ ring
lemma pE (c : ℝ) (σ : Equiv.Perm (Fin 5)) : En (fun x => c * ψ (x ∘ σ)) = c ^ 2 * En ψ := by
  rw [En, ← Equiv.sum_comp σ, ← Equiv.sum_comp σ (fun i => ∑ j, _), sum_congr rfl fun i _ => (Equiv.sum_comp σ _).symm]
  --> ⊢ (∑ i, H1 (σ i) fun x => c * ψ (x ∘ ⇑σ)) + (∑ i, ∑ i_1, H2 (σ i) (σ i_1) fun x => c * ψ (x ∘ ⇑σ)) / 2 = c ^ 2 * En ψ
  simp only [h.p1, p2, ← mul_sum, En]; /-> ⊢ c ^ 2 * ∑ i, H1 i ψ + (c ^ 2 * ∑ i, ∑ i_1, H2 i i_1 ψ) / 2 = c ^ 2 * (∑ i, H1 i ψ + (∑ i, ∑ j, H2 i j ψ) / 2) -/ ring
lemma slice (l : Fin 4 → Space) : Ni (fun x => ψ (Fin.cons x l)) ∧ ∀ k x, DD k (fun x => ψ (Fin.cons x l)) x = pD 0 k ψ (Fin.cons x l) := by
  have u : (fun x => (Fin.cons x l : Conf)) = Function.update (Fin.cons 0 l : Conf) 0 := by ext1 x; /-> x : Space  ⊢ Fin.cons x l = Function.update (Fin.cons 0 l) 0 x -/ simp
  have c : ContDiff ℝ (⊤ : ℕ∞) fun x => (Fin.cons x l : Conf) := u ▸ contDiff_update _ _ _
  have d : ContDiff ℝ (⊤ : ℕ∞) fun x => ψ (Fin.cons x l) := h.d.comp c
  have s : HasCompactSupport fun x => ψ (Fin.cons x l) := h.s.comp_isClosedEmbedding (g := fun x => (Fin.cons x l : Conf)) (u ▸ isClosedEmbedding_update _ _)
  refine ⟨⟨d.differentiable (by simp), dec_cs d.continuous s, fun k => dec_cs ((d.continuous_fderiv (by simp)).clm_apply continuous_const) (s.fderiv_apply ℝ _)⟩, ?_⟩
  --> ⊢ ∀ (k : Fin 3) (x : Space), DD k (fun x => ψ (Fin.cons x l)) x = pD 0 k ψ (Fin.cons x l)
  refine (HD.mk' (d.differentiable (by simp)) fun k x => ?_).2
  --> k : Fin 3;  x : Space
  --> ⊢ HasDerivAt (fun t => ψ (Fin.cons (x + t • ek k) l)) (pD 0 k ψ (Fin.cons x l)) 0
  have e (t : ℝ) : (Fin.cons (x + t • ek k) l : Conf) = (Fin.cons x l : Conf) + t • (Pi.single 0 (ek k) : Conf) := by
    ext1 i; /-> i : Fin (4 + 1)  ⊢ Fin.cons (x + t • ek k) l i = (Fin.cons x l + t • Pi.single 0 (ek k)) i -/ cases i using Fin.cases <;> simp
  simp only [e]; /-> ⊢ HasDerivAt (fun t => ψ (Fin.cons x l + t • Pi.single 0 (ek k))) (pD 0 k ψ (Fin.cons x l)) 0 -/ exact (h.df _).hasFDerivAt.hasLineDerivAt _
end Sm

def s0 (i : Fin 5) : Fin 2 := if i.val < 3 then 0 else 1
lemma pauliG {ψ : Conf → ℝ} (h : Pauli 3 ψ) (τ : Equiv.Perm (Fin 5)) (e : s0 ∘ τ = s0) (x) : ψ (x ∘ τ) = sgn τ * ψ x := by
  induction' n : τ.support.card using Nat.strong_induction_on with m ih generalizing τ x
  --> m : ℕ
  --> ih : ∀ m_1 < m, ∀ (τ : Equiv.Perm (Fin 5)), s0 ∘ ⇑τ = s0 → ∀ (x : Fin 5 → Space), #τ.support = m_1 → ψ (x ∘ ⇑τ) = sgn τ * ψ x
  --> n : #τ.support = m
  by_cases t : ∀ i, τ i = i
  --> t : ∀ (i : Fin 5), τ i = i
  · obtain rfl : τ = 1 := Equiv.ext t
    --> ⊢ ψ (x ∘ ⇑1) = sgn 1 * ψ x
    simp [sgn]
  --> t : ¬∀ (i : Fin 5), τ i = i
  obtain ⟨i, hi⟩ := not_forall.1 t
  --> i : Fin 5;  hi : ¬τ i = i
  have e' (j) : s0 (τ j) = s0 j := congrFun e j
  have := ih _ (n ▸ Equiv.Perm.card_support_swap_mul hi) (Equiv.swap i (τ i) * τ) (by
    --> ⊢ s0 ∘ ⇑(Equiv.swap i (τ i) * τ) = s0
    ext1 j; simp only [Function.comp, Equiv.Perm.mul_apply]; rw [Equiv.apply_swap_eq_self (e' i).symm, e']) (x ∘ Equiv.swap i (τ i)) rfl
  --> this : ψ ((x ∘ ⇑(Equiv.swap i (τ i))) ∘ ⇑(Equiv.swap i (τ i) * τ)) = sgn (Equiv.swap i (τ i) * τ) * ψ (x ∘ ⇑(Equiv.swap i (τ i)))
  rw [h i (τ i) (Ne.symm hi) (by have := e' i; unfold s0 at this; split_ifs at this <;> omega)] at this
  --> this : ψ ((x ∘ ⇑(Equiv.swap i (τ i))) ∘ ⇑(Equiv.swap i (τ i) * τ)) = sgn (Equiv.swap i (τ i) * τ) * -ψ x
  simpa [Function.comp_def, sgn, Ne.symm hi] using this
def spn (ψ : Conf → ℝ) (s : Fin 5 → Fin 2) (x : Conf) : ℝ := ∑ σ : Equiv.Perm (Fin 5), if s ∘ σ = s0 then sgn σ * ψ (x ∘ σ) else 0
lemma spn_anti (ψ s x) (τ : Equiv.Perm (Fin 5)) : spn ψ (s ∘ τ) (x ∘ τ) = sgn τ * spn ψ s x := by
  unfold spn; rw [mul_sum]; refine Fintype.sum_equiv (Equiv.mulLeft τ) _ _ fun σ => ?_
  --> σ : Equiv.Perm (Fin 5)
  --> ⊢ (if (s ∘ ⇑τ) ∘ ⇑σ = s0 then sgn σ * ψ ((x ∘ ⇑τ) ∘ ⇑σ) else 0) = sgn τ * if s ∘ ⇑((Equiv.mulLeft τ) σ) = s0 then sgn ((Equiv.mulLeft τ) σ) * ψ (x ∘ ⇑((Equiv.mulLeft τ) σ)) else 0
  simp [sgn_mul, ← mul_assoc, sgn_sq, Function.comp_assoc]
lemma spn_eq {ψ : Conf → ℝ} (h : Pauli 3 ψ) (s) : ∃ (c : ℝ) (σ : Equiv.Perm (Fin 5)), (s = s0 → c ≠ 0) ∧ spn ψ s = fun x => c * ψ (x ∘ σ) := by
  by_cases e : ∃ σ : Equiv.Perm (Fin 5), s ∘ σ = s0
  --> e : ∃ σ, s ∘ ⇑σ = s0
  · obtain ⟨σ, e⟩ := e
    --> σ : Equiv.Perm (Fin 5);  e : s ∘ ⇑σ = s0
    refine ⟨sgn σ * ∑ τ : Equiv.Perm (Fin 5), if s0 ∘ τ = s0 then 1 else 0, σ, fun _ => mul_ne_zero (left_ne_zero_of_mul_eq_one (sgn_sq σ)) (sum_pos' (fun _ _ => by split_ifs <;> norm_num) ⟨1, mem_univ _, by simp⟩).ne', ?_⟩
    --> ⊢ spn ψ s = fun x => (sgn σ * ∑ τ, if s0 ∘ ⇑τ = s0 then 1 else 0) * ψ (x ∘ ⇑σ)
    ext x
    --> x : Conf  ⊢ spn ψ s x = (sgn σ * ∑ τ, if s0 ∘ ⇑τ = s0 then 1 else 0) * ψ (x ∘ ⇑σ)
    rw [← one_mul (spn ψ s x), ← sgn_sq σ, mul_assoc, ← spn_anti, e, mul_assoc, sum_mul, spn]
    --> ⊢ (sgn σ * ∑ σ_1, if s0 ∘ ⇑σ_1 = s0 then sgn σ_1 * ψ ((x ∘ ⇑σ) ∘ ⇑σ_1) else 0) = sgn σ * ∑ i, (if s0 ∘ ⇑i = s0 then sgn σ * sgn σ else 0) * ψ (x ∘ ⇑σ)
    refine congrArg _ (sum_congr rfl fun τ _ => ?_)
    --> τ : Equiv.Perm (Fin 5);  x✝ : τ ∈ univ
    --> ⊢ (if s0 ∘ ⇑τ = s0 then sgn τ * ψ ((x ∘ ⇑σ) ∘ ⇑τ) else 0) = (if s0 ∘ ⇑τ = s0 then sgn σ * sgn σ else 0) * ψ (x ∘ ⇑σ)
    split_ifs with t
    --> t : s0 ∘ ⇑τ = s0  ⊢ sgn τ * ψ ((x ∘ ⇑σ) ∘ ⇑τ) = sgn σ * sgn σ * ψ (x ∘ ⇑σ)
    · rw [pauliG h τ t, ← mul_assoc, sgn_sq, sgn_sq]
    --> t : ¬s0 ∘ ⇑τ = s0  ⊢ 0 = 0 * ψ (x ∘ ⇑σ)
    · simp
  --> e : ¬∃ σ, s ∘ ⇑σ = s0
  · exact ⟨0, 1, fun k => (e ⟨1, k⟩).elim, by ext x; rw [zero_mul]; /-> x : Conf  ⊢ spn ψ s x = 0 -/ exact sum_eq_zero fun σ _ => if_neg fun k => e ⟨σ, k⟩⟩
lemma spin_family {ψ : Conf → ℝ} (h : (molecule 5 3 nuclei).IsState ψ) : ∃ f : (Fin 5 → Fin 2) → Conf → ℝ, (∀ s, Sm (f s)) ∧
    (∀ s x (τ : Equiv.Perm (Fin 5)), f (s ∘ τ) (x ∘ τ) = sgn τ * f s x) ∧ 0 < ∑ s, ∫ x, f s x ^ 2 ∧
    En ψ * ∑ s, ∫ x, f s x ^ 2 = 5 * ∑ s, H1 0 (f s) + 10 * ∑ s, H2 0 1 (f s) := by
  have m : Sm ψ := ⟨h.1, h.2.1⟩
  choose c σ c0 e using spn_eq h.2.2.1
  --> c : (Fin 5 → Fin 2) → ℝ;  σ : (Fin 5 → Fin 2) → Equiv.Perm (Fin 5)
  --> c0 : ∀ (s : Fin 5 → Fin 2), s = s0 → c s ≠ 0
  --> e : ∀ (s : Fin 5 → Fin 2), spn ψ s = fun x => c s * ψ (x ∘ ⇑(σ s))
  have a := spn_anti ψ
  --> a : ∀ (s : Fin 5 → Fin 2) (x : Fin 5 → Space) (τ : Equiv.Perm (Fin 5)), spn ψ (s ∘ ⇑τ) (x ∘ ⇑τ) = sgn τ * spn ψ s x
  generalize spn ψ = f at e a
  --> f : (Fin 5 → Fin 2) → Conf → ℝ;  e : ∀ (s : Fin 5 → Fin 2), f s = fun x => c s * ψ (x ∘ ⇑(σ s))
  --> a : ∀ (s : Fin 5 → Fin 2) (x : Fin 5 → Space) (τ : Equiv.Perm (Fin 5)), f (s ∘ ⇑τ) (x ∘ ⇑τ) = sgn τ * f s x
  have sm (s) : Sm (f s) := e s ▸ m.perm _ _
  have n (s) : ∫ x, f s x ^ 2 = c s ^ 2 := by
    simp only [e, mul_pow]; /-> ⊢ ∫ (x : Conf), c s ^ 2 * ψ (x ∘ ⇑(σ s)) ^ 2 = c s ^ 2 -/ rw [integral_const_mul, int_perm _ fun x => ψ x ^ 2, h.2.2.2, mul_one]
  refine ⟨f, sm, a, ?_, ?_⟩
  --> ⊢ 0 < ∑ s, ∫ (x : Conf), f s x ^ 2
  · simp only [n]; /-> ⊢ 0 < ∑ x, c x ^ 2 -/ exact sum_pos' (fun _ _ => sq_nonneg _) ⟨s0, mem_univ _, by have := c0 s0 rfl; /-> this : c s0 ≠ 0  ⊢ 0 < c s0 ^ 2 -/ positivity⟩
  --> ⊢ En ψ * ∑ s, ∫ (x : Conf), f s x ^ 2 = 5 * ∑ s, H1 0 (f s) + 10 * ∑ s, H2 0 1 (f s)
  have b (s) (τ : Equiv.Perm (Fin 5)) : f s = fun x => sgn τ * f (s ∘ τ) (x ∘ τ) := by ext x; /-> x : Conf  ⊢ f s x = sgn τ * f (s ∘ ⇑τ) (x ∘ ⇑τ) -/ rw [a, ← mul_assoc, sgn_sq, one_mul]
  have k1 (i) : ∑ s, H1 i (f s) = ∑ s, H1 0 (f s) := by
    obtain ⟨τ, rfl⟩ : ∃ τ : Equiv.Perm (Fin 5), τ 0 = i := ⟨Equiv.swap 0 i, by simp⟩
    --> ⊢ ∑ s, H1 (τ 0) (f s) = ∑ s, H1 0 (f s)
    refine Fintype.sum_equiv (τ.symm.arrowCongr (.refl _)) _ _ fun s => ?_
    --> s : Fin 5 → Fin 2  ⊢ H1 (τ 0) (f s) = H1 0 (f (((Equiv.symm τ).arrowCongr (Equiv.refl (Fin 2))) s))
    rw [b s τ, (sm _).p1, sq, sgn_sq, one_mul]; /-> ⊢ H1 0 (f (s ∘ ⇑τ)) = H1 0 (f (((Equiv.symm τ).arrowCongr (Equiv.refl (Fin 2))) s)) -/ rfl
  have k2 (i j) : ∑ s, H2 i j (f s) = if i = j then 0 else ∑ s, H2 0 1 (f s) := by
    split_ifs with k
    --> k : i = j  ⊢ ∑ s, H2 i j (f s) = 0
    · exact sum_eq_zero fun _ _ => by simp [H2, k]
    --> k : ¬i = j  ⊢ ∑ s, H2 i j (f s) = ∑ s, H2 0 1 (f s)
    obtain ⟨τ, rfl, rfl⟩ := ex_perm k
    --> τ : Equiv.Perm (Fin 5);  k : ¬τ 0 = τ 1  ⊢ ∑ s, H2 (τ 0) (τ 1) (f s) = ∑ s, H2 0 1 (f s)
    refine Fintype.sum_equiv (τ.symm.arrowCongr (.refl _)) _ _ fun s => ?_
    --> s : Fin 5 → Fin 2
    --> ⊢ H2 (τ 0) (τ 1) (f s) = H2 0 1 (f (((Equiv.symm τ).arrowCongr (Equiv.refl (Fin 2))) s))
    rw [b s τ, Sm.p2, sq, sgn_sq, one_mul]; /-> ⊢ H2 0 1 (f (s ∘ ⇑τ)) = H2 0 1 (f (((Equiv.symm τ).arrowCongr (Equiv.refl (Fin 2))) s)) -/ rfl
  rw [mul_sum, sum_congr rfl fun s _ => show _ = En (f s) by rw [n, e, m.pE, mul_comm]]
  --> ⊢ ∑ s, En (f s) = 5 * ∑ s, H1 0 (f s) + 10 * ∑ s, H2 0 1 (f s)
  simp only [En, sum_add_distrib, ← sum_div]
  --> ⊢ ∑ x, ∑ i, H1 i (f x) + (∑ i, ∑ i_1, ∑ j, H2 i_1 j (f i)) / 2 = 5 * ∑ s, H1 0 (f s) + 10 * ∑ s, H2 0 1 (f s)
  generalize ∑ s, H1 0 (f s) = u, ∑ s, H2 0 1 (f s) = v at k1 k2 ⊢
  --> u v : ℝ;  k1 : ∀ (i : Fin 5), ∑ s, H1 i (f s) = u
  --> k2 : ∀ (i j : Fin 5), ∑ s, H2 i j (f s) = if i = j then 0 else v
  --> ⊢ ∑ x, ∑ i, H1 i (f x) + (∑ i, ∑ i_1, ∑ j, H2 i_1 j (f i)) / 2 = 5 * u + 10 * v
  simp only [sum_comm (s := (univ : Finset (Fin 5 → Fin 2))) (t := (univ : Finset (Fin 5))), k1, k2]
  --> ⊢ ∑ x, u + (∑ x, ∑ x_1, if x = x_1 then 0 else v) / 2 = 5 * u + 10 * v
  simp [Fin.sum_univ_five]; /-> ⊢ (v + v + v + v + (v + v + v + v) + (v + v + v + v) + (v + v + v + v) + (v + v + v + v)) / 2 = 10 * v -/ ring

instance spinMS : MeasureSpace (Fin 2) := ⟨Measure.count⟩
instance spinFin : IsFiniteMeasure (volume : Measure (Fin 2)) := inferInstanceAs (IsFiniteMeasure Measure.count)
abbrev XS := Space × Fin 2
def so (φ : Space → ℂ) (s : Fin 2) (x : XS) : ℂ := φ x.1 * (dl s x.2 : ℝ)
lemma so_orb {φ} (d : Dec φ) (s) : Fock.Orb (so φ s) := by
  obtain ⟨C, h⟩ := d.bdd
  --> C : ℝ;  h : ∀ (x : Space), ‖φ x‖ ≤ C
  refine ⟨(d.1.measurable.comp measurable_fst).mul ((measurable_of_finite fun t => ((dl s t : ℝ) : ℂ)).comp measurable_snd), d.int.mul_prod (g := fun t => ((dl s t : ℝ) : ℂ)) .of_finite, C, fun x => le_trans ?_ (h x.1)⟩
  --> x : XS  ⊢ ‖so φ s x‖ ≤ ‖φ x.1‖
  unfold so dl; /-> ⊢ ‖φ x.1 * ↑(if s = x.2 then 1 else 0)‖ ≤ ‖φ x.1‖ -/ split_ifs <;> simp
lemma vol1 (s : Fin 2) : volume {s} = 1 := Measure.count_singleton s
lemma so_int {φ} (d : Dec φ) (s) {F : XS → ℂ} (i : Integrable F) : ∫ x, conj (so φ s x) * F x = ∫ x, conj (φ x) * F (x, s) := by
  refine (integral_prod _ ((so_orb d s).mul i)).trans ?_
  --> ⊢ ∫ (x : Space) (y : Fin 2), (starRingEnd ℂ) (so φ s (x, y)) * F (x, y) = …
  congr 1; ext x; rw [integral_fintype .of_finite]
  --> x : Space
  --> ⊢ ∑ x_1, volume.real {x_1} • ((starRingEnd ℂ) (so φ s (x, x_1)) * F (x, x_1)) = (starRingEnd ℂ) (φ x) * F (x, s)
  fin_cases s <;> simp [Measure.real, vol1, so, dl]
lemma int_spin {n} {F : (Fin n → XS) → ℝ} (i : Integrable F) :
    (∀ s : Fin n → Fin 2, Integrable fun x : Fin n → Space => F fun k => (x k, s k)) ∧ ∫ l, F l = ∑ s : Fin n → Fin 2, ∫ x : Fin n → Space, F fun k => (x k, s k) := by
  have m := (volume_measurePreserving_arrowProdEquivProdArrow Space (Fin 2) (Fin n)).symm
  --> m : MeasurePreserving (⇑(MeasurableEquiv.arrowProdEquivProdArrow Space (Fin 2) (Fin n)).symm) volume volume
  have j : Integrable _ (volume.prod volume) := m.integrable_comp_of_integrable i
  --> j : Integrable (F ∘ ⇑(MeasurableEquiv.arrowProdEquivProdArrow Space (Fin 2) (Fin n)).symm) (volume.prod volume)
  have v (s : Fin n → Fin 2) : volume {s} = 1 := by simp [volume_pi, vol1]
  refine ⟨fun s => ae_iff_of_countable.1 j.prod_left_ae s (by simp [v]), ?_⟩
  --> ⊢ ∫ (l : Fin n → XS), F l = ∑ s, ∫ (x : Fin n → Space), F fun k => (x k, s k)
  rw [← m.integral_comp']; refine (integral_prod_symm _ j).trans ?_
  --> ⊢ ∫ (y : Fin n → Fin 2) (x : Fin n → Space), (F ∘ ⇑(MeasurableEquiv.arrowProdEquivProdArrow Space (Fin 2) (Fin n)).symm) (x, y) = …
  rw [integral_fintype .of_finite]; simp only [Measure.real, v, ENNReal.toReal_one, one_smul]; /-> ⊢ ∑ x, ∫ (x_1 : Fin n → Space), … (x_1, x) = … -/ rfl
lemma sum_cons2 {n} (F : (Fin (n+1) → Fin 2) → ℝ) : ∑ s, F s = ∑ a, ∑ s, F (Fin.cons a s) := by
  rw [← (Fin.consEquiv fun _ => Fin 2).sum_comp, Fintype.sum_prod_type]; rfl

def cf2 (φ χ : Space → ℂ) (f : Space × Space → ℝ) : ℂ := ∫ z, conj (φ z.1 * χ z.2) * f z ∂(volume.prod volume)
section
variable {ι : Type} [Fintype ι] [DecidableEq ι] (φ : ι → Space → ℂ)
def OneB (A : ι → ι → ℝ) (ε : ℝ) : Prop := ∀ f, Ni f → ∑ p, ∑ q, A p q * (conj (cf1 (φ p) f) * cf1 (φ q) f).re ≤ hform f - ε * ∫ x, f x ^ 2
def TwoB (W : ι × ι → ι × ι → ℝ) : Prop := ∀ f : Space × Space → ℝ, Continuous f → HasCompactSupport f →
  Integrable (fun z => 1 / ‖z.1 - z.2‖ * f z ^ 2) (volume.prod volume) →
  ∑ p, ∑ q, W p q * (conj (cf2 (φ p.1) (φ p.2) f) * cf2 (φ q.1) (φ q.2) f).re ≤ ∫ z, 1 / ‖z.1 - z.2‖ * f z ^ 2 ∂(volume.prod volume)

open Fock in
lemma lev_bound {n} {κ : Type} [Fintype κ] (F : κ → Sp XS) (L : ∀ p, Lev n (F p)) (A : κ → κ → ℝ) (G : (Fin n → Fin 2) → (Fin n → Space) → ℝ)
    (iG : ∀ s, Integrable (G s)) (h : ∀ s, ∀ᵐ x, ∑ p, ∑ q, A p q * (conj ((F p).1 n fun k => (x k, s k)) * (F q).1 n fun k => (x k, s k)).re ≤ G s x) :
    ∑ p, ∑ q, A p q * BB (F p) (F q) ≤ (n.factorial : ℝ)⁻¹ * ∑ s, ∫ x, G s x := by
  have i (p q) : Integrable fun l => A p q * (conj ((F p).1 n l) * (F q).1 n l).re := (((F p).2.1 n).int ((F q).2.1 n)).re.const_mul _
  simp only [(L _).bb, mul_left_comm (A _ _), ← mul_sum]
  --> ⊢ (↑n.factorial)⁻¹ * ∑ i, ∑ i_1, A i i_1 * ∫ (l : Fin n → XS), ((starRingEnd ℂ) (↑(F i) n l) * ↑(F i_1) n l).re ≤ …
  refine mul_le_mul_of_nonneg_left ?_ (by positivity)
  --> ⊢ … ≤ ∑ s, ∫ (x : Fin n → Space), G s x
  simp only [← integral_const_mul, fun p => (integral_finset_sum univ fun q _ => i p q).symm]
  --> ⊢ ∑ x, ∫ (a : Fin n → XS), ∑ i, A x i * ((starRingEnd ℂ) (↑(F x) n a) * ↑(F i) n a).re ≤ ∑ s, ∫ (x : Fin n → Space), G s x
  have j := int_spin (integrable_finset_sum univ fun p _ => integrable_finset_sum univ fun q _ => i p q)
  --> j : (∀ (s : Fin n → Fin 2), Integrable (fun x => ∑ i, ∑ i_1, A i i_1 * ((starRingEnd ℂ) (↑(F i) n fun k => (x k, s k)) * ↑(F i_1) n fun k => (x k, s k)).re) volume) ∧ ∫ (l : Fin n → XS), ∑ i, ∑ i_1, A i i_1 * ((starRingEnd ℂ) (↑(F i) n l) * ↑(F i_1) n l).re = ∑ s, ∫ (x : Fin n → Space), ∑ i, ∑ i_1, A i i_1 * ((starRingEnd ℂ) (↑(F i) n fun k => (x k, s k)) * ↑(F i_1) n fun k => (x k, s k)).re
  rw [← integral_finset_sum _ fun p _ => integrable_finset_sum _ fun q _ => i p q, j.2]
  --> ⊢ ∑ s, ∫ (x : Fin n → Space), ∑ i, ∑ i_1, A i i_1 * ((starRingEnd ℂ) (↑(F i) n fun k => (x k, s k)) * ↑(F i_1) n fun k => (x k, s k)).re ≤ ∑ s, ∫ (x : Fin n → Space), G s x
  exact sum_le_sum fun s _ => integral_mono_ae (j.1 s) (iG s) (h s)

open Fock in
theorem reduce (d : ∀ p, Dec (φ p)) (o : ∀ p q, ∫ x, conj (φ p x) * φ q x = (dl p q : ℝ)) (bar : ι → ι) (hb : ∀ p x, φ (bar p) x = conj (φ p x))
    {ψ : Conf → ℝ} (h : (molecule 5 3 nuclei).IsState ψ) : ∃ (V : Type) (_ : AddCommGroup V) (_ : Module ℝ V) (C : CAR ι V) (Ψ : V) (e1 e2 : ℝ), Ψ ∈ C.Kill 6 ∧ 0 < C.B Ψ Ψ ∧
    ((molecule 5 3 nuclei).energy ψ - Numerics.enuc) * C.B Ψ Ψ = e1 + e2 ∧
    (∀ (x : ι → ℝ) s, ∑ q, ∑ t, C.B (C.a q t (∑ p, x p • C.a p s Ψ)) (C.a q t (∑ p, x p • C.a p s Ψ)) ≤ 4 * C.B (∑ p, x p • C.a p s Ψ) (∑ p, x p • C.a p s Ψ)) ∧
    (∀ p q, C.g1 Ψ (bar p) (bar q) = C.g1 Ψ p q) ∧ (∀ p q r s, C.g2 Ψ (bar p) (bar q) (bar r) (bar s) = C.g2 Ψ p q r s) ∧
    (∀ A ε, OneB φ A ε → ∑ p, ∑ q, A p q * C.g1 Ψ p q ≤ e1 - 5 * ε * C.B Ψ Ψ) ∧
    (∀ W, TwoB φ W → ∑ p, ∑ q, W p q * C.g2 Ψ p.1 p.2 q.1 q.2 ≤ 2 * e2) := by
  obtain ⟨f, sm, an, pos, en⟩ := spin_family h
  --> f : (Fin 5 → Fin 2) → Conf → ℝ;  sm : ∀ (s : Fin 5 → Fin 2), Sm (f s)
  --> an : ∀ (s : Fin 5 → Fin 2) (x : Fin 5 → Space) (τ : Equiv.Perm (Fin 5)), f (s ∘ ⇑τ) (x ∘ ⇑τ) = sgn τ * f s x
  --> pos : 0 < ∑ s, ∫ (x : Conf), f s x ^ 2
  --> en : En ψ * ∑ s, ∫ (x : Conf), f s x ^ 2 = 5 * ∑ s, H1 0 (f s) + 10 * ∑ s, H2 0 1 (f s)
  have O (p s) := so_orb (d p) s
  --> O : ∀ (p : ι) (s : Fin 2), Orb (so (φ p) s)
  have oo (p s q t) : ∫ x, conj (so (φ p) s x) * so (φ q) t x = (dl p q * dl s t : ℝ) := by
    rw [so_int (d p) s (O q t).i]; /-> ⊢ ∫ (x : Space), (starRingEnd ℂ) (φ p x) * so (φ q) t (x, s) = ↑(dl p q * dl s t) -/ simp [so, ← mul_assoc, integral_mul_const, o, dl_comm t s]
  let F (l : Fin 5 → XS) : ℂ := f (fun k => (l k).2) fun k => (l k).1
  have eF : Env F := by
    have p (x : Conf) : 0 < ∏ k, ga 1 0 (x k) := prod_pos fun _ _ => ga_pos _ _ _
    choose C hC using fun s => cs_bound (sm s).d.continuous (sm s).s p (by fun_prop)
    --> C : (Fin 5 → Fin 2) → ℝ;  hC : ∀ (s : Fin 5 → Fin 2) (x : Conf), ‖f s x‖ ≤ C s * ∏ k, ga 1 0 (x k)
    obtain ⟨D, hD⟩ := Finite.exists_le C
    --> D : ℝ;  hD : ∀ (i : Fin 5 → Fin 2), C i ≤ D
    refine ⟨Complex.measurable_ofReal.comp ((measurable_from_prod_countable_left (f := fun z : Conf × (Fin 5 → Fin 2) => f z.2 z.1) fun s => (sm s).d.continuous.measurable).comp (MeasurableEquiv.arrowProdEquivProdArrow _ _ _).measurable),
      fun x => ga 1 0 x.1, 1, |D|, (ga_integrable one_pos 0).comp_fst _, fun _ => (ga_pos _ _ _).le, fun _ => ga_le zero_le_one _ _, abs_nonneg _, fun l => ?_⟩
    --> l : Fin 5 → XS  ⊢ ‖F l‖ ≤ |D| * ∏ i, (fun x => ga 1 0 x.1) (l i)
    have := (hC (fun k => (l k).2) fun k => (l k).1).trans (mul_le_mul_of_nonneg_right ((hD _).trans (le_abs_self _)) (p _).le)
    --> this : ‖f (fun k => (l k).2) fun k => (l k).1‖ ≤ |D| * ∏ k, ga 1 0 (l k).1
    rwa [Complex.norm_real]
  have aF : Anti F := fun σ l => by simp only [F, ← Complex.ofReal_mul, ← an]; /-> σ : Equiv.Perm (Fin 5);  l : Fin 5 → XS  ⊢ ↑(f (fun k => ((l ∘ ⇑σ) k).2) fun k => ((l ∘ ⇑σ) k).1) = ↑(f ((fun k => (l k).2) ∘ ⇑σ) ((fun k => (l k).1) ∘ ⇑σ)) -/ rfl
  obtain ⟨Ψ, L, e5⟩ : ∃ Ψ : Sp XS, Lev 5 Ψ ∧ Ψ.1 5 = F := by
    refine ⟨⟨Pi.single (M := fun n => (Fin n → XS) → ℂ) 5 F, fun n => ?_, fun n => ?_, 6, fun n h => Pi.single_eq_of_ne (by omega) _⟩, fun n h => Pi.single_eq_of_ne h _, Pi.single_eq_same (M := fun n => (Fin n → XS) → ℂ) 5 F⟩
    --> n : ℕ  ⊢ Env (Pi.single 5 F n)
    · by_cases h : n = 5
      --> h : n = 5
      · subst h; /-> h : (molecule 5 3 nuclei).IsState ψ  ⊢ Env (Pi.single 5 F 5) -/ rwa [Pi.single_eq_same]
      --> h : ¬n = 5
      · rw [Pi.single_eq_of_ne h]; /-> ⊢ Env 0 -/ exact Env.zero
    --> n : ℕ  ⊢ Anti (Pi.single 5 F n)
    · by_cases h : n = 5
      --> h : n = 5
      · subst h; /-> h : (molecule 5 3 nuclei).IsState ψ  ⊢ Anti (Pi.single 5 F 5) -/ rwa [Pi.single_eq_same]
      --> h : ¬n = 5
      · rw [Pi.single_eq_of_ne h]; /-> ⊢ Anti 0 -/ exact fun _ _ => by simp
  have nr : BB Ψ Ψ = (∑ s, ∫ x, f s x ^ 2) / 120 := by
    rw [L.bb, e5, (int_spin (F := fun l => (conj (F l) * F l).re) (eF.int eF).re).2]
    --> ⊢ (↑(Nat.factorial 5))⁻¹ * ∑ s, ∫ (x : Fin 5 → Space), ((starRingEnd ℂ) (F fun k => (x k, s k)) * F fun k => (x k, s k)).re = …
    simp only [F, Complex.conj_ofReal, ← Complex.ofReal_mul, Complex.ofReal_re, sq]; /-> ⊢ ((↑(Nat.factorial 5))⁻¹ * ∑ x, ∫ (x_1 : Fin 5 → Space), (f (fun k => x k) fun k => x_1 k) * f (fun k => x k) fun k => x_1 k) = (∑ x, ∫ (x_1 : Conf), f x x_1 * f x x_1) / 120 -/ norm_num [Nat.factorial, div_eq_inv_mul]
  have c1 {n} (x : XS) (l : Fin n → XS) : (fun k => ((Fin.cons x l : Fin (n+1) → XS) k).1) = Fin.cons x.1 fun k => (l k).1 := Fin.comp_cons Prod.fst x l
  have c2 {n} (x : XS) (l : Fin n → XS) : (fun k => ((Fin.cons x l : Fin (n+1) → XS) k).2) = Fin.cons x.2 fun k => (l k).2 := Fin.comp_cons Prod.snd x l
  have a1 (p a l) : (An (O p a) Ψ).1 4 l = cf1 (φ p) fun x => f (Fin.cons a fun k => (l k).2) (Fin.cons x fun k => (l k).1) := by
    refine (so_int (d p) a ((Ψ.2.1 5).slice l).i).trans ?_
    --> ⊢ ∫ (x : Space), (starRingEnd ℂ) (φ p x) * ↑Ψ 5 (Fin.cons (x, a) l) = …
    simp only [e5, F, c1, c2, cf1]
  have sl (s) (l : Fin 3 → Space) : Continuous (fun z : Space × Space => f s (cc2 (z, l))) ∧ HasCompactSupport (fun z : Space × Space => f s (cc2 (z, l))) := by
    have c : Continuous fun z : Space × Space => cc2 (z, l) := by simp only [cc2_eq]; /-> ⊢ Continuous fun z => Fin.cons z.1 (Fin.cons z.2 l) -/ exact continuous_fst.finCons (A := fun _ => Space) (continuous_snd.finCons (A := fun _ => Space) continuous_const)
    exact ⟨(sm s).d.continuous.comp c, (sm s).s.comp_isClosedEmbedding (Function.LeftInverse.isClosedEmbedding (f := fun x : Conf => (x 0, x 1)) (fun z => by simp [cc2_eq]) (by fun_prop) c)⟩
  have a2 (p a q b l) : (An (O q b) (An (O p a) Ψ)).1 3 l = cf2 (φ p) (φ q) fun z => f (Fin.cons a (Fin.cons b fun k => (l k).2)) (cc2 (z, fun k => (l k).1)) := by
    refine (so_int (d q) b (((An (O p a) Ψ).2.1 4).slice l).i).trans ?_
    --> ⊢ ∫ (x : Space), (starRingEnd ℂ) (φ q x) * ↑((An ⋯) Ψ) 4 (Fin.cons (x, b) l) = …
    rw [cf2, integral_prod_symm]
    --> ⊢ … = ∫ (y : Space) (x : Space), (starRingEnd ℂ) (φ p (x, y).1 * φ q (x, y).2) * ↑(f … (cc2 ((x, y), fun k => (l k).1)))
    · simp only [a1, c1, c2, cf1, cc2_eq, ← integral_const_mul, map_mul, mul_assoc, mul_left_comm]
    --> ⊢ Integrable (fun z => (starRingEnd ℂ) (φ p z.1 * φ q z.2) * ↑(f … (cc2 (z, fun k => (l k).1)))) (volume.prod volume)
    have := (d p).1; have := (d q).1
    --> this✝ : Continuous (φ p);  this : Continuous (φ q)
    exact (Continuous.mul (by fun_prop) (Complex.continuous_ofReal.comp (sl _ _).1)).integrable_of_hasCompactSupport ((sl _ _).2.comp_left Complex.ofReal_zero).mul_left
  refine ⟨Sp XS, _, _, car _ O oo, Ψ, (∑ s, H1 0 (f s)) / 24, (∑ s, H2 0 1 (f s)) / 12, ?_, ?_, ?_, fun x s => ?_, fun p q => ?_, fun p q r s => ?_, fun A ε hA => ?_, fun W hW => ?_⟩
  --> ⊢ Ψ ∈ (car (fun p => so (φ p)) O oo).Kill 6
  · have k (n) : ∀ G : Sp XS, Lev n G → G ∈ (car _ O oo).Kill (n + 1) := by
      induction n with
      --> ⊢ ∀ (G : ↥(Sp XS)), Lev 0 G → G ∈ (car (fun p => so (φ p)) O oo).Kill (0 + 1)
      | zero => exact fun G l => (CAR.kill_succ _).2 fun p s => (CAR.kill_zero _).2 (show An (O p s) G = 0 by ext n y; /-> y : Fin n → XS  ⊢ ↑((An ⋯) G) n y = ↑0 n y -/ simp [An, ann, l (n + 1) (by simp)])
      --> ih : ∀ (G : ↥(Sp XS)), Lev n G → G ∈ (car (fun p => so (φ p)) O oo).Kill (n + 1)
      --> ⊢ ∀ (G : ↥(Sp XS)), Lev (n + 1) G → G ∈ (car (fun p => so (φ p)) O oo).Kill (n + 1 + 1)
      | succ n ih => exact fun G l => (CAR.kill_succ _).2 fun p s => ih _ (l.an (O p s))
    --> k : ∀ (n : ℕ) (G : ↥(Sp XS)), Lev n G → G ∈ (car (fun p => so (φ p)) O oo).Kill (n + 1)
    exact k 5 Ψ L
  --> ⊢ 0 < ((car (fun p => so (φ p)) O oo).B Ψ) Ψ
  · change 0 < BB Ψ Ψ; rw [nr]; /-> ⊢ 0 < (∑ s, ∫ (x : Conf), f s x ^ 2) / 120 -/ exact div_pos pos (by norm_num)
  --> ⊢ … * ((car (fun p => so (φ p)) O oo).B Ψ) Ψ = (∑ s, H1 0 (f s)) / 24 + (∑ s, H2 0 1 (f s)) / 12
  · change _ * BB Ψ Ψ = _; rw [nr, Sm.energy ⟨h.1, h.2.1⟩, h.2.2.2]; /-> ⊢ (En ψ + Numerics.enuc * 1 - Numerics.enuc) * ((∑ s, ∫ (x : Conf), f s x ^ 2) / 120) = … -/ linarith
  --> x : ι → ℝ;  s : Fin 2
  --> ⊢ ∑ q, ∑ t, ((car (fun p => so (φ p)) O oo).B (((car (fun p => so (φ p)) O oo).a q t) (∑ p, x p • ((car (fun p => so (φ p)) O oo).a p s) Ψ))) (((car (fun p => so (φ p)) O oo).a q t) (∑ p, x p • ((car (fun p => so (φ p)) O oo).a p s) Ψ)) ≤ 4 * ((car (fun p => so (φ p)) O oo).B (∑ p, x p • ((car (fun p => so (φ p)) O oo).a p s) Ψ)) (∑ p, x p • ((car (fun p => so (φ p)) O oo).a p s) Ψ)
  · have := bessel (fun p : ι × Fin 2 => so (φ p.1) p.2) (fun p => O _ _) (fun p q => by rw [oo]; unfold dl; split_ifs <;> simp_all [Prod.ext_iff]) (F := ∑ p, x p • An (O p s) Ψ)
      fun k hk => by simp [fun p => L.an (O p s) k hk]
    --> this : ∑ p, BB ((An ⋯) (∑ p, x p • (An ⋯) Ψ)) ((An ⋯) (∑ p, x p • (An ⋯) Ψ)) ≤ 4 * BB (∑ p, x p • (An ⋯) Ψ) (∑ p, x p • (An ⋯) Ψ)
    rwa [Fintype.sum_prod_type] at this
  --> p q : ι
  --> ⊢ (car (fun p => so (φ p)) O oo).g1 Ψ (bar p) (bar q) = (car (fun p => so (φ p)) O oo).g1 Ψ p q
  · refine sum_congr rfl fun a _ => ?_
    --> a : Fin 2;  x✝ : a ∈ univ
    --> ⊢ (car (fun p => so (φ p)) O oo).d1 Ψ (bar p) a (bar q) a = (car (fun p => so (φ p)) O oo).d1 Ψ p a q a
    refine ((L.an (O _ a)).bb (An (O _ a) Ψ)).trans (Eq.trans ?_ ((L.an (O _ a)).bb (An (O _ a) Ψ)).symm)
    --> ⊢ (↑(Nat.factorial 4))⁻¹ * ∫ (l : Fin 4 → XS), ((starRingEnd ℂ) (↑((An ⋯) Ψ) 4 l) * ↑((An ⋯) Ψ) 4 l).re = (↑(Nat.factorial 4))⁻¹ * ∫ (l : Fin 4 → XS), ((starRingEnd ℂ) (↑((An ⋯) Ψ) 4 l) * ↑((An ⋯) Ψ) 4 l).re
    have e (p g) : cf1 (φ (bar p)) g = conj (cf1 (φ p) g) := by simp [cf1, ← integral_conj, hb]
    congr 2; ext l; rw [a1, a1, a1, a1, e, e]; simp
  --> p q r s : ι
  --> ⊢ (car (fun p => so (φ p)) O oo).g2 Ψ (bar p) (bar q) (bar r) (bar s) = (car (fun p => so (φ p)) O oo).g2 Ψ p q r s
  · refine sum_congr rfl fun a _ => sum_congr rfl fun b _ => ?_
    --> a : Fin 2;  x✝¹ : a ∈ univ;  b : Fin 2;  x✝ : b ∈ univ
    --> ⊢ (car (fun p => so (φ p)) O oo).d2 Ψ (bar p) a (bar q) b (bar r) a (bar s) b = (car (fun p => so (φ p)) O oo).d2 Ψ p a q b r a s b
    refine (((L.an (O _ a)).an (O _ b)).bb (An (O _ b) (An (O _ a) Ψ))).trans (Eq.trans ?_ (((L.an (O _ a)).an (O _ b)).bb (An (O _ b) (An (O _ a) Ψ))).symm)
    --> ⊢ (↑(Nat.factorial 3))⁻¹ * ∫ (l : Fin 3 → XS), ((starRingEnd ℂ) (↑((An ⋯) ((An ⋯) Ψ)) 3 l) * ↑((An ⋯) ((An ⋯) Ψ)) 3 l).re = (↑(Nat.factorial 3))⁻¹ * ∫ (l : Fin 3 → XS), ((starRingEnd ℂ) (↑((An ⋯) ((An ⋯) Ψ)) 3 l) * ↑((An ⋯) ((An ⋯) Ψ)) 3 l).re
    have e (p q g) : cf2 (φ (bar p)) (φ (bar q)) g = conj (cf2 (φ p) (φ q) g) := by simp [cf2, ← integral_conj, hb]
    congr 2; ext l; rw [a2, a2, a2, a2, e, e]; /-> l : Fin 3 → XS  ⊢ (long) -/ simp
  --> A : ι → ι → ℝ;  ε : ℝ;  hA : OneB φ A ε
  --> ⊢ ∑ p, ∑ q, A p q * (car (fun p => so (φ p)) O oo).g1 Ψ p q ≤ (∑ s, H1 0 (f s)) / 24 - 5 * ε * ((car (fun p => so (φ p)) O oo).B Ψ) Ψ
  · have k (a) := lev_bound (fun p => An (O p a) Ψ) (fun p => L.an _) A _ (fun s => (cons_int.2 (((sm (Fin.cons a s)).i1 0).sub ((sm (Fin.cons a s)).i0.const_mul ε))).integral_prod_right)
      fun s => .of_forall fun l => by
        --> a : Fin 2;  s : Fin 4 → Fin 2;  l : Fin 4 → Space
        --> ⊢ ∑ p, ∑ q, A p q * ((starRingEnd ℂ) (↑((An ⋯) Ψ) 4 fun k => (l k, s k)) * ↑((An ⋯) Ψ) 4 fun k => (l k, s k)).re ≤ ∫ (x : Space), ((fun x => ∑ k, pD 0 k (f (Fin.cons a s)) x ^ 2 / 2 - Vn (x 0) * f (Fin.cons a s) x ^ 2) - fun x => ε * f (Fin.cons a s) x ^ 2) (Fin.cons (x, l).1 (x, l).2)
        obtain ⟨n, e⟩ := (sm (Fin.cons a s)).slice l
        --> n : Ni fun x => f (Fin.cons a s) (Fin.cons x l)
        --> e : ∀ (k : Fin 3) (x : Space), DD k (fun x => f (Fin.cons a s) (Fin.cons x l)) x = pD 0 k (f (Fin.cons a s)) (Fin.cons x l)
        simp only [a1]; refine (hA _ n).trans_eq ?_
        --> ⊢ (hform fun x => f (Fin.cons a s) (Fin.cons x l)) - ε * ∫ (x : Space), f (Fin.cons a s) (Fin.cons x l) ^ 2 = ∫ (x : Space), … (Fin.cons x l)
        rw [hform, ← integral_div, ← integral_const_mul, ← integral_sub (n.gs.int.div_const 2) (wt_Vn.2 _ n.d.pw), ← integral_sub (by exact (n.gs.int.div_const 2).sub (wt_Vn.2 _ n.d.pw)) (n.d.pw.smul ε).int]
        --> ⊢ ∫ (a_1 : Space), gs (fun x => f (Fin.cons a s) (Fin.cons x l)) a_1 / 2 - Vn a_1 * f (Fin.cons a s) (Fin.cons a_1 l) ^ 2 - ε * f (Fin.cons a s) (Fin.cons a_1 l) ^ 2 = …
        simp only [gs, e, sum_div, Pi.sub_apply, Fin.cons_zero]
    --> k : ∀ (a : Fin 2), ∑ p, ∑ q, A p q * BB ((An ⋯) Ψ) ((An ⋯) Ψ) ≤ (↑(Nat.factorial 4))⁻¹ * ∑ s, ∫ (x : Fin 4 → Space) (x_1 : Space), ((fun x => ∑ k, pD 0 k (f (Fin.cons a s)) x ^ 2 / 2 - Vn (x 0) * f (Fin.cons a s) x ^ 2) - fun x => ε * f (Fin.cons a s) x ^ 2) (Fin.cons (x_1, x).1 (x_1, x).2)
    simp only [fun s => (int_cons (((sm s).i1 0).sub ((sm s).i0.const_mul ε))).symm, fun s => integral_sub' ((sm s).i1 0) ((sm s).i0.const_mul ε), integral_const_mul, sum_sub_distrib, ← mul_sum] at k
    --> k : ∀ (a : Fin 2), … ≤ (↑(Nat.factorial 4))⁻¹ * ((∑ x, ∫ (x_1 : Conf), ∑ k, pD 0 k (f (Fin.cons a x)) x_1 ^ 2 / 2 - Vn (x_1 0) * f (Fin.cons a x) x_1 ^ 2) - ε * ∑ i, ∫ (a_1 : Conf), f (Fin.cons a i) a_1 ^ 2)
    change ∑ p, ∑ q, A p q * ∑ a, BB (An (O p a) Ψ) (An (O q a) Ψ) ≤ _ - _ * BB Ψ Ψ
    --> ⊢ ∑ p, ∑ q, A p q * ∑ a, BB ((An ⋯) Ψ) ((An ⋯) Ψ) ≤ (∑ s, H1 0 (f s)) / 24 - 5 * ε * BB Ψ Ψ
    rw [nr, sum_cons2, sum_cons2 fun s => ∫ x, f s x ^ 2]
    --> ⊢ … ≤ (∑ a, ∑ s, H1 0 (f (Fin.cons a s))) / 24 - 5 * ε * ((∑ a, ∑ s, ∫ (x : Conf), f (Fin.cons a s) x ^ 2) / 120)
    simp only [Fin.sum_univ_two, mul_add, sum_add_distrib, H1]
    --> ⊢ ∑ x, ∑ x_1, A x x_1 * BB ((An ⋯) Ψ) ((An ⋯) Ψ) + ∑ x, ∑ x_1, A x x_1 * BB ((An ⋯) Ψ) ((An ⋯) Ψ) ≤ ((∑ s, ∫ (x : Conf), ∑ k, pD 0 k (f (Fin.cons 0 s)) x ^ 2 / 2 - Vn (x 0) * f (Fin.cons 0 s) x ^ 2) + ∑ s, ∫ (x : Conf), ∑ k, pD 0 k (f (Fin.cons 1 s)) x ^ 2 / 2 - Vn (x 0) * f (Fin.cons 1 s) x ^ 2) / 24 - 5 * ε * (((∑ s, ∫ (x : Conf), f (Fin.cons 0 s) x ^ 2) + ∑ s, ∫ (x : Conf), f (Fin.cons 1 s) x ^ 2) / 120)
    rw [show ((Nat.factorial 4 : ℕ) : ℝ) = 24 by norm_num [Nat.factorial]] at k
    --> k : ∀ (a : Fin 2), … ≤ 24⁻¹ * …
    linarith [k 0, k 1]
  --> W : ι × ι → ι × ι → ℝ;  hW : TwoB φ W
  --> ⊢ ∑ p, ∑ q, W p q * (car (fun p => so (φ p)) O oo).g2 Ψ p.1 p.2 q.1 q.2 ≤ 2 * ((∑ s, H2 0 1 (f s)) / 12)
  · have i (s) : Integrable (fun z : (Space × Space) × (Fin 3 → Space) => 1 / ‖z.1.1 - z.1.2‖ * f s (cc2 z) ^ 2) ((volume.prod volume).prod volume) := by
      simpa [Function.comp_def, cc2_eq] using cc2_mp.integrable_comp_of_integrable ((sm s).iw (wn2 0 1))
    have e (s) : ∫ l, ∫ z : Space × Space, 1 / ‖z.1 - z.2‖ * f s (cc2 (z, l)) ^ 2 ∂(volume.prod volume) = H2 0 1 (f s) := by
      refine (integral_prod_symm _ (i s)).symm.trans ?_
      --> ⊢ ∫ (z : (Space × Space) × (Fin 3 → Space)), 1 / ‖z.1.1 - z.1.2‖ * f s (cc2 z) ^ 2 ∂(volume.prod volume).prod volume = H2 0 1 (f s)
      rw [H2, ← cc2_mp.integral_comp']; /-> ⊢ … = ∫ (x : (Space × Space) × (Fin 3 → Space)), 1 / ‖cc2 x 0 - cc2 x 1‖ * f s (cc2 x) ^ 2 ∂(volume.prod volume).prod volume -/ simp [cc2_eq]
    have k (a b) := lev_bound (fun p : ι × ι => An (O p.2 b) (An (O p.1 a) Ψ)) (fun p => (L.an _).an _) W _ (fun s => (i (Fin.cons a (Fin.cons b s))).integral_prod_right)
      fun s => by
        --> a b : Fin 2;  s : Fin 3 → Fin 2
        --> ⊢ ∀ᵐ (x : Fin 3 → Space), ∑ p, ∑ q, W p q * ((starRingEnd ℂ) (↑((An ⋯) ((An ⋯) Ψ)) 3 fun k => (x k, s k)) * ↑((An ⋯) ((An ⋯) Ψ)) 3 fun k => (x k, s k)).re ≤ ∫ (x_1 : Space × Space), 1 / ‖(x_1, x).1.1 - (x_1, x).1.2‖ * f (Fin.cons a (Fin.cons b s)) (cc2 (x_1, x)) ^ 2 ∂volume.prod volume
        filter_upwards [(i (Fin.cons a (Fin.cons b s))).prod_left_ae] with l hl
        --> l : Fin 3 → Space
        --> hl : Integrable (fun x => 1 / ‖x.1 - x.2‖ * f (Fin.cons a (Fin.cons b s)) (cc2 (x, l)) ^ 2) (volume.prod volume)
        --> ⊢ ∑ p, ∑ q, W p q * ((starRingEnd ℂ) (↑((An ⋯) ((An ⋯) Ψ)) 3 fun k => (l k, s k)) * ↑((An ⋯) ((An ⋯) Ψ)) 3 fun k => (l k, s k)).re ≤ ∫ (x : Space × Space), 1 / ‖x.1 - x.2‖ * f (Fin.cons a (Fin.cons b s)) (cc2 (x, l)) ^ 2 ∂volume.prod volume
        simp only [a2]; /-> ⊢ ∑ x, ∑ x_1, W x x_1 * ((starRingEnd ℂ) (cf2 (φ x.1) (φ x.2) fun z => f (Fin.cons a (Fin.cons b fun k => s k)) (cc2 (z, fun k => l k))) * cf2 (φ x_1.1) (φ x_1.2) fun z => f (Fin.cons a (Fin.cons b fun k => s k)) (cc2 (z, fun k => l k))).re ≤ … -/ exact hW _ (sl _ _).1 (sl _ _).2 hl
    --> k : ∀ (a b : Fin 2), ∑ p, ∑ q, W p q * BB ((An ⋯) ((An ⋯) Ψ)) ((An ⋯) ((An ⋯) Ψ)) ≤ (↑(Nat.factorial 3))⁻¹ * ∑ s, ∫ (x : Fin 3 → Space), ∫ (x_1 : Space × Space), 1 / ‖(x_1, x).1.1 - (x_1, x).1.2‖ * f (Fin.cons a (Fin.cons b s)) (cc2 (x_1, x)) ^ 2 ∂volume.prod volume
    simp only [e] at k
    --> k : ∀ (a b : Fin 2), … ≤ (↑(Nat.factorial 3))⁻¹ * ∑ x, H2 0 1 (f (Fin.cons a (Fin.cons b x)))
    change ∑ p : ι × ι, ∑ q : ι × ι, W p q * ∑ a, ∑ b, BB (An (O p.2 b) (An (O p.1 a) Ψ)) (An (O q.2 b) (An (O q.1 a) Ψ)) ≤ _
    --> ⊢ ∑ p, ∑ q, W p q * ∑ a, ∑ b, BB ((An ⋯) ((An ⋯) Ψ)) ((An ⋯) ((An ⋯) Ψ)) ≤ 2 * ((∑ s, H2 0 1 (f s)) / 12)
    simp only [sum_cons2 (n := 4), sum_cons2 (n := 3), Fin.sum_univ_two, mul_add, sum_add_distrib]
    rw [show ((Nat.factorial 3 : ℕ) : ℝ) = 6 by norm_num [Nat.factorial]] at k
    --> k : ∀ (a b : Fin 2), … ≤ 6⁻¹ * …  ⊢ (long)
    linarith [k 0 0, k 0 1, k 1 0, k 1 1]
end
end

noncomputable section
open Finset MeasureTheory ComplexConjugate
open Numerics (za nuc sg cs sn th ng ab)

lemma sg_eq (k) : sg k = (-1) ^ k := by rw [neg_one_pow_eq_pow_mod_two, sg]; rcases Nat.mod_two_eq_zero_or_one k with h | h <;> simp [h]
lemma sg_add (a b) : sg (a + b) = sg a * sg b := by simp [sg_eq, pow_add]
@[simp] lemma sg0 : sg 0 = 1 := by simp [sg]
@[simp] lemma sg1 : sg 1 = -1 := by simp [sg]
lemma sg_or (k) : sg k = 1 ∨ sg k = -1 := by unfold sg; split_ifs <;> simp
lemma sg_sq (k) : sg k * sg k = 1 := by rcases sg_or k with h | h <;> simp [h]
lemma fb_eq (x) : Numerics.fb x = F0 x := by
  unfold Numerics.fb; split_ifs with h
  --> h : x < 1e-6  ⊢ Numerics.boys 0 x = F0 x
  · simp [Numerics.boys, F0]
  --> h : ¬x < 1e-6  ⊢ Numerics.hsp * Numerics.erf √x / √x = F0 x
  have p : 0 < x := lt_of_lt_of_le (by norm_num) (not_lt.1 h)
  have := intervalIntegral.integral_comp_mul_left (a := 0) (b := 1) (fun t => Real.exp (-t ^ 2)) (Real.sqrt_pos.2 p).ne'
  --> this : ∫ (x_1 : ℝ) in 0..1, Real.exp (-(√x * x_1) ^ 2) = (√x)⁻¹ • ∫ (x : ℝ) in √x * 0..√x * 1, Real.exp (-x ^ 2)
  simp only [mul_pow, Real.sq_sqrt p.le, mul_zero, mul_one, smul_eq_mul] at this
  --> this : ∫ (x_1 : ℝ) in 0..1, Real.exp (-(x * x_1 ^ 2)) = (√x)⁻¹ * ∫ (x : ℝ) in 0..√x, Real.exp (-x ^ 2)
  simp only [F0, neg_mul, this, Numerics.hsp, Numerics.erf]; field_simp
lemma ker_U : Ker (fun x => 1 / ‖x‖) Numerics.kerU := by
  convert kerV; ext p d; /-> p d : ℝ  ⊢ Numerics.kerU p d = kV p d -/ simp only [Numerics.kerU, kV, fb_eq, Numerics.ppi]
lemma ker_L : Ker (fun x => ‖x‖) Numerics.kerL := by
  convert kerR; ext p d; /-> p d : ℝ  ⊢ Numerics.kerL p d = kR p d -/ simp only [Numerics.kerL, kR, fb_eq, Numerics.ppi]
lemma fs_eq : fS = Numerics.fs := rfl

def ww (k : ℕ) : ℂ := Complex.exp ((th * k : ℝ) * Complex.I)
lemma ww_add (a b) : ww (a + b) = ww a * ww b := by simp [ww, ← Complex.exp_add, mul_add, add_mul]
lemma ww_pow (k) : ww k = Complex.exp (2 * Real.pi * Complex.I / (7:ℕ)) ^ k := by
  rw [← Complex.exp_nat_mul, ww, th]; congr 1; push_cast; /-> ⊢ 2 * ↑Real.pi / 7 * ↑k * Complex.I = ↑k * (2 * ↑Real.pi * Complex.I / 7) -/ ring
lemma ww_one {k} : ww k = 1 ↔ k % 7 = 0 := by
  rw [ww_pow, (Complex.isPrimitiveRoot_exp 7 (by simp)).pow_eq_one_iff_dvd]; /-> ⊢ 7 ∣ k ↔ k % 7 = 0 -/ omega
@[simp] lemma ww0 : ww 0 = 1 := ww_one.2 rfl
lemma ww_mod (k) : ww k = ww (k % 7) := by
  conv_lhs => rw [← Nat.div_add_mod k 7, ww_add, ww_one.2 (by simp), one_mul]
lemma ww_congr {a b} (h : a % 7 = b % 7) : ww a = ww b := by rw [ww_mod, h, ← ww_mod]
lemma ww_conj {a b} (h : (a + b) % 7 = 0) : conj (ww a) = ww b := by
  rw [eq_inv_of_mul_eq_one_right ((ww_add a b).symm.trans (ww_one.2 h)), ww, ← Complex.exp_conj, ← Complex.exp_neg]; /-> ⊢ Complex.exp ((starRingEnd ℂ) (↑(th * ↑a) * Complex.I)) = Complex.exp (-(↑(th * ↑a) * Complex.I)) -/ simp
lemma ww_re (k) : (ww k).re = cs k := by rw [ww_mod, ww, Complex.exp_ofReal_mul_I_re]; /-> ⊢ Real.cos (th * ↑(k % 7)) = cs k -/ rfl
lemma ww_im (k) : (ww k).im = sn k := by rw [ww_mod, ww, Complex.exp_ofReal_mul_I_im]; /-> ⊢ Real.sin (th * ↑(k % 7)) = sn k -/ rfl
lemma cs_add (a b) : cs (a + b) = cs a * cs b - sn a * sn b := by simp [← ww_re, ← ww_im, ww_add]
lemma sn_add (a b) : sn (a + b) = cs a * sn b + sn a * cs b := by simp [← ww_re, ← ww_im, ww_add]
lemma cs_neg {a b} (h : (a + b) % 7 = 0) : cs b = cs a ∧ sn b = - sn a := by simp [← ww_re, ← ww_im, ← ww_conj h]

def isoL (c s e z : ℝ) : Space →ₗ[ℝ] Space where
  toFun x := !₂[c * x 0 - s * x 1, e * (s * x 0 + c * x 1), z * x 2]
  map_add' x y := by ext k; /-> k : Fin 3  ⊢ !₂[c * (x + y).ofLp 0 - s * (x + y).ofLp 1, e * (s * (x + y).ofLp 0 + c * (x + y).ofLp 1), z * (x + y).ofLp 2].ofLp k = (!₂[c * x.ofLp 0 - s * x.ofLp 1, e * (s * x.ofLp 0 + c * x.ofLp 1), z * x.ofLp 2] + !₂[c * y.ofLp 0 - s * y.ofLp 1, e * (s * y.ofLp 0 + c * y.ofLp 1), z * y.ofLp 2]).ofLp k -/ fin_cases k <;> simp <;> ring
  map_smul' r x := by ext k; /-> k : Fin 3  ⊢ !₂[c * (r • x).ofLp 0 - s * (r • x).ofLp 1, e * (s * (r • x).ofLp 0 + c * (r • x).ofLp 1), z * (r • x).ofLp 2].ofLp k = ((RingHom.id ℝ) r • !₂[c * x.ofLp 0 - s * x.ofLp 1, e * (s * x.ofLp 0 + c * x.ofLp 1), z * x.ofLp 2]).ofLp k -/ fin_cases k <;> simp <;> ring
lemma isoL_norm (c s e z : ℝ) (h : c ^ 2 + s ^ 2 = 1) (he : e * e = 1) (hz : z * z = 1) (x : Space) : ‖isoL c s e z x‖ = ‖x‖ := by
  rw [← sq_eq_sq₀ (norm_nonneg _) (norm_nonneg _), nsq, nsq]; simp [isoL]
  --> ⊢ (c * x.ofLp 0 - s * x.ofLp 1) ^ 2 + (e * (s * x.ofLp 0 + c * x.ofLp 1)) ^ 2 + (z * x.ofLp 2) ^ 2 = x.ofLp 0 ^ 2 + x.ofLp 1 ^ 2 + x.ofLp 2 ^ 2
  linear_combination (x 0 ^ 2 + x 1 ^ 2) * h + (s * x 0 + c * x 1) ^ 2 * he + x 2 ^ 2 * hz
def iso (c s e z : ℝ) (h : c ^ 2 + s ^ 2 = 1) (he : e * e = 1) (hz : z * z = 1) : Space ≃ₗᵢ[ℝ] Space :=
  LinearIsometry.toLinearIsometryEquiv (⟨isoL c s e z, isoL_norm c s e z h he hz⟩ : Space →ₗᵢ[ℝ] Space) rfl
lemma iso_apply (c s e z h he hz x) : iso c s e z h he hz x = !₂[c * x 0 - s * x 1, e * (s * x 0 + c * x 1), z * x 2] := rfl
def rot (k : ℕ) := iso (cs k) (sn k) 1 1 (Real.cos_sq_add_sin_sq _) (by simp) (by simp)
def mir (t z : ℕ) := iso 1 0 (sg t) (sg z) (by simp) (sg_sq t) (sg_sq z)
lemma mir_apply (t z x) : mir t z x = !₂[x 0, sg t * x 1, sg z * x 2] := by simp [mir, iso_apply]
lemma mir_mir (t z u y x) : mir t z (mir u y x) = mir ((t + u) % 2) ((z + y) % 2) x := by
  have e (k) : sg (k % 2) = sg k := by simp [sg]
  simp [mir_apply, e, sg_add, mul_assoc]
@[simp] lemma mir0 (x) : mir 0 0 x = x := by ext k; /-> k : Fin 3  ⊢ ((mir 0 0) x).ofLp k = x.ofLp k -/ fin_cases k <;> simp [mir_apply]
lemma mir_inv (t z x) : mir t z (mir t z x) = x := by simp [mir_mir, ← two_mul]
lemma ga_iso (g : Space ≃ₗᵢ[ℝ] Space) (a c x) : ga a (g c) (g x) = ga a c x := by simp only [ga, ← map_sub, g.norm_map]
lemma int_iso {E : Type} [NormedAddCommGroup E] [NormedSpace ℝ E] (g : Space ≃ₗᵢ[ℝ] Space) (f : Space → E) : ∫ x, f (g x) = ∫ x, f x :=
  g.measurePreserving.integral_comp g.toHomeomorph.measurableEmbedding f

def DS : Submodule ℂ (Space → ℂ) where
  carrier := {f | Dec f}
  zero_mem' := Dec.zero
  add_mem' := Dec.add
  smul_mem' c _ h := Dec.smul h c
def DC : Type := DS
instance dcA : AddCommGroup DC := inferInstanceAs (AddCommGroup DS)
instance dcM : Module ℂ DC := inferInstanceAs (Module ℂ DS)
def DC.f (a : DC) : Space → ℂ := Subtype.val a
lemma DC.d (a : DC) : Dec a.f := Subtype.property a
lemma DC.ext {a b : DC} (h : ∀ x, a.f x = b.f x) : a = b := Subtype.ext (funext h)
@[simp] lemma DC.add (a b : DC) (x) : (a + b).f x = a.f x + b.f x := rfl
@[simp] lemma DC.smul (c : ℂ) (a : DC) (x) : (c • a).f x = c * a.f x := rfl
@[simp] lemma DC.sum {α : Type} (S : Finset α) (a : α → DC) (x) : (∑ i ∈ S, a i).f x = ∑ i ∈ S, (a i).f x :=
  map_sum (AddMonoidHom.mk' (fun a : DC => a.f x) fun _ _ => rfl) _ _
def K4 (w : Space → ℝ) (a b c d : DC) : ℂ := K2 w (fun x => a.f x * b.f x) fun x => c.f x * d.f x
def S2 (a b : DC) : ℂ := ∫ x, conj (a.f x) * b.f x
lemma S2_conj (a b) : conj (S2 a b) = S2 b a := by simp [S2, ← integral_conj, mul_comm]
lemma S2_r (S : Finset ℕ) (z : ℕ → ℂ) (a : DC) (b : ℕ → DC) : S2 a (∑ i ∈ S, z i • b i) = ∑ i ∈ S, z i * S2 a (b i) := by
  simp only [S2, DC.sum, DC.smul, mul_sum, mul_left_comm _ (z _), ← integral_const_mul]
  --> ⊢ ∫ (x : Space), ∑ x_1 ∈ S, z x_1 * ((starRingEnd ℂ) (a.f x) * (b x_1).f x) = ∑ i ∈ S, ∫ (a_1 : Space), z i * ((starRingEnd ℂ) (a.f a_1) * (b i).f a_1)
  exact integral_finset_sum _ fun i _ => ((a.d.conj.mul (b i).d).smul _).int
lemma S2_l (S : Finset ℕ) (z : ℕ → ℂ) (a : DC) (b : ℕ → DC) : S2 (∑ i ∈ S, z i • b i) a = ∑ i ∈ S, conj (z i) * S2 (b i) a := by
  rw [← S2_conj, S2_r]; /-> ⊢ (starRingEnd ℂ) (∑ i ∈ S, z i * S2 a (b i)) = ∑ i ∈ S, (starRingEnd ℂ) (z i) * S2 (b i) a -/ simp [S2_conj]
lemma K4_12 (w a b c d) : K4 w a b c d = K4 w b a c d := by simp only [K4, mul_comm]
lemma K4_34 (w a b c d) : K4 w a b c d = K4 w a b d c := by simp only [K4, mul_comm]
def Tr (g : Space ≃ₗᵢ[ℝ] Space) (z : ℂ) (a b : DC) : Prop := ∀ x, a.f (g x) = z * b.f x
def Rl (a b : DC) : Prop := ∀ x, a.f (mir 1 0 x) = conj (b.f x)
def Cj (a b : DC) : Prop := ∀ x, a.f x = conj (b.f x)
lemma K4_cj {w a b c d a' b' c' d'} (h1 : Cj a a') (h2 : Cj b b') (h3 : Cj c c') (h4 : Cj d d') : (K4 w a b c d).re = (K4 w a' b' c' d').re := by
  rw [← Complex.conj_re]; /-> ⊢ ((starRingEnd ℂ) (K4 w a b c d)).re = (K4 w a' b' c' d').re -/ simp [K4, K2, ← integral_conj, h1 _, h2 _, h3 _, h4 _]
namespace Ker
variable {w : Space → ℝ} {k : ℝ → ℝ → ℝ} (K : Ker w k)
include K
lemma sw (a b c d) : K4 w a b c d = K4 w c d a b := by
  unfold K4 K2; rw [← integral_prod_swap]; congr 1; ext z
  --> z : Space × Space
  --> ⊢ ↑(w (z.swap.1 - z.swap.2)) * ((fun x => a.f x * b.f x) z.swap.1 * (fun x => c.f x * d.f x) z.swap.2) = ↑(w (z.1 - z.2)) * ((fun x => c.f x * d.f x) z.1 * (fun x => a.f x * b.f x) z.2)
  simp only [Prod.swap, K.rad _ _ (norm_sub_rev z.2 z.1)]; /-> ⊢ ↑(w (z.1 - z.2)) * (a.f z.2 * b.f z.2 * (c.f z.1 * d.f z.1)) = ↑(w (z.1 - z.2)) * (c.f z.1 * d.f z.1 * (a.f z.2 * b.f z.2)) -/ ring
lemma l1 (S : Finset ℕ) (z : ℕ → ℂ) (a : ℕ → DC) (b c d) : K4 w (∑ i ∈ S, z i • a i) b c d = ∑ i ∈ S, z i * K4 w (a i) b c d := by
  simp only [K4, K2, ← integral_const_mul]
  --> ⊢ ∫ (z_1 : Space × Space), ↑(w (z_1.1 - z_1.2)) * ((∑ i ∈ S, z i • a i).f z_1.1 * b.f z_1.1 * (c.f z_1.2 * d.f z_1.2)) ∂volume.prod volume = ∑ i ∈ S, ∫ (a_1 : Space × Space), z i * (↑(w (a_1.1 - a_1.2)) * ((a i).f a_1.1 * b.f a_1.1 * (c.f a_1.2 * d.f a_1.2))) ∂volume.prod volume
  rw [← integral_finset_sum _ fun i _ => (K.wt.int2 ((a i).d.mul b.d) (c.d.mul d.d)).const_mul _]
  --> ⊢ … = ∫ (a_1 : Space × Space), ∑ i ∈ S, … ∂volume.prod volume
  congr 1; ext x; simp only [DC.sum, DC.smul, sum_mul, mul_sum]; congr! 1; /-> x : Space × Space;  x✝ : ℕ;  a✝ : x✝ ∈ S  ⊢ ↑(w (x.1 - x.2)) * (z x✝ * (a x✝).f x.1 * b.f x.1 * (c.f x.2 * d.f x.2)) = z x✝ * (↑(w (x.1 - x.2)) * ((a x✝).f x.1 * b.f x.1 * (c.f x.2 * d.f x.2))) -/ ring
lemma l2 (S : Finset ℕ) (z : ℕ → ℂ) (a : ℕ → DC) (b c d) : K4 w b (∑ i ∈ S, z i • a i) c d = ∑ i ∈ S, z i * K4 w b (a i) c d := by
  rw [K4_12, K.l1]; congr! 2; /-> x✝ : ℕ;  a✝ : x✝ ∈ S  ⊢ K4 w (a x✝) b c d = K4 w b (a x✝) c d -/ exact K4_12 ..
lemma l3 (S : Finset ℕ) (z : ℕ → ℂ) (a : ℕ → DC) (b c d) : K4 w c d (∑ i ∈ S, z i • a i) b = ∑ i ∈ S, z i * K4 w c d (a i) b := by
  rw [K.sw, K.l1]; congr! 2; /-> x✝ : ℕ;  a✝ : x✝ ∈ S  ⊢ K4 w (a x✝) b c d = K4 w c d (a x✝) b -/ exact K.sw ..
lemma l4 (S : Finset ℕ) (z : ℕ → ℂ) (a : ℕ → DC) (b c d) : K4 w c d b (∑ i ∈ S, z i • a i) = ∑ i ∈ S, z i * K4 w c d b (a i) := by
  rw [K.sw, K.l2]; congr! 2; /-> x✝ : ℕ;  a✝ : x✝ ∈ S  ⊢ K4 w b (a x✝) c d = K4 w c d b (a x✝) -/ exact K.sw ..
lemma iso (g : Space ≃ₗᵢ[ℝ] Space) (a b) : K2 w a b = K2 w (fun x => a (g x)) fun x => b (g x) := by
  rw [K2, ← (g.measurePreserving.prod g.measurePreserving).integral_comp (g.toHomeomorph.prodCongr g.toHomeomorph).measurableEmbedding]
  --> ⊢ ∫ (x : Space × Space), ↑(w ((Prod.map (⇑g) (⇑g) x).1 - (Prod.map (⇑g) (⇑g) x).2)) * (a (Prod.map (⇑g) (⇑g) x).1 * b (Prod.map (⇑g) (⇑g) x).2) ∂volume.prod volume = …
  simp only [Prod.map, ← map_sub, K.rad _ _ (g.norm_map _), K2]
lemma tr {g p q r s a b c d a' b' c' d'} (h1 : Tr g p a a') (h2 : Tr g q b b') (h3 : Tr g r c c') (h4 : Tr g s d d') :
    K4 w a b c d = p * q * r * s * K4 w a' b' c' d' := by
  rw [K4, K.iso g]; simp only [K4, K2, ← integral_const_mul, h1 _, h2 _, h3 _, h4 _]; congr 1; ext z; /-> z : Space × Space  ⊢ ↑(w (z.1 - z.2)) * (p * a'.f z.1 * (q * b'.f z.1) * (r * c'.f z.2 * (s * d'.f z.2))) = p * q * r * s * (↑(w (z.1 - z.2)) * (a'.f z.1 * b'.f z.1 * (c'.f z.2 * d'.f z.2))) -/ ring
lemma rl {a b c d a' b' c' d'} (h1 : Rl a a') (h2 : Rl b b') (h3 : Rl c c') (h4 : Rl d d') : K4 w a b c d = conj (K4 w a' b' c' d') := by
  rw [K4, K.iso (mir 1 0)]; /-> ⊢ (K2 w (fun x => a.f ((mir 1 0) x) * b.f ((mir 1 0) x)) fun x => c.f ((mir 1 0) x) * d.f ((mir 1 0) x)) = (starRingEnd ℂ) (K4 w a' b' c' d') -/ simp [K4, K2, ← integral_conj, h1 _, h2 _, h3 _, h4 _]
end Ker

structure Sy (m z : ℕ) (a : DC) : Prop where
  r : ∀ k, Tr (rot k) (ww (m * k)) a a
  z : Tr (mir 0 1) (sg z) a a
  y : Rl a a
lemma Sy.sum {m z} (S : Finset ℕ) (c : ℕ → ℝ) {a : ℕ → DC} (h : ∀ i ∈ S, Sy m z (a i)) : Sy m z (∑ i ∈ S, (c i : ℂ) • a i) := by
  refine ⟨fun k x => ?_, fun x => ?_, fun x => ?_⟩ <;> simp only [DC.sum, DC.smul, mul_sum, map_sum] <;> refine sum_congr rfl fun i hi => ?_
  --> k : ℕ;  x : Space;  i : ℕ;  hi : i ∈ S
  --> ⊢ ↑(c i) * (a i).f ((rot k) x) = ww (m * k) * (↑(c i) * (a i).f x)
  · rw [(h i hi).r k x]; /-> ⊢ ↑(c i) * (ww (m * k) * (a i).f x) = ww (m * k) * (↑(c i) * (a i).f x) -/ ring
  --> x : Space;  i : ℕ;  hi : i ∈ S  ⊢ ↑(c i) * (a i).f ((mir 0 1) x) = ↑(sg z) * (↑(c i) * (a i).f x)
  · rw [(h i hi).z x]; /-> ⊢ ↑(c i) * (↑(sg z) * (a i).f x) = ↑(sg z) * (↑(c i) * (a i).f x) -/ ring
  --> x : Space;  i : ℕ;  hi : i ∈ S
  --> ⊢ ↑(c i) * (a i).f ((mir 1 0) x) = (starRingEnd ℂ) (↑(c i) * (a i).f x)
  · rw [(h i hi).y x]; /-> ⊢ ↑(c i) * (starRingEnd ℂ) ((a i).f x) = (starRingEnd ℂ) (↑(c i) * (a i).f x) -/ simp
lemma Cj.sum (S : Finset ℕ) (c : ℕ → ℝ) {a b : ℕ → DC} (h : ∀ i, Cj (a i) (b i)) : Cj (∑ i ∈ S, (c i : ℂ) • a i) (∑ i ∈ S, (c i : ℂ) • b i) := fun x => by
  --> ⊢ (∑ i ∈ S, ↑(c i) • a i).f x = (starRingEnd ℂ) ((∑ i ∈ S, ↑(c i) • b i).f x)
  simp only [DC.sum, DC.smul, h _ x, map_sum, map_mul, Complex.conj_ofReal]
lemma fix0 {z c : ℂ} (h : z = c * z) (k : c ≠ 1) : z = 0 := eq_zero_of_mul_eq_self_left k h.symm
lemma S2_tr {g p q a b} (h1 : Tr g p a a) (h2 : Tr g q b b) : S2 a b = conj p * q * S2 a b := by
  conv_lhs => rw [S2, ← int_iso g]
  --> ⊢ ∫ (x : Space), (starRingEnd ℂ) (a.f (g x)) * b.f (g x) = (starRingEnd ℂ) p * q * S2 a b
  simp only [S2, ← integral_const_mul, h1 _, h2 _, map_mul]; congr 1; ext z; /-> z : Space  ⊢ (starRingEnd ℂ) p * (starRingEnd ℂ) (a.f z) * (q * b.f z) = (starRingEnd ℂ) p * q * ((starRingEnd ℂ) (a.f z) * b.f z) -/ ring
lemma Sy.real {m z n y a b} (h : Sy m z a) (k : Sy n y b) : S2 a b = (S2 a b).re := by
  refine (Complex.conj_eq_iff_re.1 ?_).symm
  --> ⊢ (starRingEnd ℂ) (S2 a b) = S2 a b
  conv_rhs => rw [S2, ← int_iso (mir 1 0)]
  --> ⊢ (starRingEnd ℂ) (S2 a b) = ∫ (x : Space), (starRingEnd ℂ) (a.f ((mir 1 0) x)) * b.f ((mir 1 0) x)
  simp [S2, ← integral_conj, h.y _, k.y _]
lemma Sy.orth {m z n y a b} (h : Sy m z a) (k : Sy n y b) (e : m % 7 ≠ n % 7 ∨ (z + y) % 2 ≠ 0) : S2 a b = 0 := by
  rcases e with e | e
  --> e : m % 7 ≠ n % 7
  · refine fix0 (S2_tr (h.r 1) (k.r 1)) ?_
    --> ⊢ (starRingEnd ℂ) (ww (m * 1)) * ww (n * 1) ≠ 1
    rw [ww_conj (b := 6 * m) (by omega), ← ww_add, Ne, ww_one]; /-> ⊢ ¬(6 * m + n * 1) % 7 = 0 -/ omega
  --> e : (z + y) % 2 ≠ 0
  · refine fix0 (S2_tr h.z k.z) ?_
    --> ⊢ (starRingEnd ℂ) ↑(sg z) * ↑(sg y) ≠ 1
    rw [Complex.conj_ofReal, ← Complex.ofReal_mul, ← sg_add, sg, if_neg e]; /-> ⊢ ↑(-1) ≠ 1 -/ norm_num
lemma Ker.orth {w k} (K : Ker w k) {m1 m2 m3 m4 z1 z2 z3 z4 a b c d} (h1 : Sy m1 z1 a) (h2 : Sy m2 z2 b) (h3 : Sy m3 z3 c) (h4 : Sy m4 z4 d)
    (e : (m1 + m2 + m3 + m4) % 7 ≠ 0 ∨ (z1 + z2 + z3 + z4) % 2 ≠ 0) : K4 w a b c d = 0 := by
  rcases e with e | e
  --> e : (m1 + m2 + m3 + m4) % 7 ≠ 0
  · refine fix0 (K.tr (h1.r 1) (h2.r 1) (h3.r 1) (h4.r 1)) ?_
    --> ⊢ ww (m1 * 1) * ww (m2 * 1) * ww (m3 * 1) * ww (m4 * 1) ≠ 1
    simpa only [← ww_add, Ne, ww_one, mul_one] using e
  --> e : (z1 + z2 + z3 + z4) % 2 ≠ 0
  · refine fix0 (K.tr h1.z h2.z h3.z h4.z) ?_
    --> ⊢ ↑(sg z1) * ↑(sg z2) * ↑(sg z3) * ↑(sg z4) ≠ 1
    simp only [← Complex.ofReal_mul, ← sg_add]; rw [sg, if_neg e]; norm_num

/-- A ring of seven Gaussians. -/
structure Sh where
  a : ℝ
  r : ℝ
  z : ℝ
  pos : 0 < a
namespace Sh
variable (u v : Sh)
def c (k : ℕ) : Space := !₂[u.r * cs k, u.r * sn k, u.z]
def e (k : ℕ) : DC := ⟨fun x => ga u.a (u.c k) x, (dec_ga u.pos _).cplx⟩
lemma e_f (k x) : (u.e k).f x = ga u.a (u.c k) x := rfl
def A (m : ℕ) : DC := ∑ k ∈ range 7, ww (m * k) • u.e k
lemma e_rot (k j) : Tr (rot j) 1 (u.e (k + j)) (u.e k) := fun x => by
  --> ⊢ (u.e (k + j)).f ((rot j) x) = 1 * (u.e k).f x
  rw [one_mul, e_f, e_f, ← ga_iso (rot j) _ _ x]; congr 2
  --> ⊢ u.c (k + j) = (rot j) (u.c k)
  refine Eq.trans ?_ (iso_apply ..).symm
  --> ⊢ u.c (k + j) = !₂[cs j * (u.c k).ofLp 0 - sn j * (u.c k).ofLp 1, 1 * (sn j * (u.c k).ofLp 0 + cs j * (u.c k).ofLp 1), 1 * (u.c k).ofLp 2]
  ext i; /-> i : Fin 3  ⊢ (u.c (k + j)).ofLp i = ….ofLp i -/ fin_cases i <;> simp [c, cs_add, sn_add] <;> ring
lemma e_y {k j} (h : (j + k) % 7 = 0) : Rl (u.e k) (u.e j) := fun x => by
  --> ⊢ (u.e k).f ((mir 1 0) x) = (starRingEnd ℂ) ((u.e j).f x)
  rw [e_f, e_f, Complex.conj_ofReal, ← ga_iso (mir 1 0) _ _ x]; congr 2
  --> ⊢ u.c k = (mir 1 0) (u.c j)
  simp [c, mir_apply, cs_neg h]
lemma e_per (k) : u.e (7 + k) = u.e k := DC.ext fun x => by simp [e_f, c, cs, sn]
lemma A_shift (m j) : u.A m = ∑ k ∈ range 7, ww (m * (k + j)) • u.e (k + j) := by
  induction j with
  --> ⊢ u.A m = ∑ k ∈ range 7, ww (m * (k + 0)) • u.e (k + 0)
  | zero => rfl
  | succ j ih =>
    --> ih : u.A m = ∑ k ∈ range 7, ww (m * (k + j)) • u.e (k + j)
    --> ⊢ u.A m = ∑ k ∈ range 7, ww (m * (k + (j + 1))) • u.e (k + (j + 1))
    have := sum_range_succ' (fun k => ww (m * (k + j)) • u.e (k + j)) 7
    --> this : ∑ k ∈ range (7 + 1), ww (m * (k + j)) • u.e (k + j) = ∑ k ∈ range 7, ww (m * (k + 1 + j)) • u.e (k + 1 + j) + ww (m * (0 + j)) • u.e (0 + j)
    rw [sum_range_succ, ← ih, e_per, ww_congr (b := m * j) (by rw [mul_add]; omega), zero_add] at this
    --> this : u.A m + ww (m * j) • u.e j = ∑ k ∈ range 7, ww (m * (k + 1 + j)) • u.e (k + 1 + j) + ww (m * j) • u.e j
    simpa only [add_assoc, add_comm 1 j] using add_right_cancel this
lemma A_rot (m j) : Tr (rot j) (ww (m * j)) (u.A m) (u.A m) := fun x => by
  --> ⊢ (u.A m).f ((rot j) x) = ww (m * j) * (u.A m).f x
  conv_lhs => rw [u.A_shift m j]
  --> ⊢ (∑ k ∈ range 7, ww (m * (k + j)) • u.e (k + j)).f ((rot j) x) = ww (m * j) * (u.A m).f x
  simp only [A, DC.sum, DC.smul, mul_sum, u.e_rot _ j x, mul_add, ww_add]; congr! 1; /-> a✝ : x✝ ∈ range 7  ⊢ ww (m * x✝) * ww (m * j) * (1 * (u.e x✝).f x) = ww (m * j) * (ww (m * x✝) * (u.e x✝).f x) -/ ring
lemma A_y (m) : Rl (u.A m) (u.A m) := fun x => by
  --> ⊢ (u.A m).f ((mir 1 0) x) = (starRingEnd ℂ) ((u.A m).f x)
  conv_lhs => rw [u.A_shift m 1, ← sum_range_reflect]
  --> ⊢ (∑ j ∈ range 7, ww (m * (7 - 1 - j + 1)) • u.e (7 - 1 - j + 1)).f ((mir 1 0) x) = (starRingEnd ℂ) ((u.A m).f x)
  simp only [A, DC.sum, DC.smul, map_sum, map_mul]; refine sum_congr rfl fun k hk => ?_
  --> k : ℕ;  hk : k ∈ range 7
  --> ⊢ ww (m * (7 - 1 - k + 1)) * (u.e (7 - 1 - k + 1)).f ((mir 1 0) x) = (starRingEnd ℂ) (ww (m * k)) * (starRingEnd ℂ) ((u.e k).f x)
  have : k + (7 - 1 - k + 1) = 7 := by have := mem_range.1 hk; /-> this : k < 7 -/ omega
  rw [u.e_y (j := k) (by omega) x, ww_conj (b := m * (7 - 1 - k + 1)) (by rw [← mul_add, this]; /-> ⊢ m * 7 % 7 = 0 -/ simp)]
lemma A_cj {m} (h : m < 7) : Cj (u.A (ng m)) (u.A m) := fun x => by
  --> ⊢ (u.A (ng m)).f x = (starRingEnd ℂ) ((u.A m).f x)
  simp only [A, DC.sum, DC.smul, map_sum, map_mul, e_f, Complex.conj_ofReal]; congr! 2
  --> a✝ : x✝ ∈ range 7  ⊢ ww (ng m * x✝) = (starRingEnd ℂ) (ww (m * x✝))
  refine (ww_conj ?_).symm
  --> ⊢ (m * x✝ + ng m * x✝) % 7 = 0
  rw [← add_mul, Nat.mul_mod, show (m + ng m) % 7 = 0 by unfold ng; omega]; /-> ⊢ 0 * (x✝ % 7) % 7 = 0 -/ simp
lemma A_z (ha : u.a = v.a) (hr : u.r = v.r) (hz : u.z = - v.z) (m) : Tr (mir 0 1) 1 (u.A m) (v.A m) := fun x => by
  --> ⊢ (u.A m).f ((mir 0 1) x) = 1 * (v.A m).f x
  simp only [A, DC.sum, DC.smul, e_f, one_mul]; congr! 3
  --> a✝ : x✝ ∈ range 7  ⊢ ga u.a (u.c x✝) ((mir 0 1) x) = ga v.a (v.c x✝) x
  rw [← ga_iso (mir 0 1) _ _ x, ha]; congr 1; /-> ⊢ u.c x✝ = (mir 0 1) (v.c x✝) -/ simp [c, mir_apply, hr, hz]
lemma ww_cm (m k n l) : conj (ww (m * k)) * ww (n * l) = ww (6 * m * k + n * l) := by
  rw [ww_add, ww_conj (b := 6 * m * k) (by rw [mul_assoc]; /-> ⊢ (m * k + 6 * (m * k)) % 7 = 0 -/ omega)]
lemma S_A (m n) : (S2 (u.A m) (v.A n)).re = ∑ k ∈ range 7, ∑ l ∈ range 7, cs (6 * m * k + n * l) * fS u.a v.a (‖u.c k - v.c l‖ ^ 2) := by
  have this (k l) : S2 (u.e k) (v.e l) = (fS u.a v.a (‖u.c k - v.c l‖ ^ 2) : ℝ) := by
    rw [← int_S u.pos v.pos, ← integral_complex_ofReal]; /-> ⊢ S2 (u.e k) (v.e l) = ∫ (x : Space), ↑(ga u.a (u.c k) x * ga v.a (v.c l) x) -/ simp [S2, e_f]
  rw [A, S2_l]; /-> ⊢ (∑ i ∈ range 7, (starRingEnd ℂ) (ww (m * i)) * S2 (u.e i) (v.A n)).re = … -/ simp only [A, S2_r, mul_sum, ← mul_assoc, ww_cm, this, Complex.re_sum, Complex.re_mul_ofReal, ww_re]
def I4 (k : ℝ → ℝ → ℝ) (u v p q : Sh) (i j l n : ℕ) : ℝ := fS u.a v.a (‖u.c i - v.c j‖ ^ 2) * fS p.a q.a (‖p.c l - q.c n‖ ^ 2) *
  k ((u.a + v.a) * (p.a + q.a) / ((u.a + v.a) + (p.a + q.a))) (‖ctr u.a (u.c i) v.a (v.c j) - ctr p.a (p.c l) q.a (q.c n)‖ ^ 2)
lemma K_e {w k} (K : Ker w k) (u v p q : Sh) (i j l n) : K4 w (u.e i) (v.e j) (p.e l) (q.e n) = I4 k u v p q i j l n := by
  simp only [K4, K2, e_f, ← Complex.ofReal_mul]; rw [integral_complex_ofReal]; congr 1
  --> ⊢ ∫ (x : Space × Space), w (x.1 - x.2) * (ga u.a (u.c i) x.1 * ga v.a (v.c j) x.1 * (ga p.a (p.c l) x.2 * ga q.a (q.c n) x.2)) ∂volume.prod volume = I4 k u v p q i j l n
  rw [I4, fS, fS, mul_mul_mul_comm (Real.exp _), mul_assoc, ← K.two (add_pos u.pos v.pos) (add_pos p.pos q.pos), ← integral_const_mul]
  --> ⊢ … = ∫ (a : Space × Space), Real.exp (-(u.a * v.a / (u.a + v.a) * ‖u.c i - v.c j‖ ^ 2)) * Real.exp (-(p.a * q.a / (p.a + q.a) * ‖p.c l - q.c n‖ ^ 2)) * (w (a.1 - a.2) * (ga (u.a + v.a) (ctr u.a (u.c i) v.a (v.c j)) a.1 * ga (p.a + q.a) (ctr p.a (p.c l) q.a (q.c n)) a.2)) ∂volume.prod volume
  congr 1; ext z; rw [ga_mul (add_pos u.pos v.pos), ga_mul (add_pos p.pos q.pos)]; /-> z : Space × Space  ⊢ w (z.1 - z.2) * (… * ga (u.a + v.a) (ctr u.a (u.c i) v.a (v.c j)) z.1 * (… * ga (p.a + q.a) (ctr p.a (p.c l) q.a (q.c n)) z.2)) = Real.exp (-(u.a * v.a / (u.a + v.a) * ‖u.c i - v.c j‖ ^ 2)) * Real.exp (-(p.a * q.a / (p.a + q.a) * ‖p.c l - q.c n‖ ^ 2)) * (w (z.1 - z.2) * (ga (u.a + v.a) (ctr u.a (u.c i) v.a (v.c j)) z.1 * ga (p.a + q.a) (ctr p.a (p.c l) q.a (q.c n)) z.2)) -/ ring
lemma K_A {w k} (K : Ker w k) (u v p q : Sh) {a b c d} (h : (a + b + c + d) % 7 = 0) : (K4 w (u.A a) (v.A b) (p.A c) (q.A d)).re =
    ∑ l ∈ range 4, ∑ j ∈ range 7, ∑ i ∈ range 7, cs (c * l + b * j + a * i) * ((if l = 0 then 7 else 14) * I4 k u v p q i j l 0) := by
  have e1 (n) : ww (d * n) * K4 w (u.A a) (v.A b) (p.A c) (q.e n) = K4 w (u.A a) (v.A b) (p.A c) (q.e 0) := by
    have := K.tr (u.A_rot a n) (v.A_rot b n) (p.A_rot c n) (q.e_rot 0 n)
    --> this : K4 w (u.A a) (v.A b) (p.A c) (q.e (0 + n)) = ww (a * n) * ww (b * n) * ww (c * n) * 1 * K4 w (u.A a) (v.A b) (p.A c) (q.e 0)
    rw [zero_add] at this; rw [this, ← mul_assoc]; simp only [mul_one, ← ww_add, ← add_mul]
    --> this : K4 w (u.A a) (v.A b) (p.A c) (q.e n) = …
    --> ⊢ ww ((d + (a + b + c)) * n) * K4 w (u.A a) (v.A b) (p.A c) (q.e 0) = K4 w (u.A a) (v.A b) (p.A c) (q.e 0)
    rw [ww_one.2 (by rw [add_comm, Nat.mul_mod, h]; simp), one_mul]
  let F (l) := (ww (c * l) * K4 w (u.A a) (v.A b) (p.e l) (q.e 0)).re
  have e2 (l n) (h : n + l = 7) : F l = F n := by
    simp only [F]
    --> ⊢ (ww (c * l) * K4 w (u.A a) (v.A b) (p.e l) (q.e 0)).re = (ww (c * n) * K4 w (u.A a) (v.A b) (p.e n) (q.e 0)).re
    rw [K.rl (u.A_y a) (v.A_y b) (p.e_y (j := n) (by omega)) (q.e_y (j := 0) rfl), ← ww_conj (a := c * n) (by rw [← mul_add, h]; simp), ← map_mul, Complex.conj_re]
  have e3 (l) : F l = ∑ j ∈ range 7, ∑ i ∈ range 7, cs (c * l + b * j + a * i) * I4 k u v p q i j l 0 := by
    simp only [F, A]; rw [K.l2]
    --> ⊢ (ww (c * l) * ∑ i ∈ range 7, ww (b * i) * K4 w (∑ k ∈ range 7, ww (a * k) • u.e k) (v.e i) (p.e l) (q.e 0)).re = …
    simp only [K.l1, K_e K, mul_sum, ← mul_assoc, ← ww_add, Complex.re_sum, Complex.re_mul_ofReal, ww_re, add_assoc]
  simp only [mul_left_comm (cs _), ← mul_sum, ← e3]
  --> ⊢ (K4 w (u.A a) (v.A b) (p.A c) (q.A d)).re = ∑ x ∈ range 4, (if x = 0 then 7 else 14) * F x
  rw [A.eq_1 q, K.l4]; simp only [e1]; rw [A.eq_1 p, K.l3]; simp only [Complex.re_sum]
  --> ⊢ ∑ x ∈ range 7, ∑ i ∈ range 7, (ww (c * i) * K4 w (u.A a) (v.A b) (p.e i) (q.e 0)).re = …
  change ∑ _ ∈ range 7, ∑ l ∈ range 7, F l = _
  --> ⊢ ∑ x ∈ range 7, ∑ l ∈ range 7, F l = ∑ x ∈ range 4, (if x = 0 then 7 else 14) * F x
  clear_value F
  simp [sum_range_succ, e2 4 3 rfl, e2 5 2 rfl, e2 6 1 rfl]; /-> ⊢ 7 * F 0 + 7 * F 1 + 7 * F 2 + 7 * F 3 + 7 * F 3 + 7 * F 2 + 7 * F 1 = 7 * F 0 + 14 * F 1 + 14 * F 2 + 14 * F 3 -/ ring
end Sh

lemma gram_schmidt (n : ℕ) (G T : ℕ → ℕ → ℝ) (hG : ∀ i < n, ∀ j < n, G i j = G j i)
    (hT : ∀ i a, T i a = (if i = a then 1 else 0) - ∑ j ∈ range i, (∑ b ∈ range n, T j b * G i b) / (∑ c ∈ range n, T j c * ∑ b ∈ range n, T j b * G c b) * T j a)
    (hp : ∀ j < n, 0 < ∑ c ∈ range n, T j c * ∑ b ∈ range n, T j b * G c b) :
    ∀ i < n, ∀ j < n, i ≠ j → ∑ c ∈ range n, T i c * ∑ b ∈ range n, T j b * G c b = 0 := by
  let B i j := ∑ c ∈ range n, T i c * ∑ b ∈ range n, T j b * G c b
  have s (i j) : B i j = B j i := by
    simp only [B, mul_sum]; rw [sum_comm]; refine sum_congr rfl fun a ha => sum_congr rfl fun b hb => ?_
    --> a : ℕ;  ha : a ∈ range n;  b : ℕ;  hb : b ∈ range n
    --> ⊢ T i b * (T j a * G b a) = T j a * (T i b * G a b)
    rw [hG a (mem_range.1 ha) b (mem_range.1 hb)]; /-> ⊢ T i b * (T j a * G b a) = T j a * (T i b * G b a) -/ ring
  have k (i) : i < n → ∀ j < i, B i j = 0 := by
    induction' i using Nat.strong_induction_on with i ih
    --> ih : ∀ m < i, m < n → ∀ j < m, B m j = 0
    intro hi j hj
    --> hi : i < n;  j : ℕ;  hj : j < i
    simp only [B, hT i, sub_mul, sum_sub_distrib, sum_mul]; rw [sum_comm]
    --> ⊢ ∑ x ∈ range n, (if i = x then 1 else 0) * ∑ b ∈ range n, T j b * G x b - ∑ y ∈ range i, ∑ x ∈ range n, ((∑ b ∈ range n, T y b * G i b) / ∑ c ∈ range n, T y c * ∑ b ∈ range n, T y b * G c b) * T y x * ∑ b ∈ range n, T j b * G x b = 0
    simp only [mul_assoc, ← mul_sum]
    --> ⊢ … - ∑ x ∈ range i, ((∑ b ∈ range n, T x b * G i b) / ∑ c ∈ range n, T x c * ∑ b ∈ range n, T x b * G c b) * ∑ i ∈ range n, T x i * ∑ b ∈ range n, T j b * G i b = 0
    rw [sum_eq_single_of_mem (s := range i) j (mem_range.2 hj), div_mul_cancel₀ _ (hp j (by omega)).ne']
    --> ⊢ ∑ x ∈ range n, (if i = x then 1 else 0) * ∑ b ∈ range n, T j b * G x b - ∑ b ∈ range n, T j b * G i b = 0
    · simp [hi]
    --> ⊢ ∀ b ∈ range i, b ≠ j → ((∑ b_1 ∈ range n, T b b_1 * G i b_1) / ∑ c ∈ range n, T b c * ∑ b_1 ∈ range n, T b b_1 * G c b_1) * ∑ i ∈ range n, T b i * ∑ b ∈ range n, T j b * G i b = 0
    intro l hl ne; rw [mem_range] at hl
    --> l : ℕ;  hl : l < i;  ne : l ≠ j
    --> ⊢ ((∑ b ∈ range n, T l b * G i b) / ∑ c ∈ range n, T l c * ∑ b ∈ range n, T l b * G c b) * ∑ i ∈ range n, T l i * ∑ b ∈ range n, T j b * G i b = 0
    refine mul_eq_zero_of_right _ ?_
    --> ⊢ ∑ i ∈ range n, T l i * ∑ b ∈ range n, T j b * G i b = 0
    rcases ne.lt_or_gt with h | h
    --> h : l < j
    exacts [(s l j).trans (ih j hj (by omega) l h), ih l hl (by omega) j h]
  intro i hi j hj ne
  --> i : ℕ;  hi : i < n;  j : ℕ;  hj : j < n;  ne : i ≠ j
  rcases ne.lt_or_gt with h | h
  --> h : i < j
  exacts [(s i j).trans (k j hj i h), k i hi j h]
end

noncomputable section
namespace BL
open Finset MeasureTheory ComplexConjugate
open Numerics hiding sq

structure OK : Prop where
  le : noL ≤ neL
  sm : neL ≤ 32
  pos : ∀ a < neL, 0 < saL a
  orb : ∀ p < ML, omL p < 7 ∧ oiL p < nfL ∧ ∀ q < ML, p = q ∨ omL p ≠ omL q ∨ oiL p ≠ oiL q
  gs : ∀ m < 4, ∀ z < 2, ∀ j < cntL z, 0 < gnL m z j

def sh (u : ℕ) : Sh := ⟨if 0 < saL (u / 2) then saL (u / 2) else 1, srL (u / 2), sg (u % 2) * szL (u / 2), by split_ifs <;> simp [*]⟩
def Bf (m z a : ℕ) : DC := ∑ s ∈ range (nzL a), (sg (z * s) : ℂ) • (sh (2 * a + s)).A m
def Ob (m z i : ℕ) : DC := ∑ a ∈ range (cntL z), (coL m z i a : ℂ) • Bf m z a
def Bi (m i : ℕ) : DC := Bf m (parL i) (locL i)
def Oi (m i : ℕ) : DC := Ob m (parL i) (locL i)
def Ph (p : ℕ) : DC := Oi (omL p) (oiL p)
lemma sh_c (u k) : (sh u).c k = v3 (cenL u k) := by simp [Sh.c, sh, v3, cenL]
lemma sh_flip (u m) : Tr (mir 0 1) 1 ((sh u).A m) ((sh (flipL u)).A m) := by
  have e : flipL u / 2 = u / 2 := by unfold flipL; /-> ⊢ (if u / 2 < noL then u / 2 * 2 + (1 - u % 2) else u) / 2 = u / 2 -/ split_ifs <;> omega
  refine Sh.A_z _ _ (by simp [sh, e]) (by simp [sh, e]) ?_ m
  --> ⊢ (sh u).z = -(sh (flipL u)).z
  simp only [sh, e]; unfold flipL szL; split_ifs
  --> h✝ : u / 2 < noL  ⊢ sg (u % 2) * szdL (u / 2) = -(sg ((u / 2 * 2 + (1 - u % 2)) % 2) * szdL (u / 2))
  · rcases Nat.mod_two_eq_zero_or_one u with h | h <;> simp [h]
  --> h✝ : ¬u / 2 < noL  ⊢ sg (u % 2) * 0 = -(sg (u % 2) * 0)
  · simp
lemma Bf_sy (m) {z a} (hz : z < 2) (ha : a < cntL z) : Sy m z (Bf m z a) := by
  refine ⟨fun k x => ?_, fun x => ?_, fun x => ?_⟩ <;> simp only [Bf, DC.sum, DC.smul]
  --> k : ℕ;  x : Space
  --> ⊢ ∑ i ∈ range (nzL a), ↑(sg (z * i)) * ((sh (2 * a + i)).A m).f ((rot k) x) = ww (m * k) * ∑ i ∈ range (nzL a), ↑(sg (z * i)) * ((sh (2 * a + i)).A m).f x
  · simp only [Sh.A_rot _ _ _ _, mul_sum, mul_left_comm]
  --> x : Space
  --> ⊢ ∑ i ∈ range (nzL a), ↑(sg (z * i)) * ((sh (2 * a + i)).A m).f ((mir 0 1) x) = ↑(sg z) * ∑ i ∈ range (nzL a), ↑(sg (z * i)) * ((sh (2 * a + i)).A m).f x
  · simp only [sh_flip _ _ _, one_mul]
    --> ⊢ ∑ x_1 ∈ range (nzL a), ↑(sg (z * x_1)) * ((sh (flipL (2 * a + x_1))).A m).f x = …
    have e : (2 * a + 1) / 2 = a := by omega
    by_cases h : a < noL
    --> h : a < noL
    · interval_cases z <;> simp [nzL, h, sum_range_succ, flipL, e, mul_comm a 2] <;> ring
    --> h : ¬a < noL
    · obtain rfl : z = 0 := by by_contra k; /-> k : ¬z = 0  ⊢ False -/ simp [cntL, k, h] at ha
      --> ⊢ ∑ x_1 ∈ range (nzL a), ↑(sg (0 * x_1)) * … = ↑(sg 0) * ∑ i ∈ range (nzL a), ↑(sg (0 * i)) * ((sh (2 * a + i)).A m).f x
      simp [nzL, h, flipL]
  --> x : Space
  --> ⊢ ∑ i ∈ range (nzL a), ↑(sg (z * i)) * ((sh (2 * a + i)).A m).f ((mir 1 0) x) = (starRingEnd ℂ) (∑ i ∈ range (nzL a), ↑(sg (z * i)) * ((sh (2 * a + i)).A m).f x)
  · simp [Sh.A_y _ _ _]
lemma Ob_sy (m) {z} (hz : z < 2) (i) : Sy m z (Ob m z i) := Sy.sum _ _ fun _ h => Bf_sy m hz (mem_range.1 h)
lemma par_lt (i) : parL i < 2 := by unfold parL; split_ifs <;> simp
lemma Oi_sy (m i) : Sy m (parL i) (Oi m i) := Ob_sy m (par_lt i) _
lemma Oi_cj {m} (h : m < 7) (i) : Cj (Oi (ng m) i) (Oi m i) := by
  have : coL (ng m) = coL m := by unfold coL; /-> ⊢ (fun z i a => (∑ j ∈ range (cntL z), gtL (ab (ng m)) z i j * cdL (ab (ng m)) z j a) / √(gnL (ab (ng m)) z i)) = fun z i a => (∑ j ∈ range (cntL z), gtL (ab m) z i j * cdL (ab m) z j a) / √(gnL (ab m) z i) -/ rw [show ab (ng m) = ab m by unfold ab ng; /-> ⊢ min ((7 - m) % 7) (7 - (7 - m) % 7) = min m (7 - m) -/ omega]
  unfold Oi Ob; rw [this]; /-> ⊢ Cj (∑ a ∈ range (cntL (parL i)), ↑(coL m (parL i) (locL i) a) • Bf (ng m) (parL i) a) (∑ a ∈ range (cntL (parL i)), ↑(coL m (parL i) (locL i) a) • Bf m (parL i) a) -/ exact Cj.sum _ _ fun _ => Cj.sum _ _ fun _ => Sh.A_cj _ h
lemma loc_lt {i} (h : i < nfL) : locL i < cntL (parL i) := by
  unfold nfL at h; by_cases k : i < neL <;> simp [locL, cntL, parL, k]; /-> h : i < neL + noL;  k : ¬i < neL  ⊢ i - neL < noL -/ omega
lemma ix_eq {i a} (h : a < cntL (parL i)) : parL (ixL i a) = parL i ∧ locL (ixL i a) = a ∧ ixL i a < nfL := by
  by_cases k : i < neL <;> simp [cntL, parL, k] at h <;> simp [locL, ixL, parL, k, h, nfL]; /-> k : i < neL;  h : a < neL  ⊢ a < neL + noL -/ omega
lemma ng_lt (m) : ng m < 7 := by unfold ng; /-> ⊢ (7 - m) % 7 < 7 -/ omega

variable (h : OK)
include h
lemma cnt_le (z) : cntL z ≤ neL := by unfold cntL; split_ifs; /-> h✝ : z = 0  ⊢ neL ≤ neL -/ exacts [le_rfl, h.le]
lemma u_lt {z a s} (ha : a < cntL z) (hs : s ∈ range (nzL a)) : 2 * a + s < 2 * neL := by
  have := cnt_le h z; rw [mem_range, nzL] at hs; /-> hs : s < if a < noL then 2 else 1;  this : cntL z ≤ neL -/ split_ifs at hs <;> omega
lemma sh_a {u} (hu : u < 2 * neL) : (sh u).a = saL (u / 2) := if_pos (h.pos _ (by omega))
lemma pw_eq {u v} (hu : u < 2 * neL) (hv : v < 2 * neL) (k l) : fS (sh u).a (sh v).a (‖(sh u).c k - (sh v).c l‖ ^ 2) = pwL u v k l := by
  rw [sh_a h hu, sh_a h hv, sh_c, sh_c, v3_d]; /-> ⊢ fS (saL (u / 2)) (saL (v / 2)) (∑ c ∈ range 3, Numerics.sq (cenL u k c - cenL v l c)) = pwL u v k l -/ rfl
lemma pc_eq {u v} (hu : u < 2 * neL) (hv : v < 2 * neL) (k l) : ctr (sh u).a ((sh u).c k) (sh v).a ((sh v).c l) = v3 (pcL u v k l) := by
  rw [sh_a h hu, sh_a h hv, sh_c, sh_c, v3_ctr]; /-> ⊢ (v3 fun c => (saL (u / 2) * cenL u k c + saL (v / 2) * cenL v l c) / (saL (u / 2) + saL (v / 2))) = v3 (pcL u v k l) -/ rfl
lemma sb_eq {m z a b} (hm : m < 7) (hz : z < 2) (ha : a < cntL z) (hb : b < cntL z) : S2 (Bf m z a) (Bf m z b) = sbL (ab m) z a b := by
  have e (m) : (S2 (Bf m z a) (Bf m z b)).re = sbL m z a b := by
    rw [Bf, S2_l]; simp only [Bf, S2_r, mul_sum, Complex.re_sum, Complex.conj_ofReal, Complex.re_ofReal_mul]
    --> ⊢ ∑ x ∈ range (nzL a), ∑ x_1 ∈ range (nzL b), sg (z * x) * (sg (z * x_1) * (S2 ((sh (2 * a + x)).A m) ((sh (2 * b + x_1)).A m)).re) = sbL m z a b
    refine sum_congr rfl fun s hs => sum_congr rfl fun t ht => ?_
    --> s : ℕ;  hs : s ∈ range (nzL a);  t : ℕ;  ht : t ∈ range (nzL b)
    --> ⊢ sg (z * s) * (sg (z * t) * (S2 ((sh (2 * a + s)).A m) ((sh (2 * b + t)).A m)).re) = sg (z * s) * sg (z * t) * ∑ k ∈ range 7, ∑ l ∈ range 7, cs (6 * m * k + m * l) * pwL (2 * a + s) (2 * b + t) k l
    simp only [Sh.S_A, pw_eq h (u_lt h ha hs) (u_lt h hb ht), ← mul_assoc]
  rw [(Bf_sy m hz ha).real (Bf_sy m hz hb), ← e]
  --> ⊢ ↑(S2 (Bf m z a) (Bf m z b)).re = ↑(S2 (Bf (ab m) z a) (Bf (ab m) z b)).re
  obtain k | k : ab m = m ∨ ab m = ng m := by unfold ab ng; /-> ⊢ min m (7 - m) = m ∨ min m (7 - m) = (7 - m) % 7 -/ omega
  · rw [k]
  have c (a) : Cj (Bf (ng m) z a) (Bf m z a) := Cj.sum _ _ fun _ => Sh.A_cj _ hm
  rw [k, ← Complex.conj_re]; /-> ⊢ ↑((starRingEnd ℂ) (S2 (Bf m z a) (Bf m z b))).re = ↑(S2 (Bf (ng m) z a) (Bf (ng m) z b)).re -/ simp [S2, ← integral_conj, c _ _]
lemma Ob_on {m z i j} (hm : m < 7) (hz : z < 2) (hi : i < cntL z) (hj : j < cntL z) : S2 (Ob m z i) (Ob m z j) = (dl i j : ℝ) := by
  let D (i) : DC := ∑ a ∈ range (cntL z), (cdL (ab m) z i a : ℂ) • Bf m z a
  have g (i j) : S2 (D i) (D j) = ggL (ab m) z i j := by
    simp only [D]; rw [S2_l, ggL]; simp only [S2_r, Complex.conj_ofReal]; push_cast
    --> ⊢ ∑ x ∈ range (cntL z), ↑(cdL (ab m) z i x) * ∑ i ∈ range (cntL z), ↑(cdL (ab m) z j i) * S2 (Bf m z x) (Bf m z i) = ∑ x ∈ range (cntL z), ↑(cdL (ab m) z i x) * ∑ x_1 ∈ range (cntL z), ↑(cdL (ab m) z j x_1) * ↑(sbL (ab m) z x x_1)
    refine sum_congr rfl fun a ha => congrArg _ (sum_congr rfl fun b hb => ?_)
    --> a : ℕ;  ha : a ∈ range (cntL z);  b : ℕ;  hb : b ∈ range (cntL z)
    --> ⊢ ↑(cdL (ab m) z j b) * S2 (Bf m z a) (Bf m z b) = ↑(cdL (ab m) z j b) * ↑(sbL (ab m) z a b)
    rw [sb_eq h hm hz (mem_range.1 ha) (mem_range.1 hb)]
  have e (i) : Ob m z i = ∑ j ∈ range (cntL z), (((√(gnL (ab m) z i))⁻¹ * gtL (ab m) z i j : ℝ) : ℂ) • D j := DC.ext fun x => by
    --> hi : i✝ < cntL z;  x : Space
    --> ⊢ (Ob m z i).f x = (∑ j ∈ range (cntL z), ↑((√(gnL (ab m) z i))⁻¹ * gtL (ab m) z i j) • D j).f x
    simp only [Ob, D, DC.sum, DC.smul, coL]; push_cast; simp only [sum_div, sum_mul, mul_sum]; rw [sum_comm]; congr! 2; /-> a✝¹ : x✝¹ ∈ range (cntL z);  a✝ : x✝ ∈ range (cntL z)  ⊢ ↑(gtL (ab m) z i x✝¹) * ↑(cdL (ab m) z x✝¹ x✝) / ↑√(gnL (ab m) z i) * (Bf m z x✝).f x = (↑√(gnL (ab m) z i))⁻¹ * ↑(gtL (ab m) z i x✝¹) * (↑(cdL (ab m) z x✝¹ x✝) * (Bf m z x✝).f x) -/ ring
  have p := h.gs (ab m) (by unfold ab; omega) z hz
  --> p : ∀ j < cntL z, 0 < gnL (ab m) z j
  have o := gram_schmidt (cntL z) (ggL (ab m) z) (gtL (ab m) z) (fun i _ j _ => by simpa [g] using S2_conj (D i) (D j)) (fun i a => by rw [gtL]; push_cast; rfl) p i hi j hj
  --> o : i ≠ j → ∑ c ∈ range (cntL z), gtL (ab m) z i c * ∑ b ∈ range (cntL z), gtL (ab m) z j b * ggL (ab m) z c b = 0
  rw [e, e, S2_l]; simp only [S2_r, g, Complex.conj_ofReal]; norm_cast
  --> ⊢ ∑ i_1 ∈ range (cntL z), (√(gnL (ab m) z i))⁻¹ * gtL (ab m) z i i_1 * ∑ i ∈ range (cntL z), (√(gnL (ab m) z j))⁻¹ * gtL (ab m) z j i * ggL (ab m) z i_1 i = dl i j
  simp only [mul_assoc, ← mul_sum, mul_left_comm (gtL _ _ _ _) (√_)⁻¹]
  --> ⊢ (√(gnL (ab m) z i))⁻¹ * ((√(gnL (ab m) z j))⁻¹ * ∑ i_1 ∈ range (cntL z), gtL (ab m) z i i_1 * ∑ i ∈ range (cntL z), gtL (ab m) z j i * ggL (ab m) z i_1 i) = dl i j
  unfold dl; split_ifs with k
  --> k : i = j
  --> ⊢ (√(gnL (ab m) z i))⁻¹ * ((√(gnL (ab m) z j))⁻¹ * ∑ i_1 ∈ range (cntL z), gtL (ab m) z i i_1 * ∑ i ∈ range (cntL z), gtL (ab m) z j i * ggL (ab m) z i_1 i) = 1
  · subst k; rw [← gnL]; have := p i hi; field_simp; /-> hj : i < cntL z;  o : i ≠ i → ∑ c ∈ range (cntL z), gtL (ab m) z i c * ∑ b ∈ range (cntL z), gtL (ab m) z i b * ggL (ab m) z c b = 0;  this : 0 < gnL (ab m) z i  ⊢ gnL (ab m) z i = √(gnL (ab m) z i) ^ 2 -/ rw [Real.sq_sqrt this.le]
  --> k : ¬i = j
  --> ⊢ (√(gnL (ab m) z i))⁻¹ * ((√(gnL (ab m) z j))⁻¹ * ∑ i_1 ∈ range (cntL z), gtL (ab m) z i i_1 * ∑ i ∈ range (cntL z), gtL (ab m) z j i * ggL (ab m) z i_1 i) = 0
  · simp [o k]
lemma Ph_on {p q} (hp : p < ML) (hq : q < ML) : S2 (Ph p) (Ph q) = (dl p q : ℝ) := by
  obtain ⟨a, b, c⟩ := h.orb p hp
  --> a : omL p < 7;  b : oiL p < nfL;  c : ∀ q < ML, p = q ∨ omL p ≠ omL q ∨ oiL p ≠ oiL q
  obtain ⟨a', b', -⟩ := h.orb q hq
  --> a' : omL q < 7;  b' : oiL q < nfL
  by_cases e : omL p = omL q ∧ parL (oiL p) = parL (oiL q)
  --> e : omL p = omL q ∧ parL (oiL p) = parL (oiL q)
  · unfold Ph Oi; rw [e.1, e.2, Ob_on h a' (par_lt _) (e.2 ▸ loc_lt b) (loc_lt b')]
    --> ⊢ ↑(dl (locL (oiL p)) (locL (oiL q))) = ↑(dl p q)
    have : locL (oiL p) = locL (oiL q) ↔ p = q := ⟨fun k => by
      --> k : locL (oiL p) = locL (oiL q)  ⊢ p = q
      have := c q hq; obtain ⟨e1, e2⟩ := e
      --> this : p = q ∨ omL p ≠ omL q ∨ oiL p ≠ oiL q;  e1 : omL p = omL q;  e2 : parL (oiL p) = parL (oiL q)
      unfold locL parL at *; split_ifs at k e2 <;> omega, fun k => k ▸ rfl⟩
    simp only [dl, this]
  --> e : ¬(omL p = omL q ∧ parL (oiL p) = parL (oiL q))
  · rw [dl, if_neg (by rintro rfl; /-> hq : p < ML;  a' : omL p < 7;  b' : oiL p < nfL;  e : ¬(omL p = omL p ∧ parL (oiL p) = parL (oiL p))  ⊢ False -/ simp at e)]
    --> ⊢ S2 (Ph p) (Ph q) = ↑0
    exact (Oi_sy _ _).orth (Oi_sy _ _) (by have := par_lt (oiL p); have := par_lt (oiL q); /-> this✝ : parL (oiL p) < 2;  this : parL (oiL q) < 2  ⊢ omL p % 7 ≠ omL q % 7 ∨ (parL (oiL p) + parL (oiL q)) % 2 ≠ 0 -/ omega)

omit h in
def KK := K4 (fun x => ‖x‖)
omit h in
lemma KK_sw (a b c d) : (KK a b c d).re = (KK c d a b).re := by rw [KK, ker_L.sw]
omit h in
lemma KK_12 (a b c d) : (KK a b c d).re = (KK b a c d).re := by rw [KK, K4_12]
omit h in
lemma KK_34 (a b c d) : (KK a b c d).re = (KK a b d c).re := by rw [KK, K4_34]
omit h in
lemma digits {n a b c d k : ℕ} (ha : a < n) (hb : b < n) (hc : c < n) (hd : d < n) (e : k = a + n * (b + n * (c + n * d))) :
    k / n ^ 0 % n = a ∧ k / n ^ 1 % n = b ∧ k / n ^ 2 % n = c ∧ k / n ^ 3 % n = d := by
  have p : 0 < n := by omega
  simp [e, pow_succ, ← Nat.div_div_eq_div_mul, Nat.add_mul_div_left _ _ p, Nat.div_eq_of_lt, Nat.mod_eq_of_lt, ha, hb, hc, hd]
omit h in
def JT (u v w x a b c d : ℕ) : ℝ := (KK ((sh u).A a) ((sh v).A b) ((sh w).A c) ((sh x).A d)).re
omit h in
def MS (a b c d : ℕ) : Prop := a < 7 ∧ b < 7 ∧ c < 7 ∧ d < 7 ∧ (a + b + c + d) % 7 = 0
lemma d3_eq {t a b c d} (u0 : qsL t 0 < 2 * neL) (u1 : qsL t 1 < 2 * neL) (u2 : qsL t 2 < 2 * neL) (u3 : qsL t 3 < 2 * neL) (m : (a + b + c + d) % 7 = 0) :
    d3L a b c t = JT (qsL t 0) (qsL t 1) (qsL t 2) (qsL t 3) a b c d := by
  have e (i j l) : (if l = 0 then 7 else 14) * Sh.I4 kerL (sh (qsL t 0)) (sh (qsL t 1)) (sh (qsL t 2)) (sh (qsL t 3)) i j l 0 = d0L t i j l := by
    rw [Sh.I4, pw_eq h u0 u1, pw_eq h u2 u3, pc_eq h u0 u1, pc_eq h u2 u3, v3_d, sh_a h u0, sh_a h u1, sh_a h u2, sh_a h u3, d0L]; push_cast; rfl
  rw [JT, KK, Sh.K_A ker_L _ _ _ _ m]
  --> ⊢ d3L a b c t = ∑ l ∈ range 4, ∑ j ∈ range 7, ∑ i ∈ range 7, cs (c * l + b * j + a * i) * ((if l = 0 then 7 else 14) * Sh.I4 kerL (sh (qsL t 0)) (sh (qsL t 1)) (sh (qsL t 2)) (sh (qsL t 3)) i j l 0)
  simp only [e, d3L, d2L, d1L, if_true, one_ne_zero, if_false, mul_sum, ← sum_sub_distrib, ← sum_add_distrib]
  --> ⊢ ∑ x ∈ range 4, ∑ x_1 ∈ range 7, ∑ x_2 ∈ range 7, (cs (c * x) * (cs (b * x_1) * (cs (a * x_2) * d0L t x_2 x_1 x) - sn (b * x_1) * (sn (a * x_2) * d0L t x_2 x_1 x)) - sn (c * x) * (sn (b * x_1) * (cs (a * x_2) * d0L t x_2 x_1 x) + cs (b * x_1) * (sn (a * x_2) * d0L t x_2 x_1 x))) = ∑ x ∈ range 4, ∑ x_1 ∈ range 7, ∑ x_2 ∈ range 7, cs (c * x + b * x_1 + a * x_2) * d0L t x_2 x_1 x
  congr! 3; simp only [cs_add, sn_add]; ring
lemma j0_eq {u v w x a b c d} (hu : u < 2 * neL ∧ v < 2 * neL ∧ w < 2 * neL ∧ x < 2 * neL ∧ MS a b c d) : j0L u v w x a b c d = JT u v w x a b c d := by
  have k4 (u v w x a b c d) (hu : u < 2 * neL ∧ v < 2 * neL ∧ w < 2 * neL ∧ x < 2 * neL ∧ MS a b c d) : j4L u v w x a b c d = JT u v w x a b c d := by
    have e (t k) : qkL (qxL t k) = k := by unfold qxL; /-> ⊢ qkL (if t < nqL ∧ qkdL t = k then t else nqL + k) = k -/ split_ifs with h <;> simp [qkL, *]
    have e := e (qiL (tri (tri u v) (tri w x))) (u + 64 * (v + 64 * (w + 64 * x)))
    --> e : qkL (qxL (qiL (tri (tri u v) (tri w x))) (u + 64 * (v + 64 * (w + 64 * x)))) = u + 64 * (v + 64 * (w + 64 * x))
    unfold j4L; generalize qxL _ _ = t at e
    --> t : ℕ;  e : qkL t = u + 64 * (v + 64 * (w + 64 * x))  ⊢ j5L t a b c = JT u v w x a b c d
    obtain ⟨u0, u1, u2, u3, ha, hb, hc, hd, m⟩ := hu
    --> hu : u✝ < 2 * neL ∧ v✝ < 2 * neL ∧ w✝ < 2 * neL ∧ x✝ < 2 * neL ∧ MS a✝ b✝ c✝ d✝;  u0 : u < 2 * neL
    --> u1 : v < 2 * neL;  u2 : w < 2 * neL;  u3 : x < 2 * neL;  ha : a < 7;  hb : b < 7;  hc : c < 7
    --> hd : d < 7;  m : (a + b + c + d) % 7 = 0
    obtain ⟨rfl, rfl, rfl, rfl⟩ : qsL t 0 = u ∧ qsL t 1 = v ∧ qsL t 2 = w ∧ qsL t 3 = x := by
      have l : 2 * neL ≤ 64 := Nat.mul_le_mul_left 2 h.sm
      exact digits (u0.trans_le l) (u1.trans_le l) (u2.trans_le l) (u3.trans_le l) e
    --> ⊢ j5L t a b c = JT (qsL t 0) (qsL t 1) (qsL t 2) (qsL t 3) a b c d
    unfold j5L; split_ifs
    --> h✝ : a < 4  ⊢ d3L a b c t = JT (qsL t 0) (qsL t 1) (qsL t 2) (qsL t 3) a b c d
    · exact d3_eq h u0 u1 u2 u3 m
    --> h✝ : ¬a < 4  ⊢ d3L (ng a) (ng b) (ng c) t = JT (qsL t 0) (qsL t 1) (qsL t 2) (qsL t 3) a b c d
    · rw [d3_eq h u0 u1 u2 u3 (d := ng d) (by unfold ng; /-> ⊢ ((7 - a) % 7 + (7 - b) % 7 + (7 - c) % 7 + (7 - d) % 7) % 7 = 0 -/ omega)]
      --> ⊢ JT (qsL t 0) (qsL t 1) (qsL t 2) (qsL t 3) (ng a) (ng b) (ng c) (ng d) = …
      exact K4_cj (Sh.A_cj _ ha) (Sh.A_cj _ hb) (Sh.A_cj _ hc) (Sh.A_cj _ hd)
  have k3 (u v w x a b c d) (hu : u < 2 * neL ∧ v < 2 * neL ∧ w < 2 * neL ∧ x < 2 * neL ∧ MS a b c d) : j3L u v w x a b c d = JT u v w x a b c d := by
    unfold j3L; split_ifs <;> rw [k4 _ _ _ _ _ _ _ _ (by unfold MS at *; omega)]; unfold JT; /-> h✝ : tri u v < tri w x  ⊢ (KK ((sh w).A c) ((sh x).A d) ((sh u).A a) ((sh v).A b)).re = (KK ((sh u).A a) ((sh v).A b) ((sh w).A c) ((sh x).A d)).re -/ with_reducible exact KK_sw ..
  have k2 (u v w x a b c d) (hu : u < 2 * neL ∧ v < 2 * neL ∧ w < 2 * neL ∧ x < 2 * neL ∧ MS a b c d) : j2L u v w x a b c d = JT u v w x a b c d := by
    unfold j2L; split_ifs <;> rw [k3 _ _ _ _ _ _ _ _ (by unfold MS at *; omega)]; unfold JT; /-> h✝ : w < x  ⊢ (KK ((sh u).A a) ((sh v).A b) ((sh x).A d) ((sh w).A c)).re = (KK ((sh u).A a) ((sh v).A b) ((sh w).A c) ((sh x).A d)).re -/ with_reducible exact KK_34 ..
  have k1 (u v w x a b c d) (hu : u < 2 * neL ∧ v < 2 * neL ∧ w < 2 * neL ∧ x < 2 * neL ∧ MS a b c d) : j1L u v w x a b c d = JT u v w x a b c d := by
    unfold j1L; split_ifs <;> rw [k2 _ _ _ _ _ _ _ _ (by unfold MS at *; omega)]; unfold JT; /-> h✝ : u < v  ⊢ (KK ((sh v).A b) ((sh u).A a) ((sh w).A c) ((sh x).A d)).re = (KK ((sh u).A a) ((sh v).A b) ((sh w).A c) ((sh x).A d)).re -/ with_reducible exact KK_12 ..
  unfold j0L; split_ifs
  --> h✝ : qiL (tri (tri u v) (tri w x)) = 0
  --> ⊢ j1L (flipL u) (flipL v) (flipL w) (flipL x) a b c d = JT u v w x a b c d
  · have f {u} (k : u < 2 * neL) : flipL u < 2 * neL := by unfold flipL; /-> ⊢ (if u / 2 < noL then u / 2 * 2 + (1 - u % 2) else u) < 2 * neL -/ split_ifs <;> omega
    rw [k1 _ _ _ _ _ _ _ _ ⟨f hu.1, f hu.2.1, f hu.2.2.1, f hu.2.2.2.1, hu.2.2.2.2⟩]
    --> ⊢ JT (flipL u) (flipL v) (flipL w) (flipL x) a b c d = JT u v w x a b c d
    unfold JT KK; rw [ker_L.tr (sh_flip u a) (sh_flip v b) (sh_flip w c) (sh_flip x d)]; /-> ⊢ (K4 (fun x => ‖x‖) ((sh (flipL u)).A a) ((sh (flipL v)).A b) ((sh (flipL w)).A c) ((sh (flipL x)).A d)).re = (1 * 1 * 1 * 1 * K4 (fun x => ‖x‖) ((sh (flipL u)).A a) ((sh (flipL v)).A b) ((sh (flipL w)).A c) ((sh (flipL x)).A d)).re -/ simp only [one_mul]
  --> h✝ : ¬qiL (tri (tri u v) (tri w x)) = 0  ⊢ j1L u v w x a b c d = JT u v w x a b c d
  · exact k1 _ _ _ _ _ _ _ _ hu
lemma zs_eq {i j k l zi zj zk zl a b c d} (hi : i < cntL zi) (hj : j < cntL zj) (hk : k < cntL zk) (hl : l < cntL zl) (m : MS a b c d) :
    zsL i j k l zi zj zk zl a b c d = (KK (Bf a zi i) (Bf b zj j) (Bf c zk k) (Bf d zl l)).re := by
  unfold KK Bf; rw [ker_L.l1]; simp only [ker_L.l2]; simp only [ker_L.l3]
  --> ⊢ zsL i j k l zi zj zk zl a b c d = (∑ x ∈ range (nzL i), ↑(sg (zi * x)) * ∑ x_1 ∈ range (nzL j), ↑(sg (zj * x_1)) * ∑ i_1 ∈ range (nzL k), ↑(sg (zk * i_1)) * K4 (fun x => ‖x‖) ((sh (2 * i + x)).A a) ((sh (2 * j + x_1)).A b) ((sh (2 * k + i_1)).A c) (∑ s ∈ range (nzL l), ↑(sg (zl * s)) • (sh (2 * l + s)).A d)).re
  simp only [ker_L.l4, mul_sum, Complex.re_sum, Complex.re_ofReal_mul]
  --> ⊢ zsL i j k l zi zj zk zl a b c d = ∑ x ∈ range (nzL i), ∑ x_1 ∈ range (nzL j), ∑ x_2 ∈ range (nzL k), ∑ x_3 ∈ range (nzL l), sg (zi * x) * (sg (zj * x_1) * (sg (zk * x_2) * (sg (zl * x_3) * (K4 (fun x => ‖x‖) ((sh (2 * i + x)).A a) ((sh (2 * j + x_1)).A b) ((sh (2 * k + x_2)).A c) ((sh (2 * l + x_3)).A d)).re)))
  refine sum_congr rfl fun p hp => sum_congr rfl fun q hq => sum_congr rfl fun r hr => sum_congr rfl fun s hs => ?_
  --> p : ℕ;  hp : p ∈ range (nzL i);  q : ℕ;  hq : q ∈ range (nzL j);  r : ℕ;  hr : r ∈ range (nzL k)
  --> s : ℕ;  hs : s ∈ range (nzL l)
  --> ⊢ sg (zi * p + zj * q + zk * r + zl * s) * j0L (2 * i + p) (2 * j + q) (2 * k + r) (2 * l + s) a b c d = sg (zi * p) * (sg (zj * q) * (sg (zk * r) * (sg (zl * s) * (K4 (fun x => ‖x‖) ((sh (2 * i + p)).A a) ((sh (2 * j + q)).A b) ((sh (2 * k + r)).A c) ((sh (2 * l + s)).A d)).re)))
  rw [j0_eq h ⟨u_lt h hi hp, u_lt h hj hq, u_lt h hk hr, u_lt h hl hs, m⟩]; /-> ⊢ … * JT (2 * i + p) (2 * j + q) (2 * k + r) (2 * l + s) a b c d = … -/ simp only [sg_add, mul_assoc, JT, KK]
lemma t4_eq {t i j k l} (hi : i < nfL) (hj : j < nfL) (hk : k < nfL) (hl : l < cntL (p4L i j k)) (m : MS (cmL t 0) (cmL t 1) (cmL t 2) (cmL t 3)) :
    t4L t j k i l = (KK (Oi (cmL t 0) i) (Oi (cmL t 1) j) (Oi (cmL t 2) k) (Ob (cmL t 3) (p4L i j k) l)).re := by
  unfold KK Oi
  --> ⊢ t4L t j k i l = (K4 (fun x => ‖x‖) (Ob (cmL t 0) (parL i) (locL i)) (Ob (cmL t 1) (parL j) (locL j)) (Ob (cmL t 2) (parL k) (locL k)) (Ob (cmL t 3) (p4L i j k) l)).re
  rw [t4L, if_pos hl, Ob, ker_L.l1, Complex.re_sum]; refine sum_congr rfl fun a ha => ?_
  --> a : ℕ;  ha : a ∈ range (cntL (parL i))
  --> ⊢ cfL t 0 i a * t3L t k (ixL i a) j l = (↑(coL (cmL t 0) (parL i) (locL i) a) * K4 (fun x => ‖x‖) (Bf (cmL t 0) (parL i) a) (Ob (cmL t 1) (parL j) (locL j)) (Ob (cmL t 2) (parL k) (locL k)) (Ob (cmL t 3) (p4L i j k) l)).re
  obtain ⟨a1, a2, -⟩ := ix_eq (mem_range.1 ha)
  --> a1 : parL (ixL i a) = parL i;  a2 : locL (ixL i a) = a
  have e1 : p4L (ixL i a) j k = p4L i j k := by simp only [p4L, a1]
  rw [Complex.re_ofReal_mul, t3L, e1, if_pos hl, Ob, ker_L.l2, Complex.re_sum]; refine congrArg _ (sum_congr rfl fun b hb => ?_)
  --> b : ℕ;  hb : b ∈ range (cntL (parL j))
  --> ⊢ cfL t 1 j b * t2L t (ixL i a) (ixL j b) k l = (↑(coL (cmL t 1) (parL j) (locL j) b) * K4 (fun x => ‖x‖) (Bf (cmL t 0) (parL i) a) (Bf (cmL t 1) (parL j) b) (Ob (cmL t 2) (parL k) (locL k)) (Ob (cmL t 3) (p4L i j k) l)).re
  obtain ⟨b1, b2, -⟩ := ix_eq (mem_range.1 hb)
  --> b1 : parL (ixL j b) = parL j;  b2 : locL (ixL j b) = b
  have e2 : p4L (ixL i a) (ixL j b) k = p4L i j k := by simp only [p4L, a1, b1]
  rw [Complex.re_ofReal_mul, t2L, e2, if_pos hl, Ob, ker_L.l3, Complex.re_sum]; refine congrArg _ (sum_congr rfl fun c hc => ?_)
  --> c : ℕ;  hc : c ∈ range (cntL (parL k))
  --> ⊢ cfL t 2 k c * t1L t (ixL i a) (ixL j b) (ixL k c) l = (↑(coL (cmL t 2) (parL k) (locL k) c) * K4 (fun x => ‖x‖) (Bf (cmL t 0) (parL i) a) (Bf (cmL t 1) (parL j) b) (Bf (cmL t 2) (parL k) c) (Ob (cmL t 3) (p4L i j k) l)).re
  obtain ⟨c1, c2, -⟩ := ix_eq (mem_range.1 hc)
  --> c1 : parL (ixL k c) = parL k;  c2 : locL (ixL k c) = c
  have e3 : p4L (ixL i a) (ixL j b) (ixL k c) = p4L i j k := by simp only [p4L, a1, b1, c1]
  rw [Complex.re_ofReal_mul, t1L, e3, if_pos hl, Ob, ker_L.l4, Complex.re_sum]; refine congrArg _ (sum_congr rfl fun d hd => ?_)
  --> d : ℕ;  hd : d ∈ range (cntL (p4L i j k))
  --> ⊢ coL (cmL t 3) (p4L i j k) l d * t0L t (ixL i a) (ixL j b) (ixL k c) d = (↑(coL (cmL t 3) (p4L i j k) l d) * K4 (fun x => ‖x‖) (Bf (cmL t 0) (parL i) a) (Bf (cmL t 1) (parL j) b) (Bf (cmL t 2) (parL k) c) (Bf (cmL t 3) (p4L i j k) d)).re
  rw [mem_range] at ha hb hc hd
  --> ha : a < cntL (parL i);  hb : b < cntL (parL j);  hc : c < cntL (parL k);  hd : d < cntL (p4L i j k)
  rw [Complex.re_ofReal_mul, t0L, e3, if_pos hd, a1, a2, b1, b2, c1, c2, zs_eq h ha hb hc hd m]; /-> ⊢ coL (cmL t 3) (p4L i j k) l d * (KK (Bf (cmL t 0) (parL i) a) (Bf (cmL t 1) (parL j) b) (Bf (cmL t 2) (parL k) c) (Bf (cmL t 3) (p4L i j k) d)).re = coL (cmL t 3) (p4L i j k) l d * (K4 (fun x => ‖x‖) (Bf (cmL t 0) (parL i) a) (Bf (cmL t 1) (parL j) b) (Bf (cmL t 2) (parL k) c) (Bf (cmL t 3) (p4L i j k) d)).re -/ rfl
omit h in
def ES (i j k l a b c d : ℕ) : Prop := i < nfL ∧ j < nfL ∧ k < nfL ∧ l < nfL ∧ (parL i + parL j + parL k + parL l) % 2 = 0 ∧ MS a b c d
lemma e0_eq (o) {i j k l a b c d} (hu : ES i j k l a b c d) : e0L o i j k l a b c d = (KK (Oi a i) (Oi b j) (Oi c k) (Oi d l)).re := by
  revert i j k l a b c d
  --> ⊢ ∀ {i j k l a b c d : ℕ}, ES i j k l a b c d → …
  have k4 {i j k l a b c d} (hu : ES i j k l a b c d) : e4L i j k l a b c d = (KK (Oi a i) (Oi b j) (Oi c k) (Oi d l)).re := by
    have e (t k) : ckL (cxL t k) = k := by unfold cxL; /-> ⊢ ckL (if t < ncL ∧ ckdL t = k then t else ncL + k) = k -/ split_ifs with h <;> simp [ckL, *]
    have e := e (cixL a b c) (a + 7 * (b + 7 * (c + 7 * d)))
    --> e : ckL (cxL (cixL a b c) (a + 7 * (b + 7 * (c + 7 * d)))) = a + 7 * (b + 7 * (c + 7 * d))
    unfold e4L; generalize cxL _ _ = t at e
    --> t : ℕ;  e : ckL t = a + 7 * (b + 7 * (c + 7 * d))
    --> ⊢ t4L t j k i (locL l) = (KK (Oi a i) (Oi b j) (Oi c k) (Oi d l)).re
    obtain ⟨u0, u1, u2, u3, z, m⟩ := hu
    --> u0 : i < nfL;  u1 : j < nfL;  u2 : k < nfL;  u3 : l < nfL
    --> z : (parL i + parL j + parL k + parL l) % 2 = 0;  m : MS a b c d
    obtain ⟨rfl, rfl, rfl, rfl⟩ : cmL t 0 = a ∧ cmL t 1 = b ∧ cmL t 2 = c ∧ cmL t 3 = d := by
      exact digits m.1 m.2.1 m.2.2.1 m.2.2.2.1 e
    --> ⊢ t4L t j k i (locL l) = (KK (Oi (cmL t 0) i) (Oi (cmL t 1) j) (Oi (cmL t 2) k) (Oi (cmL t 3) l)).re
    have p : p4L i j k = parL l := by have := par_lt l; unfold p4L; /-> this : parL l < 2  ⊢ (parL i + parL j + parL k) % 2 = parL l -/ omega
    rw [t4_eq h u0 u1 u2 (p ▸ loc_lt u3) m, p]; /-> ⊢ (KK (Oi (cmL t 0) i) (Oi (cmL t 1) j) (Oi (cmL t 2) k) (Ob (cmL t 3) (parL l) (locL l))).re = … -/ rfl
  have k3 {i j k l a b c d} (hu : ES i j k l a b c d) : e3L o i j k l a b c d = (KK (Oi a i) (Oi b j) (Oi c k) (Oi d l)).re := by
    unfold e3L; split_ifs <;> rw [k4 (by simp only [ES, MS, ng] at hu ⊢; omega)]
    --> h✝ : o / 8 = 1
    --> ⊢ (KK (Oi (ng a) i) (Oi (ng b) j) (Oi (ng c) k) (Oi (ng d) l)).re = (KK (Oi a i) (Oi b j) (Oi c k) (Oi d l)).re
    obtain ⟨-, -, -, -, -, ha, hb, hc, hd, -⟩ := hu
    --> ha : a < 7;  hb : b < 7;  hc : c < 7;  hd : d < 7
    exact K4_cj (Oi_cj ha _) (Oi_cj hb _) (Oi_cj hc _) (Oi_cj hd _)
  have k2 {i j k l a b c d} (hu : ES i j k l a b c d) : e2L o i j k l a b c d = (KK (Oi a i) (Oi b j) (Oi c k) (Oi d l)).re := by
    unfold e2L; split_ifs <;> rw [k3 (by simp only [ES, MS] at hu ⊢; omega)]; /-> h✝ : o / 4 % 2 = 1  ⊢ (KK (Oi c k) (Oi d l) (Oi a i) (Oi b j)).re = (KK (Oi a i) (Oi b j) (Oi c k) (Oi d l)).re -/ with_reducible exact KK_sw ..
  have k1 {i j k l a b c d} (hu : ES i j k l a b c d) : e1L o i j k l a b c d = (KK (Oi a i) (Oi b j) (Oi c k) (Oi d l)).re := by
    unfold e1L; split_ifs <;> rw [k2 (by simp only [ES, MS] at hu ⊢; omega)]; /-> h✝ : o / 2 % 2 = 1  ⊢ (KK (Oi a i) (Oi b j) (Oi d l) (Oi c k)).re = (KK (Oi a i) (Oi b j) (Oi c k) (Oi d l)).re -/ with_reducible exact KK_34 ..
  intro i j k l a b c d hu
  unfold e0L; split_ifs <;> rw [k1 (by simp only [ES, MS] at hu ⊢; omega)]; /-> h✝ : o % 2 = 1  ⊢ (KK (Oi b j) (Oi a i) (Oi c k) (Oi d l)).re = (KK (Oi a i) (Oi b j) (Oi c k) (Oi d l)).re -/ with_reducible exact KK_12 ..
theorem two_eq {p q r s} (hp : p < ML) (hq : q < ML) (hr : r < ML) (hs : s < ML) :
    K2 (fun x => ‖x‖) (fun x => conj ((Ph p).f x) * (Ph r).f x) (fun x => conj ((Ph q).f x) * (Ph s).f x) = twoL p q r s := by
  obtain ⟨p1, p2, -⟩ := h.orb p hp
  --> p1 : omL p < 7;  p2 : oiL p < nfL
  obtain ⟨q1, q2, -⟩ := h.orb q hq
  --> q1 : omL q < 7;  q2 : oiL q < nfL
  obtain ⟨r1, r2, -⟩ := h.orb r hr
  --> r1 : omL r < 7;  r2 : oiL r < nfL
  obtain ⟨s1, s2, -⟩ := h.orb s hs
  --> s1 : omL s < 7;  s2 : oiL s < nfL
  simp only [Ph, ← Oi_cj p1 _ _, ← Oi_cj q1 _ _]; rw [← K4, twoL]
  --> ⊢ K4 (fun x => ‖x‖) (Oi (ng (omL p)) (oiL p)) (Oi (omL r) (oiL r)) (Oi (ng (omL q)) (oiL q)) (Oi (omL s) (oiL s)) = ↑(if chL p q = chL r s then e0L (copL (ng (omL p)) (omL r) (ng (omL q))) (oiL p) (oiL r) (oiL q) (oiL s) (ng (omL p)) (omL r) (ng (omL q)) (omL s) else 0)
  split_ifs with k <;> simp only [chL, opL] at k
  --> k : (omL p + omL q) % 7 * 2 + (parL (oiL p) + parL (oiL q)) % 2 = (omL r + omL s) % 7 * 2 + (parL (oiL r) + parL (oiL s)) % 2
  --> ⊢ … = ↑(e0L … (oiL p) (oiL r) (oiL q) (oiL s) (ng (omL p)) (omL r) (ng (omL q)) (omL s))
  · rw [e0_eq h _ (by simp only [ES, MS, ng]; /-> ⊢ oiL p < nfL ∧ oiL r < nfL ∧ oiL q < nfL ∧ oiL s < nfL ∧ (parL (oiL p) + parL (oiL r) + parL (oiL q) + parL (oiL s)) % 2 = 0 ∧ (7 - omL p) % 7 < 7 ∧ omL r < 7 ∧ (7 - omL q) % 7 < 7 ∧ omL s < 7 ∧ ((7 - omL p) % 7 + omL r + (7 - omL q) % 7 + omL s) % 7 = 0 -/ omega)]
    --> ⊢ … = ↑(KK (Oi (ng (omL p)) (oiL p)) (Oi (omL r) (oiL r)) (Oi (ng (omL q)) (oiL q)) (Oi (omL s) (oiL s))).re
    exact (Complex.conj_eq_iff_re.1 (ker_L.rl (Oi_sy _ _).y (Oi_sy _ _).y (Oi_sy _ _).y (Oi_sy _ _).y).symm).symm
  --> k : ¬(omL p + omL q) % 7 * 2 + (parL (oiL p) + parL (oiL q)) % 2 = (omL r + omL s) % 7 * 2 + (parL (oiL r) + parL (oiL s)) % 2
  --> ⊢ K4 (fun x => ‖x‖) (Oi (ng (omL p)) (oiL p)) (Oi (omL r) (oiL r)) (Oi (ng (omL q)) (oiL q)) (Oi (omL s) (oiL s)) = ↑0
  · exact ker_L.orth (Oi_sy _ _) (Oi_sy _ _) (Oi_sy _ _) (Oi_sy _ _) (by simp only [ng]; /-> ⊢ ((7 - omL p) % 7 + omL r + (7 - omL q) % 7 + omL s) % 7 ≠ 0 ∨ (parL (oiL p) + parL (oiL r) + parL (oiL q) + parL (oiL s)) % 2 ≠ 0 -/ omega)
end BL
end

noncomputable section
namespace BU
open Finset MeasureTheory ComplexConjugate
open Numerics hiding sq

structure OK : Prop where
  le : noU ≤ neU
  sm : neU ≤ 32
  pos : ∀ a < neU, 0 < saU a
  orb : ∀ p < MU, omU p < 7 ∧ oiU p < nfU ∧ ∀ q < MU, p = q ∨ omU p ≠ omU q ∨ oiU p ≠ oiU q
  gs : ∀ m < 4, ∀ z < 2, ∀ j < cntU z, 0 < gnU m z j

def sh (u : ℕ) : Sh := ⟨if 0 < saU (u / 2) then saU (u / 2) else 1, srU (u / 2), sg (u % 2) * szU (u / 2), by split_ifs <;> simp [*]⟩
def Bf (m z a : ℕ) : DC := ∑ s ∈ range (nzU a), (sg (z * s) : ℂ) • (sh (2 * a + s)).A m
def Ob (m z i : ℕ) : DC := ∑ a ∈ range (cntU z), (coU m z i a : ℂ) • Bf m z a
def Bi (m i : ℕ) : DC := Bf m (parU i) (locU i)
def Oi (m i : ℕ) : DC := Ob m (parU i) (locU i)
def Ph (p : ℕ) : DC := Oi (omU p) (oiU p)
lemma sh_c (u k) : (sh u).c k = v3 (cenU u k) := by simp [Sh.c, sh, v3, cenU]
lemma sh_flip (u m) : Tr (mir 0 1) 1 ((sh u).A m) ((sh (flipU u)).A m) := by
  have e : flipU u / 2 = u / 2 := by unfold flipU; /-> ⊢ (if u / 2 < noU then u / 2 * 2 + (1 - u % 2) else u) / 2 = u / 2 -/ split_ifs <;> omega
  refine Sh.A_z _ _ (by simp [sh, e]) (by simp [sh, e]) ?_ m
  --> ⊢ (sh u).z = -(sh (flipU u)).z
  simp only [sh, e]; unfold flipU szU; split_ifs
  --> h✝ : u / 2 < noU  ⊢ sg (u % 2) * szdU (u / 2) = -(sg ((u / 2 * 2 + (1 - u % 2)) % 2) * szdU (u / 2))
  · rcases Nat.mod_two_eq_zero_or_one u with h | h <;> simp [h]
  --> h✝ : ¬u / 2 < noU  ⊢ sg (u % 2) * 0 = -(sg (u % 2) * 0)
  · simp
lemma Bf_sy (m) {z a} (hz : z < 2) (ha : a < cntU z) : Sy m z (Bf m z a) := by
  refine ⟨fun k x => ?_, fun x => ?_, fun x => ?_⟩ <;> simp only [Bf, DC.sum, DC.smul]
  --> k : ℕ;  x : Space
  --> ⊢ ∑ i ∈ range (nzU a), ↑(sg (z * i)) * ((sh (2 * a + i)).A m).f ((rot k) x) = ww (m * k) * ∑ i ∈ range (nzU a), ↑(sg (z * i)) * ((sh (2 * a + i)).A m).f x
  · simp only [Sh.A_rot _ _ _ _, mul_sum, mul_left_comm]
  --> x : Space
  --> ⊢ ∑ i ∈ range (nzU a), ↑(sg (z * i)) * ((sh (2 * a + i)).A m).f ((mir 0 1) x) = ↑(sg z) * ∑ i ∈ range (nzU a), ↑(sg (z * i)) * ((sh (2 * a + i)).A m).f x
  · simp only [sh_flip _ _ _, one_mul]
    --> ⊢ ∑ x_1 ∈ range (nzU a), ↑(sg (z * x_1)) * ((sh (flipU (2 * a + x_1))).A m).f x = …
    have e : (2 * a + 1) / 2 = a := by omega
    by_cases h : a < noU
    --> h : a < noU
    · interval_cases z <;> simp [nzU, h, sum_range_succ, flipU, e, mul_comm a 2] <;> ring
    --> h : ¬a < noU
    · obtain rfl : z = 0 := by by_contra k; simp [cntU, k, h] at ha
      --> ⊢ ∑ x_1 ∈ range (nzU a), ↑(sg (0 * x_1)) * … = ↑(sg 0) * ∑ i ∈ range (nzU a), ↑(sg (0 * i)) * ((sh (2 * a + i)).A m).f x
      simp [nzU, h, flipU]
  --> x : Space
  --> ⊢ ∑ i ∈ range (nzU a), ↑(sg (z * i)) * ((sh (2 * a + i)).A m).f ((mir 1 0) x) = (starRingEnd ℂ) (∑ i ∈ range (nzU a), ↑(sg (z * i)) * ((sh (2 * a + i)).A m).f x)
  · simp [Sh.A_y _ _ _]
lemma Ob_sy (m) {z} (hz : z < 2) (i) : Sy m z (Ob m z i) := Sy.sum _ _ fun _ h => Bf_sy m hz (mem_range.1 h)
lemma par_lt (i) : parU i < 2 := by unfold parU; split_ifs <;> simp
lemma Oi_sy (m i) : Sy m (parU i) (Oi m i) := Ob_sy m (par_lt i) _
lemma Oi_cj {m} (h : m < 7) (i) : Cj (Oi (ng m) i) (Oi m i) := by
  have : coU (ng m) = coU m := by unfold coU; /-> ⊢ (fun z i a => (∑ j ∈ range (cntU z), gtU (ab (ng m)) z i j * cdU (ab (ng m)) z j a) / √(gnU (ab (ng m)) z i)) = fun z i a => (∑ j ∈ range (cntU z), gtU (ab m) z i j * cdU (ab m) z j a) / √(gnU (ab m) z i) -/ rw [show ab (ng m) = ab m by unfold ab ng; omega]
  unfold Oi Ob; rw [this]; /-> ⊢ Cj (∑ a ∈ range (cntU (parU i)), ↑(coU m (parU i) (locU i) a) • Bf (ng m) (parU i) a) (∑ a ∈ range (cntU (parU i)), ↑(coU m (parU i) (locU i) a) • Bf m (parU i) a) -/ exact Cj.sum _ _ fun _ => Cj.sum _ _ fun _ => Sh.A_cj _ h
lemma loc_lt {i} (h : i < nfU) : locU i < cntU (parU i) := by
  unfold nfU at h; by_cases k : i < neU <;> simp [locU, cntU, parU, k]; /-> h : i < neU + noU;  k : ¬i < neU  ⊢ i - neU < noU -/ omega
lemma ix_eq {i a} (h : a < cntU (parU i)) : parU (ixU i a) = parU i ∧ locU (ixU i a) = a ∧ ixU i a < nfU := by
  by_cases k : i < neU <;> simp [cntU, parU, k] at h <;> simp [locU, ixU, parU, k, h, nfU]; /-> k : i < neU;  h : a < neU  ⊢ a < neU + noU -/ omega
lemma ng_lt (m) : ng m < 7 := by unfold ng; omega

variable (h : OK)
include h
lemma cnt_le (z) : cntU z ≤ neU := by unfold cntU; split_ifs; /-> h✝ : z = 0  ⊢ neU ≤ neU -/ exacts [le_rfl, h.le]
lemma u_lt {z a s} (ha : a < cntU z) (hs : s ∈ range (nzU a)) : 2 * a + s < 2 * neU := by
  have := cnt_le h z; rw [mem_range, nzU] at hs; /-> hs : s < if a < noU then 2 else 1;  this : cntU z ≤ neU -/ split_ifs at hs <;> omega
lemma sh_a {u} (hu : u < 2 * neU) : (sh u).a = saU (u / 2) := if_pos (h.pos _ (by omega))
lemma pw_eq {u v} (hu : u < 2 * neU) (hv : v < 2 * neU) (k l) : fS (sh u).a (sh v).a (‖(sh u).c k - (sh v).c l‖ ^ 2) = pwU u v k l := by
  rw [sh_a h hu, sh_a h hv, sh_c, sh_c, v3_d]; /-> ⊢ fS (saU (u / 2)) (saU (v / 2)) (∑ c ∈ range 3, Numerics.sq (cenU u k c - cenU v l c)) = pwU u v k l -/ rfl
lemma pc_eq {u v} (hu : u < 2 * neU) (hv : v < 2 * neU) (k l) : ctr (sh u).a ((sh u).c k) (sh v).a ((sh v).c l) = v3 (pcU u v k l) := by
  rw [sh_a h hu, sh_a h hv, sh_c, sh_c, v3_ctr]; /-> ⊢ (v3 fun c => (saU (u / 2) * cenU u k c + saU (v / 2) * cenU v l c) / (saU (u / 2) + saU (v / 2))) = v3 (pcU u v k l) -/ rfl
lemma sb_eq {m z a b} (hm : m < 7) (hz : z < 2) (ha : a < cntU z) (hb : b < cntU z) : S2 (Bf m z a) (Bf m z b) = sbU (ab m) z a b := by
  have e (m) : (S2 (Bf m z a) (Bf m z b)).re = sbU m z a b := by
    rw [Bf, S2_l]; simp only [Bf, S2_r, mul_sum, Complex.re_sum, Complex.conj_ofReal, Complex.re_ofReal_mul]
    --> ⊢ ∑ x ∈ range (nzU a), ∑ x_1 ∈ range (nzU b), sg (z * x) * (sg (z * x_1) * (S2 ((sh (2 * a + x)).A m) ((sh (2 * b + x_1)).A m)).re) = sbU m z a b
    refine sum_congr rfl fun s hs => sum_congr rfl fun t ht => ?_
    --> s : ℕ;  hs : s ∈ range (nzU a);  t : ℕ;  ht : t ∈ range (nzU b)
    --> ⊢ sg (z * s) * (sg (z * t) * (S2 ((sh (2 * a + s)).A m) ((sh (2 * b + t)).A m)).re) = sg (z * s) * sg (z * t) * ∑ k ∈ range 7, ∑ l ∈ range 7, cs (6 * m * k + m * l) * pwU (2 * a + s) (2 * b + t) k l
    simp only [Sh.S_A, pw_eq h (u_lt h ha hs) (u_lt h hb ht), ← mul_assoc]
  rw [(Bf_sy m hz ha).real (Bf_sy m hz hb), ← e]
  --> ⊢ ↑(S2 (Bf m z a) (Bf m z b)).re = ↑(S2 (Bf (ab m) z a) (Bf (ab m) z b)).re
  obtain k | k : ab m = m ∨ ab m = ng m := by unfold ab ng; omega
  · rw [k]
  have c (a) : Cj (Bf (ng m) z a) (Bf m z a) := Cj.sum _ _ fun _ => Sh.A_cj _ hm
  rw [k, ← Complex.conj_re]; simp [S2, ← integral_conj, c _ _]
lemma Ob_on {m z i j} (hm : m < 7) (hz : z < 2) (hi : i < cntU z) (hj : j < cntU z) : S2 (Ob m z i) (Ob m z j) = (dl i j : ℝ) := by
  let D (i) : DC := ∑ a ∈ range (cntU z), (cdU (ab m) z i a : ℂ) • Bf m z a
  have g (i j) : S2 (D i) (D j) = ggU (ab m) z i j := by
    simp only [D]; rw [S2_l, ggU]; simp only [S2_r, Complex.conj_ofReal]; push_cast
    --> ⊢ ∑ x ∈ range (cntU z), ↑(cdU (ab m) z i x) * ∑ i ∈ range (cntU z), ↑(cdU (ab m) z j i) * S2 (Bf m z x) (Bf m z i) = ∑ x ∈ range (cntU z), ↑(cdU (ab m) z i x) * ∑ x_1 ∈ range (cntU z), ↑(cdU (ab m) z j x_1) * ↑(sbU (ab m) z x x_1)
    refine sum_congr rfl fun a ha => congrArg _ (sum_congr rfl fun b hb => ?_)
    --> a : ℕ;  ha : a ∈ range (cntU z);  b : ℕ;  hb : b ∈ range (cntU z)
    --> ⊢ ↑(cdU (ab m) z j b) * S2 (Bf m z a) (Bf m z b) = ↑(cdU (ab m) z j b) * ↑(sbU (ab m) z a b)
    rw [sb_eq h hm hz (mem_range.1 ha) (mem_range.1 hb)]
  have e (i) : Ob m z i = ∑ j ∈ range (cntU z), (((√(gnU (ab m) z i))⁻¹ * gtU (ab m) z i j : ℝ) : ℂ) • D j := DC.ext fun x => by
    --> hi : i✝ < cntU z;  x : Space
    --> ⊢ (Ob m z i).f x = (∑ j ∈ range (cntU z), ↑((√(gnU (ab m) z i))⁻¹ * gtU (ab m) z i j) • D j).f x
    simp only [Ob, D, DC.sum, DC.smul, coU]; push_cast; simp only [sum_div, sum_mul, mul_sum]; rw [sum_comm]; congr! 2; /-> a✝¹ : x✝¹ ∈ range (cntU z);  a✝ : x✝ ∈ range (cntU z)  ⊢ ↑(gtU (ab m) z i x✝¹) * ↑(cdU (ab m) z x✝¹ x✝) / ↑√(gnU (ab m) z i) * (Bf m z x✝).f x = (↑√(gnU (ab m) z i))⁻¹ * ↑(gtU (ab m) z i x✝¹) * (↑(cdU (ab m) z x✝¹ x✝) * (Bf m z x✝).f x) -/ ring
  have p := h.gs (ab m) (by unfold ab; omega) z hz
  --> p : ∀ j < cntU z, 0 < gnU (ab m) z j
  have o := gram_schmidt (cntU z) (ggU (ab m) z) (gtU (ab m) z) (fun i _ j _ => by simpa [g] using S2_conj (D i) (D j)) (fun i a => by rw [gtU]; push_cast; rfl) p i hi j hj
  --> o : i ≠ j → ∑ c ∈ range (cntU z), gtU (ab m) z i c * ∑ b ∈ range (cntU z), gtU (ab m) z j b * ggU (ab m) z c b = 0
  rw [e, e, S2_l]; simp only [S2_r, g, Complex.conj_ofReal]; norm_cast
  --> ⊢ ∑ i_1 ∈ range (cntU z), (√(gnU (ab m) z i))⁻¹ * gtU (ab m) z i i_1 * ∑ i ∈ range (cntU z), (√(gnU (ab m) z j))⁻¹ * gtU (ab m) z j i * ggU (ab m) z i_1 i = dl i j
  simp only [mul_assoc, ← mul_sum, mul_left_comm (gtU _ _ _ _) (√_)⁻¹]
  --> ⊢ (√(gnU (ab m) z i))⁻¹ * ((√(gnU (ab m) z j))⁻¹ * ∑ i_1 ∈ range (cntU z), gtU (ab m) z i i_1 * ∑ i ∈ range (cntU z), gtU (ab m) z j i * ggU (ab m) z i_1 i) = dl i j
  unfold dl; split_ifs with k
  --> k : i = j
  --> ⊢ (√(gnU (ab m) z i))⁻¹ * ((√(gnU (ab m) z j))⁻¹ * ∑ i_1 ∈ range (cntU z), gtU (ab m) z i i_1 * ∑ i ∈ range (cntU z), gtU (ab m) z j i * ggU (ab m) z i_1 i) = 1
  · subst k; rw [← gnU]; have := p i hi; field_simp; /-> hj : i < cntU z;  o : i ≠ i → ∑ c ∈ range (cntU z), gtU (ab m) z i c * ∑ b ∈ range (cntU z), gtU (ab m) z i b * ggU (ab m) z c b = 0;  this : 0 < gnU (ab m) z i  ⊢ gnU (ab m) z i = √(gnU (ab m) z i) ^ 2 -/ rw [Real.sq_sqrt this.le]
  --> k : ¬i = j
  --> ⊢ (√(gnU (ab m) z i))⁻¹ * ((√(gnU (ab m) z j))⁻¹ * ∑ i_1 ∈ range (cntU z), gtU (ab m) z i i_1 * ∑ i ∈ range (cntU z), gtU (ab m) z j i * ggU (ab m) z i_1 i) = 0
  · simp [o k]
lemma Ph_on {p q} (hp : p < MU) (hq : q < MU) : S2 (Ph p) (Ph q) = (dl p q : ℝ) := by
  obtain ⟨a, b, c⟩ := h.orb p hp
  --> a : omU p < 7;  b : oiU p < nfU;  c : ∀ q < MU, p = q ∨ omU p ≠ omU q ∨ oiU p ≠ oiU q
  obtain ⟨a', b', -⟩ := h.orb q hq
  --> a' : omU q < 7;  b' : oiU q < nfU
  by_cases e : omU p = omU q ∧ parU (oiU p) = parU (oiU q)
  --> e : omU p = omU q ∧ parU (oiU p) = parU (oiU q)
  · unfold Ph Oi; rw [e.1, e.2, Ob_on h a' (par_lt _) (e.2 ▸ loc_lt b) (loc_lt b')]
    --> ⊢ ↑(dl (locU (oiU p)) (locU (oiU q))) = ↑(dl p q)
    have : locU (oiU p) = locU (oiU q) ↔ p = q := ⟨fun k => by
      --> k : locU (oiU p) = locU (oiU q)  ⊢ p = q
      have := c q hq; obtain ⟨e1, e2⟩ := e
      --> this : p = q ∨ omU p ≠ omU q ∨ oiU p ≠ oiU q;  e1 : omU p = omU q;  e2 : parU (oiU p) = parU (oiU q)
      unfold locU parU at *; split_ifs at k e2 <;> omega, fun k => k ▸ rfl⟩
    simp only [dl, this]
  --> e : ¬(omU p = omU q ∧ parU (oiU p) = parU (oiU q))
  · rw [dl, if_neg (by rintro rfl; /-> hq : p < MU;  a' : omU p < 7;  b' : oiU p < nfU;  e : ¬(omU p = omU p ∧ parU (oiU p) = parU (oiU p))  ⊢ False -/ simp at e)]
    --> ⊢ S2 (Ph p) (Ph q) = ↑0
    exact (Oi_sy _ _).orth (Oi_sy _ _) (by have := par_lt (oiU p); have := par_lt (oiU q); /-> this✝ : parU (oiU p) < 2;  this : parU (oiU q) < 2  ⊢ omU p % 7 ≠ omU q % 7 ∨ (parU (oiU p) + parU (oiU q)) % 2 ≠ 0 -/ omega)

omit h in
def KK := K4 (fun x => 1 / ‖x‖)
omit h in
lemma KK_sw (a b c d) : (KK a b c d).re = (KK c d a b).re := by rw [KK, ker_U.sw]
omit h in
lemma KK_12 (a b c d) : (KK a b c d).re = (KK b a c d).re := by rw [KK, K4_12]
omit h in
lemma KK_34 (a b c d) : (KK a b c d).re = (KK a b d c).re := by rw [KK, K4_34]
omit h in
lemma digits {n a b c d k : ℕ} (ha : a < n) (hb : b < n) (hc : c < n) (hd : d < n) (e : k = a + n * (b + n * (c + n * d))) :
    k / n ^ 0 % n = a ∧ k / n ^ 1 % n = b ∧ k / n ^ 2 % n = c ∧ k / n ^ 3 % n = d := …  -- left out, as it's much like another proof
omit h in
def JT (u v w x a b c d : ℕ) : ℝ := (KK ((sh u).A a) ((sh v).A b) ((sh w).A c) ((sh x).A d)).re
omit h in
def MS (a b c d : ℕ) : Prop := a < 7 ∧ b < 7 ∧ c < 7 ∧ d < 7 ∧ (a + b + c + d) % 7 = 0
lemma d3_eq {t a b c d} (u0 : qsU t 0 < 2 * neU) (u1 : qsU t 1 < 2 * neU) (u2 : qsU t 2 < 2 * neU) (u3 : qsU t 3 < 2 * neU) (m : (a + b + c + d) % 7 = 0) :
    d3U a b c t = JT (qsU t 0) (qsU t 1) (qsU t 2) (qsU t 3) a b c d := by
  have e (i j l) : (if l = 0 then 7 else 14) * Sh.I4 kerU (sh (qsU t 0)) (sh (qsU t 1)) (sh (qsU t 2)) (sh (qsU t 3)) i j l 0 = d0U t i j l := by
    rw [Sh.I4, pw_eq h u0 u1, pw_eq h u2 u3, pc_eq h u0 u1, pc_eq h u2 u3, v3_d, sh_a h u0, sh_a h u1, sh_a h u2, sh_a h u3, d0U]; push_cast; rfl
  rw [JT, KK, Sh.K_A ker_U _ _ _ _ m]
  --> ⊢ d3U a b c t = ∑ l ∈ range 4, ∑ j ∈ range 7, ∑ i ∈ range 7, cs (c * l + b * j + a * i) * ((if l = 0 then 7 else 14) * Sh.I4 kerU (sh (qsU t 0)) (sh (qsU t 1)) (sh (qsU t 2)) (sh (qsU t 3)) i j l 0)
  simp only [e, d3U, d2U, d1U, if_true, one_ne_zero, if_false, mul_sum, ← sum_sub_distrib, ← sum_add_distrib]
  --> ⊢ ∑ x ∈ range 4, ∑ x_1 ∈ range 7, ∑ x_2 ∈ range 7, (cs (c * x) * (cs (b * x_1) * (cs (a * x_2) * d0U t x_2 x_1 x) - sn (b * x_1) * (sn (a * x_2) * d0U t x_2 x_1 x)) - sn (c * x) * (sn (b * x_1) * (cs (a * x_2) * d0U t x_2 x_1 x) + cs (b * x_1) * (sn (a * x_2) * d0U t x_2 x_1 x))) = ∑ x ∈ range 4, ∑ x_1 ∈ range 7, ∑ x_2 ∈ range 7, cs (c * x + b * x_1 + a * x_2) * d0U t x_2 x_1 x
  congr! 3; simp only [cs_add, sn_add]; ring
lemma j0_eq {u v w x a b c d} (hu : u < 2 * neU ∧ v < 2 * neU ∧ w < 2 * neU ∧ x < 2 * neU ∧ MS a b c d) : j0U u v w x a b c d = JT u v w x a b c d := by
  have k4 (u v w x a b c d) (hu : u < 2 * neU ∧ v < 2 * neU ∧ w < 2 * neU ∧ x < 2 * neU ∧ MS a b c d) : j4U u v w x a b c d = JT u v w x a b c d := by
    have e (t k) : qkU (qxU t k) = k := by unfold qxU; /-> ⊢ qkU (if t < nqU ∧ qkdU t = k then t else nqU + k) = k -/ split_ifs with h <;> simp [qkU, *]
    have e := e (qiU (tri (tri u v) (tri w x))) (u + 64 * (v + 64 * (w + 64 * x)))
    --> e : qkU (qxU (qiU (tri (tri u v) (tri w x))) (u + 64 * (v + 64 * (w + 64 * x)))) = u + 64 * (v + 64 * (w + 64 * x))
    unfold j4U; generalize qxU _ _ = t at e
    --> t : ℕ;  e : qkU t = u + 64 * (v + 64 * (w + 64 * x))  ⊢ j5U t a b c = JT u v w x a b c d
    obtain ⟨u0, u1, u2, u3, ha, hb, hc, hd, m⟩ := hu
    --> hu : u✝ < 2 * neU ∧ v✝ < 2 * neU ∧ w✝ < 2 * neU ∧ x✝ < 2 * neU ∧ MS a✝ b✝ c✝ d✝;  u0 : u < 2 * neU
    --> u1 : v < 2 * neU;  u2 : w < 2 * neU;  u3 : x < 2 * neU;  ha : a < 7;  hb : b < 7;  hc : c < 7
    --> hd : d < 7;  m : (a + b + c + d) % 7 = 0
    obtain ⟨rfl, rfl, rfl, rfl⟩ : qsU t 0 = u ∧ qsU t 1 = v ∧ qsU t 2 = w ∧ qsU t 3 = x := by
      have l : 2 * neU ≤ 64 := Nat.mul_le_mul_left 2 h.sm
      exact digits (u0.trans_le l) (u1.trans_le l) (u2.trans_le l) (u3.trans_le l) e
    --> ⊢ j5U t a b c = JT (qsU t 0) (qsU t 1) (qsU t 2) (qsU t 3) a b c d
    unfold j5U; split_ifs
    --> h✝ : a < 4  ⊢ d3U a b c t = JT (qsU t 0) (qsU t 1) (qsU t 2) (qsU t 3) a b c d
    · exact d3_eq h u0 u1 u2 u3 m
    --> h✝ : ¬a < 4  ⊢ d3U (ng a) (ng b) (ng c) t = JT (qsU t 0) (qsU t 1) (qsU t 2) (qsU t 3) a b c d
    · rw [d3_eq h u0 u1 u2 u3 (d := ng d) (by unfold ng; omega)]
      --> ⊢ JT (qsU t 0) (qsU t 1) (qsU t 2) (qsU t 3) (ng a) (ng b) (ng c) (ng d) = …
      exact K4_cj (Sh.A_cj _ ha) (Sh.A_cj _ hb) (Sh.A_cj _ hc) (Sh.A_cj _ hd)
  have k3 (u v w x a b c d) (hu : u < 2 * neU ∧ v < 2 * neU ∧ w < 2 * neU ∧ x < 2 * neU ∧ MS a b c d) : j3U u v w x a b c d = JT u v w x a b c d := by
    unfold j3U; split_ifs <;> rw [k4 _ _ _ _ _ _ _ _ (by unfold MS at *; omega)]; unfold JT; with_reducible exact KK_sw ..
  have k2 (u v w x a b c d) (hu : u < 2 * neU ∧ v < 2 * neU ∧ w < 2 * neU ∧ x < 2 * neU ∧ MS a b c d) : j2U u v w x a b c d = JT u v w x a b c d := by
    unfold j2U; split_ifs <;> rw [k3 _ _ _ _ _ _ _ _ (by unfold MS at *; omega)]; unfold JT; with_reducible exact KK_34 ..
  have k1 (u v w x a b c d) (hu : u < 2 * neU ∧ v < 2 * neU ∧ w < 2 * neU ∧ x < 2 * neU ∧ MS a b c d) : j1U u v w x a b c d = JT u v w x a b c d := by
    unfold j1U; split_ifs <;> rw [k2 _ _ _ _ _ _ _ _ (by unfold MS at *; omega)]; unfold JT; with_reducible exact KK_12 ..
  unfold j0U; split_ifs
  --> h✝ : qiU (tri (tri u v) (tri w x)) = 0
  --> ⊢ j1U (flipU u) (flipU v) (flipU w) (flipU x) a b c d = JT u v w x a b c d
  · have f {u} (k : u < 2 * neU) : flipU u < 2 * neU := by unfold flipU; /-> ⊢ (if u / 2 < noU then u / 2 * 2 + (1 - u % 2) else u) < 2 * neU -/ split_ifs <;> omega
    rw [k1 _ _ _ _ _ _ _ _ ⟨f hu.1, f hu.2.1, f hu.2.2.1, f hu.2.2.2.1, hu.2.2.2.2⟩]
    --> ⊢ JT (flipU u) (flipU v) (flipU w) (flipU x) a b c d = JT u v w x a b c d
    unfold JT KK; rw [ker_U.tr (sh_flip u a) (sh_flip v b) (sh_flip w c) (sh_flip x d)]; /-> ⊢ (K4 (fun x => 1 / ‖x‖) ((sh (flipU u)).A a) ((sh (flipU v)).A b) ((sh (flipU w)).A c) ((sh (flipU x)).A d)).re = (1 * 1 * 1 * 1 * K4 (fun x => 1 / ‖x‖) ((sh (flipU u)).A a) ((sh (flipU v)).A b) ((sh (flipU w)).A c) ((sh (flipU x)).A d)).re -/ simp only [one_mul]
  --> h✝ : ¬qiU (tri (tri u v) (tri w x)) = 0  ⊢ j1U u v w x a b c d = JT u v w x a b c d
  · exact k1 _ _ _ _ _ _ _ _ hu
lemma zs_eq {i j k l zi zj zk zl a b c d} (hi : i < cntU zi) (hj : j < cntU zj) (hk : k < cntU zk) (hl : l < cntU zl) (m : MS a b c d) :
    zsU i j k l zi zj zk zl a b c d = (KK (Bf a zi i) (Bf b zj j) (Bf c zk k) (Bf d zl l)).re := by
  unfold KK Bf; rw [ker_U.l1]; simp only [ker_U.l2]; simp only [ker_U.l3]
  --> ⊢ zsU i j k l zi zj zk zl a b c d = (∑ x ∈ range (nzU i), ↑(sg (zi * x)) * ∑ x_1 ∈ range (nzU j), ↑(sg (zj * x_1)) * ∑ i_1 ∈ range (nzU k), ↑(sg (zk * i_1)) * K4 (fun x => 1 / ‖x‖) ((sh (2 * i + x)).A a) ((sh (2 * j + x_1)).A b) ((sh (2 * k + i_1)).A c) (∑ s ∈ range (nzU l), ↑(sg (zl * s)) • (sh (2 * l + s)).A d)).re
  simp only [ker_U.l4, mul_sum, Complex.re_sum, Complex.re_ofReal_mul]
  --> ⊢ zsU i j k l zi zj zk zl a b c d = ∑ x ∈ range (nzU i), ∑ x_1 ∈ range (nzU j), ∑ x_2 ∈ range (nzU k), ∑ x_3 ∈ range (nzU l), sg (zi * x) * (sg (zj * x_1) * (sg (zk * x_2) * (sg (zl * x_3) * (K4 (fun x => 1 / ‖x‖) ((sh (2 * i + x)).A a) ((sh (2 * j + x_1)).A b) ((sh (2 * k + x_2)).A c) ((sh (2 * l + x_3)).A d)).re)))
  refine sum_congr rfl fun p hp => sum_congr rfl fun q hq => sum_congr rfl fun r hr => sum_congr rfl fun s hs => ?_
  --> p : ℕ;  hp : p ∈ range (nzU i);  q : ℕ;  hq : q ∈ range (nzU j);  r : ℕ;  hr : r ∈ range (nzU k)
  --> s : ℕ;  hs : s ∈ range (nzU l)
  --> ⊢ sg (zi * p + zj * q + zk * r + zl * s) * j0U (2 * i + p) (2 * j + q) (2 * k + r) (2 * l + s) a b c d = sg (zi * p) * (sg (zj * q) * (sg (zk * r) * (sg (zl * s) * (K4 (fun x => 1 / ‖x‖) ((sh (2 * i + p)).A a) ((sh (2 * j + q)).A b) ((sh (2 * k + r)).A c) ((sh (2 * l + s)).A d)).re)))
  rw [j0_eq h ⟨u_lt h hi hp, u_lt h hj hq, u_lt h hk hr, u_lt h hl hs, m⟩]; simp only [sg_add, mul_assoc, JT, KK]
lemma t4_eq {t i j k l} (hi : i < nfU) (hj : j < nfU) (hk : k < nfU) (hl : l < cntU (p4U i j k)) (m : MS (cmU t 0) (cmU t 1) (cmU t 2) (cmU t 3)) :
    t4U t j k i l = (KK (Oi (cmU t 0) i) (Oi (cmU t 1) j) (Oi (cmU t 2) k) (Ob (cmU t 3) (p4U i j k) l)).re := by
  unfold KK Oi
  --> ⊢ t4U t j k i l = (K4 (fun x => 1 / ‖x‖) (Ob (cmU t 0) (parU i) (locU i)) (Ob (cmU t 1) (parU j) (locU j)) (Ob (cmU t 2) (parU k) (locU k)) (Ob (cmU t 3) (p4U i j k) l)).re
  rw [t4U, if_pos hl, Ob, ker_U.l1, Complex.re_sum]; refine sum_congr rfl fun a ha => ?_
  --> a : ℕ;  ha : a ∈ range (cntU (parU i))
  --> ⊢ cfU t 0 i a * t3U t k (ixU i a) j l = (↑(coU (cmU t 0) (parU i) (locU i) a) * K4 (fun x => 1 / ‖x‖) (Bf (cmU t 0) (parU i) a) (Ob (cmU t 1) (parU j) (locU j)) (Ob (cmU t 2) (parU k) (locU k)) (Ob (cmU t 3) (p4U i j k) l)).re
  obtain ⟨a1, a2, -⟩ := ix_eq (mem_range.1 ha)
  --> a1 : parU (ixU i a) = parU i;  a2 : locU (ixU i a) = a
  have e1 : p4U (ixU i a) j k = p4U i j k := by simp only [p4U, a1]
  rw [Complex.re_ofReal_mul, t3U, e1, if_pos hl, Ob, ker_U.l2, Complex.re_sum]; refine congrArg _ (sum_congr rfl fun b hb => ?_)
  --> b : ℕ;  hb : b ∈ range (cntU (parU j))
  --> ⊢ cfU t 1 j b * t2U t (ixU i a) (ixU j b) k l = (↑(coU (cmU t 1) (parU j) (locU j) b) * K4 (fun x => 1 / ‖x‖) (Bf (cmU t 0) (parU i) a) (Bf (cmU t 1) (parU j) b) (Ob (cmU t 2) (parU k) (locU k)) (Ob (cmU t 3) (p4U i j k) l)).re
  obtain ⟨b1, b2, -⟩ := ix_eq (mem_range.1 hb)
  --> b1 : parU (ixU j b) = parU j;  b2 : locU (ixU j b) = b
  have e2 : p4U (ixU i a) (ixU j b) k = p4U i j k := by simp only [p4U, a1, b1]
  rw [Complex.re_ofReal_mul, t2U, e2, if_pos hl, Ob, ker_U.l3, Complex.re_sum]; refine congrArg _ (sum_congr rfl fun c hc => ?_)
  --> c : ℕ;  hc : c ∈ range (cntU (parU k))
  --> ⊢ cfU t 2 k c * t1U t (ixU i a) (ixU j b) (ixU k c) l = (↑(coU (cmU t 2) (parU k) (locU k) c) * K4 (fun x => 1 / ‖x‖) (Bf (cmU t 0) (parU i) a) (Bf (cmU t 1) (parU j) b) (Bf (cmU t 2) (parU k) c) (Ob (cmU t 3) (p4U i j k) l)).re
  obtain ⟨c1, c2, -⟩ := ix_eq (mem_range.1 hc)
  --> c1 : parU (ixU k c) = parU k;  c2 : locU (ixU k c) = c
  have e3 : p4U (ixU i a) (ixU j b) (ixU k c) = p4U i j k := by simp only [p4U, a1, b1, c1]
  rw [Complex.re_ofReal_mul, t1U, e3, if_pos hl, Ob, ker_U.l4, Complex.re_sum]; refine congrArg _ (sum_congr rfl fun d hd => ?_)
  --> d : ℕ;  hd : d ∈ range (cntU (p4U i j k))
  --> ⊢ coU (cmU t 3) (p4U i j k) l d * t0U t (ixU i a) (ixU j b) (ixU k c) d = (↑(coU (cmU t 3) (p4U i j k) l d) * K4 (fun x => 1 / ‖x‖) (Bf (cmU t 0) (parU i) a) (Bf (cmU t 1) (parU j) b) (Bf (cmU t 2) (parU k) c) (Bf (cmU t 3) (p4U i j k) d)).re
  rw [mem_range] at ha hb hc hd
  --> ha : a < cntU (parU i);  hb : b < cntU (parU j);  hc : c < cntU (parU k);  hd : d < cntU (p4U i j k)
  rw [Complex.re_ofReal_mul, t0U, e3, if_pos hd, a1, a2, b1, b2, c1, c2, zs_eq h ha hb hc hd m]; /-> ⊢ coU (cmU t 3) (p4U i j k) l d * (KK (Bf (cmU t 0) (parU i) a) (Bf (cmU t 1) (parU j) b) (Bf (cmU t 2) (parU k) c) (Bf (cmU t 3) (p4U i j k) d)).re = coU (cmU t 3) (p4U i j k) l d * (K4 (fun x => 1 / ‖x‖) (Bf (cmU t 0) (parU i) a) (Bf (cmU t 1) (parU j) b) (Bf (cmU t 2) (parU k) c) (Bf (cmU t 3) (p4U i j k) d)).re -/ rfl
omit h in
def ES (i j k l a b c d : ℕ) : Prop := i < nfU ∧ j < nfU ∧ k < nfU ∧ l < nfU ∧ (parU i + parU j + parU k + parU l) % 2 = 0 ∧ MS a b c d
lemma e0_eq (o) {i j k l a b c d} (hu : ES i j k l a b c d) : e0U o i j k l a b c d = (KK (Oi a i) (Oi b j) (Oi c k) (Oi d l)).re := by
  revert i j k l a b c d
  --> ⊢ ∀ {i j k l a b c d : ℕ}, ES i j k l a b c d → …
  have k4 {i j k l a b c d} (hu : ES i j k l a b c d) : e4U i j k l a b c d = (KK (Oi a i) (Oi b j) (Oi c k) (Oi d l)).re := by
    have e (t k) : ckU (cxU t k) = k := by unfold cxU; /-> ⊢ ckU (if t < ncU ∧ ckdU t = k then t else ncU + k) = k -/ split_ifs with h <;> simp [ckU, *]
    have e := e (cixU a b c) (a + 7 * (b + 7 * (c + 7 * d)))
    --> e : ckU (cxU (cixU a b c) (a + 7 * (b + 7 * (c + 7 * d)))) = a + 7 * (b + 7 * (c + 7 * d))
    unfold e4U; generalize cxU _ _ = t at e
    --> t : ℕ;  e : ckU t = a + 7 * (b + 7 * (c + 7 * d))
    --> ⊢ t4U t j k i (locU l) = (KK (Oi a i) (Oi b j) (Oi c k) (Oi d l)).re
    obtain ⟨u0, u1, u2, u3, z, m⟩ := hu
    --> u0 : i < nfU;  u1 : j < nfU;  u2 : k < nfU;  u3 : l < nfU
    --> z : (parU i + parU j + parU k + parU l) % 2 = 0;  m : MS a b c d
    obtain ⟨rfl, rfl, rfl, rfl⟩ : cmU t 0 = a ∧ cmU t 1 = b ∧ cmU t 2 = c ∧ cmU t 3 = d := by
      exact digits m.1 m.2.1 m.2.2.1 m.2.2.2.1 e
    --> ⊢ t4U t j k i (locU l) = (KK (Oi (cmU t 0) i) (Oi (cmU t 1) j) (Oi (cmU t 2) k) (Oi (cmU t 3) l)).re
    have p : p4U i j k = parU l := by have := par_lt l; unfold p4U; /-> this : parU l < 2  ⊢ (parU i + parU j + parU k) % 2 = parU l -/ omega
    rw [t4_eq h u0 u1 u2 (p ▸ loc_lt u3) m, p]; /-> ⊢ (KK (Oi (cmU t 0) i) (Oi (cmU t 1) j) (Oi (cmU t 2) k) (Ob (cmU t 3) (parU l) (locU l))).re = … -/ rfl
  have k3 {i j k l a b c d} (hu : ES i j k l a b c d) : e3U o i j k l a b c d = (KK (Oi a i) (Oi b j) (Oi c k) (Oi d l)).re := by
    unfold e3U; split_ifs <;> rw [k4 (by simp only [ES, MS, ng] at hu ⊢; omega)]
    --> h✝ : o / 8 = 1
    --> ⊢ (KK (Oi (ng a) i) (Oi (ng b) j) (Oi (ng c) k) (Oi (ng d) l)).re = (KK (Oi a i) (Oi b j) (Oi c k) (Oi d l)).re
    obtain ⟨-, -, -, -, -, ha, hb, hc, hd, -⟩ := hu
    --> ha : a < 7;  hb : b < 7;  hc : c < 7;  hd : d < 7
    exact K4_cj (Oi_cj ha _) (Oi_cj hb _) (Oi_cj hc _) (Oi_cj hd _)
  have k2 {i j k l a b c d} (hu : ES i j k l a b c d) : e2U o i j k l a b c d = (KK (Oi a i) (Oi b j) (Oi c k) (Oi d l)).re := by
    unfold e2U; split_ifs <;> rw [k3 (by simp only [ES, MS] at hu ⊢; omega)]; with_reducible exact KK_sw ..
  have k1 {i j k l a b c d} (hu : ES i j k l a b c d) : e1U o i j k l a b c d = (KK (Oi a i) (Oi b j) (Oi c k) (Oi d l)).re := by
    unfold e1U; split_ifs <;> rw [k2 (by simp only [ES, MS] at hu ⊢; omega)]; with_reducible exact KK_34 ..
  intro i j k l a b c d hu
  unfold e0U; split_ifs <;> rw [k1 (by simp only [ES, MS] at hu ⊢; omega)]; with_reducible exact KK_12 ..
theorem two_eq {p q r s} (hp : p < MU) (hq : q < MU) (hr : r < MU) (hs : s < MU) :
    K2 (fun x => 1 / ‖x‖) (fun x => conj ((Ph p).f x) * (Ph r).f x) (fun x => conj ((Ph q).f x) * (Ph s).f x) = twoU p q r s := by
  obtain ⟨p1, p2, -⟩ := h.orb p hp
  --> p1 : omU p < 7;  p2 : oiU p < nfU
  obtain ⟨q1, q2, -⟩ := h.orb q hq
  --> q1 : omU q < 7;  q2 : oiU q < nfU
  obtain ⟨r1, r2, -⟩ := h.orb r hr
  --> r1 : omU r < 7;  r2 : oiU r < nfU
  obtain ⟨s1, s2, -⟩ := h.orb s hs
  --> s1 : omU s < 7;  s2 : oiU s < nfU
  simp only [Ph, ← Oi_cj p1 _ _, ← Oi_cj q1 _ _]; rw [← K4, twoU]
  --> ⊢ K4 (fun x => 1 / ‖x‖) (Oi (ng (omU p)) (oiU p)) (Oi (omU r) (oiU r)) (Oi (ng (omU q)) (oiU q)) (Oi (omU s) (oiU s)) = ↑(if chU p q = chU r s then e0U (copU (ng (omU p)) (omU r) (ng (omU q))) (oiU p) (oiU r) (oiU q) (oiU s) (ng (omU p)) (omU r) (ng (omU q)) (omU s) else 0)
  split_ifs with k <;> simp only [chU, opU] at k
  --> k : (omU p + omU q) % 7 * 2 + (parU (oiU p) + parU (oiU q)) % 2 = (omU r + omU s) % 7 * 2 + (parU (oiU r) + parU (oiU s)) % 2
  --> ⊢ … = ↑(e0U … (oiU p) (oiU r) (oiU q) (oiU s) (ng (omU p)) (omU r) (ng (omU q)) (omU s))
  · rw [e0_eq h _ (by simp only [ES, MS, ng]; /-> ⊢ oiU p < nfU ∧ oiU r < nfU ∧ oiU q < nfU ∧ oiU s < nfU ∧ (parU (oiU p) + parU (oiU r) + parU (oiU q) + parU (oiU s)) % 2 = 0 ∧ (7 - omU p) % 7 < 7 ∧ omU r < 7 ∧ (7 - omU q) % 7 < 7 ∧ omU s < 7 ∧ ((7 - omU p) % 7 + omU r + (7 - omU q) % 7 + omU s) % 7 = 0 -/ omega)]
    --> ⊢ … = ↑(KK (Oi (ng (omU p)) (oiU p)) (Oi (omU r) (oiU r)) (Oi (ng (omU q)) (oiU q)) (Oi (omU s) (oiU s))).re
    exact (Complex.conj_eq_iff_re.1 (ker_U.rl (Oi_sy _ _).y (Oi_sy _ _).y (Oi_sy _ _).y (Oi_sy _ _).y).symm).symm
  --> k : ¬(omU p + omU q) % 7 * 2 + (parU (oiU p) + parU (oiU q)) % 2 = (omU r + omU s) % 7 * 2 + (parU (oiU r) + parU (oiU s)) % 2
  --> ⊢ K4 (fun x => 1 / ‖x‖) (Oi (ng (omU p)) (oiU p)) (Oi (omU r) (oiU r)) (Oi (ng (omU q)) (oiU q)) (Oi (omU s) (oiU s)) = ↑0
  · exact ker_U.orth (Oi_sy _ _) (Oi_sy _ _) (Oi_sy _ _) (Oi_sy _ _) (by simp only [ng]; /-> ⊢ ((7 - omU p) % 7 + omU r + (7 - omU q) % 7 + omU s) % 7 ≠ 0 ∨ (parU (oiU p) + parU (oiU r) + parU (oiU q) + parU (oiU s)) % 2 ≠ 0 -/ omega)
end BU
end

noncomputable section
open Finset MeasureTheory ComplexConjugate

def wU (U : ℝ) (x : Conf) : ℝ := (molecule 5 3 nuclei).potential x - U
def eD (U : ℝ) (ψ : Conf → ℝ) (x : Conf) : ℝ := ∑ i, ∑ k, pD i k ψ x ^ 2 / 2 + wU U x * ψ x ^ 2
def Low (U : ℝ) : Prop := ∀ ψ, (molecule 5 3 nuclei).IsState ψ → U ≤ (molecule 5 3 nuclei).energy ψ
lemma low_cs {U} (h : Low U) {ψ : Conf → ℝ} (d : ContDiff ℝ (⊤ : ℕ∞) ψ) (s : HasCompactSupport ψ) (p : Pauli 3 ψ) : 0 ≤ ∫ x, eD U ψ x := by
  by_cases i : Integrable (eD U ψ); swap
  --> i : ¬Integrable (eD U ψ) volume
  · rw [integral_undef i]
  --> i : Integrable (eD U ψ) volume
  by_cases z : ∀ x, ψ x = 0
  --> z : ∀ (x : Conf), ψ x = 0
  · exact integral_nonneg fun x => by simp only [eD, z, Pi.zero_apply]; norm_num; /-> x : Conf  ⊢ 0 ≤ ∑ i, ∑ k, pD i k ψ x ^ 2 / 2 -/ positivity
  --> z : ¬∀ (x : Conf), ψ x = 0
  obtain ⟨x0, z⟩ := not_forall.1 z
  --> x0 : Conf;  z : ¬ψ x0 = 0
  have s2 : HasCompactSupport fun x => ψ x ^ 2 := s.comp_left (g := fun t : ℝ => t ^ 2) (by simp)
  have c2 : Continuous fun x => ψ x ^ 2 := d.continuous.pow 2
  have n : 0 < ∫ x, ψ x ^ 2 := c2.integral_pos_of_hasCompactSupport_nonneg_nonzero s2 (fun x => sq_nonneg _) (pow_ne_zero 2 z)
  obtain ⟨c, hc⟩ : ∃ c : ℝ, c ^ 2 = (∫ x, ψ x ^ 2)⁻¹ := ⟨_, Real.sq_sqrt (inv_pos.2 n).le⟩
  have := h (fun x => c * ψ x) ⟨contDiff_const.mul d, s.mul_left, fun i j a b x => by simp only [p i j a b x, mul_neg], by
    --> ⊢ ∫ (x : Fin 5 → Space), (fun x => c * ψ x) x ^ 2 = 1
    simp only [mul_pow, integral_const_mul, hc, inv_mul_cancel₀ n.ne']⟩
  --> this : U ≤ (molecule 5 3 nuclei).energy fun x => c * ψ x
  have e (x) : kinetic (molecule 5 3 nuclei).mass (fun x => c * ψ x) x + (molecule 5 3 nuclei).potential x * (c * ψ x) ^ 2 = c ^ 2 * (eD U ψ x + U * ψ x ^ 2) := by
    have k (i k) : pD i k (fun x => c * ψ x) x = c * pD i k ψ x := by rw [pD, fderiv_const_mul (d.differentiable (by simp) x)]; /-> ⊢ (c • fderiv ℝ ψ x) (Pi.single i (ek k)) = c * pD i k ψ x -/ rfl
    simp only [kin_eq, k, eD, wU, mul_pow, mul_div_assoc, ← mul_sum]; /-> ⊢ c ^ 2 * ∑ i, ∑ i_1, pD i i_1 ψ x ^ 2 / 2 + (molecule 5 3 nuclei).potential x * (c ^ 2 * ψ x ^ 2) = c ^ 2 * (∑ i, ∑ k, pD i k ψ x ^ 2 / 2 + ((molecule 5 3 nuclei).potential x - U) * ψ x ^ 2 + U * ψ x ^ 2) -/ ring
  simp only [Particles.energy, e] at this
  --> this : U ≤ ∫ (x : Fin 5 → Space), c ^ 2 * (eD U ψ x + U * ψ x ^ 2)
  rw [integral_const_mul, integral_add i ((c2.integrable_of_hasCompactSupport s2).const_mul U), integral_const_mul, hc, le_inv_mul_iff₀ n] at this
  --> this : (∫ (x : Conf), ψ x ^ 2) * U ≤ (∫ (a : Conf), eD U ψ a) + U * ∫ (a : Conf), ψ a ^ 2
  linarith
lemma low_gen {U} (h : Low U) {ψ : Conf → ℝ} (d : ContDiff ℝ (⊤ : ℕ∞) ψ) (p : Pauli 3 ψ)
    (i0 : Integrable fun x => ψ x ^ 2) (i1 : ∀ i k, Integrable fun x => pD i k ψ x ^ 2) (i2 : Integrable fun x => wU U x * ψ x ^ 2) : 0 ≤ ∫ x, eD U ψ x := by
  obtain ⟨χ, dχ, sχ, χ0, χp⟩ : ∃ χ : Conf → ℝ, ContDiff ℝ (⊤ : ℕ∞) χ ∧ HasCompactSupport χ ∧ χ 0 = 1 ∧ ∀ (σ : Equiv.Perm (Fin 5)) x, χ (x ∘ σ) = χ x := by
    let b : ContDiffBump (0 : Space) := default
    refine ⟨fun x => ∏ i, b (x i), contDiff_prod fun i _ => b.contDiff.comp (contDiff_apply ℝ Space i), ?_, ?_, fun σ x => Equiv.prod_comp σ fun i => b (x i)⟩
    --> ⊢ HasCompactSupport fun x => ∏ i, ↑b (x i)
    · refine HasCompactSupport.intro (isCompact_univ_pi fun _ => b.hasCompactSupport.isCompact) fun x hx => ?_
      --> x : Conf;  hx : x ∉ Set.univ.pi fun x => tsupport ↑b  ⊢ ∏ i, ↑b (x i) = 0
      obtain ⟨i, hi⟩ := not_forall.1 (mt Set.mem_univ_pi.2 hx)
      --> i : Fin 5;  hi : x i ∉ tsupport ↑b
      exact prod_eq_zero (mem_univ i) (image_eq_zero_of_notMem_tsupport hi)
    --> ⊢ (fun x => ∏ i, ↑b (x i)) 0 = 1
    · exact prod_eq_one fun i _ => b.one_of_mem_closedBall (Metric.mem_closedBall_self b.rIn_pos.le)
  have cp {f : Conf → ℝ} (d : ContDiff ℝ (⊤ : ℕ∞) f) (i k) : Continuous (pD i k f) := (d.continuous_fderiv (by simp)).clm_apply continuous_const
  obtain ⟨C, hC⟩ := sχ.exists_bound_of_continuous dχ.continuous
  --> C : ℝ;  hC : ∀ (x : Conf), ‖χ x‖ ≤ C
  have b1 (i k) : ∃ C, ∀ x, ‖pD i k χ x‖ ≤ C := (sχ.fderiv_apply ℝ _).exists_bound_of_continuous (cp dχ i k)
  choose D hD using b1
  --> D : Fin 5 → Fin 3 → ℝ;  hD : ∀ (i : Fin 5) (k : Fin 3) (x : Conf), ‖pD i k χ x‖ ≤ D i k
  have sb {a b : ℝ} (h : ‖a‖ ≤ b) : a ^ 2 ≤ b ^ 2 := by rw [← sq_abs a]; gcongr; /-> ⊢ |a| ≤ b -/ exact h
  let G (t : ℝ) (x : Conf) := ∑ i, ∑ k, (χ (t • x) * pD i k ψ x + ψ x * (t * pD i k χ (t • x))) ^ 2 / 2 + χ (t • x) ^ 2 * (wU U x * ψ x ^ 2)
  have g (t) (ht : t ≠ 0) : 0 ≤ ∫ x, G t x := by
    refine (low_cs h (ψ := fun x => χ (t • x) * ψ x) ((dχ.comp (contDiff_const_smul t)).mul d) (sχ.comp_smul ht).mul_right fun i j a b x => ?_).trans_eq ?_
    --> i j : Fin 5;  a : i ≠ j;  b : ↑i < 3 ↔ ↑j < 3;  x : Fin 5 → Space
    --> ⊢ (fun x => χ (t • x) * ψ x) (x ∘ ⇑(Equiv.swap i j)) = -(fun x => χ (t • x) * ψ x) x
    · dsimp only; rw [p i j a b x, ← χp (Equiv.swap i j) (t • x), mul_neg]; /-> ⊢ -(χ (t • x ∘ ⇑(Equiv.swap i j)) * ψ x) = -(χ ((t • x) ∘ ⇑(Equiv.swap i j)) * ψ x) -/ rfl
    --> ⊢ ∫ (x : Conf), eD U (fun x => χ (t • x) * ψ x) x = ∫ (x : Conf), G t x
    congr 1; ext x
    --> x : Conf  ⊢ eD U (fun x => χ (t • x) * ψ x) x = G t x
    have k (i k) : pD i k (fun x => χ (t • x) * ψ x) x = χ (t • x) * pD i k ψ x + ψ x * (t * pD i k χ (t • x)) := by
      rw [pD, fderiv_fun_mul (c := fun x => χ (t • x)) ((dχ.comp (contDiff_const_smul t)).differentiable (by simp) x) (d.differentiable (by simp) x), fderiv_comp_smul]; /-> ⊢ (χ (t • x) • fderiv ℝ ψ x + ψ x • t • fderiv ℝ χ (t • x)) (Pi.single i (ek k)) = … -/ rfl
    simp only [eD, k, G]; congr 1; /-> ⊢ wU U x * (χ (t • x) * ψ x) ^ 2 = χ (t • x) ^ 2 * (wU U x * ψ x ^ 2) -/ ring
  have c1 := dχ.continuous; have c2 := d.continuous; have c3 := cp dχ; have c4 := cp d
  --> c1 : Continuous χ;  c2 : Continuous ψ;  c3 : ∀ (i : Fin 5) (k : Fin 3), Continuous (pD i k χ)
  --> c4 : ∀ (i : Fin 5) (k : Fin 3), Continuous (pD i k ψ)
  have c : ContinuousAt (fun t => ∫ x, G t x) 0 := by
    refine continuousAt_of_dominated (bound := fun x => ∑ i, ∑ k, (C ^ 2 * pD i k ψ x ^ 2 + ψ x ^ 2 * (1 ^ 2 * D i k ^ 2)) + C ^ 2 * ‖wU U x * ψ x ^ 2‖)
      (.of_forall fun t => .fun_add (Continuous.aestronglyMeasurable (by fun_prop)) (.fun_mul (Continuous.aestronglyMeasurable (by fun_prop)) i2.1)) ?_
      ((integrable_finset_sum _ fun i _ => integrable_finset_sum _ fun k _ => ((i1 i k).const_mul _).fun_add (i0.mul_const _)).fun_add (i2.norm.const_mul _)) (.of_forall fun x => Continuous.continuousAt (by simp only [G]; /-> x : Conf  ⊢ Continuous fun x_1 => ∑ i, ∑ k, (χ (x_1 • x) * pD i k ψ x + ψ x * (x_1 * pD i k χ (x_1 • x))) ^ 2 / 2 + χ (x_1 • x) ^ 2 * (wU U x * ψ x ^ 2) -/ fun_prop))
    --> ⊢ ∀ᶠ (x : ℝ) in nhds 0, ∀ᵐ (a : Conf), ‖G x a‖ ≤ ∑ i, ∑ k, (C ^ 2 * pD i k ψ a ^ 2 + ψ a ^ 2 * (1 ^ 2 * D i k ^ 2)) + C ^ 2 * ‖wU U a * ψ a ^ 2‖
    filter_upwards [Metric.closedBall_mem_nhds (0:ℝ) one_pos] with t ht
    --> t : ℝ;  ht : t ∈ Metric.closedBall 0 1  ⊢ ∀ᵐ (a : Conf), ‖G t a‖ ≤ …
    refine .of_forall fun x => norm_add_le_of_le (norm_sum_le_of_le _ fun i _ => norm_sum_le_of_le _ fun k _ => ?_) ?_
    --> x : Conf;  i : Fin 5;  x✝¹ : i ∈ univ;  k : Fin 3;  x✝ : k ∈ univ
    --> ⊢ ‖(χ (t • x) * pD i k ψ x + ψ x * (t * pD i k χ (t • x))) ^ 2 / 2‖ ≤ C ^ 2 * pD i k ψ x ^ 2 + ψ x ^ 2 * (1 ^ 2 * D i k ^ 2)
    · have q (a b : ℝ) : ‖(a + b) ^ 2 / 2‖ ≤ a ^ 2 + b ^ 2 := by rw [Real.norm_of_nonneg (by positivity)]; /-> ⊢ (a + b) ^ 2 / 2 ≤ a ^ 2 + b ^ 2 -/ linarith [sq_nonneg (a - b)]
      refine (q _ _).trans ?_; simp only [mul_pow]
      --> ⊢ χ (t • x) ^ 2 * pD i k ψ x ^ 2 + ψ x ^ 2 * (t ^ 2 * pD i k χ (t • x) ^ 2) ≤ …
      gcongr ?_ * _ + _ * (?_ * ?_)
      --> ⊢ χ (t • x) ^ 2 ≤ C ^ 2
      exacts [sb (hC _), sb (mem_closedBall_zero_iff.1 ht), sb (hD _ _ _)]
    --> x : Conf  ⊢ ‖χ (t • x) ^ 2 * (wU U x * ψ x ^ 2)‖ ≤ C ^ 2 * ‖wU U x * ψ x ^ 2‖
    · rw [norm_mul, Real.norm_of_nonneg (sq_nonneg _)]; /-> ⊢ χ (t • x) ^ 2 * ‖wU U x * ψ x ^ 2‖ ≤ C ^ 2 * ‖wU U x * ψ x ^ 2‖ -/ exact mul_le_mul_of_nonneg_right (sb (hC _)) (norm_nonneg _)
  refine (ge_of_tendsto (x := nhdsWithin 0 {0}ᶜ) (c.tendsto.mono_left nhdsWithin_le_nhds) (eventually_nhdsWithin_of_forall g)).trans_eq ?_
  --> ⊢ ∫ (x : Conf), G 0 x = ∫ (x : Conf), eD U ψ x
  simp only [G, zero_smul, χ0, zero_mul, mul_zero, add_zero, one_pow, one_mul, eD]

def cD (k : Fin 3) (f : Space → ℂ) (x : Space) : ℂ := fderiv ℝ f x (ek k)
structure Sc (a : DC) : Prop where
  c : ContDiff ℝ (⊤ : ℕ∞) a.f
  d : ∀ k, Dec (cD k a.f)
lemma fd_sum {E α : Type} [NormedAddCommGroup E] [NormedSpace ℝ E] (S : Finset α) (z : α → ℂ) {f : α → E → ℂ} (h : ∀ i, ContDiff ℝ (⊤ : ℕ∞) (f i)) (x v) :
    fderiv ℝ (fun x => ∑ i ∈ S, z i * f i x) x v = ∑ i ∈ S, z i * fderiv ℝ (f i) x v := by
  rw [(HasFDerivAt.fun_sum fun i _ => (((h i).differentiable (by simp)) x).hasFDerivAt.const_mul (z i)).fderiv]; /-> ⊢ (∑ i ∈ S, z i • fderiv ℝ (f i) x) v = ∑ i ∈ S, z i * (fderiv ℝ (f i) x) v -/ simp
lemma DC.sum' (S : Finset ℕ) (z : ℕ → ℂ) (a : ℕ → DC) : (∑ i ∈ S, z i • a i).f = fun x => ∑ i ∈ S, z i * (a i).f x := by ext x; /-> x : Space  ⊢ (∑ i ∈ S, z i • a i).f x = ∑ i ∈ S, z i * (a i).f x -/ simp only [DC.sum, DC.smul]
lemma cD_sum (S : Finset ℕ) (z : ℕ → ℂ) {a : ℕ → DC} (h : ∀ i, Sc (a i)) (k) : cD k (∑ i ∈ S, z i • a i).f = fun x => ∑ i ∈ S, z i * cD k (a i).f x := by
  rw [DC.sum']; /-> ⊢ (cD k fun x => ∑ i ∈ S, z i * (a i).f x) = fun x => ∑ i ∈ S, z i * cD k (a i).f x -/ exact funext fun x => fd_sum S z (fun i => (h i).c) x _
lemma Sc.sum (S : Finset ℕ) (z : ℕ → ℂ) {a : ℕ → DC} (h : ∀ i, Sc (a i)) : Sc (∑ i ∈ S, z i • a i) :=
  ⟨by rw [DC.sum']; exact ContDiff.sum fun i _ => contDiff_const.mul (h i).c, fun k => by rw [cD_sum S z h]; /-> ⊢ Dec fun x => ∑ i ∈ S, z i * cD k (a i).f x -/ exact Dec.sum _ fun i _ => ((h i).d k).smul _⟩
def hC (a b : DC) : ℂ := ∑ k, (∫ x, conj (cD k a.f x) * cD k b.f x) / 2 - ∫ x, Vn x * (conj (a.f x) * b.f x)
lemma hC_conj (a b) : conj (hC a b) = hC b a := by simp [hC, ← integral_conj, mul_comm, Complex.conj_ofNat]
lemma hC_r (S : Finset ℕ) (z : ℕ → ℂ) {a} {b : ℕ → DC} (ha : Sc a) (h : ∀ i, Sc (b i)) : hC a (∑ i ∈ S, z i • b i) = ∑ i ∈ S, z i * hC a (b i) := by
  simp only [hC, cD_sum S z h, DC.sum, DC.smul, mul_sum, mul_left_comm _ (z _)]
  --> ⊢ ∑ x, (∫ (x_1 : Space), ∑ x_2 ∈ S, z x_2 * ((starRingEnd ℂ) (cD x a.f x_1) * cD x (b x_2).f x_1)) / 2 - ∫ (x : Space), ∑ x_1 ∈ S, z x_1 * (↑(Vn x) * ((starRingEnd ℂ) (a.f x) * (b x_1).f x)) = ∑ i ∈ S, z i * (∑ k, (∫ (x : Space), (starRingEnd ℂ) (cD k a.f x) * cD k (b i).f x) / 2 - ∫ (x : Space), ↑(Vn x) * ((starRingEnd ℂ) (a.f x) * (b i).f x))
  rw [integral_finset_sum _ fun i _ => (wt_Vn.cint (a.d.conj.mul (b i).d)).const_mul _]
  --> ⊢ … - ∑ i ∈ S, ∫ (a_1 : Space), z i * (↑(Vn a_1) * ((starRingEnd ℂ) (a.f a_1) * (b i).f a_1)) = …
  simp only [fun k => integral_finset_sum S fun i _ => (((ha.d k).conj.mul ((h i).d k)).smul (z i)).int, integral_const_mul, mul_sub, sum_sub_distrib, mul_sum, sum_div, mul_div_assoc]
  --> ⊢ ∑ x, ∑ x_1 ∈ S, z x_1 * ((∫ (a_1 : Space), (starRingEnd ℂ) (cD x a.f a_1) * cD x (b x_1).f a_1) / 2) - ∑ x ∈ S, z x * ∫ (a_1 : Space), ↑(Vn a_1) * ((starRingEnd ℂ) (a.f a_1) * (b x).f a_1) = ∑ x ∈ S, ∑ i, z x * ((∫ (x_1 : Space), (starRingEnd ℂ) (cD i a.f x_1) * cD i (b x).f x_1) / 2) - ∑ x ∈ S, z x * ∫ (x_1 : Space), ↑(Vn x_1) * ((starRingEnd ℂ) (a.f x_1) * (b x).f x_1)
  rw [sum_comm]
lemma hC_b (S T : Finset ℕ) (y z : ℕ → ℂ) {a b : ℕ → DC} (ha : ∀ i, Sc (a i)) (h : ∀ i, Sc (b i)) :
    hC (∑ i ∈ S, y i • a i) (∑ i ∈ T, z i • b i) = ∑ i ∈ S, ∑ j ∈ T, conj (y i) * z j * hC (a i) (b j) := by
  rw [← hC_conj, hC_r _ _ (Sc.sum T z h) ha]; /-> ⊢ (starRingEnd ℂ) (∑ i ∈ S, y i * hC (∑ i ∈ T, z i • b i) (a i)) = … -/ simp only [map_sum, map_mul, hC_conj, hC_r _ _ (ha _) h, mul_sum, mul_assoc]
lemma cD_e (u : Sh) (j k) : cD k (u.e j).f = fun x => (DD k (ga u.a (u.c j)) x : ℂ) := by
  ext x; /-> x : Space  ⊢ cD k (u.e j).f x = ↑(DD k (ga u.a (u.c j)) x) -/ exact congrArg (· (ek k)) (Complex.ofRealCLM.hasFDerivAt.comp x ((hd_ga u.a (u.c j)).1 x).hasFDerivAt).fderiv
lemma sc_e (u : Sh) (j) : Sc (u.e j) :=
  ⟨Complex.ofRealCLM.contDiff.comp (f := ga u.a (u.c j)) (contDiff_const.mul ((contDiff_id.sub contDiff_const).norm_sq ℝ)).exp, fun k => by rw [cD_e]; /-> ⊢ Dec fun x => ↑(DD k (ga u.a (u.c j)) x) -/ exact ((ni_ga u.pos _).dd k).cplx⟩
lemma sc_A (u : Sh) (m) : Sc (u.A m) := Sc.sum _ _ (sc_e u)
lemma hC_e (u v : Sh) (i j) : hC (u.e i) (v.e j) = (fS u.a v.a (‖u.c i - v.c j‖ ^ 2) * (Numerics.kt u.a v.a (‖u.c i - v.c j‖ ^ 2) -
    ∑ a ∈ range 4, ∑ s ∈ range 2, Numerics.za a * Numerics.kerU (u.a + v.a) (‖ctr u.a (u.c i) v.a (v.c j) - NC a s‖ ^ 2)) : ℝ) := by
  simp only [hC, cD_e, Sh.e_f, Complex.conj_ofReal, ← Complex.ofReal_mul, integral_complex_ofReal]; norm_cast
  --> ⊢ ∑ x, (∫ (x_1 : Space), DD x (ga u.a (u.c i)) x_1 * DD x (ga v.a (v.c j)) x_1) / 2 - ∫ (x : Space), Vn x * (ga u.a (u.c i) x * ga v.a (v.c j) x) = fS u.a v.a (‖u.c i - v.c j‖ ^ 2) * …
  have := (lap_ga v.pos (v.c j)).eq _ (ni_ga u.pos (u.c i))
  --> this : ∫ (x : Space), ∑ k, DD k (ga v.a (v.c j)) x * DD k (ga u.a (u.c i)) x = 2 * ∫ (x : Space), la v.a (v.c j) x * ga u.a (u.c i) x
  rw [integral_finset_sum _ fun k _ => (((ni_ga v.pos _).dd k).mul ((ni_ga u.pos _).dd k)).int] at this
  --> this : ∑ i_1, ∫ (a : Space), DD i_1 (ga v.a (v.c j)) a * DD i_1 (ga u.a (u.c i)) a = …
  simp only [mul_comm (DD _ (ga v.a _) _), mul_comm (la _ _ _), int_T u.pos v.pos] at this
  --> this : ∑ x, ∫ (a : Space), DD x (ga u.a (u.c i)) a * DD x (ga v.a (v.c j)) a = 2 * (fS u.a v.a (‖u.c i - v.c j‖ ^ 2) * (u.a * v.a / (u.a + v.a) * (3 - 2 * (u.a * v.a / (u.a + v.a)) * ‖u.c i - v.c j‖ ^ 2)))
  rw [← sum_div, this, int_Vn ((dec_ga u.pos _).mul (dec_ga v.pos _))]
  --> ⊢ 2 * (fS u.a v.a (‖u.c i - v.c j‖ ^ 2) * (u.a * v.a / (u.a + v.a) * (3 - 2 * (u.a * v.a / (u.a + v.a)) * ‖u.c i - v.c j‖ ^ 2))) / 2 - ∑ a ∈ range 4, ∑ s ∈ range 2, Numerics.za a * ∫ (x : Space), 1 / ‖x - NC a s‖ * … = …
  simp only [ker_U.one u.pos v.pos, mul_left_comm (Numerics.za _), ← mul_sum, Numerics.kt]; /-> ⊢ … - fS u.a v.a (‖u.c i - v.c j‖ ^ 2) * ∑ i_1 ∈ range 4, Numerics.za i_1 * ∑ i_2 ∈ range 2, Numerics.kerU (u.a + v.a) (‖ctr u.a (u.c i) v.a (v.c j) - NC i_1 i_2‖ ^ 2) = fS u.a v.a (‖u.c i - v.c j‖ ^ 2) * (u.a * v.a / (u.a + v.a) * (3 - 2 * (u.a * v.a / (u.a + v.a)) * ‖u.c i - v.c j‖ ^ 2) - ∑ x ∈ range 4, Numerics.za x * ∑ i_1 ∈ range 2, Numerics.kerU (u.a + v.a) (‖ctr u.a (u.c i) v.a (v.c j) - NC x i_1‖ ^ 2)) -/ ring

lemma pint (g : Fin 5 → Space → ℂ) (h : ∀ j, Integrable (g j)) : Integrable fun x : Conf => ∏ k, g k (x k) := Integrable.fintype_prod h
def PP (g : Fin 5 → Space → ℂ) (x : Conf) : ℂ := ∏ k, g k (x k)
def dP (g : Fin 5 → DC) (i : Fin 5) (k : Fin 3) (j : Fin 5) : Space → ℂ := if j = i then cD k (g j).f else (g j).f
def Pr (g : Fin 5 → DC) : Conf → ℂ := PP fun j => (g j).f
def qD (i : Fin 5) (k : Fin 3) (F : Conf → ℂ) (x : Conf) : ℂ := fderiv ℝ F x (Pi.single i (ek k))
def edn (U : ℝ) (F G : Conf → ℂ) (x : Conf) : ℂ := ∑ i, ∑ k, conj (qD i k F x) * qD i k G x / 2 + wU U x * (conj (F x) * G x)
lemma PP_mul (g h x) : conj (PP g x) * PP h x = ∏ k, (fun k y => conj (g k y) * h k y) k (x k) := by simp [PP, prod_mul_distrib]
section
variable {g g' : Fin 5 → DC} (h : ∀ j, Sc (g j)) (h' : ∀ j, Sc (g' j))
include h
lemma Pr_cd : ContDiff ℝ (⊤ : ℕ∞) (Pr g) := by
  unfold Pr PP; /-> ⊢ ContDiff ℝ ↑⊤ fun x => ∏ k, (fun j => (g j).f) k (x k) -/ exact contDiff_prod fun i _ => (h i).c.comp (contDiff_apply ℝ Space i)
lemma dP_dec (i k j) : Dec (dP g i k j) := by unfold dP; split_ifs; /-> h✝ : j = i  ⊢ Dec (cD k (g j).f) -/ exacts [(h j).d k, (g j).d]
lemma Pr_d (i k x) : qD i k (Pr g) x = PP (dP g i k) x := by
  refine HasDerivAt.unique (((Pr_cd h).differentiable (by simp) x).hasFDerivAt.hasLineDerivAt _) ?_
  --> ⊢ HasDerivAt (fun t => Pr g (x + t • Pi.single i (ek k))) (PP (dP g i k) x) 0
  have e (t : ℝ) : Pr g (x + t • (Pi.single i (ek k) : Conf)) = (g i).f (x i + t • ek k) * ∏ j ∈ univ.erase i, (g j).f (x j) := by
    rw [Pr, PP, ← mul_prod_erase _ _ (mem_univ i)]; congr 1; simp; /-> ⊢ ∏ x_1 ∈ univ.erase i, (g x_1).f ((x + t • Pi.single i (ek k)) x_1) = ∏ j ∈ univ.erase i, (g j).f (x j) -/ exact prod_congr rfl fun j h => by simp [ne_of_mem_erase h]
  simp only [e]
  --> ⊢ HasDerivAt (fun t => (g i).f (x i + t • ek k) * ∏ j ∈ univ.erase i, (g j).f (x j)) (PP (dP g i k) x) 0
  refine (HasDerivAt.mul_const (((h i).c.differentiable (by simp) (x i)).hasFDerivAt.hasLineDerivAt (ek k)) _).congr_deriv ?_
  --> ⊢ (fderiv ℝ (g i).f (x i)) (ek k) * ∏ j ∈ univ.erase i, (g j).f (x j) = PP (dP g i k) x
  rw [PP, ← mul_prod_erase _ _ (mem_univ i)]; congr 1; simp [dP, cD]; /-> ⊢ ∏ j ∈ univ.erase i, (g j).f (x j) = ∏ x_1 ∈ univ.erase i, dP g i k x_1 (x x_1) -/ exact prod_congr rfl fun j h => by simp [dP, ne_of_mem_erase h]
include h'
lemma Pr_i1 (i k) : Integrable fun x => conj (qD i k (Pr g) x) * qD i k (Pr g') x := by
  simp only [Pr_d h, Pr_d h', PP_mul]
  --> ⊢ Integrable (fun x => ∏ x_1, (starRingEnd ℂ) (dP g i k x_1 (x x_1)) * dP g' i k x_1 (x x_1)) volume
  exact pint (fun j y => conj (dP g i k j y) * dP g' i k j y) fun j => ((dP_dec h i k j).conj.mul (dP_dec h' i k j)).int
omit h h' in
lemma Pr_i0 : Integrable fun x => conj (Pr g x) * Pr g' x := by
  simp only [Pr, PP_mul]; /-> ⊢ Integrable (fun x => ∏ x_1, (starRingEnd ℂ) ((g x_1).f (x x_1)) * (g' x_1).f (x x_1)) volume -/ exact pint (fun j y => conj ((g j).f y) * (g' j).f y) fun j => ((g j).d.conj.mul (g' j).d).int
lemma Pr_edn (U : ℝ) : (Integrable fun x => wU U x * (conj (Pr g x) * Pr g' x)) ∧ Integrable (edn U (Pr g) (Pr g')) ∧
    ∫ x, edn U (Pr g) (Pr g') x = (Numerics.enuc - U : ℝ) * ∏ k, S2 (g k) (g' k) + ∑ i, (hC (g i) (g' i) * ∏ k ∈ univ.erase i, S2 (g k) (g' k) +
      ∑ j ∈ Iio i, K2 (fun x => 1 / ‖x‖) (fun x => conj ((g i).f x) * (g' i).f x) (fun x => conj ((g j).f x) * (g' j).f x) * ∏ k, if k = i ∨ k = j then 1 else S2 (g k) (g' k)) := by
  have d (j) := (g j).d.conj.mul (g' j).d
  --> d : ∀ (j : Fin 5), Dec fun x => (starRingEnd ℂ) ((g j).f x) * (g' j).f x
  have p1 := prod1 wt_Vn d
  --> p1 : ∀ (i : Fin 5), Integrable (fun x => ↑(Vn (x i)) * ∏ k, (starRingEnd ℂ) ((g k).f (x k)) * (g' k).f (x k)) volume ∧ ∫ (x : Conf), ↑(Vn (x i)) * ∏ k, (starRingEnd ℂ) ((g k).f (x k)) * (g' k).f (x k) = (∫ (x : Space), ↑(Vn x) * ((starRingEnd ℂ) ((g i).f x) * (g' i).f x)) * ∏ k ∈ univ.erase i, ∫ (x : Space), (starRingEnd ℂ) ((g k).f x) * (g' k).f x
  have p2 (i j : Fin 5) (k : j ∈ Iio i) := prod2 wt_inv d (mem_Iio.1 k).ne'
  have p0 : ∫ x : Conf, conj (Pr g x) * Pr g' x = ∏ k, S2 (g k) (g' k) := by
    simp only [Pr, PP_mul]; /-> ⊢ ∫ (x : Conf), ∏ x_1, (starRingEnd ℂ) ((g x_1).f (x x_1)) * (g' x_1).f (x x_1) = ∏ k, S2 (g k) (g' k) -/ exact integral_fintype_prod_volume_eq_prod fun k y => conj ((g k).f y) * (g' k).f y
  have f (x : Conf) : ∏ k, conj ((g k).f (x k)) * (g' k).f (x k) = conj (Pr g x) * Pr g' x := (PP_mul _ _ x).symm
  simp only [f, ← S2.eq_1] at p1 p2
  --> p1 : ∀ (i : Fin 5), Integrable (fun x => ↑(Vn (x i)) * ((starRingEnd ℂ) (Pr g x) * Pr g' x)) volume ∧ ∫ (x : Conf), ↑(Vn (x i)) * ((starRingEnd ℂ) (Pr g x) * Pr g' x) = … * ∏ x ∈ univ.erase i, S2 (g x) (g' x)
  --> p2 : ∀ (i j : Fin 5), j ∈ Iio i → Integrable (fun x => ↑(1 / ‖x i - x j‖) * ((starRingEnd ℂ) (Pr g x) * Pr g' x)) volume ∧ ∫ (x : Conf), ↑(1 / ‖x i - x j‖) * ((starRingEnd ℂ) (Pr g x) * Pr g' x) = (K2 (fun x => 1 / ‖x‖) (fun x => (starRingEnd ℂ) ((g i).f x) * (g' i).f x) fun x => (starRingEnd ℂ) ((g j).f x) * (g' j).f x) * ∏ x, if x = i ∨ x = j then 1 else S2 (g x) (g' x)
  have e (x) : wU U x * (conj (Pr g x) * Pr g' x) = (Numerics.enuc - U : ℝ) * (conj (Pr g x) * Pr g' x) +
      ∑ i, (∑ j ∈ Iio i, (1 / ‖x i - x j‖ : ℝ) * (conj (Pr g x) * Pr g' x) - Vn (x i) * (conj (Pr g x) * Pr g' x)) := by
    simp only [wU, pot_eq, sum_sub_distrib, ← sum_mul]; push_cast; /-> ⊢ (∑ x_1, ∑ x_2 < x_1, 1 / ↑‖x x_1 - x x_2‖ - ∑ i, ↑(Vn (x i)) + ↑Numerics.enuc - ↑U) * … = (↑Numerics.enuc - ↑U) * … + ((∑ x_1, ∑ x_2 < x_1, 1 / ↑‖x x_1 - x x_2‖) * … - (∑ i, ↑(Vn (x i))) * …) -/ ring
  have j0 := (Pr_i0 (g := g) (g' := g')).const_mul ((Numerics.enuc - U : ℝ) : ℂ)
  --> j0 : Integrable (fun x => ↑(Numerics.enuc - U) * ((starRingEnd ℂ) (Pr g x) * Pr g' x)) volume
  have j1 (i) := integrable_finset_sum (Iio i) fun j k => (p2 i j k).1
  --> j1 : ∀ (i : Fin 5), Integrable (fun a => ∑ i_1 < i, ↑(1 / ‖a i - a i_1‖) * ((starRingEnd ℂ) (Pr g a) * Pr g' a)) volume
  have j2 (i) (_ : i ∈ univ) := (j1 i).sub' (p1 i).1
  --> j2 : ∀ i ∈ univ, Integrable (fun a => ∑ i_1 < i, ↑(1 / ‖a i - a i_1‖) * ((starRingEnd ℂ) (Pr g a) * Pr g' a) - ↑(Vn (a i)) * ((starRingEnd ℂ) (Pr g a) * Pr g' a)) volume
  have j3 := integrable_finset_sum univ j2
  --> j3 : Integrable (fun a => ∑ i, (∑ i_1 < i, ↑(1 / ‖a i - a i_1‖) * ((starRingEnd ℂ) (Pr g a) * Pr g' a) - ↑(Vn (a i)) * ((starRingEnd ℂ) (Pr g a) * Pr g' a))) volume
  have j4 : Integrable fun x => wU U x * (conj (Pr g x) * Pr g' x) := by simp only [e]; /-> ⊢ Integrable (fun x => ↑(Numerics.enuc - U) * … + ∑ i, (∑ j < i, ↑(1 / ‖x i - x j‖) * ((starRingEnd ℂ) (Pr g x) * Pr g' x) - ↑(Vn (x i)) * ((starRingEnd ℂ) (Pr g x) * Pr g' x))) volume -/ exact j0.fun_add j3
  have k1 (i k) (_ : k ∈ univ) := (Pr_i1 h h' i k).div_const 2
  --> k1 : ∀ (i : Fin 5), ∀ k ∈ univ, Integrable (fun x => (starRingEnd ℂ) (qD i k (Pr g) x) * qD i k (Pr g') x / 2) volume
  have k2 (i) (_ : i ∈ univ) := integrable_finset_sum univ (k1 i)
  --> k2 : ∀ i ∈ univ, Integrable (fun a => ∑ i_1, (starRingEnd ℂ) (qD i i_1 (Pr g) a) * qD i i_1 (Pr g') a / 2) volume
  have k3 := integrable_finset_sum univ k2
  --> k3 : Integrable (fun a => ∑ i, ∑ i_1, (starRingEnd ℂ) (qD i i_1 (Pr g) a) * qD i i_1 (Pr g') a / 2) volume
  have k4 (i k) : ∫ x, conj (qD i k (Pr g) x) * qD i k (Pr g') x = (∫ x, conj (cD k (g i).f x) * cD k (g' i).f x) * ∏ k ∈ univ.erase i, S2 (g k) (g' k) := by
    simp only [Pr_d h, Pr_d h', PP_mul]
    --> ⊢ ∫ (x : Conf), ∏ x_1, (starRingEnd ℂ) (dP g i k x_1 (x x_1)) * dP g' i k x_1 (x x_1) = …
    rw [integral_fintype_prod_volume_eq_prod fun j y => conj (dP g i k j y) * dP g' i k j y, ← mul_prod_erase _ _ (mem_univ i)]
    --> ⊢ (∫ (x : Space), (starRingEnd ℂ) (dP g i k i x) * dP g' i k i x) * ∏ x ∈ univ.erase i, ∫ (x_1 : Space), (starRingEnd ℂ) (dP g i k x x_1) * dP g' i k x x_1 = …
    congr 1; simp [dP]; /-> ⊢ … = ∏ k ∈ univ.erase i, S2 (g k) (g' k) -/ exact prod_congr rfl fun j h => by simp [dP, ne_of_mem_erase h, S2]
  refine ⟨j4, k3.fun_add j4, ?_⟩
  --> ⊢ ∫ (x : Conf), edn U (Pr g) (Pr g') x = ↑(Numerics.enuc - U) * ∏ k, S2 (g k) (g' k) + ∑ i, (hC (g i) (g' i) * ∏ k ∈ univ.erase i, S2 (g k) (g' k) + ∑ j < i, (K2 (fun x => 1 / ‖x‖) (fun x => (starRingEnd ℂ) ((g i).f x) * (g' i).f x) fun x => (starRingEnd ℂ) ((g j).f x) * (g' j).f x) * ∏ k, if k = i ∨ k = j then 1 else S2 (g k) (g' k))
  unfold edn; rw [integral_add k3 j4]; simp only [e]
  --> ⊢ (∫ (a : Conf), ∑ i, ∑ i_1, (starRingEnd ℂ) (qD i i_1 (Pr g) a) * qD i i_1 (Pr g') a / 2) + ∫ (a : Conf), ↑(Numerics.enuc - U) * ((starRingEnd ℂ) (Pr g a) * Pr g' a) + ∑ i, (∑ j < i, ↑(1 / ‖a i - a j‖) * ((starRingEnd ℂ) (Pr g a) * Pr g' a) - ↑(Vn (a i)) * ((starRingEnd ℂ) (Pr g a) * Pr g' a)) = …
  rw [integral_add j0 j3, integral_const_mul, p0, integral_finset_sum _ k2, integral_finset_sum _ j2, add_left_comm, ← sum_add_distrib]
  --> ⊢ … + ∑ x, ((∫ (a : Conf), ∑ i, (starRingEnd ℂ) (qD x i (Pr g) a) * qD x i (Pr g') a / 2) + ∫ (a : Conf), ∑ i < x, ↑(1 / ‖a x - a i‖) * ((starRingEnd ℂ) (Pr g a) * Pr g' a) - ↑(Vn (a x)) * ((starRingEnd ℂ) (Pr g a) * Pr g' a)) = ↑(Numerics.enuc - U) * ∏ k, S2 (g k) (g' k) + …
  refine congrArg _ (sum_congr rfl fun i _ => ?_)
  --> i : Fin 5;  x✝ : i ∈ univ
  --> ⊢ (∫ (a : Conf), ∑ i_1, (starRingEnd ℂ) (qD i i_1 (Pr g) a) * qD i i_1 (Pr g') a / 2) + ∫ (a : Conf), ∑ i_1 < i, ↑(1 / ‖a i - a i_1‖) * … - ↑(Vn (a i)) * … = … + …
  rw [integral_finset_sum _ (k1 i), integral_sub (j1 i) (p1 i).1, (p1 i).2, integral_finset_sum _ fun j k => (p2 i j k).1, sum_congr rfl fun j k => (p2 i j k).2]
  --> ⊢ (∑ i_1, ∫ (a : Conf), …) + ((∑ j < i, … * ∏ x, if x = i ∨ x = j then 1 else S2 (g x) (g' x)) - (∫ (x : Space), ↑(Vn x) * ((starRingEnd ℂ) ((g i).f x) * (g' i).f x)) * ∏ x ∈ univ.erase i, S2 (g x) (g' x)) = hC (g i) (g' i) * ∏ k ∈ univ.erase i, S2 (g k) (g' k) + ∑ j < i, (K2 (fun x => 1 / ‖x‖) (fun x => (starRingEnd ℂ) ((g i).f x) * (g' i).f x) fun x => (starRingEnd ℂ) ((g j).f x) * (g' j).f x) * …
  simp only [integral_div, k4, hC, Fin.sum_univ_three]; ring
end

def El (U : ℝ) (g g' : Fin 5 → DC) : ℝ := (∫ x, edn U (Pr g) (Pr g') x).re
lemma El_symm (U g g') : El U g g' = El U g' g := by
  rw [El, ← Complex.conj_re, ← integral_conj]; congr 2; ext x; /-> x : Conf  ⊢ (starRingEnd ℂ) (edn U (Pr g) (Pr g') x) = edn U (Pr g') (Pr g) x -/ simp [edn, Complex.conj_ofNat, mul_comm]
lemma low_ci {U} (l : Low U) {α : Type} (S : Finset α) (c : α → ℝ) (g : α → Fin 5 → DC) (h : ∀ a j, Sc (g a j))
    (p : ∀ i j : Fin 5, i ≠ j → (i.val < 3 ↔ j.val < 3) → ∀ x, ∑ a ∈ S, c a * Pr (g a) (x ∘ Equiv.swap i j) = - ∑ a ∈ S, c a * Pr (g a) x) :
    0 ≤ ∑ a ∈ S, ∑ b ∈ S, c a * c b * El U (g a) (g b) := by
  obtain ⟨F, hF⟩ : ∃ F : Conf → ℂ, ∀ x, F x = ∑ a ∈ S, c a * Pr (g a) x := ⟨_, fun _ => rfl⟩
  simp only [← hF] at p
  --> p : ∀ (i j : Fin 5), i ≠ j → (↑i < 3 ↔ ↑j < 3) → ∀ (x : Fin 5 → Space), F (x ∘ ⇑(Equiv.swap i j)) = -F x
  have d : ContDiff ℝ (⊤ : ℕ∞) F := by rw [funext hF]; /-> ⊢ ContDiff ℝ ↑⊤ fun x => ∑ a ∈ S, ↑(c a) * Pr (g a) x -/ exact ContDiff.sum fun a _ => contDiff_const.mul (Pr_cd (h a))
  have q (i k x) : qD i k F x = ∑ a ∈ S, c a * qD i k (Pr (g a)) x := by rw [funext hF]; /-> ⊢ qD i k (fun x => ∑ a ∈ S, ↑(c a) * Pr (g a) x) x = ∑ a ∈ S, ↑(c a) * qD i k (Pr (g a)) x -/ exact fd_sum S _ (fun a => Pr_cd (h a)) x _
  have m (u : α → ℂ) : conj (∑ a ∈ S, c a * u a) * ∑ a ∈ S, c a * u a = ∑ z ∈ S ×ˢ S, (c z.1 * c z.2 : ℝ) * (conj (u z.1) * u z.2) := by
    rw [map_sum, sum_mul_sum, sum_product]; congr! 2; simp; /-> x✝¹ : α;  a✝¹ : x✝¹ ∈ S;  x✝ : α;  a✝ : x✝ ∈ S  ⊢ ↑(c x✝¹) * (starRingEnd ℂ) (u x✝¹) * (↑(c x✝) * u x✝) = ↑(c x✝¹) * ↑(c x✝) * ((starRingEnd ℂ) (u x✝¹) * u x✝) -/ ring
  have i0 : Integrable fun x => (1:ℝ) * (conj (F x) * F x) := by simp only [hF, m]; /-> ⊢ Integrable (fun x => ↑1 * ∑ z ∈ S ×ˢ S, ↑(c z.1 * c z.2) * ((starRingEnd ℂ) (Pr (g z.1) x) * Pr (g z.2) x)) volume -/ exact (integrable_finset_sum _ fun z _ => Pr_i0.const_mul _).const_mul _
  have i1 (i k) : Integrable fun x => (1:ℝ) * (conj (qD i k F x) * qD i k F x) := by simp only [q, m]; /-> ⊢ Integrable (fun x => ↑1 * ∑ z ∈ S ×ˢ S, ↑(c z.1 * c z.2) * ((starRingEnd ℂ) (qD i k (Pr (g z.1)) x) * qD i k (Pr (g z.2)) x)) volume -/ exact (integrable_finset_sum _ fun z _ => (Pr_i1 (h _) (h _) i k).const_mul _).const_mul _
  have i2 : Integrable fun x => wU U x * (conj (F x) * F x) := by
    simp only [hF, m]; simp only [mul_sum, mul_left_comm (wU U _ : ℂ) (c _ * _ : ℝ)]; /-> ⊢ Integrable (fun x => ∑ x_1 ∈ S ×ˢ S, ↑(c x_1.1 * c x_1.2) * (↑(wU U x) * ((starRingEnd ℂ) (Pr (g x_1.1) x) * Pr (g x_1.2) x))) volume -/ exact integrable_finset_sum _ fun z _ => (Pr_edn (h _) (h _) U).1.const_mul _
  have e (x) : edn U F F x = ∑ z ∈ S ×ˢ S, (c z.1 * c z.2 : ℝ) * edn U (Pr (g z.1)) (Pr (g z.2)) x := by
    simp only [edn, q, hF, m]; simp only [mul_add, sum_add_distrib, mul_sum, sum_div, mul_left_comm (wU U _ : ℂ) (c _ * _ : ℝ), mul_div_assoc]
    congr 1; symm; rw [sum_comm]; /-> ⊢ ∑ y, ∑ x_1 ∈ S ×ˢ S, ∑ i, ↑(c x_1.1 * c x_1.2) * ((starRingEnd ℂ) (qD y i (Pr (g x_1.1)) x) * (qD y i (Pr (g x_1.2)) x / 2)) = ∑ x_1, ∑ x_2, ∑ x_3 ∈ S ×ˢ S, ↑(c x_3.1 * c x_3.2) * ((starRingEnd ℂ) (qD x_1 x_2 (Pr (g x_3.1)) x) * (qD x_1 x_2 (Pr (g x_3.2)) x / 2)) -/ exact sum_congr rfl fun _ _ => sum_comm
  have part (L : ℂ →L[ℝ] ℝ) (hL : ∀ z, |L z| ≤ ‖z‖) : Integrable (eD U fun x => L (F x)) ∧ 0 ≤ ∫ x, eD U (fun x => L (F x)) x ∧ ∀ i k x, pD i k (fun x => L (F x)) x = L (qD i k F x) := by
    have e (i k x) : pD i k (fun x => L (F x)) x = L (qD i k F x) := congrArg (· (Pi.single i (ek k))) (L.hasFDerivAt.comp x (d.differentiable (by simp) x).hasFDerivAt).fderiv
    have dom {w : Conf → ℝ} {G : Conf → ℂ} (mw : Measurable w) (cG : Continuous G) (i : Integrable fun x => w x * (conj (G x) * G x)) : Integrable fun x => w x * L (G x) ^ 2 := by
      refine Integrable.mono (f := fun x => w x * L (G x) ^ 2) i (Measurable.aestronglyMeasurable (by fun_prop)) (.of_forall fun x => ?_)
      --> x : Conf  ⊢ ‖w x * L (G x) ^ 2‖ ≤ ‖↑(w x) * ((starRingEnd ℂ) (G x) * G x)‖
      simp only [norm_mul, sq, Complex.norm_real, Complex.norm_conj]; /-> ⊢ ‖w x‖ * (‖L (G x)‖ * ‖L (G x)‖) ≤ ‖w x‖ * (‖G x‖ * ‖G x‖) -/ gcongr <;> exact hL _
    have j0 := dom measurable_const d.continuous i0
    --> j0 : Integrable (fun x => 1 * L (F x) ^ 2) volume
    have j1 (i k) := dom (G := qD i k F) measurable_const ((d.continuous_fderiv (by simp)).clm_apply continuous_const) (i1 i k)
    --> j1 : ∀ (i : Fin 5) (k : Fin 3), Integrable (fun x => 1 * L (qD i k F x) ^ 2) volume
    have j2 := dom (by have := wt_Vn.1; unfold wU; simp only [pot_eq]; fun_prop) d.continuous i2
    --> j2 : Integrable (fun x => wU U x * L (F x) ^ 2) volume
    simp only [one_mul, ← e] at j0 j1
    --> j0 : Integrable (fun x => L (F x) ^ 2) volume
    --> j1 : ∀ (i : Fin 5) (k : Fin 3), Integrable (fun x => pD i k (fun x => L (F x)) x ^ 2) volume
    exact ⟨(integrable_finset_sum _ fun i _ => integrable_finset_sum _ fun k _ => (j1 i k).div_const 2).fun_add j2,
      low_gen l (L.contDiff.comp d) (fun i j a b x => by simp only [Function.comp_apply, p i j a b x, map_neg]) j0 j1 j2, e⟩
  obtain ⟨a1, a2, a3⟩ := part Complex.reCLM Complex.abs_re_le_norm
  --> a1 : Integrable (eD U fun x => Complex.reCLM (F x)) volume
  --> a2 : 0 ≤ ∫ (x : Conf), eD U (fun x => Complex.reCLM (F x)) x
  --> a3 : ∀ (i : Fin 5) (k : Fin 3) (x : Conf), pD i k (fun x => Complex.reCLM (F x)) x = Complex.reCLM (qD i k F x)
  obtain ⟨b1, b2, b3⟩ := part Complex.imCLM Complex.abs_im_le_norm
  --> b1 : Integrable (eD U fun x => Complex.imCLM (F x)) volume
  --> b2 : 0 ≤ ∫ (x : Conf), eD U (fun x => Complex.imCLM (F x)) x
  --> b3 : ∀ (i : Fin 5) (k : Fin 3) (x : Conf), pD i k (fun x => Complex.imCLM (F x)) x = Complex.imCLM (qD i k F x)
  have i3 (z) (_ : z ∈ S ×ˢ S) := (Pr_edn (h z.1) (h z.2) U).2.1.const_mul ((c z.1 * c z.2 : ℝ) : ℂ)
  --> i3 : ∀ z ∈ S ×ˢ S, Integrable (fun x => ↑(c z.1 * c z.2) * edn U (Pr (g z.1)) (Pr (g z.2)) x) volume
  have r (x) : eD U (fun x => Complex.reCLM (F x)) x + eD U (fun x => Complex.imCLM (F x)) x = RCLike.re (edn U F F x) := by
    simp only [eD, a3, b3]; simp [edn, sq, add_div, sum_add_distrib]; /-> ⊢ ∑ x_1, ∑ x_2, (qD x_1 x_2 F x).re * (qD x_1 x_2 F x).re / 2 + wU U x * ((F x).re * (F x).re) + (∑ x_1, ∑ x_2, (qD x_1 x_2 F x).im * (qD x_1 x_2 F x).im / 2 + wU U x * ((F x).im * (F x).im)) = ∑ x_1, ∑ x_2, (qD x_1 x_2 F x).re * (qD x_1 x_2 F x).re / 2 + ∑ x_1, ∑ x_2, (qD x_1 x_2 F x).im * (qD x_1 x_2 F x).im / 2 + wU U x * ((F x).re * (F x).re + (F x).im * (F x).im) -/ ring
  refine (add_nonneg a2 b2).trans_eq ?_
  --> ⊢ (∫ (x : Conf), eD U (fun x => Complex.reCLM (F x)) x) + ∫ (x : Conf), eD U (fun x => Complex.imCLM (F x)) x = …
  rw [← integral_add a1 b1]; simp only [r, e]
  --> ⊢ ∫ (a : Conf), RCLike.re (∑ z ∈ S ×ˢ S, ↑(c z.1 * c z.2) * edn U (Pr (g z.1)) (Pr (g z.2)) a) = …
  rw [integral_re (integrable_finset_sum _ i3), integral_finset_sum _ i3]
  --> ⊢ RCLike.re (∑ i ∈ S ×ˢ S, ∫ (a : Conf), ↑(c i.1 * c i.2) * edn U (Pr (g i.1)) (Pr (g i.2)) a) = …
  simp only [integral_const_mul, RCLike.re_to_complex, Complex.re_sum, Complex.re_ofReal_mul, sum_product, El]
end

noncomputable section
namespace BU
open Finset MeasureTheory ComplexConjugate
open Numerics hiding sq

lemma sc_B (m z a) : Sc (Bf m z a) := Sc.sum _ _ fun _ => sc_A _ _
lemma sc_P (p) : Sc (Ph p) := by unfold Ph Oi Ob; /-> ⊢ Sc (∑ a ∈ range (cntU (parU (oiU p))), ↑(coU (omU p) (parU (oiU p)) (locU (oiU p)) a) • Bf (omU p) (parU (oiU p)) a) -/ exact Sc.sum _ _ fun _ => sc_B _ _ _
lemma ho_eq (h : OK) (p q) : (hC (Ph p) (Ph q)).re = ho p q := by
  unfold Ph Oi Ob ho opU; rw [hC_b _ _ _ _ (sc_B _ _) (sc_B _ _), Complex.re_sum]
  refine sum_congr rfl fun a ha => ?_
  --> a : ℕ;  ha : a ∈ range (cntU (parU (oiU p)))
  --> ⊢ (∑ j ∈ range (cntU (parU (oiU q))), (starRingEnd ℂ) ↑(coU (omU p) (parU (oiU p)) (locU (oiU p)) a) * ↑(coU (omU q) (parU (oiU q)) (locU (oiU q)) j) * hC (Bf (omU p) (parU (oiU p)) a) (Bf (omU q) (parU (oiU q)) j)).re = coU (omU p) (parU (oiU p)) (locU (oiU p)) a * ∑ b ∈ range (cntU (parU (oiU q))), coU (omU q) (parU (oiU q)) (locU (oiU q)) b * hb (omU p) (parU (oiU p)) a (omU q) (parU (oiU q)) b
  rw [Complex.re_sum, mul_sum]; refine sum_congr rfl fun b hb' => ?_
  --> b : ℕ;  hb' : b ∈ range (cntU (parU (oiU q)))
  --> ⊢ (… * ↑(coU (omU q) (parU (oiU q)) (locU (oiU q)) b) * hC (Bf (omU p) (parU (oiU p)) a) (Bf (omU q) (parU (oiU q)) b)).re = … * (… * …)
  rw [Complex.conj_ofReal, mul_assoc, Complex.re_ofReal_mul, Complex.re_ofReal_mul]; congr 2
  --> ⊢ (hC (Bf (omU p) (parU (oiU p)) a) (Bf (omU q) (parU (oiU q)) b)).re = …
  unfold Bf hb; rw [hC_b _ _ _ _ (fun _ => sc_A _ _) fun _ => sc_A _ _]; simp only [Complex.re_sum]
  --> ⊢ ∑ x ∈ range (nzU a), ∑ i ∈ range (nzU b), ((starRingEnd ℂ) ↑(sg (parU (oiU p) * x)) * ↑(sg (parU (oiU q) * i)) * hC ((sh (2 * a + x)).A (omU p)) ((sh (2 * b + i)).A (omU q))).re = ∑ s ∈ range (nzU a), ∑ t ∈ range (nzU b), sg (parU (oiU p) * s) * sg (parU (oiU q) * t) * ∑ k ∈ range 7, ∑ l ∈ range 7, cs (6 * omU p * k + omU q * l) * hp (2 * a + s) (2 * b + t) k l
  refine sum_congr rfl fun s hs => sum_congr rfl fun t ht => ?_
  --> s : ℕ;  hs : s ∈ range (nzU a);  t : ℕ;  ht : t ∈ range (nzU b)
  --> ⊢ ((starRingEnd ℂ) ↑(sg (parU (oiU p) * s)) * ↑(sg (parU (oiU q) * t)) * hC ((sh (2 * a + s)).A (omU p)) ((sh (2 * b + t)).A (omU q))).re = …
  rw [Complex.conj_ofReal, ← Complex.ofReal_mul, Complex.re_ofReal_mul]; congr 1
  --> ⊢ (hC ((sh (2 * a + s)).A (omU p)) ((sh (2 * b + t)).A (omU q))).re = …
  unfold Sh.A; rw [hC_b _ _ _ _ (sc_e _) (sc_e _)]; simp only [Complex.re_sum]
  --> ⊢ ∑ x ∈ range 7, ∑ i ∈ range 7, ((starRingEnd ℂ) (ww (omU p * x)) * ww (omU q * i) * hC ((sh (2 * a + s)).e x) ((sh (2 * b + t)).e i)).re = …
  refine sum_congr rfl fun k _ => sum_congr rfl fun l _ => ?_
  --> k : ℕ;  x✝¹ : k ∈ range 7;  l : ℕ;  x✝ : l ∈ range 7
  --> ⊢ ((starRingEnd ℂ) (ww (omU p * k)) * ww (omU q * l) * hC ((sh (2 * a + s)).e k) ((sh (2 * b + t)).e l)).re = …
  have u := u_lt h (mem_range.1 ha) hs; have v := u_lt h (mem_range.1 hb') ht
  --> u : 2 * a + s < 2 * neU;  v : 2 * b + t < 2 * neU
  rw [Sh.ww_cm, hC_e, Complex.re_mul_ofReal, ww_re, pw_eq h u v, pc_eq h u v, sh_a h u, sh_a h v]
  --> ⊢ cs (6 * omU p * k + omU q * l) * (pwU (2 * a + s) (2 * b + t) k l * (kt (saU ((2 * a + s) / 2)) (saU ((2 * b + t) / 2)) (‖(sh (2 * a + s)).c k - (sh (2 * b + t)).c l‖ ^ 2) - ∑ a_1 ∈ range 4, ∑ s_1 ∈ range 2, za a_1 * kerU (saU ((2 * a + s) / 2) + saU ((2 * b + t) / 2)) (‖v3 (pcU (2 * a + s) (2 * b + t) k l) - NC a_1 s_1‖ ^ 2))) = …
  simp only [sh_c, NC, v3_d, hp]

def elf (I J : Fin 5 → ℕ) (n : ℕ) : ℝ := (if n = 0 then shift else 0) + ∑ i, ((if n = df (I i) (J i) then ho (I i) (J i) else 0) +
  ∑ j ∈ Iio i, if n = df (I i) (J i) + df (I j) (J j) then twoU (I i) (I j) (J i) (J j) else 0)
lemma El_eq (h : OK) {I J : Fin 5 → ℕ} (hI : ∀ k, I k < MU) (hJ : ∀ k, J k < MU) :
    El (enuc - shift) (fun k => Ph (I k)) (fun k => Ph (J k)) = elf I J (∑ k, df (I k) (J k)) := by
  have key (S : Finset (Fin 5)) : ∏ k ∈ Sᶜ, ((dl (I k) (J k) : ℝ) : ℂ) = if ∑ k, df (I k) (J k) = ∑ k ∈ S, df (I k) (J k) then 1 else 0 := by
    rw [← sum_add_sum_compl S]; simp only [Nat.add_eq_left, sum_eq_zero_iff]
    --> ⊢ ∏ k ∈ Sᶜ, ↑(dl (I k) (J k)) = if ∀ i ∈ Sᶜ, df (I i) (J i) = 0 then 1 else 0
    simp only [dl, apply_ite Complex.ofReal, Complex.ofReal_one, Complex.ofReal_zero, prod_boole]; /-> ⊢ (if ∀ i ∈ Sᶜ, I i = J i then 1 else 0) = if ∀ i ∈ Sᶜ, df (I i) (J i) = 0 then 1 else 0 -/ simp [df]
  rw [El, (Pr_edn (fun _ => sc_P _) (fun _ => sc_P _) _).2.2]
  --> ⊢ (↑(enuc - (enuc - shift)) * ∏ k, S2 (Ph (I k)) (Ph (J k)) + ∑ i, (hC (Ph (I i)) (Ph (J i)) * ∏ k ∈ univ.erase i, S2 (Ph (I k)) (Ph (J k)) + ∑ j < i, (K2 (fun x => 1 / ‖x‖) (fun x => (starRingEnd ℂ) ((Ph (I i)).f x) * (Ph (J i)).f x) fun x => (starRingEnd ℂ) ((Ph (I j)).f x) * (Ph (J j)).f x) * ∏ k, if k = i ∨ k = j then 1 else S2 (Ph (I k)) (Ph (J k)))).re = elf I J (∑ k, df (I k) (J k))
  simp only [Ph_on h (hI _) (hJ _), two_eq h (hI _) (hI _) (hJ _) (hJ _), Complex.add_re, Complex.re_sum, elf]
  congr 1
  --> ⊢ (↑(enuc - (enuc - shift)) * ∏ x, ↑(dl (I x) (J x))).re = if ∑ k, df (I k) (J k) = 0 then shift else 0
  · have := key ∅; rw [compl_empty, sum_empty] at this; rw [this]; /-> this : ∏ k, ↑(dl (I k) (J k)) = if ∑ k, df (I k) (J k) = 0 then 1 else 0  ⊢ (↑(enuc - (enuc - shift)) * if ∑ k, df (I k) (J k) = 0 then 1 else 0).re = … -/ split_ifs <;> simp
  --> ⊢ ∑ x, ((hC (Ph (I x)) (Ph (J x)) * ∏ x ∈ univ.erase x, ↑(dl (I x) (J x))).re + ∑ i < x, (↑(twoU (I x) (I i) (J x) (J i)) * ∏ x_1, if x_1 = x ∨ x_1 = i then 1 else ↑(dl (I x_1) (J x_1))).re) = ∑ i, ((if ∑ k, df (I k) (J k) = df (I i) (J i) then ho (I i) (J i) else 0) + ∑ j < i, if ∑ k, df (I k) (J k) = df (I i) (J i) + df (I j) (J j) then twoU (I i) (I j) (J i) (J j) else 0)
  refine sum_congr rfl fun i _ => ?_; congr 1
  --> i : Fin 5;  x✝ : i ∈ univ
  --> ⊢ (hC (Ph (I i)) (Ph (J i)) * ∏ x ∈ univ.erase i, ↑(dl (I x) (J x))).re = if … then ho (I i) (J i) else 0
  · have := key {i}; rw [compl_singleton, sum_singleton] at this; rw [this]; /-> this : ∏ k ∈ univ.erase i, ↑(dl (I k) (J k)) = if ∑ k, df (I k) (J k) = df (I i) (J i) then 1 else 0  ⊢ (hC (Ph (I i)) (Ph (J i)) * if … then 1 else 0).re = if ∑ k, df (I k) (J k) = df (I i) (J i) then ho (I i) (J i) else 0 -/ split_ifs <;> simp [ho_eq h]
  --> i : Fin 5;  x✝ : i ∈ univ
  --> ⊢ ∑ i_1 < i, (↑(twoU (I i) (I i_1) (J i) (J i_1)) * ∏ x, if x = i ∨ x = i_1 then 1 else ↑(dl (I x) (J x))).re = …
  refine sum_congr rfl fun j hj => ?_
  --> j : Fin 5;  hj : j ∈ Iio i
  --> ⊢ (↑(twoU (I i) (I j) (J i) (J j)) * ∏ x, if x = i ∨ x = j then 1 else ↑(dl (I x) (J x))).re = …
  have := key {i, j}; rw [sum_pair (mem_Iio.1 hj).ne'] at this
  --> this : ∏ k ∈ {i, j}ᶜ, ↑(dl (I k) (J k)) = if ∑ k, df (I k) (J k) = df (I i) (J i) + df (I j) (J j) then 1 else 0
  rw [prod_ite, prod_const_one, one_mul, show univ.filter (fun k => ¬(k = i ∨ k = j)) = {i, j}ᶜ by ext; simp, this]; /-> ⊢ (↑(twoU (I i) (I j) (J i) (J j)) * if … then 1 else 0).re = if ∑ k, df (I k) (J k) = df (I i) (J i) + df (I j) (J j) then twoU (I i) (I j) (J i) (J j) else 0 -/ split_ifs <;> simp
lemma pair_perm (f : Fin 5 → Fin 5 → ℝ) (s : ∀ i j, f i j = f j i) (σ : Equiv.Perm (Fin 5)) : ∑ i, ∑ j ∈ Iio i, f (σ i) (σ j) = ∑ i, ∑ j ∈ Iio i, f i j := by
  have e (f : Fin 5 → Fin 5 → ℝ) (s : ∀ i j, f i j = f j i) : ∑ i, ∑ j ∈ Iio i, f i j = (∑ i, ∑ j, f i j - ∑ i, f i i) / 2 := by
    simp only [← filter_gt_eq_Iio, sum_filter]; simp [Fin.sum_univ_five]
    --> ⊢ f 1 0 + (f 2 0 + f 2 1) + (f 3 0 + f 3 1 + f 3 2) + (f 4 0 + f 4 1 + f 4 2 + f 4 3) = (f 0 0 + f 0 1 + f 0 2 + f 0 3 + f 0 4 + (f 1 0 + f 1 1 + f 1 2 + f 1 3 + f 1 4) + (f 2 0 + f 2 1 + f 2 2 + f 2 3 + f 2 4) + (f 3 0 + f 3 1 + f 3 2 + f 3 3 + f 3 4) + (f 4 0 + f 4 1 + f 4 2 + f 4 3 + f 4 4) - (f 0 0 + f 1 1 + f 2 2 + f 3 3 + f 4 4)) / 2
    linarith [s 0 1, s 0 2, s 0 3, s 0 4, s 1 2, s 1 3, s 1 4, s 2 3, s 2 4, s 3 4]
  rw [e f s, e _ fun _ _ => s _ _, Equiv.sum_comp σ fun i => f i i]
  --> ⊢ (∑ i, ∑ j, f (σ i) (σ j) - ∑ i, f i i) / 2 = (∑ i, ∑ j, f i j - ∑ i, f i i) / 2
  simp only [fun i => Equiv.sum_comp σ (f i)]; /-> ⊢ (∑ x, ∑ i, f (σ x) i - ∑ i, f i i) / 2 = (∑ i, ∑ j, f i j - ∑ i, f i i) / 2 -/ rw [Equiv.sum_comp σ fun i => ∑ j, f i j]
lemma El_perm (h : OK) {I J : Fin 5 → ℕ} (hI : ∀ k, I k < MU) (hJ : ∀ k, J k < MU) (σ : Equiv.Perm (Fin 5)) :
    El (enuc - shift) (fun k => Ph (I (σ k))) (fun k => Ph (J (σ k))) = El (enuc - shift) (fun k => Ph (I k)) (fun k => Ph (J k)) := by
  rw [El_eq h (fun _ => hI _) (fun _ => hJ _), El_eq h hI hJ, Equiv.sum_comp σ fun k => df (I k) (J k)]
  --> ⊢ elf (fun x => I (σ x)) (fun x => J (σ x)) (∑ i, df (I i) (J i)) = elf I J (∑ k, df (I k) (J k))
  generalize ∑ k, df (I k) (J k) = n
  --> n : ℕ  ⊢ elf (fun x => I (σ x)) (fun x => J (σ x)) n = elf I J n
  simp only [elf, sum_add_distrib]; congr 2
  --> ⊢ (∑ x, if n = df (I (σ x)) (J (σ x)) then ho (I (σ x)) (J (σ x)) else 0) = ∑ x, if n = df (I x) (J x) then ho (I x) (J x) else 0
  · exact Fintype.sum_equiv σ _ _ fun _ => rfl
  --> ⊢ (∑ x, ∑ x_1 < x, if n = df (I (σ x)) (J (σ x)) + df (I (σ x_1)) (J (σ x_1)) then twoU (I (σ x)) (I (σ x_1)) (J (σ x)) (J (σ x_1)) else 0) = ∑ x, ∑ j < x, if n = df (I x) (J x) + df (I j) (J j) then twoU (I x) (I j) (J x) (J j) else 0
  refine pair_perm (fun i j => if n = df (I i) (J i) + df (I j) (J j) then twoU (I i) (I j) (J i) (J j) else 0) (fun i j => ?_) σ
  --> i j : Fin 5
  --> ⊢ (if n = df (I i) (J i) + df (I j) (J j) then twoU (I i) (I j) (J i) (J j) else 0) = if n = df (I j) (J j) + df (I i) (J i) then twoU (I j) (I i) (J j) (J i) else 0
  rw [add_comm]; congr 1; apply Complex.ofReal_injective
  --> ⊢ ↑(twoU (I i) (I j) (J i) (J j)) = ↑(twoU (I j) (I i) (J j) (J i))
  rw [← two_eq h (hI _) (hI _) (hJ _) (hJ _), ← two_eq h (hI _) (hI _) (hJ _) (hJ _)]
  --> ⊢ (K2 (fun x => 1 / ‖x‖) (fun x => (starRingEnd ℂ) ((Ph (I i)).f x) * (Ph (J i)).f x) fun x => (starRingEnd ℂ) ((Ph (I j)).f x) * (Ph (J j)).f x) = K2 (fun x => 1 / ‖x‖) (fun x => (starRingEnd ℂ) ((Ph (I j)).f x) * (Ph (J j)).f x) fun x => (starRingEnd ℂ) ((Ph (I i)).f x) * (Ph (J i)).f x
  exact ker_U.sw ⟨_, (Ph (I i)).d.conj⟩ (Ph (J i)) ⟨_, (Ph (I j)).d.conj⟩ (Ph (J j))

def pf (t : Fin 12) (k : Fin 5) : Fin 5 := ⟨pm t k % 5, Nat.mod_lt _ (by simp)⟩
def pmul (s t : Fin 12) : Fin 12 := ⟨((pf t (pf s 0)).val + 3 * (((pf t (pf s 1)).val + 3 - (pf t (pf s 0)).val) % 3 - 1) + 6 * ((pf t (pf s 3)).val - 3)) % 12, Nat.mod_lt _ (by simp)⟩
def pe (t : Fin 12) : ℕ := t.val / 3 % 2 + t.val / 6
lemma pf_val : ∀ t k, (pf t k).val = pm t k := by decide +kernel
lemma pf_inj : ∀ t i j, pf t i = pf t j → i = j := by decide +kernel
lemma pmul_inj : ∀ s i j, pmul s i = pmul s j → i = j := by decide +kernel
lemma pf_mul : ∀ s t k, pf (pmul s t) k = pf t (pf s k) := by decide +kernel
lemma pe_mul : ∀ s t, pe (pmul s t) % 2 = (pe s + pe t) % 2 := by decide +kernel
lemma pf_swap : ∀ i j : Fin 5, i ≠ j → (i.val < 3 ↔ j.val < 3) → ∃ s, pe s % 2 = 1 ∧ ∀ k, pf s k = Equiv.swap i j k := by decide +kernel
lemma sg_pmul (s t) : sg (pe (pmul s t)) = sg (pe s) * sg (pe t) := by rw [← sg_add, sg, pe_mul, ← sg]
lemma sum_pmul {E : Type} [AddCommMonoid E] (s) (f : Fin 12 → E) : ∑ t, f t = ∑ t, f (pmul s t) :=
  ((Finite.injective_iff_bijective.1 (pmul_inj s)).sum_comp f).symm
lemma tri_sum (n) (f : ℕ → ℕ → ℝ) (s : ∀ i j, f i j = f j i) : ∑ i ∈ range n, ∑ j ∈ range n, f i j = ∑ i ∈ range n, (f i i + 2 * ∑ j ∈ range i, f i j) := by
  induction n with
  | zero => simp
  | succ n ih => rw [sum_range_succ, sum_range_succ (fun i => f i i + _), ← ih]; simp only [sum_range_succ, sum_add_distrib, s _ n]; ring

theorem upper_bound (h : OK) (hd : ∀ i < nd, ∀ k < 5, dt i k < MU) (l : Low (enuc - shift)) : 0 ≤ upper := by
  let g (a : ℕ × Fin 12) (k : Fin 5) := Ph (dt a.1 (pf a.2 k))
  have := low_ci l (range nd ×ˢ (univ : Finset (Fin 12))) (fun a => dc a.1 * sg (pe a.2)) g (fun _ _ => sc_P _) fun i j a b x => by
    --> i j : Fin 5;  a : i ≠ j;  b : ↑i < 3 ↔ ↑j < 3;  x : Fin 5 → Space
    --> ⊢ ∑ a ∈ range nd ×ˢ univ, ↑(dc a.1 * sg (pe a.2)) * Pr (g a) (x ∘ ⇑(Equiv.swap i j)) = -∑ a ∈ range nd ×ˢ univ, ↑(dc a.1 * sg (pe a.2)) * Pr (g a) x
    obtain ⟨s, s1, s2⟩ := pf_swap i j a b
    --> s : Fin 12;  s1 : pe s % 2 = 1;  s2 : ∀ (k : Fin 5), pf s k = (Equiv.swap i j) k
    simp only [sum_product, ← sum_neg_distrib]; refine sum_congr rfl fun y _ => ?_
    --> y : ℕ;  x✝ : y ∈ range nd
    --> ⊢ ∑ x_1, ↑(dc y * sg (pe x_1)) * Pr (g (y, x_1)) (x ∘ ⇑(Equiv.swap i j)) = ∑ x_1, -(↑(dc y * sg (pe x_1)) * Pr (g (y, x_1)) x)
    rw [sum_pmul s]; refine sum_congr rfl fun t _ => ?_
    --> t : Fin 12;  x✝ : t ∈ univ
    --> ⊢ ↑(dc y * sg (pe (pmul s t))) * Pr (g (y, pmul s t)) (x ∘ ⇑(Equiv.swap i j)) = -(↑(dc y * sg (pe t)) * Pr (g (y, t)) x)
    have e : Pr (g (y, pmul s t)) (x ∘ Equiv.swap i j) = Pr (g (y, t)) x := by
      unfold Pr PP; /-> ⊢ ∏ k, (fun j => (g (y, pmul s t) j).f) k ((x ∘ ⇑(Equiv.swap i j)) k) = ∏ k, (fun j => (g (y, t) j).f) k (x k) -/ exact Fintype.prod_equiv (Equiv.swap i j) _ _ fun k => by simp only [g, pf_mul, s2, Function.comp]
    rw [e, sg_pmul, show sg (pe s) = -1 by simp [sg, s1]]; /-> ⊢ ↑(dc y * (-1 * sg (pe t))) * Pr (g (y, t)) x = -(↑(dc y * sg (pe t)) * Pr (g (y, t)) x) -/ simp
  --> this : 0 ≤ ∑ a ∈ range nd ×ˢ univ, ∑ b ∈ range nd ×ˢ univ, dc a.1 * sg (pe a.2) * (dc b.1 * sg (pe b.2)) * El (enuc - shift) (g a) (g b)
  let f (x y : ℕ) := ∑ t, ∑ s, dc x * sg (pe t) * (dc y * sg (pe s)) * El (enuc - shift) (g (x, t)) (g (y, s))
  have fs (x y) : f x y = f y x := by simp only [f]; rw [sum_comm]; refine sum_congr rfl fun _ _ => sum_congr rfl fun _ _ => ?_; rw [El_symm]; /-> x✝³ : Fin 12;  x✝² : x✝³ ∈ univ;  x✝¹ : Fin 12;  x✝ : x✝¹ ∈ univ  ⊢ dc x * sg (pe x✝¹) * (dc y * sg (pe x✝³)) * El (enuc - shift) (g (y, x✝³)) (g (x, x✝¹)) = dc y * sg (pe x✝³) * (dc x * sg (pe x✝¹)) * El (enuc - shift) (g (y, x✝³)) (g (x, x✝¹)) -/ ring
  have f0 : 0 ≤ ∑ x ∈ range nd, ∑ y ∈ range nd, f x y := by
    simp only [sum_product] at this; /-> this : 0 ≤ ∑ x ∈ range nd, ∑ x_1, ∑ x_2 ∈ range nd, ∑ x_3, dc x * sg (pe x_1) * (dc x_2 * sg (pe x_3)) * El (enuc - shift) (g (x, x_1)) (g (x_2, x_3)) -/ exact this.trans_eq (sum_congr rfl fun _ _ => sum_comm)
  have fe (x y) (hx : x < nd) (hy : y < nd) : f x y = 12 * (dc x * hh x y) := by
    have hI (t) (k) := hd x hx _ (pf t k).2
    --> hI : ∀ (t : Fin 12) (k : Fin 5), dt x ↑(pf t k) < MU
    have hJ (k : Fin 5) := hd y hy _ k.2
    --> hJ : ∀ (k : Fin 5), dt y ↑k < MU
    have e (t : Fin 12) : El (enuc - shift) (g (x, t)) (fun k => Ph (dt y k)) = el x t y (∑ k ∈ range 5, df (dp x t k) (dt y k)) := by
      simp only [g]; rw [El_eq h (hI t) hJ]; simp only [pf_val, ← dp.eq_1]
      --> ⊢ elf (fun k => dp x ↑t ↑k) (fun k => dt y ↑k) (∑ x_1, df (dp x ↑t ↑x_1) (dt y ↑x_1)) = …
      rw [sum_range (n := 5)]; generalize ∑ k : Fin 5, df _ _ = n
      --> n : ℕ  ⊢ elf (fun k => dp x ↑t ↑k) (fun k => dt y ↑k) n = el x (↑t) y n
      have d (a b) : df a b ≤ 1 := by unfold df; /-> ⊢ (if a = b then 0 else 1) ≤ 1 -/ split_ifs <;> simp
      unfold elf el; by_cases k : 2 < n
      --> k : 2 < n  ⊢ (long)
      · rw [if_pos k, if_neg (by omega), zero_add]; refine sum_eq_zero fun i _ => ?_
        --> i : Fin 5;  x✝ : i ∈ univ
        --> ⊢ ((if n = df ((fun k => dp x ↑t ↑k) i) ((fun k => dt y ↑k) i) then ho ((fun k => dp x ↑t ↑k) i) ((fun k => dt y ↑k) i) else 0) + ∑ j < i, if n = df ((fun k => dp x ↑t ↑k) i) ((fun k => dt y ↑k) i) + df ((fun k => dp x ↑t ↑k) j) ((fun k => dt y ↑k) j) then twoU ((fun k => dp x ↑t ↑k) i) ((fun k => dp x ↑t ↑k) j) ((fun k => dt y ↑k) i) ((fun k => dt y ↑k) j) else 0) = 0
        have := d (dp x t i) (dt y i)
        --> this : df (dp x ↑t ↑i) (dt y ↑i) ≤ 1
        dsimp only; rw [if_neg (by omega), zero_add]
        --> ⊢ (∑ j < i, if n = df (dp x ↑t ↑i) (dt y ↑i) + df (dp x ↑t ↑j) (dt y ↑j) then twoU (dp x ↑t ↑i) (dp x ↑t ↑j) (dt y ↑i) (dt y ↑j) else 0) = 0
        exact sum_eq_zero fun j _ => if_neg (by have := d (dp x t j) (dt y j); /-> j : Fin 5;  x✝ : j ∈ Iio i;  this : df (dp x ↑t ↑j) (dt y ↑j) ≤ 1  ⊢ ¬n = df (dp x ↑t ↑i) (dt y ↑i) + df (dp x ↑t ↑j) (dt y ↑j) -/ omega)
      --> k : ¬2 < n  ⊢ (long)
      rw [if_neg k, sum_range]; refine congrArg _ (sum_congr rfl fun i _ => congrArg _ ?_)
      --> i : Fin 5;  x✝ : i ∈ univ
      --> ⊢ (∑ j < i, if n = df ((fun k => dp x ↑t ↑k) i) ((fun k => dt y ↑k) i) + df ((fun k => dp x ↑t ↑k) j) ((fun k => dt y ↑k) j) then twoU ((fun k => dp x ↑t ↑k) i) ((fun k => dp x ↑t ↑k) j) ((fun k => dt y ↑k) i) ((fun k => dt y ↑k) j) else 0) = ∑ j ∈ range ↑i, if n = df (dp x ↑t ↑i) (dt y ↑i) + df (dp x (↑t) j) (dt y j) then twoU (dp x ↑t ↑i) (dp x (↑t) j) (dt y ↑i) (dt y j) else 0
      rw [← Nat.Iio_eq_range, ← Fin.map_valEmbedding_Iio, sum_map]; /-> ⊢ … = ∑ x_1 < i, if n = df (dp x ↑t ↑i) (dt y ↑i) + df (dp x (↑t) (Fin.valEmbedding x_1)) (dt y (Fin.valEmbedding x_1)) then twoU (dp x ↑t ↑i) (dp x (↑t) (Fin.valEmbedding x_1)) (dt y ↑i) (dt y (Fin.valEmbedding x_1)) else 0 -/ rfl
    have e2 : hh x y = dc y * ∑ t, sg (pe t) * El (enuc - shift) (g (x, t)) (fun k => Ph (dt y k)) := by
      simp only [e]; unfold hh; split_ifs with k
      --> k : 2 < ∑ k ∈ range 5, miss x k (dt y k)
      --> ⊢ 0 = dc y * ∑ x_1, sg (pe x_1) * el x (↑x_1) y (∑ k ∈ range 5, df (dp x (↑x_1) k) (dt y k))
      · refine (mul_eq_zero_of_right _ (sum_eq_zero fun t _ => mul_eq_zero_of_right _ (if_pos (k.trans_le (sum_le_sum fun k _ => ?_))))).symm
        --> t : Fin 12;  x✝¹ : t ∈ univ;  k : ℕ;  x✝ : k ∈ range 5
        --> ⊢ miss x k (dt y k) ≤ df (dp x (↑t) k) (dt y k)
        rw [miss, ← mul_prod_erase _ _ (mem_range.2 t.2)]
        --> ⊢ df (dp x (↑t) k) (dt y k) * ∏ x_1 ∈ (range 12).erase ↑t, df (dp x x_1 k) (dt y k) ≤ df (dp x (↑t) k) (dt y k)
        exact mul_le_of_le_one_right (Nat.zero_le _) (prod_le_one' fun _ _ => by unfold df; /-> x✝ : x✝¹ ∈ (range 12).erase ↑t  ⊢ (if dp x x✝¹ k = dt y k then 0 else 1) ≤ 1 -/ split_ifs <;> simp)
      --> k : ¬2 < ∑ k ∈ range 5, miss x k (dt y k)
      --> ⊢ dc y * ∑ t ∈ range 12, sg (t / 3 % 2 + t / 6) * el x t y (∑ k ∈ range 5, df (dp x t k) (dt y k)) = dc y * ∑ x_1, sg (pe x_1) * el x (↑x_1) y (∑ k ∈ range 5, df (dp x (↑x_1) k) (dt y k))
      · rw [sum_range]; /-> ⊢ dc y * ∑ i, sg (↑i / 3 % 2 + ↑i / 6) * el x (↑i) y (∑ k ∈ range 5, df (dp x (↑i) k) (dt y k)) = … -/ rfl
    simp only [f]; rw [sum_comm, sum_eq_card_nsmul (b := dc x * hh x y)]
    --> ⊢ #univ • (dc x * hh x y) = 12 * (dc x * hh x y)
    · simp
    --> ⊢ ∀ a ∈ univ, ∑ x_1, dc x * sg (pe x_1) * (dc y * sg (pe a)) * El (enuc - shift) (g (x, x_1)) (g (y, a)) = dc x * hh x y
    intro s _
    --> s : Fin 12;  a✝ : s ∈ univ
    --> ⊢ ∑ x_1, dc x * sg (pe x_1) * (dc y * sg (pe s)) * El (enuc - shift) (g (x, x_1)) (g (y, s)) = dc x * hh x y
    rw [sum_pmul s, e2, mul_sum, mul_sum]; refine sum_congr rfl fun t _ => ?_
    --> t : Fin 12;  x✝ : t ∈ univ
    --> ⊢ dc x * sg (pe (pmul s t)) * (dc y * sg (pe s)) * El (enuc - shift) (g (x, pmul s t)) (g (y, s)) = dc x * (dc y * (sg (pe t) * El (enuc - shift) (g (x, t)) fun k => Ph (dt y ↑k)))
    have := El_perm h (hI t) hJ (Equiv.ofBijective (pf s) (Finite.injective_iff_bijective.1 (pf_inj s)))
    --> this : (El (enuc - shift) (fun k => Ph (dt x ↑(pf t ((Equiv.ofBijective (pf s) ⋯) k)))) fun k => Ph (dt y ↑((Equiv.ofBijective (pf s) ⋯) k))) = El (enuc - shift) (fun k => Ph (dt x ↑(pf t k))) fun k => Ph (dt y ↑k)
    simp only [Equiv.ofBijective_apply] at this
    --> this : (El (enuc - shift) (fun k => Ph (dt x ↑(pf t (pf s k)))) fun k => Ph (dt y ↑(pf s k))) = …
    simp only [g, pf_mul, this, sg_pmul]; /-> ⊢ (dc x * (sg (pe s) * sg (pe t)) * (dc y * sg (pe s)) * El (enuc - shift) (fun k => Ph (dt x ↑(pf t k))) fun k => Ph (dt y ↑k)) = dc x * (dc y * (sg (pe t) * El (enuc - shift) (fun k => Ph (dt x ↑(pf t k))) fun k => Ph (dt y ↑k))) -/ rcases sg_or (pe s) with k | k <;> rw [k] <;> ring
  rw [tri_sum _ f fs, sum_congr rfl fun x hx => show _ = 12 * hrow x by
    rw [mem_range] at hx
    --> hx : x < nd
    rw [fe x x hx hx, sum_congr rfl fun y hy => fe x y hx ((mem_range.1 hy).trans hx), hrow]; simp only [← mul_sum]; ring, ← mul_sum, ← upper_eq] at f0
  --> f0 : 0 ≤ 12 * upper
  linarith
end BU
end

noncomputable section
namespace O
open Finset MeasureTheory Real
open Numerics hiding sq

def wg (a : ℝ) (i : ℕ) (x : Space) : ℝ := ∑ t ∈ range 2, ∑ z ∈ range 2, ga a (v3 (ic i t z)) x
def g1 (a : ℝ) (i d : ℕ) (x : ℝ) : ℝ := ∑ t ∈ range (im d), exp (-a * (x - sg t * mc i d) ^ 2)
lemma wg_eq (a i x) : wg a i x = g1 a i 0 (x 0) * g1 a i 1 |x 1| * g1 a i 2 |x 2| := by
  have e (d) (h : d ≠ 0) (y : ℝ) : g1 a i d |y| = g1 a i d y := by
    rcases abs_choice y with k | k <;> rw [k]; simp [g1, im, h, sum_range_succ]; /-> k : |y| = -y  ⊢ rexp (-(a * (-y - mc i d) ^ 2)) + rexp (-(a * (-y + mc i d) ^ 2)) = rexp (-(a * (y - mc i d) ^ 2)) + rexp (-(a * (y + mc i d) ^ 2)) -/ ring_nf
  rw [e 1 (by simp), e 2 (by simp)]
  --> ⊢ wg a i x = g1 a i 0 (x.ofLp 0) * g1 a i 1 (x.ofLp 1) * g1 a i 2 (x.ofLp 2)
  simp [wg, g1, im, sum_range_succ, ga_prod, Fin.prod_univ_three, ic]; ring
def Vc (x : Space) : ℝ := ∑ a ∈ range 4, ∑ s ∈ range 2, za a * ((1 + cc) / max ‖x - NC a s‖ r0)
lemma za_pos (a) : 0 < za a := by unfold za; split_ifs <;> norm_num

structure OK1 : Prop where
  eta : 0 < eta
  cc0 : 0 < cc
  kap0 : 0 < kap
  r00 : 0 < r0
  K : K0 ≤ nm
  al0 : ∀ i < nm, 0 < al i
  gc0 : ∀ j < nG, 0 ≤ gc j
  an0 : ∀ j < nn, 0 < an j ∧ 0 ≤ cn j
  ra : (1 + cc) * rr 0 ≤ kap
  rb : r0 ≤ rr nr
  rc : ∀ i < nr, 0 < rr i ∧ (1 + cc) / rr i ≤ kap / Numerics.sq (rr (i + 1)) + ∑ j ∈ range nn, cn j * an j * exp (-an j * Numerics.sq (rr (i + 1))) + (1 + cc) / r0
  gr : ∀ d < 3, grid d 0 ≤ (if d = 0 then -13 else 0) ∧ 13 ≤ grid d (gridn d) ∧ ∀ v < gridn d + 1, grid d v ≤ grid d (v + 1)
  vb : ∀ x < gridn 0 + 1, ∀ y < gridn 1 + 1, vbad x y = 0
  f1 : 7 * ((1 + cc) / 10) + (eps + Numerics.eta) ≤ 0
  f2 : ∀ d < 3, (∀ j < nG, |mc (nP + j) d| ≤ 13) ∧ ∑ j ∈ range nG, 4 * gc j * exp (-al (nP + j) * Numerics.sq (13 - |mc (nP + j) d|)) ≤ 1 - 56 * kap

lemma cell (g : ℕ → ℝ) {x : ℝ} (h : g 0 ≤ x) : ∀ n, x < g n → ∃ v < n, g v ≤ x ∧ x < g (v + 1)
  | 0, k => absurd h k.not_ge
  | n + 1, k => by
    rcases le_or_gt (g n) x with l | l
    · exact ⟨n, by simp, l, k⟩
    · obtain ⟨v, a, b⟩ := cell g h n l; exact ⟨v, by omega, b⟩
lemma glo_nn (a c d v) {e} (h : e ≤ 1) : 0 ≤ glo a c d v e := by
  unfold glo; split_ifs with k
  --> k : 0 < gtan a c d v 0 ∧ 0 < gtan a c d v 1  ⊢ 0 ≤ gtan a c d v e
  · interval_cases e; /-> h : 0 ≤ 1  ⊢ 0 ≤ gtan a c d v 0 -/ exacts [k.1.le, k.2.le]
  --> k : ¬(0 < gtan a c d v 0 ∧ 0 < gtan a c d v 1)  ⊢ 0 ≤ 0
  · rfl
lemma vl_nn (d v j) : 0 ≤ vl d v j := sum_nonneg fun _ _ => le_min (glo_nn _ _ _ _ (by simp)) (glo_nn _ _ _ _ (by simp))
lemma interp (d : ℕ) (mo : ∀ v < gridn d + 1, grid d v ≤ grid d (v + 1)) {x : ℝ} (h0 : grid d 0 ≤ x) (h1 : x < grid d (gridn d)) : ∃ (v : Fin 2 → ℕ) (w : Fin 2 → ℝ), (∀ e, v e < gridn d + 1) ∧ (∀ e, 0 ≤ w e) ∧ ∑ e, w e = 1 ∧
    (∀ j, 0 < al (nP + j) → g1 (al (nP + j)) (nP + j) d x ≤ ∑ e, w e * vu d (v e) j ∧ ∑ e, w e * vl d (v e) j ≤ g1 (al (nP + j)) (nP + j) d x) ∧
    ∀ e a s, vd d (v e) a s ≤ (x - nuc a s d) ^ 2 := by
  obtain ⟨v, hv, l, r⟩ := cell (grid d) h0 _ h1
  --> v : ℕ;  hv : v < gridn d;  l : grid d v ≤ x;  r : x < grid d (v + 1)
  obtain ⟨s, t, hs, ht, st, e⟩ := (Convex.mem_Icc (l.trans r.le)).1 ⟨l, r.le⟩
  --> s t : ℝ;  hs : 0 ≤ s;  ht : 0 ≤ t;  st : s + t = 1;  e : s * grid d v + t * grid d (v + 1) = x
  refine ⟨![v, v + 1], ![s, t], by simp [Fin.forall_fin_two]; omega, by simp [Fin.forall_fin_two, hs, ht], by simpa, fun j ha => ?_, fun k a u => ?_⟩
  swap
  --> k : Fin 2;  a u : ℕ  ⊢ vd d (![v, v + 1] k) a u ≤ (x - nuc a u d) ^ 2
  · have : grid d (![v, v + 1] k - 1) ≤ x ∧ x ≤ grid d (![v, v + 1] k + 1) := by
      fin_cases k
      --> ⊢ grid d (![v, v + 1] ((fun i => i) ⟨0, ⋯⟩) - 1) ≤ x ∧ x ≤ grid d (![v, v + 1] ((fun i => i) ⟨0, ⋯⟩) + 1)
      · refine ⟨le_trans ?_ l, r.le⟩
        --> ⊢ grid d (![v, v + 1] ((fun i => i) ⟨0, ⋯⟩) - 1) ≤ grid d v
        rcases v with _ | v; /-> hv : 0 < gridn d;  l : grid d 0 ≤ x;  r : x < grid d (0 + 1);  e : s * grid d 0 + t * grid d (0 + 1) = x  ⊢ grid d (![0, 0 + 1] ((fun i => i) ⟨0, ⋯⟩) - 1) ≤ grid d 0 -/ exacts [le_rfl, mo v (by omega)]
      --> ⊢ grid d (![v, v + 1] ((fun i => i) ⟨1, ⋯⟩) - 1) ≤ x ∧ x ≤ grid d (![v, v + 1] ((fun i => i) ⟨1, ⋯⟩) + 1)
      · exact ⟨l, r.le.trans (mo _ (by omega))⟩
    rw [vd, sq_eq, ← sq_abs (x - _)]
    --> ⊢ max 0 (max (grid d (![v, v + 1] k - 1) - nuc a u d) (nuc a u d - grid d (![v, v + 1] k + 1))) ^ 2 ≤ |x - nuc a u d| ^ 2
    exact pow_le_pow_left₀ (le_max_left _ _) (max_le (abs_nonneg _) (max_le (by linarith [le_abs_self (x - nuc a u d)]) (by linarith [neg_le_abs (x - nuc a u d)]))) 2
  --> j : ℕ;  ha : 0 < al (nP + j)
  --> ⊢ g1 (al (nP + j)) (nP + j) d x ≤ ∑ e, ![s, t] e * vu d (![v, v + 1] e) j ∧ ∑ e, ![s, t] e * vl d (![v, v + 1] e) j ≤ g1 (al (nP + j)) (nP + j) d x
  simp only [Fin.sum_univ_two, Matrix.cons_val_zero, Matrix.cons_val_one, vu, vl, g1, mul_sum, ← sum_add_distrib]
  generalize al (nP + j) = a at ha
  --> a : ℝ;  ha : 0 < a  ⊢ (long)
  have q (c) : (x - c) ^ 2 = s * (grid d v - c) ^ 2 + t * (grid d (v + 1) - c) ^ 2 - s * t * (grid d (v + 1) - grid d v) ^ 2 := by
    rw [← e, eq_sub_of_add_eq st]; /-> ⊢ ((1 - t) * grid d v + t * grid d (v + 1) - c) ^ 2 = (1 - t) * (grid d v - c) ^ 2 + t * (grid d (v + 1) - c) ^ 2 - (1 - t) * t * (grid d (v + 1) - grid d v) ^ 2 -/ ring
  constructor <;> refine sum_le_sum fun i _ => ?_ <;> generalize sg i * mc (nP + j) d = c
  --> i : ℕ;  x✝ : i ∈ range (im d);  c : ℝ
  --> ⊢ rexp (-a * (x - c) ^ 2) ≤ s * gup (min a 25) c d v + t * gup (min a 25) c d (v + 1)
  · have hb : 0 ≤ min a 25 := by positivity
    refine le_trans ?_ (convexOn_exp.2 trivial trivial hs ht st)
    --> ⊢ rexp (-a * (x - c) ^ 2) ≤ rexp (s • (min a 25 * (Numerics.sq (max (grid d (v + 1) - grid d v) (grid d v - grid d (v - 1))) / 4 - Numerics.sq (grid d v - c))) + t • (min a 25 * (Numerics.sq (max (grid d (v + 1 + 1) - grid d (v + 1)) (grid d (v + 1) - grid d (v + 1 - 1))) / 4 - Numerics.sq (grid d (v + 1) - c))))
    simp only [smul_eq_mul, sq_eq, exp_le_exp, Nat.add_sub_cancel]
    --> ⊢ -a * (x - c) ^ 2 ≤ s * (min a 25 * (max (grid d (v + 1) - grid d v) (grid d v - grid d (v - 1)) ^ 2 / 4 - (grid d v - c) ^ 2)) + t * (min a 25 * (max … (grid d (v + 1) - grid d v) ^ 2 / 4 - (grid d (v + 1) - c) ^ 2))
    have p : 0 ≤ grid d (v + 1) - grid d v := by linarith
    have k1 := mul_le_mul_of_nonneg_left (pow_le_pow_left₀ p (le_max_left _ (grid d v - grid d (v - 1))) 2) (mul_nonneg hs hb)
    --> k1 : s * min a 25 * (grid d (v + 1) - grid d v) ^ 2 ≤ s * min a 25 * max (grid d (v + 1) - grid d v) (grid d v - grid d (v - 1)) ^ 2
    have k2 := mul_le_mul_of_nonneg_left (pow_le_pow_left₀ p (le_max_right (grid d (v + 1 + 1) - grid d (v + 1)) _) 2) (mul_nonneg ht hb)
    --> k2 : t * min a 25 * (grid d (v + 1) - grid d v) ^ 2 ≤ t * min a 25 * max (grid d (v + 1 + 1) - grid d (v + 1)) (grid d (v + 1) - grid d v) ^ 2
    have k3 := mul_le_mul_of_nonneg_right (min_le_left a 25) (sq_nonneg (x - c))
    --> k3 : min a 25 * (x - c) ^ 2 ≤ a * (x - c) ^ 2
    have k4 : 0 ≤ min a 25 * (grid d (v + 1) - grid d v) ^ 2 * (s + t - 4 * s * t) := mul_nonneg (by positivity) (by nlinarith only [st, sq_nonneg (s - t)])
    have k5 := congrArg (min a 25 * ·) (q c)
    --> k5 : min a 25 * (x - c) ^ 2 = min a 25 * (s * (grid d v - c) ^ 2 + t * (grid d (v + 1) - c) ^ 2 - s * t * (grid d (v + 1) - grid d v) ^ 2)
    linarith only [k1, k2, k3, k4, k5]
  --> i : ℕ;  x✝ : i ∈ range (im d);  c : ℝ
  --> ⊢ s * min (glo a c d v 0) (glo a c d (v - 1) (min v 1)) + t * min (glo a c d (v + 1) 0) (glo a c d (v + 1 - 1) (min (v + 1) 1)) ≤ rexp (-a * (x - c) ^ 2)
  · refine (add_le_add (mul_le_mul_of_nonneg_left (min_le_left _ _) hs) (mul_le_mul_of_nonneg_left (min_le_right _ _) ht)).trans ?_
    --> ⊢ s * glo a c d v 0 + t * glo a c d (v + 1 - 1) (min (v + 1) 1) ≤ rexp (-a * (x - c) ^ 2)
    simp only [Nat.add_sub_cancel, show min (v + 1) 1 = 1 by omega, glo]; split_ifs
    --> h✝ : 0 < gtan a c d v 0 ∧ 0 < gtan a c d v 1
    --> ⊢ s * gtan a c d v 0 + t * gtan a c d v 1 ≤ rexp (-a * (x - c) ^ 2)
    · simp only [gtan, sq_eq, add_zero]; generalize ((grid d v + grid d (v + 1)) / 2 - c) ^ 2 = m
      --> m : ℝ
      --> ⊢ s * (rexp (-a * m) * (1 - a * ((grid d v - c) ^ 2 - m))) + t * (rexp (-a * m) * (1 - a * ((grid d (v + 1) - c) ^ 2 - m))) ≤ rexp (-a * (x - c) ^ 2)
      rw [show -a * (x - c) ^ 2 = -a * m + -a * ((x - c) ^ 2 - m) by ring, exp_add, mul_left_comm s, mul_left_comm t, ← mul_add]
      --> ⊢ rexp (-a * m) * (s * (1 - a * ((grid d v - c) ^ 2 - m)) + t * …) ≤ rexp (-a * m) * rexp (-a * ((x - c) ^ 2 - m))
      refine mul_le_mul_of_nonneg_left (le_trans ?_ (add_one_le_exp _)) (exp_pos _).le
      --> ⊢ … + … ≤ -a * ((x - c) ^ 2 - m) + 1
      have : 0 ≤ a * (s * t * (grid d (v + 1) - grid d v) ^ 2) := by positivity
      rw [q]; /-> ⊢ … ≤ -a * (s * (grid d v - c) ^ 2 + t * (grid d (v + 1) - c) ^ 2 - s * t * (grid d (v + 1) - grid d v) ^ 2 - m) + 1 -/ linear_combination this + (1 + a * m) * st
    --> h✝ : ¬(0 < gtan a c d v 0 ∧ 0 < gtan a c d v 1)  ⊢ s * 0 + t * 0 ≤ rexp (-a * (x - c) ^ 2)
    · simp [(exp_pos _).le]

variable (h : OK1)
include h
lemma al_pos {j} (hj : j < nG) : 0 < al (nP + j) := h.al0 _ (by have := h.K; unfold K0 at this; /-> this : nP + nG ≤ nm  ⊢ nP + j < nm -/ omega)
lemma pointwise (x : Space) : ∑ j ∈ range nG, gc j * wg (al (nP + j)) (nP + j) x ≤ 1 - 56 * kap ∧
    Vc x + (eps + eta) ≤ ∑ j ∈ range nw, gc (nN + j) * al (nP + (nN + j)) * wg (al (nP + (nN + j))) (nP + (nN + j)) x := by
  have c0 := h.cc0; have r00 := h.r00
  --> c0 : 0 < cc;  r00 : 0 < r0
  have jn {j} (k : j ∈ range nw) : nN + j < nG := by have := mem_range.1 k; unfold nG; /-> this : j < nw  ⊢ nN + j < nN + nw -/ omega
  have ga0 {j} (k : j ∈ range nw) := mul_nonneg (h.gc0 _ (jn k)) (al_pos h (jn k)).le
  --> ga0 : ∀ {j : ℕ}, j ∈ range nw → 0 ≤ gc (nN + j) * al (nP + (nN + j))
  by_cases far : ∃ d : Fin 3, 13 ≤ |x d|
  --> far : ∃ d, 13 ≤ |x.ofLp d|
  · obtain ⟨d, hd⟩ := far
    --> d : Fin 3;  hd : 13 ≤ |x.ofLp d|
    have n (c : Space) : 13 - |c d| ≤ ‖x - c‖ := by
      have := PiLp.norm_apply_le (x - c) d; have := abs_sub_abs_le_abs_sub (x d) (c d)
      --> this✝ : ‖(x - c).ofLp d‖ ≤ ‖x - c‖;  this : |x.ofLp d| - |c.ofLp d| ≤ |x.ofLp d - c.ofLp d|
      simp only [PiLp.sub_apply, norm_eq_abs] at *; /-> this✝ : |x.ofLp d - c.ofLp d| ≤ ‖x - c‖ -/ linarith
    obtain ⟨f1, f2⟩ := h.f2 d d.2
    --> f1 : ∀ j < nG, |mc (nP + j) ↑d| ≤ 13
    --> f2 : ∑ j ∈ range nG, 4 * gc j * rexp (-al (nP + j) * Numerics.sq (13 - |mc (nP + j) ↑d|)) ≤ 1 - 56 * kap
    constructor
    --> ⊢ ∑ j ∈ range nG, gc j * wg (al (nP + j)) (nP + j) x ≤ 1 - 56 * kap
    · refine (sum_le_sum fun j hj => ?_).trans f2
      --> j : ℕ;  hj : j ∈ range nG
      --> ⊢ gc j * wg (al (nP + j)) (nP + j) x ≤ 4 * gc j * rexp (-al (nP + j) * Numerics.sq (13 - |mc (nP + j) ↑d|))
      rw [mem_range] at hj
      --> hj : j < nG
      have k (t z) : ga (al (nP + j)) (v3 (ic (nP + j) t z)) x ≤ exp (-al (nP + j) * Numerics.sq (13 - |mc (nP + j) d|)) := by
        have k := n (v3 (ic (nP + j) t z))
        --> k : 13 - |(v3 (ic (nP + j) t z)).ofLp d| ≤ ‖x - v3 (ic (nP + j) t z)‖
        rw [show |v3 (ic (nP + j) t z) d| = |mc (nP + j) d| by fin_cases d <;> simp [ic, sg_eq]] at k
        --> k : 13 - |mc (nP + j) ↑d| ≤ ‖x - v3 (ic (nP + j) t z)‖
        rw [ga, sq_eq, exp_le_exp]
        --> ⊢ -al (nP + j) * ‖x - v3 (ic (nP + j) t z)‖ ^ 2 ≤ -al (nP + j) * (13 - |mc (nP + j) ↑d|) ^ 2
        exact mul_le_mul_of_nonpos_left (pow_le_pow_left₀ (sub_nonneg.2 (f1 j hj)) k 2) (neg_nonpos.2 (al_pos h hj).le)
      refine (mul_le_mul_of_nonneg_left (sum_le_sum fun t _ => sum_le_sum fun z _ => k t z) (h.gc0 j hj)).trans_eq ?_
      --> ⊢ gc j * ∑ i ∈ range 2, ∑ i ∈ range 2, … = 4 * gc j * rexp (-al (nP + j) * Numerics.sq (13 - |mc (nP + j) ↑d|))
      simp only [sum_range_succ, sum_range_zero]; /-> ⊢ gc j * (0 + (0 + … + …) + (0 + rexp (-al (nP + j) * Numerics.sq (13 - |mc (nP + j) ↑d|)) + rexp (-al (nP + j) * Numerics.sq (13 - |mc (nP + j) ↑d|)))) = 4 * gc j * rexp (-al (nP + j) * Numerics.sq (13 - |mc (nP + j) ↑d|)) -/ ring
    --> ⊢ Vc x + (eps + eta) ≤ ∑ j ∈ range nw, gc (nN + j) * al (nP + (nN + j)) * wg (al (nP + (nN + j))) (nP + (nN + j)) x
    · refine le_trans (le_trans ?_ h.f1) (sum_nonneg fun j hj => mul_nonneg (ga0 hj) (sum_nonneg fun _ _ => sum_nonneg fun _ _ => (ga_pos _ _ _).le))
      --> ⊢ Vc x + (eps + eta) ≤ 7 * ((1 + cc) / 10) + (eps + eta)
      have : Vc x ≤ ∑ a ∈ range 4, ∑ s ∈ range 2, za a * ((1 + cc) / 10) := sum_le_sum fun a _ => sum_le_sum fun s _ => by
        --> a : ℕ;  x✝¹ : a ∈ range 4;  s : ℕ;  x✝ : s ∈ range 2
        --> ⊢ za a * ((1 + cc) / max ‖x - NC a s‖ r0) ≤ za a * ((1 + cc) / 10)
        have := za_pos a
        --> this : 0 < za a
        have : |NC a s d| ≤ 3 := by fin_cases d <;> simp [NC, nuc, sg_eq, nx, ny] <;> split_ifs <;> norm_num [abs_le]
        gcongr; /-> ⊢ 10 ≤ max ‖x - NC a s‖ r0 -/ exact le_max_of_le_left (by linarith [n (NC a s)])
      simp [sum_range_succ, za] at this; /-> this : Vc x ≤ (1 + cc) / 10 + 2 * ((1 + cc) / 10) + 2 * ((1 + cc) / 10) + 2 * ((1 + cc) / 10) -/ linarith
  --> far : ¬∃ d, 13 ≤ |x.ofLp d|
  simp only [not_exists, not_le] at far
  --> far : ∀ (x_1 : Fin 3), |x.ofLp x_1| < 13
  obtain ⟨a0, b0, m0⟩ := h.gr 0 (by simp)
  --> a0 : grid 0 0 ≤ if 0 = 0 then -13 else 0;  b0 : 13 ≤ grid 0 (gridn 0)
  --> m0 : ∀ v < gridn 0 + 1, grid 0 v ≤ grid 0 (v + 1)
  obtain ⟨a1, b1, m1⟩ := h.gr 1 (by simp)
  --> a1 : grid 1 0 ≤ if 1 = 0 then -13 else 0;  b1 : 13 ≤ grid 1 (gridn 1)
  --> m1 : ∀ v < gridn 1 + 1, grid 1 v ≤ grid 1 (v + 1)
  obtain ⟨a2, b2, m2⟩ := h.gr 2 (by simp)
  --> a2 : grid 2 0 ≤ if 2 = 0 then -13 else 0;  b2 : 13 ≤ grid 2 (gridn 2)
  --> m2 : ∀ v < gridn 2 + 1, grid 2 v ≤ grid 2 (v + 1)
  obtain ⟨v0, w0, l0, p0, s0, u0, d0⟩ := interp 0 m0 (x := x 0) (a0.trans (abs_lt.1 (far 0)).1.le) ((abs_lt.1 (far 0)).2.trans_le b0)
  --> v0 : Fin 2 → ℕ;  w0 : Fin 2 → ℝ;  l0 : ∀ (e : Fin 2), v0 e < gridn 0 + 1
  --> p0 : ∀ (e : Fin 2), 0 ≤ w0 e;  s0 : ∑ e, w0 e = 1
  --> u0 : ∀ (j : ℕ), 0 < al (nP + j) → g1 (al (nP + j)) (nP + j) 0 (x.ofLp 0) ≤ ∑ e, w0 e * vu 0 (v0 e) j ∧ ∑ e, w0 e * vl 0 (v0 e) j ≤ g1 (al (nP + j)) (nP + j) 0 (x.ofLp 0)
  --> d0 : ∀ (e : Fin 2) (a s : ℕ), vd 0 (v0 e) a s ≤ (x.ofLp 0 - nuc a s 0) ^ 2
  obtain ⟨v1, w1, l1, p1, s1, u1, d1⟩ := interp 1 m1 (x := |x 1|) (a1.trans (abs_nonneg _)) ((far 1).trans_le b1)
  --> v1 : Fin 2 → ℕ;  w1 : Fin 2 → ℝ;  l1 : ∀ (e : Fin 2), v1 e < gridn 1 + 1
  --> p1 : ∀ (e : Fin 2), 0 ≤ w1 e;  s1 : ∑ e, w1 e = 1
  --> u1 : ∀ (j : ℕ), 0 < al (nP + j) → g1 (al (nP + j)) (nP + j) 1 |x.ofLp 1| ≤ ∑ e, w1 e * vu 1 (v1 e) j ∧ ∑ e, w1 e * vl 1 (v1 e) j ≤ g1 (al (nP + j)) (nP + j) 1 |x.ofLp 1|
  --> d1 : ∀ (e : Fin 2) (a s : ℕ), vd 1 (v1 e) a s ≤ (|x.ofLp 1| - nuc a s 1) ^ 2
  obtain ⟨v2, w2, l2, p2, s2, u2, d2⟩ := interp 2 m2 (x := |x 2|) (a2.trans (abs_nonneg _)) ((far 2).trans_le b2)
  --> v2 : Fin 2 → ℕ;  w2 : Fin 2 → ℝ;  l2 : ∀ (e : Fin 2), v2 e < gridn 2 + 1
  --> p2 : ∀ (e : Fin 2), 0 ≤ w2 e;  s2 : ∑ e, w2 e = 1
  --> u2 : ∀ (j : ℕ), 0 < al (nP + j) → g1 (al (nP + j)) (nP + j) 2 |x.ofLp 2| ≤ ∑ e, w2 e * vu 2 (v2 e) j ∧ ∑ e, w2 e * vl 2 (v2 e) j ≤ g1 (al (nP + j)) (nP + j) 2 |x.ofLp 2|
  --> d2 : ∀ (e : Fin 2) (a s : ℕ), vd 2 (v2 e) a s ≤ (|x.ofLp 2| - nuc a s 2) ^ 2
  have vb (a b c) := Nat.zero_ne_one.ite_eq_left_iff.1 (sum_eq_zero_iff.1 (h.vb _ (l0 a) _ (l1 b)) _ (mem_range.2 (l2 c)))
  --> vb : ∀ (a b c : Fin 2), ∑ j ∈ range nG, (fun j => gc j * vu 0 (v0 a) j * vu 1 (v1 b) j) j * vu 2 (v2 c) j ≤ 1 - 56 * kap ∧ ∑ a_1 ∈ range 4, ∑ s ∈ range 2, za a_1 * ((1 + cc) / max (√(vd 0 (v0 a) a_1 s + vd 1 (v1 b) a_1 s + vd 2 (v2 c) a_1 s)) r0) + (eps + eta) ≤ ∑ j ∈ range nw, (fun j => gc (nN + j) * al (nP + (nN + j)) * vl 0 (v0 a) (nN + j) * vl 1 (v1 b) (nN + j)) j * vl 2 (v2 c) (nN + j)
  have av (n : ℕ) (k : ℕ → ℝ) (f : ℕ → ℕ → ℕ → ℝ) : ∑ j ∈ range n, k j * ((∑ e, w0 e * f 0 (v0 e) j) * (∑ e, w1 e * f 1 (v1 e) j) * (∑ e, w2 e * f 2 (v2 e) j)) =
      ∑ a, w0 a * ∑ b, w1 b * ∑ c, w2 c * ∑ j ∈ range n, k j * f 0 (v0 a) j * f 1 (v1 b) j * f 2 (v2 c) j := by
    simp only [Fin.sum_univ_two]; simp only [mul_sum, ← sum_add_distrib]; exact sum_congr rfl fun _ _ => by ring
  have ac (y : ℝ) : ∑ a, w0 a * ∑ b, w1 b * ∑ c, w2 c * y = y := by simp only [← sum_mul, s0, s1, s2, one_mul]
  have am {f g : Fin 2 → Fin 2 → Fin 2 → ℝ} (k : ∀ a b c, f a b c ≤ g a b c) : ∑ a, w0 a * ∑ b, w1 b * ∑ c, w2 c * f a b c ≤ ∑ a, w0 a * ∑ b, w1 b * ∑ c, w2 c * g a b c :=
    sum_le_sum fun a _ => mul_le_mul_of_nonneg_left (sum_le_sum fun b _ => mul_le_mul_of_nonneg_left (sum_le_sum fun c _ => mul_le_mul_of_nonneg_left (k a b c) (p2 c)) (p1 b)) (p0 a)
  have m3 {a b c a' b' c' : ℝ} (_ : 0 ≤ a) (_ : 0 ≤ b) (_ : 0 ≤ c) (_ : a ≤ a') (_ : b ≤ b') (_ : c ≤ c') : a * b * c ≤ a' * b' * c' :=
    mul_le_mul (mul_le_mul ‹_› ‹_› ‹_› (le_trans ‹0 ≤ a› ‹_›)) ‹_› ‹_› (mul_nonneg (le_trans ‹0 ≤ a› ‹_›) (le_trans ‹0 ≤ b› ‹_›))
  have gn (a i d x) : 0 ≤ g1 a i d x := sum_nonneg fun _ _ => (exp_pos _).le
  simp only [wg_eq]; constructor
  --> ⊢ ∑ x_1 ∈ range nG, gc x_1 * (g1 (al (nP + x_1)) (nP + x_1) 0 (x.ofLp 0) * g1 (al (nP + x_1)) (nP + x_1) 1 |x.ofLp 1| * g1 (al (nP + x_1)) (nP + x_1) 2 |x.ofLp 2|) ≤ 1 - 56 * kap
  · refine le_trans (sum_le_sum fun j hj => ?_) (((av nG gc vu).trans_le (am fun a b c => (vb a b c).1)).trans_eq (ac _))
    --> j : ℕ;  hj : j ∈ range nG
    --> ⊢ gc j * (g1 (al (nP + j)) (nP + j) 0 (x.ofLp 0) * g1 (al (nP + j)) (nP + j) 1 |x.ofLp 1| * g1 (al (nP + j)) (nP + j) 2 |x.ofLp 2|) ≤ gc j * (((∑ e, w0 e * vu 0 (v0 e) j) * ∑ e, w1 e * vu 1 (v1 e) j) * ∑ e, w2 e * vu 2 (v2 e) j)
    have p := al_pos h (mem_range.1 hj)
    --> p : 0 < al (nP + j)
    exact mul_le_mul_of_nonneg_left (m3 (gn ..) (gn ..) (gn ..) (u0 j p).1 (u1 j p).1 (u2 j p).1) (h.gc0 j (mem_range.1 hj))
  --> ⊢ Vc x + (eps + eta) ≤ ∑ x_1 ∈ range nw, gc (nN + x_1) * al (nP + (nN + x_1)) * (g1 (al (nP + (nN + x_1))) (nP + (nN + x_1)) 0 (x.ofLp 0) * g1 (al (nP + (nN + x_1))) (nP + (nN + x_1)) 1 |x.ofLp 1| * g1 (al (nP + (nN + x_1))) (nP + (nN + x_1)) 2 |x.ofLp 2|)
  refine le_trans (((ac _).symm.trans_le (am fun a b c => le_trans ?_ (vb a b c).2)).trans_eq (av nw (fun j => gc (nN + j) * al (nP + (nN + j))) fun d v j => vl d v (nN + j)).symm) (sum_le_sum fun j hj => ?_)
  --> a b c : Fin 2
  --> ⊢ Vc x + (eps + eta) ≤ ∑ a_1 ∈ range 4, ∑ s ∈ range 2, za a_1 * ((1 + cc) / max (√(vd 0 (v0 a) a_1 s + vd 1 (v1 b) a_1 s + vd 2 (v2 c) a_1 s)) r0) + (eps + eta)
  · have e : Vc x = ∑ a ∈ range 4, ∑ s ∈ range 2, za a * ((1 + cc) / max √((x 0 - nuc a s 0) ^ 2 + (|x 1| - nuc a s 1) ^ 2 + (|x 2| - nuc a s 2) ^ 2) r0) := by
      refine sum_congr rfl fun a _ => ?_
      --> a : ℕ;  x✝ : a ∈ range 4  ⊢ ∑ s ∈ range 2, za a * ((1 + cc) / max ‖x - NC a s‖ r0) = …
      have n (y : Space) : ‖y‖ = √(y 0 ^ 2 + y 1 ^ 2 + y 2 ^ 2) := by rw [← nsq, sqrt_sq (norm_nonneg _)]
      clear * - n
      rcases abs_choice (x 1) with k | k <;> simp [k, n, NC, nuc, sum_range_succ]
      --> k : |x.ofLp 1| = -x.ofLp 1
      --> ⊢ za a * ((1 + cc) / max (√((x.ofLp 0 - nx a) ^ 2 + (x.ofLp 1 - ny a) ^ 2 + x.ofLp 2 ^ 2)) r0) + za a * ((1 + cc) / max (√((x.ofLp 0 - nx a) ^ 2 + (x.ofLp 1 + ny a) ^ 2 + x.ofLp 2 ^ 2)) r0) = za a * ((1 + cc) / max (√((x.ofLp 0 - nx a) ^ 2 + (-x.ofLp 1 - ny a) ^ 2 + x.ofLp 2 ^ 2)) r0) + za a * ((1 + cc) / max (√((x.ofLp 0 - nx a) ^ 2 + (-x.ofLp 1 + ny a) ^ 2 + x.ofLp 2 ^ 2)) r0)
      rw [add_comm]; /-> ⊢ … + za a * ((1 + cc) / max (√((x.ofLp 0 - nx a) ^ 2 + (x.ofLp 1 - ny a) ^ 2 + x.ofLp 2 ^ 2)) r0) = … -/ congr 7 <;> ring
    rw [e]; refine add_le_add (sum_le_sum fun k _ => sum_le_sum fun s _ => ?_) le_rfl
    --> k : ℕ;  x✝¹ : k ∈ range 4;  s : ℕ;  x✝ : s ∈ range 2
    --> ⊢ za k * ((1 + cc) / max (√((x.ofLp 0 - nuc k s 0) ^ 2 + (|x.ofLp 1| - nuc k s 1) ^ 2 + (|x.ofLp 2| - nuc k s 2) ^ 2)) r0) ≤ za k * ((1 + cc) / max (√(vd 0 (v0 a) k s + vd 1 (v1 b) k s + vd 2 (v2 c) k s)) r0)
    exact mul_le_mul_of_nonneg_left (div_le_div_of_nonneg_left (by positivity) (lt_max_of_lt_right r00) (max_le_max (sqrt_le_sqrt (add_le_add (add_le_add (d0 ..) (d1 ..)) (d2 ..))) le_rfl)) (za_pos k).le
  --> j : ℕ;  hj : j ∈ range nw
  --> ⊢ gc (nN + j) * al (nP + (nN + j)) * (((∑ e, w0 e * vl 0 (v0 e) (nN + j)) * ∑ e, w1 e * vl 1 (v1 e) (nN + j)) * ∑ e, w2 e * vl 2 (v2 e) (nN + j)) ≤ gc (nN + j) * al (nP + (nN + j)) * (g1 (al (nP + (nN + j))) (nP + (nN + j)) 0 (x.ofLp 0) * g1 (al (nP + (nN + j))) (nP + (nN + j)) 1 |x.ofLp 1| * g1 (al (nP + (nN + j))) (nP + (nN + j)) 2 |x.ofLp 2|)
  · have p := al_pos h (jn hj)
    --> p : 0 < al (nP + (nN + j))
    exact mul_le_mul_of_nonneg_left (m3 (sum_nonneg fun _ _ => mul_nonneg (p0 _) (vl_nn ..)) (sum_nonneg fun _ _ => mul_nonneg (p1 _) (vl_nn ..)) (sum_nonneg fun _ _ => mul_nonneg (p2 _) (vl_nn ..)) (u0 _ p).2 (u1 _ p).2 (u2 _ p).2) (ga0 hj)

lemma radial {ρ r : ℝ} (p : 0 < ρ) (l : ρ ≤ r) : (1 + cc) / r ≤ kap / r ^ 2 + (∑ j ∈ range nn, cn j * an j * exp (-an j * ρ ^ 2) + (1 + cc) / max ρ r0) := by
  have c0 := h.cc0; have r00 := h.r00; have k0 := h.kap0; have rp := p.trans_le l
  --> c0 : 0 < cc;  r00 : 0 < r0;  k0 : 0 < kap;  rp : 0 < r
  have n (j) (hj : j ∈ range nn) : 0 ≤ cn j * an j := mul_nonneg (h.an0 j (mem_range.1 hj)).2 (h.an0 j (mem_range.1 hj)).1.le
  have s0 : 0 ≤ ∑ j ∈ range nn, cn j * an j * exp (-an j * ρ ^ 2) := sum_nonneg fun j hj => mul_nonneg (n j hj) (exp_pos _).le
  rcases le_or_gt r0 r with a | a
  --> a : r0 ≤ r
  · refine le_add_of_nonneg_of_le (by positivity) (le_add_of_nonneg_of_le s0 ?_); gcongr; /-> ⊢ max ρ r0 ≤ r -/ exact max_le l a
  --> a : r < r0
  rcases lt_or_ge r (rr 0) with b | b
  --> b : r < rr 0
  · refine le_add_of_le_of_nonneg ?_ (by positivity)
    --> ⊢ (1 + cc) / r ≤ kap / r ^ 2
    rw [pow_two, ← div_div]; gcongr; rw [le_div_iff₀ rp]; /-> ⊢ (1 + cc) * r ≤ kap -/ nlinarith [h.ra]
  --> b : rr 0 ≤ r
  obtain ⟨i, hi, u, v⟩ := cell rr b nr (a.trans_le h.rb)
  --> i : ℕ;  hi : i < nr;  u : rr i ≤ r;  v : r < rr (i + 1)
  obtain ⟨q, w⟩ := h.rc i hi
  --> q : 0 < rr i
  --> w : (1 + cc) / rr i ≤ kap / Numerics.sq (rr (i + 1)) + ∑ j ∈ range nn, cn j * an j * rexp (-an j * Numerics.sq (rr (i + 1))) + (1 + cc) / r0
  rw [max_eq_right (by linarith), ← add_assoc]; simp only [sq_eq] at w
  --> w : (1 + cc) / rr i ≤ kap / rr (i + 1) ^ 2 + ∑ x ∈ range nn, cn x * an x * rexp (-an x * rr (i + 1) ^ 2) + (1 + cc) / r0
  --> ⊢ (1 + cc) / r ≤ kap / r ^ 2 + ∑ j ∈ range nn, cn j * an j * rexp (-an j * ρ ^ 2) + (1 + cc) / r0
  refine le_trans (by gcongr) (w.trans (add_le_add (add_le_add (by gcongr) (sum_le_sum fun j hj => mul_le_mul_of_nonneg_left (exp_le_exp.2 ?_) (n j hj))) le_rfl))
  --> j : ℕ;  hj : j ∈ range nn  ⊢ -an j * rr (i + 1) ^ 2 ≤ -an j * ρ ^ 2
  exact mul_le_mul_of_nonpos_left (pow_le_pow_left₀ p.le (l.trans v.le) 2) (neg_nonpos.2 (h.an0 j (mem_range.1 hj)).1.le)
omit h in
lemma sum_mul_range (k n : ℕ) (f : ℕ → ℝ) : ∑ i ∈ range (k * n), f i = ∑ j ∈ range n, ∑ a ∈ range k, f (k * j + a) := by
  induction n with
  | zero => simp
  | succ n ih => rw [mul_add, mul_one, sum_range_add, ih, sum_range_succ]
omit h in
lemma _root_.Dec.wt {w : Space → ℝ} (d : Dec w) : Wt w := ⟨d.1.measurable, fun _ k => (d.mul k).int⟩
omit h in
def FF (q : Space → ℝ) : ℝ := ∑ j ∈ range nG, gc j * (al (nP + j) / √(π / al (nP + j)) ^ 3) * ∑ t ∈ range 2, ∑ z ∈ range 2, (∫ x, ga (al (nP + j)) (v3 (ic (nP + j) t z)) x * q x) ^ 2
theorem base {q} (n : Ni q) : (1 + cc) * (∫ x, Vn x * q x ^ 2) + (eps + eta) * ∫ x, q x ^ 2 ≤ (∫ x, gs q x) / 2 + FF q := by
  have c0 := h.cc0; have r00 := h.r00
  --> c0 : 0 < cc;  r00 : 0 < r0
  let U (a s : ℕ) (x : Space) := ∑ j ∈ range nn, cn j * an j * ga (an j) (NC a s) x + (1 + cc) / max ‖x - NC a s‖ r0
  have wU (a s) : Wt (U a s) := (Dec.sum _ fun j hj => (dec_ga (h.an0 j (mem_range.1 hj)).1 _).smul _).wt.add
    ⟨by fun_prop, fun f d => (d.bmul (by fun_prop (disch := intros; positivity)) ((1 + cc) / r0) fun x => by rw [norm_of_nonneg (by positivity)]; gcongr; simp).int⟩
  have k1 := sum_le_sum fun a (_ : a ∈ range 4) => sum_le_sum fun s (_ : s ∈ range 2) => mul_le_mul_of_nonneg_left
    (hardy_gen n (NC a s) (Z := 1 + cc) h.kap0.le (wU a s) fun x hx r hr => radial h (by simpa [sub_eq_zero] using hx) hr) (za_pos a).le
  --> k1 : ∑ i ∈ range 4, ∑ i_1 ∈ range 2, za i * ((1 + cc) * ∫ (x : Space), 1 / ‖x - NC i i_1‖ * q x ^ 2) ≤ ∑ i ∈ range 4, ∑ i_1 ∈ range 2, za i * ((4 * kap * ∫ (x : Space), gs q x) + ∫ (x : Space), U i i_1 x * q x ^ 2)
  have iU (a s) := ((wU a s).2 _ n.d.pw).const_mul (za a)
  --> iU : ∀ (a s : ℕ), Integrable (fun x => za a * (U a s x * q x ^ 2)) volume
  have k2 : (1 + cc) * (∫ x, Vn x * q x ^ 2) ≤ 28 * kap * (∫ x, gs q x) + ∫ x, ∑ a ∈ range 4, ∑ s ∈ range 2, za a * (U a s x * q x ^ 2) := by
    rw [int_Vn n.d.pw, integral_finset_sum _ fun a _ => integrable_finset_sum _ fun s _ => iU a s]
    --> ⊢ (1 + cc) * ∑ a ∈ range 4, ∑ s ∈ range 2, za a * ∫ (x : Space), 1 / ‖x - NC a s‖ * q x ^ 2 ≤ (28 * kap * ∫ (x : Space), gs q x) + ∑ i ∈ range 4, ∫ (a : Space), ∑ i_1 ∈ range 2, za i * (U i i_1 a * q a ^ 2) ∂volume
    simp only [fun a => integral_finset_sum (range 2) fun s _ => iU a s, integral_const_mul]
    --> ⊢ … ≤ (28 * kap * ∫ (x : Space), gs q x) + ∑ x ∈ range 4, ∑ x_1 ∈ range 2, za x * ∫ (a : Space), U x x_1 a * q a ^ 2 ∂volume
    have z : za 0 = 1 / 2 ∧ za 1 = 1 ∧ za 2 = 1 ∧ za 3 = 1 := by simp [za]
    simp only [sum_range_succ, sum_range_zero, z] at k1 ⊢; linarith only [k1]
  have dg {j} (hj : j ∈ range nG) (t z) := dec_ga (al_pos h (mem_range.1 hj)) (v3 (ic (nP + j) t z))
  --> dg : ∀ {j : ℕ}, j ∈ range nG → ∀ (t z : ℕ), Dec (ga (al (nP + j)) (v3 (ic (nP + j) t z)))
  have dw {j} (hj : j ∈ range nG) : Dec (wg (al (nP + j)) (nP + j)) := Dec.sum _ fun t _ => Dec.sum _ fun z _ => dg hj t z
  have iw {j} (hj : j ∈ range nG) {f} (d : Dec f) : ∫ x, wg (al (nP + j)) (nP + j) x * f x = ∑ t ∈ range 2, ∑ z ∈ range 2, ∫ x, ga (al (nP + j)) (v3 (ic (nP + j) t z)) x * f x := by
    simp only [wg, sum_mul]; rw [integral_finset_sum _ fun t _ => (Dec.sum _ fun z _ => (dg hj t z).mul d).int]
    --> ⊢ ∑ i ∈ range 2, ∫ (a : Space), ∑ a_1 ∈ range 2, ga (al (nP + j)) (v3 (ic (nP + j) i a_1)) a * f a = …
    exact sum_congr rfl fun t _ => integral_finset_sum _ fun z _ => ((dg hj t z).mul d).int
  have dd (j) (hj : j ∈ range nG) := ((((dw hj).mul n.d.pw).smul (al (nP + j))).sub (((dw hj).mul n.gs).smul (1 / 2))).smul (gc j)
  --> dd : ∀ j ∈ range nG, Dec fun x => gc j * (al (nP + j) * (wg (al (nP + j)) (nP + j) x * q x ^ 2) - 1 / 2 * (wg (al (nP + j)) (nP + j) x * gs q x))
  have k3 := (integral_finset_sum _ fun j hj => (dd j hj).int).trans_le (show _ ≤ FF q from sum_le_sum fun j hj => by
    --> j : ℕ;  hj : j ∈ range nG
    --> ⊢ ∫ (a : Space), gc j * (al (nP + j) * (wg (al (nP + j)) (nP + j) a * q a ^ 2) - 1 / 2 * (wg (al (nP + j)) (nP + j) a * gs q a)) ≤ gc j * (al (nP + j) / √(π / al (nP + j)) ^ 3) * ∑ t ∈ range 2, ∑ z ∈ range 2, (∫ (x : Space), ga (al (nP + j)) (v3 (ic (nP + j) t z)) x * q x) ^ 2
    rw [integral_const_mul, integral_sub (((dw hj).mul n.d.pw).smul _).int (((dw hj).mul n.gs).smul _).int, integral_const_mul, integral_const_mul, iw hj n.d.pw, iw hj n.gs, mul_assoc]
    --> ⊢ gc j * ((al (nP + j) * ∑ t ∈ range 2, ∑ z ∈ range 2, ∫ (x : Space), … * q x ^ 2) - 1 / 2 * ∑ t ∈ range 2, ∑ z ∈ range 2, ∫ (x : Space), ga (al (nP + j)) (v3 (ic (nP + j) t z)) x * gs q x) ≤ gc j * (al (nP + j) / √(π / al (nP + j)) ^ 3 * ∑ t ∈ range 2, ∑ z ∈ range 2, (∫ (x : Space), ga (al (nP + j)) (v3 (ic (nP + j) t z)) x * q x) ^ 2)
    refine mul_le_mul_of_nonneg_left ?_ (h.gc0 j (mem_range.1 hj))
    --> ⊢ (al (nP + j) * ∑ t ∈ range 2, ∑ z ∈ range 2, ∫ (x : Space), ga (al (nP + j)) (v3 (ic (nP + j) t z)) x * q x ^ 2) - 1 / 2 * ∑ t ∈ range 2, ∑ z ∈ range 2, ∫ (x : Space), ga (al (nP + j)) (v3 (ic (nP + j) t z)) x * gs q x ≤ al (nP + j) / √(π / al (nP + j)) ^ 3 * ∑ t ∈ range 2, ∑ z ∈ range 2, (∫ (x : Space), ga (al (nP + j)) (v3 (ic (nP + j) t z)) x * q x) ^ 2
    have p (t z) := poin3 (al_pos h (mem_range.1 hj)) (v3 (ic (nP + j) t z)) n
    --> p : ∀ (t z : ℕ), al (nP + j) * ∫ (x : Space), ga (al (nP + j)) (v3 (ic (nP + j) t z)) x * q x ^ 2 ≤ al (nP + j) / √(π / al (nP + j)) ^ 3 * (∫ (x : Space), ga (al (nP + j)) (v3 (ic (nP + j) t z)) x * q x) ^ 2 + (∫ (x : Space), ga (al (nP + j)) (v3 (ic (nP + j) t z)) x * gs q x) / 2
    simp only [sum_range_succ, sum_range_zero]; linarith only [p 0 0, p 0 1, p 1 0, p 1 1])
  --> k3 : ∫ (a : Space), ∑ i ∈ range nG, gc i * (al (nP + i) * (wg (al (nP + i)) (nP + i) a * q a ^ 2) - 1 / 2 * (wg (al (nP + i)) (nP + i) a * gs q a)) ≤ FF q
  have i1 := integrable_finset_sum (range 4) fun a _ => integrable_finset_sum (range 2) fun s _ => iU a s
  --> i1 : Integrable (fun a => ∑ i ∈ range 4, ∑ i_1 ∈ range 2, za i * (U i i_1 a * q a ^ 2)) volume
  have k4 := integral_mono (i1.fun_add (n.d.pw.smul (eps + eta)).int) ((Dec.sum _ dd).add (n.gs.smul ((1 - 56 * kap) / 2))).int fun x => by
    --> x : Space
    --> ⊢ ∑ i ∈ range 4, ∑ i_1 ∈ range 2, za i * (U i i_1 x * q x ^ 2) + (eps + eta) * q x ^ 2 ≤ ∑ a ∈ range nG, gc a * (al (nP + a) * (wg (al (nP + a)) (nP + a) x * q x ^ 2) - 1 / 2 * (wg (al (nP + a)) (nP + a) x * gs q x)) + (1 - 56 * kap) / 2 * gs q x
    obtain ⟨p1, p2⟩ := pointwise h x
    --> p1 : ∑ j ∈ range nG, gc j * wg (al (nP + j)) (nP + j) x ≤ 1 - 56 * kap
    --> p2 : Vc x + (eps + eta) ≤ ∑ j ∈ range nw, gc (nN + j) * al (nP + (nN + j)) * wg (al (nP + (nN + j))) (nP + (nN + j)) x
    have e : ∑ j ∈ range nN, gc j * al (nP + j) * wg (al (nP + j)) (nP + j) x + Vc x = ∑ a ∈ range 4, ∑ s ∈ range 2, za a * U a s x := by
      simp only [U, mul_add, sum_add_distrib, Vc, mul_sum]; congr 1
      --> ⊢ … = ∑ x_1 ∈ range 4, ∑ x_2 ∈ range 2, ∑ i ∈ range nn, za x_1 * (cn i * an i * ga (an i) (NC x_1 x_2) x)
      rw [nN, sum_mul_range, sum_comm]; refine sum_congr rfl fun a ha => ?_
      --> a : ℕ;  ha : a ∈ range 4
      --> ⊢ ∑ x_1 ∈ range nn, gc (4 * x_1 + a) * al (nP + (4 * x_1 + a)) * wg (al (nP + (4 * x_1 + a))) (nP + (4 * x_1 + a)) x = ∑ x_1 ∈ range 2, ∑ i ∈ range nn, za a * (cn i * an i * ga (an i) (NC a x_1) x)
      rw [sum_comm]; refine sum_congr rfl fun j hj => ?_
      --> j : ℕ;  hj : j ∈ range nn
      --> ⊢ gc (4 * j + a) * al (nP + (4 * j + a)) * wg (al (nP + (4 * j + a))) (nP + (4 * j + a)) x = ∑ x_1 ∈ range 2, za a * (cn j * an j * ga (an j) (NC a x_1) x)
      rw [mem_range] at ha hj
      --> ha : a < 4;  hj : j < nn
      have l : 4 * j + a < nN := by unfold nN; /-> ⊢ 4 * j + a < 4 * nn -/ omega
      have d : (4 * j + a) / 4 = j := by omega
      have c (t z) : v3 (ic (nP + (4 * j + a)) t z) = NC a t := by simp [v3, NC, ic, mc, l, Nat.mod_eq_of_lt ha, nuc]
      simp [wg, c, gc, al, l, d, Nat.mod_eq_of_lt ha, sum_range_succ]; /-> ⊢ cn j * za a / 2 * an j * (2 * ga (an j) (NC a 0) x + 2 * ga (an j) (NC a 1) x) = za a * (cn j * an j * ga (an j) (NC a 0) x) + za a * (cn j * an j * ga (an j) (NC a 1) x) -/ ring
    simp only [mul_sub, sum_sub_distrib, mul_left_comm (gc _) (1 / 2), ← mul_sum]
    --> ⊢ ∑ x_1 ∈ range 4, za x_1 * ∑ i ∈ range 2, U x_1 i x * q x ^ 2 + (eps + eta) * q x ^ 2 ≤ ∑ x_1 ∈ range nG, gc x_1 * (al (nP + x_1) * (wg (al (nP + x_1)) (nP + x_1) x * q x ^ 2)) - 1 / 2 * ∑ i ∈ range nG, gc i * (wg (al (nP + i)) (nP + i) x * gs q x) + (1 - 56 * kap) / 2 * gs q x
    simp only [← mul_assoc, ← sum_mul, ← mul_sum] at e ⊢
    --> e : … = ∑ x_1 ∈ range 4, za x_1 * ∑ i ∈ range 2, U x_1 i x
    --> ⊢ (∑ i ∈ range 4, za i * ∑ i_1 ∈ range 2, U i i_1 x) * q x ^ 2 + (eps + eta) * q x ^ 2 ≤ (∑ i ∈ range nG, gc i * al (nP + i) * wg (al (nP + i)) (nP + i) x) * q x ^ 2 - (1 / 2 * ∑ i ∈ range nG, gc i * wg (al (nP + i)) (nP + i) x) * gs q x + (1 - 56 * kap) / 2 * gs q x
    nth_rw 1 [nG]; rw [sum_range_add]
    --> ⊢ … ≤ (∑ x_1 ∈ range nN, gc x_1 * al (nP + x_1) * wg (al (nP + x_1)) (nP + x_1) x + ∑ x_1 ∈ range nw, gc (nN + x_1) * al (nP + (nN + x_1)) * wg (al (nP + (nN + x_1))) (nP + (nN + x_1)) x) * q x ^ 2 - … + (1 - 56 * kap) / 2 * gs q x
    have := gs_nn q x
    --> this : 0 ≤ gs q x
    linear_combination q x ^ 2 * p2 + gs q x / 2 * p1 - q x ^ 2 * e
  --> k4 : ∫ (x : Space), ∑ i ∈ range 4, ∑ i_1 ∈ range 2, za i * (U i i_1 x * q x ^ 2) + (eps + eta) * q x ^ 2 ∂volume ≤ ∫ (x : Space), ∑ a ∈ range nG, gc a * (al (nP + a) * (wg (al (nP + a)) (nP + a) x * q x ^ 2) - 1 / 2 * (wg (al (nP + a)) (nP + a) x * gs q x)) + (1 - 56 * kap) / 2 * gs q x ∂volume
  rw [integral_add i1 (n.d.pw.smul _).int, integral_add (Dec.sum _ dd).int (n.gs.smul _).int, integral_const_mul, integral_const_mul] at k4
  --> k4 : ∫ (a : Space), ∑ i ∈ range 4, ∑ i_1 ∈ range 2, za i * (U i i_1 a * q a ^ 2) ∂volume + (eps + eta) * ∫ (a : Space), q a ^ 2 ∂volume ≤ (∫ (a : Space), ∑ a_1 ∈ range nG, gc a_1 * (al (nP + a_1) * (wg (al (nP + a_1)) (nP + a_1) a * q a ^ 2) - 1 / 2 * (wg (al (nP + a_1)) (nP + a_1) a * gs q a))) + (1 - 56 * kap) / 2 * ∫ (a : Space), gs q a
  linarith only [k2, k3, k4]
end O
end

noncomputable section
namespace O
open Finset MeasureTheory Real
open Numerics hiding sq

def RS : Submodule ℝ (Space → ℝ) where
  carrier := {f | Dec f}
  zero_mem' := Dec.zero
  add_mem' := Dec.add
  smul_mem' c _ h := Dec.smul h c
def DR : Type := RS
instance drA : AddCommGroup DR := inferInstanceAs (AddCommGroup RS)
instance drM : Module ℝ DR := inferInstanceAs (Module ℝ RS)
def DR.f (a : DR) : Space → ℝ := Subtype.val a
lemma DR.d (a : DR) : Dec a.f := Subtype.property a
lemma DR.ext {a b : DR} (h : ∀ x, a.f x = b.f x) : a = b := Subtype.ext (funext h)
@[simp] lemma DR.add (a b : DR) (x) : (a + b).f x = a.f x + b.f x := id rfl
@[simp] lemma DR.sub (a b : DR) (x) : (a - b).f x = a.f x - b.f x := rfl
@[simp] lemma DR.zero (x) : (0 : DR).f x = 0 := id rfl
@[simp] lemma DR.smul (c : ℝ) (a : DR) (x) : (c • a).f x = c * a.f x := id rfl
@[simp] lemma DR.sum {α : Type} (S : Finset α) (a : α → DR) (x) : (∑ i ∈ S, a i).f x = ∑ i ∈ S, (a i).f x :=
  map_sum (AddMonoidHom.mk' (fun a : DR => a.f x) fun _ _ => rfl) _ _
abbrev BF := DR →ₗ[ℝ] DR →ₗ[ℝ] ℝ
def IW {w} (W : Wt w) : BF := LinearMap.mk₂ ℝ (fun a b => ∫ x, w x * (a.f x * b.f x))
  (fun a b c => by simp only [DR.add, add_mul, mul_add]; /-> ⊢ ∫ (x : Space), w x * (a.f x * c.f x) + w x * (b.f x * c.f x) = (∫ (x : Space), w x * (a.f x * c.f x)) + ∫ (x : Space), w x * (b.f x * c.f x) -/ exact integral_add (W.2 _ (a.d.mul c.d)) (W.2 _ (b.d.mul c.d)))
  (fun r a b => by simp only [DR.smul, mul_assoc, mul_left_comm _ r, integral_const_mul, smul_eq_mul])
  (fun a b c => by simp only [DR.add, mul_add]; /-> ⊢ ∫ (x : Space), w x * (a.f x * b.f x) + w x * (a.f x * c.f x) = (∫ (x : Space), w x * (a.f x * b.f x)) + ∫ (x : Space), w x * (a.f x * c.f x) -/ exact integral_add (W.2 _ (a.d.mul b.d)) (W.2 _ (a.d.mul c.d)))
  (fun r a b => by simp only [DR.smul, mul_left_comm _ r, integral_const_mul, smul_eq_mul])
lemma IW_eq {w} (W : Wt w) (a b) : IW W a b = ∫ x, w x * (a.f x * b.f x) := id rfl
lemma IW_symm {w} (W : Wt w) (a b) : IW W a b = IW W b a := by simp only [IW_eq, mul_comm]
def iS := IW (Wt.const 1)
def iV := IW wt_Vn
def iN (a) := IW (wt_inv.shift (NC a 0))
def iR (a) := IW (wt_norm.shift (NC a 0))
lemma iS_eq (a b) : iS a b = ∫ x, a.f x * b.f x := by simp only [iS, IW_eq, one_mul]
lemma iS_symm (a b) : iS a b = iS b a := IW_symm ..

def Zsy (s : ℕ) : Submodule ℝ DR where
  carrier := {f | ∀ x, f.f (mir 0 1 x) = sg (s / 2) * f.f x}
  zero_mem' := by simp
  add_mem' {a b} h k x := by simp [h x, k x, mul_add]
  smul_mem' c a h x := by simp [h x, mul_left_comm]
def Ysy (s : ℕ) : Submodule ℝ DR where
  carrier := {f | ∀ x, f.f (mir 1 0 x) = sg (s % 2) * f.f x}
  zero_mem' := by simp
  add_mem' {a b} h k x := by simp [h x, k x, mul_add]
  smul_mem' c a h x := by simp [h x, mul_left_comm]
def Sec (s) := Ysy s ⊓ Zsy s
lemma dec_iso {f : Space → ℝ} (d : Dec f) (g : Space ≃ₗᵢ[ℝ] Space) : Dec fun x => f (g x) := by
  obtain ⟨c, C, b, hC, hb, h⟩ := d
  --> c : Continuous f;  C b : ℝ;  hC : 0 ≤ C;  hb : 0 < b;  h : ∀ (x : Space), ‖f x‖ ≤ C * ga b 0 x
  exact ⟨c.comp g.continuous, C, b, hC, hb, fun x => by simpa [ga] using h (g x)⟩
def Mi (t z : ℕ) : DR →ₗ[ℝ] DR := ⟨⟨fun a => ⟨fun x => a.f (mir t z x), dec_iso a.d _⟩, fun _ _ => rfl⟩, fun _ _ => rfl⟩
@[simp] lemma Mi_f (t z a x) : (Mi t z a).f x = a.f (mir t z x) := id rfl
def Pz (s : ℕ) : DR →ₗ[ℝ] DR := .id + sg (s / 2) • Mi 0 1
def Py (s : ℕ) : DR →ₗ[ℝ] DR := .id + sg (s % 2) • Mi 1 0
lemma Pz_f (s a x) : (Pz s a).f x = a.f x + sg (s / 2) * a.f (mir 0 1 x) := id rfl
lemma Py_f (s a x) : (Py s a).f x = a.f x + sg (s % 2) * a.f (mir 1 0 x) := id rfl
lemma Pz_mem (s a) : Pz s a ∈ Zsy s := fun x => by simp only [Pz_f, mir_inv]; /-> ⊢ a.f ((mir 0 1) x) + sg (s / 2) * a.f x = sg (s / 2) * (a.f x + sg (s / 2) * a.f ((mir 0 1) x)) -/ linear_combination -a.f (mir 0 1 x) * sg_sq (s / 2)
lemma P_mem (s a) : Py s (Pz s a) ∈ Sec s :=
  ⟨fun x => by simp only [Py_f, mir_inv]; linear_combination -(Pz s a).f (mir 1 0 x) * sg_sq (s % 2), fun x => by
    --> ⊢ ((Py s) ((Pz s) a)).f ((mir 0 1) x) = sg (s / 2) * ((Py s) ((Pz s) a)).f x
    simp only [Py_f, show mir 1 0 (mir 0 1 x) = mir 0 1 (mir 1 0 x) by simp [mir_mir], Pz_mem s a _]; /-> ⊢ sg (s / 2) * ((Pz s) a).f x + sg (s % 2) * (sg (s / 2) * ((Pz s) a).f ((mir 1 0) x)) = sg (s / 2) * (((Pz s) a).f x + sg (s % 2) * ((Pz s) a).f ((mir 1 0) x)) -/ ring⟩
lemma Pz_sum (s a) : Pz s a = ∑ z ∈ range 2, sg (s / 2 * z) • Mi 0 z a := DR.ext fun x => by simp [Pz_f, sum_range_succ]
lemma P_sum (s a) : Py s (Pz s a) = ∑ t ∈ range 2, ∑ z ∈ range 2, (sg (s % 2 * t) * sg (s / 2 * z)) • Mi t z a := DR.ext fun x => by
  --> ⊢ ((Py s) ((Pz s) a)).f x = (∑ t ∈ range 2, ∑ z ∈ range 2, (sg (s % 2 * t) * sg (s / 2 * z)) • (Mi t z) a).f x
  simp [Pz_f, Py_f, sum_range_succ, mir_mir]; /-> ⊢ sg (s % 2) * (a.f ((mir 1 0) x) + sg (s / 2) * a.f ((mir 1 1) x)) = sg (s % 2) * a.f ((mir 1 0) x) + sg (s % 2) * sg (s / 2) * a.f ((mir 1 1) x) -/ ring
lemma IW_mi {w} (W : Wt w) {t z c} (hw : ∀ x, w (mir t z x) = w x) {a : DR} (ha : ∀ x, a.f (mir t z x) = c * a.f x) (b) : IW W a (Mi t z b) = c * IW W a b := by
  rw [IW_eq, ← int_iso (mir t z), IW_eq, ← integral_const_mul]; /-> ⊢ ∫ (x : Space), w ((mir t z) x) * (a.f ((mir t z) x) * ((Mi t z) b).f ((mir t z) x)) = ∫ (a_1 : Space), c * (w a_1 * (a.f a_1 * b.f a_1)) -/ simp only [hw, ha, Mi_f, mir_inv, mul_assoc, mul_left_comm]
lemma IW_Pz {w} (W : Wt w) (hw : ∀ x, w (mir 0 1 x) = w x) {s a} (ha : a ∈ Zsy s) (b) : IW W a (Pz s b) = 2 * IW W a b := by
  simp only [Pz, LinearMap.add_apply, LinearMap.smul_apply, LinearMap.id_apply, map_add, map_smul, smul_eq_mul, IW_mi W hw ha, ← mul_assoc, sg_sq]; /-> ⊢ ((IW W) a) b + 1 * ((IW W) a) b = 2 * ((IW W) a) b -/ ring
lemma IW_Py {w} (W : Wt w) (hw : ∀ x, w (mir 1 0 x) = w x) {s a} (ha : a ∈ Ysy s) (b) : IW W a (Py s b) = 2 * IW W a b := by
  simp only [Py, LinearMap.add_apply, LinearMap.smul_apply, LinearMap.id_apply, map_add, map_smul, smul_eq_mul, IW_mi W hw ha, ← mul_assoc, sg_sq]; ring
lemma mir_d (t z) (x c : Space) : ‖mir t z x - c‖ = ‖x - mir t z c‖ := by rw [← (mir t z).norm_map, map_sub, mir_inv]
lemma NC_z (a s) : mir 0 1 (NC a s) = NC a s := by simp [mir_apply, NC, v3, nuc]
lemma NC_y (a) : mir 1 0 (NC a 0) = NC a 1 ∧ mir 1 0 (NC a 1) = NC a 0 := by simp [mir_apply, NC, v3, nuc]
lemma Vn_z (x) : Vn (mir 0 1 x) = Vn x := by simp only [Vn, mir_d, NC_z]
lemma Vn_y (x) : Vn (mir 1 0 x) = Vn x := sum_congr rfl fun a _ => by simp only [sum_range_succ, sum_range_zero, mir_d, NC_y]; /-> ⊢ 0 + za a * (1 / ‖x - NC a 1‖) + za a * (1 / ‖x - NC a 0‖) = 0 + za a * (1 / ‖x - NC a 0‖) + za a * (1 / ‖x - NC a 1‖) -/ ring
lemma iV_sec {s a b} (ha : a ∈ Ysy s) (hb : b ∈ Ysy s) : iV a b = 2 * ∑ k ∈ range 4, za k * iN k a b := by
  rw [iV, IW_eq, int_Vn (a.d.mul b.d), mul_sum]; refine sum_congr rfl fun k _ => ?_
  --> k : ℕ;  x✝ : k ∈ range 4
  --> ⊢ ∑ s ∈ range 2, za k * ∫ (x : Space), 1 / ‖x - NC k s‖ * (a.f x * b.f x) = 2 * (za k * ((iN k) a) b)
  simp only [sum_range_succ, sum_range_zero, iN, IW_eq]
  --> ⊢ (0 + za k * ∫ (x : Space), 1 / ‖x - NC k 0‖ * (a.f x * b.f x)) + za k * ∫ (x : Space), 1 / ‖x - NC k 1‖ * (a.f x * b.f x) = 2 * (za k * ∫ (x : Space), 1 / ‖x - NC k 0‖ * (a.f x * b.f x))
  rw [← int_iso (mir 1 0) fun x => 1 / ‖x - NC k 1‖ * _]
  --> ⊢ … + za k * ∫ (x : Space), 1 / ‖(mir 1 0) x - NC k 1‖ * (a.f ((mir 1 0) x) * b.f ((mir 1 0) x)) = …
  simp only [mir_d, NC_y, ha _, hb _, mul_mul_mul_comm (sg _), sg_sq, one_mul]; /-> ⊢ … + za k * … = 2 * (za k * ∫ (x : Space), 1 / ‖x - NC k 0‖ * (a.f x * b.f x)) -/ ring
lemma rtrick (k) (a u : DR) : 2 * iS a u ≤ iN k a a + iR k u u := by
  have i := (wt_inv.shift (NC k 0)).2 _ (a.d.mul a.d); have j := (wt_norm.shift (NC k 0)).2 _ (u.d.mul u.d)
  --> i : Integrable (fun x => (fun x => 1 / ‖x - NC k 0‖) x * (a.f x * a.f x)) volume
  --> j : Integrable (fun x => (fun x => ‖x - NC k 0‖) x * (u.f x * u.f x)) volume
  rw [iS_eq, iN, iR, IW_eq, IW_eq, ← integral_add i j, ← integral_const_mul]
  --> ⊢ ∫ (a_1 : Space), 2 * (a.f a_1 * u.f a_1) ≤ ∫ (a_1 : Space), (fun x => 1 / ‖x - NC k 0‖) a_1 * (a.f a_1 * a.f a_1) + (fun x => ‖x - NC k 0‖) a_1 * (u.f a_1 * u.f a_1) ∂volume
  refine integral_mono_ae ((a.d.mul u.d).smul 2).int (i.fun_add j) ?_
  --> ⊢ (fun a_1 => 2 * (a.f a_1 * u.f a_1)) ≤ᵐ[volume] fun a_1 => …
  filter_upwards [compl_mem_ae_iff.2 (measure_singleton (μ := volume) (NC k 0))] with x hx
  --> x : Space;  hx : x ∈ {NC k 0}ᶜ
  --> ⊢ 2 * (a.f x * u.f x) ≤ 1 / ‖x - NC k 0‖ * (a.f x * a.f x) + ‖x - NC k 0‖ * (u.f x * u.f x)
  have : 0 < ‖x - NC k 0‖ := by simpa [sub_eq_zero] using hx
  generalize ‖x - NC k 0‖ = r at this
  --> r : ℝ;  this : 0 < r  ⊢ 2 * (a.f x * u.f x) ≤ 1 / r * (a.f x * a.f x) + r * (u.f x * u.f x)
  field_simp; /-> ⊢ 2 * a.f x * u.f x * r ≤ a.f x ^ 2 + u.f x ^ 2 * r ^ 2 -/ linarith [sq_nonneg (a.f x - r * u.f x)]

def ap (i : ℕ) : ℝ := if 0 < al i then al i else 1
lemma ap_pos (i) : 0 < ap i := by unfold ap; /-> ⊢ 0 < if 0 < al i then al i else 1 -/ split_ifs <;> simp [*]
def gG (i : ℕ) : DR := ⟨ga (ap i) (v3 (ic i 0 0)), dec_ga (ap_pos i) _⟩
def gL (i : ℕ) : DR := ⟨la (ap i) (v3 (ic i 0 0)), dec_la (ap_pos i) _⟩
lemma ic_mir (i t z) : mir t z (v3 (ic i 0 0)) = v3 (ic i t z) := by simp [mir_apply, v3, ic]
lemma gG_f (i t z) : (Mi t z (gG i)).f = ga (ap i) (v3 (ic i t z)) := by ext x; rw [← ic_mir, ga, ← mir_d]; /-> x : Space  ⊢ ((Mi t z) (gG i)).f x = rexp (-ap i * ‖(mir t z) x - v3 (ic i 0 0)‖ ^ 2) -/ rfl
lemma gL_f (i t z) : (Mi t z (gL i)).f = la (ap i) (v3 (ic i t z)) := by ext x; rw [← ic_mir, la, ga, ← mir_d]; /-> x : Space  ⊢ ((Mi t z) (gL i)).f x = (3 * ap i - 2 * ap i ^ 2 * ‖(mir t z) x - v3 (ic i 0 0)‖ ^ 2) * rexp (-ap i * ‖(mir t z) x - v3 (ic i 0 0)‖ ^ 2) -/ rfl
def bG (s i) := Py s (Pz s (gG i))
def bL (s i) := Py s (Pz s (gL i))
def uG (s i t) := Pz s (Mi t 0 (gG i))
lemma lap_sum (S : Finset ℕ) (c : ℕ → ℝ) {a b : ℕ → DR} (h : ∀ i, Lap (a i).f (b i).f) : Lap (∑ i ∈ S, c i • a i).f (∑ i ∈ S, c i • b i).f := by
  rw [funext (DR.sum _ _), funext (DR.sum _ _)]; /-> ⊢ Lap (fun x => ∑ i ∈ S, (c i • a i).f x) fun x => ∑ i ∈ S, (c i • b i).f x -/ exact Lap.sum _ fun i _ => (h i).smul _
lemma lap_b (s i) : Lap (bG s i).f (bL s i).f := by
  rw [bG, bL, P_sum, P_sum, funext (DR.sum _ _), funext (DR.sum _ _)]
  --> ⊢ Lap (fun x => ∑ i_1 ∈ range 2, (∑ z ∈ range 2, (sg (s % 2 * i_1) * sg (s / 2 * z)) • (Mi i_1 z) (gG i)).f x) fun x => ∑ i_1 ∈ range 2, (∑ z ∈ range 2, (sg (s % 2 * i_1) * sg (s / 2 * z)) • (Mi i_1 z) (gL i)).f x
  exact Lap.sum _ fun t _ => lap_sum _ _ fun z => by rw [gG_f, gL_f]; /-> t : ℕ;  x✝ : t ∈ range 2;  z : ℕ  ⊢ Lap (ga (ap i) (v3 (ic i t z))) (la (ap i) (v3 (ic i t z))) -/ exact lap_ga (ap_pos i) _
lemma lap_symm {a l b m : DR} (h : Lap a.f l.f) (k : Lap b.f m.f) : iS b l = iS a m := by
  have p := h.eq _ k.n; have q := k.eq _ h.n
  --> p : ∫ (x : Space), ∑ k, DD k a.f x * DD k b.f x = 2 * ∫ (x : Space), l.f x * b.f x
  --> q : ∫ (x : Space), ∑ k, DD k b.f x * DD k a.f x = 2 * ∫ (x : Space), m.f x * a.f x
  simp only [mul_comm (DD _ b.f _)] at q
  --> q : ∫ (x : Space), ∑ x_1, DD x_1 a.f x * DD x_1 b.f x = 2 * ∫ (x : Space), m.f x * a.f x
  rw [iS_symm b, iS_symm a, iS_eq, iS_eq]; /-> ⊢ ∫ (x : Space), l.f x * b.f x = ∫ (x : Space), m.f x * a.f x -/ linarith
lemma IW_PP {w} (W : Wt w) (hy : ∀ x, w (mir 1 0 x) = w x) (hz : ∀ x, w (mir 0 1 x) = w x) (s a b) :
    IW W (Py s (Pz s a)) (Py s (Pz s b)) = 4 * ∑ t ∈ range 2, ∑ z ∈ range 2, sg (s % 2 * t) * sg (s / 2 * z) * ∫ x, w x * ((Mi 0 0 a).f x * (Mi t z b).f x) := by
  rw [IW_symm, IW_Py W hy (P_mem s b).1, IW_Pz W hz (P_mem s b).2, IW_symm, P_sum]
  --> ⊢ 2 * (2 * ((IW W) a) (∑ t ∈ range 2, ∑ z ∈ range 2, (sg (s % 2 * t) * sg (s / 2 * z)) • (Mi t z) b)) = …
  simp only [map_sum, map_smul, smul_eq_mul]; simp only [IW_eq, Mi_f, mir0]; /-> ⊢ 2 * (2 * ∑ x ∈ range 2, ∑ x_1 ∈ range 2, sg (s % 2 * x) * sg (s / 2 * x_1) * ∫ (x_2 : Space), w x_2 * (a.f x_2 * b.f ((mir x x_1) x_2))) = 4 * ∑ x ∈ range 2, ∑ x_1 ∈ range 2, sg (s % 2 * x) * sg (s / 2 * x_1) * ∫ (x_2 : Space), w x_2 * (a.f x_2 * b.f ((mir x x_1) x_2)) -/ ring
lemma ic_zz (j u z) : ic j u (zz j z) = ic j u z := by unfold zz; split_ifs with k; ext c; simp [ic, k]; /-> k : ¬mc j 2 = 0  ⊢ ic j u z = ic j u z -/ rfl

variable (h : OK1)
include h
lemma ap_eq {i} (hi : i < nm) : ap i = al i := if_pos (h.al0 i hi)
section
variable {i j : ℕ} (hi : i < nm) (hj : j < nm) (s : ℕ)
include hi hj
lemma mS_eq : mS s i j = iS (bG s i) (bG s j) := by
  rw [iS, bG, bG, IW_PP _ (fun _ => rfl) fun _ => rfl]
  --> ⊢ mS s i j = 4 * ∑ t ∈ range 2, ∑ z ∈ range 2, sg (s % 2 * t) * sg (s / 2 * z) * ∫ (x : Space), 1 * (((Mi 0 0) (gG i)).f x * ((Mi t z) (gG j)).f x)
  simp only [gG_f, one_mul, ap_eq h hi, ap_eq h hj, int_S (h.al0 i hi) (h.al0 j hj), v3_d]; /-> ⊢ mS s i j = 4 * ∑ x ∈ range 2, ∑ x_1 ∈ range 2, sg (s % 2 * x) * sg (s / 2 * x_1) * fS (al i) (al j) (∑ c ∈ range 3, Numerics.sq (ic i 0 0 c - ic j x x_1 c)) -/ rfl
lemma mT_eq : mT s i j = iS (bG s i) (bL s j) := by
  rw [iS, bG, bL, IW_PP _ (fun _ => rfl) fun _ => rfl]
  --> ⊢ mT s i j = 4 * ∑ t ∈ range 2, ∑ z ∈ range 2, sg (s % 2 * t) * sg (s / 2 * z) * ∫ (x : Space), 1 * (((Mi 0 0) (gG i)).f x * ((Mi t z) (gL j)).f x)
  simp only [gG_f, gL_f, one_mul, ap_eq h hi, ap_eq h hj, int_T (h.al0 i hi) (h.al0 j hj), v3_d]; /-> ⊢ mT s i j = 4 * ∑ x ∈ range 2, ∑ x_1 ∈ range 2, sg (s % 2 * x) * sg (s / 2 * x_1) * (fS (al i) (al j) (∑ c ∈ range 3, Numerics.sq (ic i 0 0 c - ic j x x_1 c)) * (al i * al j / (al i + al j) * (3 - 2 * (al i * al j / (al i + al j)) * ∑ c ∈ range 3, Numerics.sq (ic i 0 0 c - ic j x x_1 c)))) -/ rfl
lemma mD_eq : mD s i j = iS (bL s i) (bL s j) := by
  rw [iS, bL, bL, IW_PP _ (fun _ => rfl) fun _ => rfl]
  --> ⊢ mD s i j = 4 * ∑ t ∈ range 2, ∑ z ∈ range 2, sg (s % 2 * t) * sg (s / 2 * z) * ∫ (x : Space), 1 * (((Mi 0 0) (gL i)).f x * ((Mi t z) (gL j)).f x)
  simp only [mD, kd, sq_eq]
  --> ⊢ 4 * ∑ x ∈ range 2, ∑ x_1 ∈ range 2, sg (s % 2 * x) * sg (s / 2 * x_1) * (rawS i 0 j x x_1 * ((al i * al j / (al i + al j)) ^ 2 * ((5 - 2 * (al i * al j / (al i + al j)) * dd i 0 j x x_1) ^ 2 - 10))) = …
  simp only [gL_f, one_mul, ap_eq h hi, ap_eq h hj, int_D (h.al0 i hi) (h.al0 j hj), v3_d]; /-> ⊢ … = 4 * ∑ x ∈ range 2, ∑ x_1 ∈ range 2, sg (s % 2 * x) * sg (s / 2 * x_1) * (fS (al i) (al j) (∑ c ∈ range 3, Numerics.sq (ic i 0 0 c - ic j x x_1 c)) * ((al i * al j / (al i + al j)) ^ 2 * ((5 - 2 * (al i * al j / (al i + al j)) * ∑ c ∈ range 3, Numerics.sq (ic i 0 0 c - ic j x x_1 c)) ^ 2 - 10))) -/ rfl
lemma mV0_eq (l : j ≤ i) : mV0 s i j = iV (bG s i) (bG s j) := by
  rw [iV, bG, bG, IW_PP _ Vn_y Vn_z, mV0]; refine congrArg (4 * ·) (sum_congr rfl fun u _ => sum_congr rfl fun z _ => congrArg (sg (s % 2 * u) * sg (s / 2 * z) * ·) ?_)
  --> u : ℕ;  x✝¹ : u ∈ range 2;  z : ℕ;  x✝ : z ∈ range 2
  --> ⊢ rawV i j u (zz j z) = ∫ (x : Space), Vn x * (((Mi 0 0) (gG i)).f x * ((Mi u z) (gG j)).f x)
  rw [int_Vn ((DR.d _).mul (DR.d _)), rawV, if_pos ⟨l, by unfold zz; /-> ⊢ (if mc j 2 = 0 then 0 else if mc j 2 = 0 then 0 else z) = if mc j 2 = 0 then 0 else z -/ split_ifs <;> rfl⟩]
  --> ⊢ rawS i 0 j u (zz j z) * ∑ a ∈ range 4, ∑ s ∈ range 2, za a * kerU (al i + al j) (pd i 0 j u (zz j z) a s) = ∑ a ∈ range 4, ∑ s ∈ range 2, za a * ∫ (x : Space), 1 / ‖x - NC a s‖ * …
  simp only [gG_f, ap_eq h hi, ap_eq h hj, ker_U.one (h.al0 i hi) (h.al0 j hj), NC, v3_ctr, v3_d, rawS, dd, pd, ic_zz, mul_sum, fs_eq, mul_left_comm (za _)]
lemma mV_eq : mV s i j = iV (bG s i) (bG s j) := by
  unfold mV; split_ifs with l
  --> l : j ≤ i  ⊢ mV0 s i j = (iV (bG s i)) (bG s j)
  exacts [mV0_eq h hi hj s l, (mV0_eq h hj hi s (by omega)).trans (IW_symm ..)]
lemma mR0_eq (a t u) (l : j ≤ i) : mR0 s a i t j u = iR a (uG s i t) (uG s j u) := by
  rw [iR, uG, uG, IW_symm, IW_Pz _ (fun x => by rw [mir_d, NC_z]) (Pz_mem _ _), IW_symm, Pz_sum, map_sum]
  --> ⊢ mR0 s a i t j u = 2 * ∑ x ∈ range 2, ((IW ⋯) ((Mi t 0) (gG i))) (sg (s / 2 * x) • (Mi 0 x) ((Mi u 0) (gG j)))
  rw [mR0]; refine congrArg (2 * ·) (sum_congr rfl fun z _ => ?_)
  --> z : ℕ;  x✝ : z ∈ range 2
  --> ⊢ sg (s / 2 * z) * rawR a i t j u (zz j z) = ((IW ⋯) ((Mi t 0) (gG i))) (sg (s / 2 * z) • (Mi 0 z) ((Mi u 0) (gG j)))
  rw [map_smul, show Mi 0 z (Mi u 0 (gG j)) = Mi u z (gG j) from DR.ext fun x => by simp [mir_apply], rawR, if_pos ⟨l, by unfold zz; split_ifs <;> rfl⟩]
  --> ⊢ sg (s / 2 * z) * (rawS i t j u (zz j z) * kerL (al i + al j) (pd i t j u (zz j z) a 0)) = sg (s / 2 * z) • ((IW ⋯) ((Mi t 0) (gG i))) ((Mi u z) (gG j))
  simp only [IW_eq, gG_f, ap_eq h hi, ap_eq h hj, ker_L.one (h.al0 i hi) (h.al0 j hj), NC, v3_ctr, v3_d, rawS, dd, pd, ic_zz, fs_eq, smul_eq_mul]
lemma mR_eq (a t u) : mR s a i t j u = iR a (uG s i t) (uG s j u) := by
  unfold mR; split_ifs with l
  --> l : j ≤ i  ⊢ mR0 s a i t j u = ((iR a) (uG s i t)) (uG s j u)
  exacts [mR0_eq h hi hj s a t u l, (mR0_eq h hj hi s a u t (by omega)).trans (IW_symm ..)]
end
lemma FF_sec {s} {q : DR} (m : q ∈ Sec s) : FF q.f = ∑ j ∈ range K0, fc j * iS (bG s j) q ^ 2 := by
  rw [K0, sum_range_add, sum_eq_zero (s := range nP) fun j hj => by simp [fc, mem_range.1 hj], zero_add]
  --> ⊢ FF q.f = ∑ x ∈ range nG, fc (nP + x) * (iS (bG s (nP + x))) q ^ 2
  refine sum_congr rfl fun j hj => ?_
  --> j : ℕ;  hj : j ∈ range nG
  --> ⊢ gc j * (al (nP + j) / √(π / al (nP + j)) ^ 3) * ∑ t ∈ range 2, ∑ z ∈ range 2, (∫ (x : Space), ga (al (nP + j)) (v3 (ic (nP + j) t z)) x * q.f x) ^ 2 = fc (nP + j) * (iS (bG s (nP + j))) q ^ 2
  have l : nP + j < nm := by have := h.K; have := mem_range.1 hj; unfold K0 at *; /-> this✝ : nP + nG ≤ nm;  this : j < nG -/ omega
  have e (t z) : ∫ x, ga (al (nP + j)) (v3 (ic (nP + j) t z)) x * q.f x = iS q (Mi t z (gG (nP + j))) := by rw [iS_symm, iS_eq, gG_f, ap_eq h l]
  have a0 (a) : Mi 0 0 a = a := DR.ext fun x => by simp
  have a1 (a) : Mi 1 1 a = Mi 1 0 (Mi 0 1 a) := DR.ext fun x => by simp [mir_mir]
  rw [iS_symm, fc, if_neg (by omega)]
  --> ⊢ … = gc (nP + j - nP) * (al (nP + j) / √(ppi / al (nP + j)) ^ 3) / 4 * (iS q) (bG s (nP + j)) ^ 2
  simp only [e, sum_range_succ, sum_range_zero, a0, a1, iS, bG, IW_Py (Wt.const 1) (fun _ => rfl) m.1, IW_Pz (Wt.const 1) (fun _ => rfl) m.2,
    IW_mi (Wt.const 1) (fun _ => rfl) m.1, IW_mi (Wt.const 1) (fun _ => rfl) m.2, ppi, Nat.add_sub_cancel_left]
  --> ⊢ … * (0 + (0 + ((IW iS._proof_1) q) (gG (nP + j)) ^ 2 + (sg (s / 2) * ((IW ⋯) q) (gG (nP + j))) ^ 2) + (0 + (sg (s % 2) * ((IW ⋯) q) (gG (nP + j))) ^ 2 + (sg (s % 2) * (sg (s / 2) * ((IW ⋯) q) (gG (nP + j)))) ^ 2)) = gc j * (al (nP + j) / √(π / al (nP + j)) ^ 3) / 4 * (2 * (2 * ((IW ⋯) q) (gG (nP + j)))) ^ 2
  rcases sg_or (s / 2) with a | a <;> rcases sg_or (s % 2) with b | b <;> rw [a, b] <;> ring

omit h in
def cost (a l v g : DR) (u : ℕ → DR) (a' l' v' g' : DR) (u' : ℕ → DR) : ℝ :=
  (iS a l' - eps * (1 + 2 / cc) * iS a a' - (1 + 1 / cc) * iV a a' - iS l l' / eta) + (2 / eta * iS v l' + 2 / cc * iS v a') - iS v v' / eta
  - 2 / cc * ∑ k ∈ range 4, za k * iR k (u k) (u' k) + (-2 * iS g a' + (2 * iS g l' - 2 * iS g v' - iS g g') / eta)
lemma refine_ineq {s} {f a l v : DR} (g : DR) (u : ℕ → DR) (n : Ni f.f) (mf : f ∈ Sec s) (ma : a ∈ Sec s) (L : Lap a.f l.f)
    (hv : v = eps • a + ∑ k ∈ range 4, za k • Py s (u k)) :
    cost a l v g u a l v g u + 2 * iS g f - ∑ j ∈ range K0, fc j * iS (bG s j) (f - a) ^ 2 ≤ hform f.f - eps * ∫ x, f.f x ^ 2 := by
  obtain ⟨q, rfl⟩ : ∃ q, f = q + a := ⟨f - a, by abel⟩
  --> ⊢ cost a l v g u a l v g u + 2 * (iS g) (q + a) - ∑ j ∈ range K0, fc j * (iS (bG s j)) (q + a - a) ^ 2 ≤ hform (q + a).f - eps * ∫ (x : Space), (q + a).f x ^ 2
  have mq : q ∈ Sec s := by simpa using sub_mem mf ma
  have nq : Ni q.f := by simpa using n.add (L.n.smul (-1))
  have b := base h nq
  --> b : ((1 + cc) * ∫ (x : Space), Vn x * q.f x ^ 2) + (eps + eta) * ∫ (x : Space), q.f x ^ 2 ≤ (∫ (x : Space), gs q.f x) / 2 + FF q.f
  have e1 (f : DR) : ∫ x, f.f x ^ 2 = iS f f := by simp only [iS_eq, pow_two]
  have e2 (f : DR) : ∫ x, Vn x * f.f x ^ 2 = iV f f := by simp only [iV, IW_eq, pow_two]
  have e3 : ∫ x, gs (q + a).f x = (∫ x, gs q.f x) + 4 * iS l q + 2 * iS l a := by
    have d {f} (n : Ni f) := Dec.sum univ fun k _ => (L.n.dd k).mul (n.dd k)
    --> d : ∀ {f : Space → ℝ}, Ni f → Dec fun l => ∑ a_1, DD a_1 a.f l * DD a_1 f l
    have : ∀ x, gs (q + a).f x = gs q.f x + 2 * ∑ k, DD k a.f x * DD k q.f x + ∑ k, DD k a.f x * DD k a.f x := fun x => by
      --> x : Space
      --> ⊢ gs (q + a).f x = gs q.f x + 2 * ∑ k, DD k a.f x * DD k q.f x + ∑ k, DD k a.f x * DD k a.f x
      rw [funext (DR.add q a)]; simp only [gs, DD_add nq.df L.n.df, Fin.sum_univ_three]; /-> ⊢ (DD 0 q.f x + DD 0 a.f x) ^ 2 + (DD 1 q.f x + DD 1 a.f x) ^ 2 + (DD 2 q.f x + DD 2 a.f x) ^ 2 = DD 0 q.f x ^ 2 + DD 1 q.f x ^ 2 + DD 2 q.f x ^ 2 + 2 * (DD 0 a.f x * DD 0 q.f x + DD 1 a.f x * DD 1 q.f x + DD 2 a.f x * DD 2 q.f x) + (DD 0 a.f x * DD 0 a.f x + DD 1 a.f x * DD 1 a.f x + DD 2 a.f x * DD 2 a.f x) -/ ring
    simp only [this]; rw [integral_add (nq.gs.add ((d nq).smul 2)).int (d L.n).int, integral_add nq.gs.int ((d nq).smul 2).int, integral_const_mul, L.eq _ nq, L.eq _ L.n, iS_eq, iS_eq]; /-> ⊢ (∫ (a : Space), gs q.f a) + 2 * (2 * ∫ (x : Space), l.f x * q.f x) + 2 * ∫ (x : Space), l.f x * a.f x = ((∫ (x : Space), gs q.f x) + 4 * ∫ (x : Space), l.f x * q.f x) + 2 * ∫ (x : Space), l.f x * a.f x -/ ring
  rw [e1, e2, FF_sec h mq] at b
  --> b : (1 + cc) * (iV q) q + (eps + eta) * (iS q) q ≤ (∫ (x : Space), gs q.f x) / 2 + ∑ j ∈ range K0, fc j * (iS (bG s j)) q ^ 2
  rw [hform, e1, e2, e3, add_sub_cancel_right, cost]
  have mw : a - cc • q ∈ Sec s := sub_mem ma (Submodule.smul_mem _ _ mq)
  have r1 : 2 * iS (a - cc • q) (v - eps • a) ≤ iV (a - cc • q) (a - cc • q) + 2 * ∑ k ∈ range 4, za k * iR k (u k) (u k) := by
    rw [hv, add_sub_cancel_left, iV_sec mw.1 mw.1, map_sum, ← mul_add, ← sum_add_distrib]
    --> ⊢ 2 * ∑ x ∈ range 4, (iS (a - cc • q)) (za x • (Py s) (u x)) ≤ 2 * ∑ x ∈ range 4, (za x * ((iN x) (a - cc • q)) (a - cc • q) + za x * ((iR x) (u x)) (u x))
    refine mul_le_mul_of_nonneg_left (sum_le_sum fun k _ => ?_) zero_le_two
    --> k : ℕ;  x✝ : k ∈ range 4
    --> ⊢ (iS (a - cc • q)) (za k • (Py s) (u k)) ≤ za k * ((iN k) (a - cc • q)) (a - cc • q) + za k * ((iR k) (u k)) (u k)
    rw [map_smul, ← mul_add, iS, IW_Py _ (fun _ => rfl) mw.1]
    --> ⊢ za k • (2 * ((IW iS._proof_1) (a - cc • q)) (u k)) ≤ za k * (((iN k) (a - cc • q)) (a - cc • q) + ((iR k) (u k)) (u k))
    exact mul_le_mul_of_nonneg_left (rtrick ..) (za_pos k).le
  have r2 : 0 ≤ iS (l - v - g + eta • q) (l - v - g + eta • q) := by rw [← e1]; /-> ⊢ 0 ≤ ∫ (x : Space), (l - v - g + eta • q).f x ^ 2 -/ exact integral_nonneg fun _ => sq_nonneg _
  have := add_nonneg (add_nonneg (div_nonneg (sub_nonneg.2 r1) h.cc0.le) (div_nonneg r2 h.eta.le)) (sub_nonneg.2 b)
  --> this : 0 ≤ ((iV (a - cc • q)) (a - cc • q) + 2 * ∑ k ∈ range 4, za k * ((iR k) (u k)) (u k) - 2 * (iS (a - cc • q)) (v - eps • a)) / cc + (iS (l - v - g + eta • q)) (l - v - g + eta • q) / eta + ((∫ (x : Space), gs q.f x) / 2 + ∑ j ∈ range K0, fc j * (iS (bG s j)) q ^ 2 - ((1 + cc) * (iV q) q + (eps + eta) * (iS q) q))
  --> ⊢ (long)
  refine sub_nonneg.1 (this.trans_eq ?_)
  have c0 := h.cc0; have e0 := h.eta
  --> c0 : 0 < cc;  e0 : 0 < eta  ⊢ (long)
  generalize ∑ j ∈ range K0, fc j * iS (bG s j) q ^ 2 = F, ∑ k ∈ range 4, za k * iR k (u k) (u k) = R, ∫ x, gs q.f x = T
  --> F R T : ℝ  ⊢ (long)
  simp only [map_add, map_sub, map_smul, LinearMap.add_apply, LinearMap.sub_apply, LinearMap.smul_apply, smul_eq_mul,
    iS_symm q a, iS_symm q l, iS_symm q v, iS_symm q g, iS_symm l a, iS_symm v a, iS_symm v l, iS_symm g l, iS_symm g v, show iV q a = iV a q from IW_symm ..]
  field_simp; ring

omit h in
def lc (n : ℕ) (c : ℕ → ℝ) (b : ℕ → DR) : DR := ∑ i ∈ range n, c i • b i
omit h in
lemma lc_l (B : BF) (n c b y) : B (lc n c b) y = ∑ i ∈ range n, c i * B (b i) y := by
  simp only [lc, map_sum, map_smul, LinearMap.sum_apply, LinearMap.smul_apply, smul_eq_mul]
omit h in
lemma lc_r (B : BF) (n c b y) : B y (lc n c b) = ∑ i ∈ range n, c i * B y (b i) := by simp only [lc, map_sum, map_smul, smul_eq_mul]
omit h in
lemma lc_b (B : BF) (n c b m d e) : B (lc n c b) (lc m d e) = ∑ i ∈ range n, ∑ j ∈ range m, c i * d j * B (b i) (e j) := by
  rw [lc_l]; /-> ⊢ ∑ i ∈ range n, c i * (B (b i)) (lc m d e) = ∑ i ∈ range n, ∑ j ∈ range m, c i * d j * (B (b i)) (e j) -/ simp only [lc_r, mul_sum, mul_assoc]
omit h in
def hq (M : ℕ → ℕ → ℝ) (n m : ℕ) (x y : ℕ → ℝ) : ℝ := ∑ i ∈ range (min n m), x i * (M i i * y i / 2 + ∑ d ∈ range (m - (i + 1)), M i (i + 1 + d) * y (i + 1 + d))
omit h in
lemma hq_eq {M M' : ℕ → ℕ → ℝ} {N n m} (hn : n ≤ N) (hm : m ≤ N) (e : ∀ j < N, ∀ i ≤ j, M i j = M' i j) (s : ∀ i j, M' i j = M' j i) (x y) :
    hq M n m x y + hq M m n y x = ∑ i ∈ range n, ∑ j ∈ range m, x i * y j * M' i j := by
  have k {n m} (hm : m ≤ N) (x y) : hq M n m x y = ∑ i ∈ range n, ∑ j ∈ range m, ((if i = j then x i * y j * M' i j / 2 else 0) + if i < j then x i * y j * M' i j else 0) := by
    refine sum_subset_zero_on_sdiff (range_mono (min_le_left _ _)) (fun i hi => sum_eq_zero fun j hj => ?_) fun i hi => ?_
    --> i : ℕ;  hi : i ∈ range n \ range (min n m);  j : ℕ;  hj : j ∈ range m
    --> ⊢ ((if i = j then x i * y j * M' i j / 2 else 0) + if i < j then x i * y j * M' i j else 0) = 0
    · simp only [mem_sdiff, mem_range] at hi hj; /-> hi : i < n ∧ ¬i < min n m;  hj : j < m -/ rw [if_neg (by omega), if_neg (by omega), add_zero]
    --> i : ℕ;  hi : i ∈ range (min n m)
    --> ⊢ x i * (M i i * y i / 2 + ∑ d ∈ range (m - (i + 1)), M i (i + 1 + d) * y (i + 1 + d)) = …
    rw [mem_range] at hi
    --> hi : i < min n m
    rw [← sum_Ico_eq_sum_range (fun j => M i j * y j), sum_add_distrib, sum_ite_eq, if_pos (mem_range.2 (by omega)), ← sum_filter, mul_add, mul_sum, e i (by omega) i le_rfl]
    --> ⊢ x i * (M' i i * y i / 2) + ∑ i_1 ∈ Ico (i + 1) m, x i * (M i i_1 * y i_1) = x i * y i * M' i i / 2 + ∑ a ∈ range m with i < a, x i * y a * M' i a
    congr 1; /-> ⊢ x i * (M' i i * y i / 2) = x i * y i * M' i i / 2 -/ ring
    --> ⊢ ∑ i_1 ∈ Ico (i + 1) m, x i * (M i i_1 * y i_1) = ∑ a ∈ range m with i < a, x i * y a * M' i a
    refine sum_congr (by ext; simp; omega) fun j hj => ?_
    --> j : ℕ;  hj : j ∈ {a ∈ range m | i < a}  ⊢ x i * (M i j * y j) = x i * y j * M' i j
    simp only [mem_filter, mem_range] at hj; rw [e j (by omega) i (by omega)]; /-> hj : j < m ∧ i < j  ⊢ x i * (M' i j * y j) = x i * y j * M' i j -/ ring
  rw [k hm, k hn, sum_comm (s := range m), ← sum_add_distrib]; refine sum_congr rfl fun i _ => ?_
  --> i : ℕ;  x✝ : i ∈ range n
  --> ⊢ ∑ j ∈ range m, ((if i = j then x i * y j * M' i j / 2 else 0) + if i < j then x i * y j * M' i j else 0) + ∑ x_1 ∈ range m, ((if x_1 = i then y x_1 * x i * M' x_1 i / 2 else 0) + if x_1 < i then y x_1 * x i * M' x_1 i else 0) = ∑ j ∈ range m, x i * y j * M' i j
  rw [← sum_add_distrib]; refine sum_congr rfl fun j _ => ?_
  --> j : ℕ;  x✝ : j ∈ range m
  --> ⊢ … + ((if j = i then y j * x i * M' j i / 2 else 0) + if j < i then y j * x i * M' j i else 0) = x i * y j * M' i j
  rw [s j i]; /-> ⊢ … + ((if j = i then y j * x i * M' i j / 2 else 0) + if j < i then y j * x i * M' i j else 0) = x i * y j * M' i j -/ split_ifs <;> first | omega | ring
omit h
lemma quad (S T : Finset ℕ) (z : ℕ → ℝ) (u v : ℕ → ℕ → ℝ) : ∑ a ∈ S, ∑ b ∈ S, z a * (∑ k ∈ T, u a k * v b k) * z b = ∑ k ∈ T, (∑ a ∈ S, z a * u a k) * ∑ b ∈ S, z b * v b k := by
  simp only [sum_mul_sum]; simp only [mul_sum, sum_mul]; rw [sum_comm_cycle]; exact sum_congr rfl fun _ _ => sum_congr rfl fun _ _ => sum_congr rfl fun _ _ => by ring
lemma onto {n} {T : ℕ → ℕ → ℝ} {δ : ℝ} (d : 0 < δ) (p : psd n fun a b => ∑ j ∈ range n, T a j * T b j - if a = b then δ else 0) (z : ℕ → ℝ) :
    ∃ y : ℕ → ℝ, ∀ j ∈ range n, z j = ∑ k ∈ range n, y k * T k j := by
  let ex (x : Fin n → ℝ) (i : ℕ) := if k : i < n then x ⟨i, k⟩ else 0
  let M := (Matrix.of fun k j : Fin n => T k j).vecMulLinear
  have e (x j) : M x j = ∑ k ∈ range n, ex x k * T k j := by simp [M, Matrix.vecMul, dotProduct, sum_range, ex]
  obtain ⟨x, hx⟩ := LinearMap.surjective_of_injective (f := M) ((injective_iff_map_eq_zero M).2 fun x hx => by
    --> x : Fin n → ℝ;  hx : M x = 0  ⊢ x = 0
    have := p (ex x)
    simp only [mul_sub, sub_mul, sum_sub_distrib] at this
    --> this : 0 ≤ ∑ x_1 ∈ range n, ∑ x_2 ∈ range n, (ex x x_1 * ∑ j ∈ range n, T x_1 j * T x_2 j) * ex x x_2 - ∑ x_1 ∈ range n, ∑ x_2 ∈ range n, (ex x x_1 * if x_1 = x_2 then δ else 0) * ex x x_2
    rw [quad, sum_eq_zero fun j hj => by rw [← e x ⟨j, mem_range.1 hj⟩, hx]; simp] at this
    --> this : 0 ≤ 0 - ∑ x_1 ∈ range n, ∑ x_2 ∈ range n, (ex x x_1 * if x_1 = x_2 then δ else 0) * ex x x_2
    simp only [sum_range, Fin.val_inj] at this; simp [ex] at this
    --> this : ∑ x_1, x x_1 * δ * x x_1 ≤ 0
    have nn (i) (_ : i ∈ univ) : 0 ≤ x i * δ * x i := by nlinarith [mul_nonneg d.le (sq_nonneg (x i))]
    ext i; simpa [d.ne'] using (sum_eq_zero_iff_of_nonneg nn).1 (this.antisymm (sum_nonneg nn)) i (mem_univ i)) fun j => z j
  --> x : Fin n → ℝ;  hx : M x = fun j => z ↑j
  exact ⟨ex x, fun j hj => by rw [← e x ⟨j, mem_range.1 hj⟩, hx]⟩
def cA (s k : ℕ) := lc (nl s k) (xv s k 0) fun i => bG s (tr s i)
def cL (s k : ℕ) := lc (nl s k) (xv s k 0) fun i => bL s (tr s i)
def cV (s k : ℕ) := lc (nl s k) (xv s k 1) fun i => bG s (tr s i)
def cG (s k : ℕ) := lc (sk s) (xg s k) fun i => bG s (fr s i)
def cU (s k a : ℕ) := lc (2 * nl s k) (xu s k a) fun i => uG s (tr s (i / 2)) (i % 2)
def cC (s k l : ℕ) := cost (cA s k) (cL s k) (cV s k) (cG s k) (cU s k) (cA s l) (cL s l) (cV s l) (cG s l) (cU s l)
lemma Py_m0 (a) : Mi 0 0 a = a := DR.ext fun x => by rw [Mi_f, mir0]
lemma Py_m1 (s a x) : (Py s (Pz s (Mi 1 0 a))).f x = sg (s % 2) * (Py s (Pz s a)).f x := by
  simp [Py_f, Pz_f, mir_mir]; /-> ⊢ a.f ((mir 1 0) x) + sg (s / 2) * a.f ((mir 1 1) x) + sg (s % 2) * (a.f x + sg (s / 2) * a.f ((mir 0 1) x)) = sg (s % 2) * (a.f x + sg (s / 2) * a.f ((mir 0 1) x) + sg (s % 2) * (a.f ((mir 1 0) x) + sg (s / 2) * a.f ((mir 1 1) x))) -/ rcases sg_or (s % 2) with k | k <;> rw [k] <;> ring
lemma cV_eq (s k) : cV s k = eps • cA s k + ∑ a ∈ range 4, za a • Py s (cU s k a) := DR.ext fun x => by
  --> ⊢ (cV s k).f x = (eps • cA s k + ∑ a ∈ range 4, za a • (Py s) (cU s k a)).f x
  have e0 (i) : (Py s (uG s i 0)).f x = (bG s i).f x := by rw [uG, bG, Py_m0]
  have e1 (i) : (Py s (uG s i 1)).f x = sg (s % 2) * (bG s i).f x := by
    rw [uG, bG, Py_m1]
  have d (i) : (2 * i + 1) / 2 = i ∧ (2 * i + 0) / 2 = i ∧ (2 * i + 1) % 2 = 1 ∧ (2 * i + 0) % 2 = 0 := by omega
  simp only [cV, cA, cU, lc, map_sum, map_smul, DR.sum, DR.smul, DR.add, sum_mul_range, sum_range_succ, sum_range_zero, d, e0, e1, DR.zero, zero_add]
  simp only [mul_sum, ← sum_add_distrib]; refine sum_congr rfl fun i _ => ?_
  --> i : ℕ;  x✝ : i ∈ range (nl s k)  ⊢ (long)
  simp [xv, sum_range_succ]; ring
structure OK2 (s : ℕ) : Prop where
  tr : ∀ i < sN s, tr s i < nm
  fr : ∀ k < sk s, fr s k < K0 ∧ nl s k ≤ sN s
  cov : ∀ j < K0, (∑ k ∈ range (sk s), if Numerics.fr s k = j then 1 else 0) = 1 ∨ (s % 2 = 1 ∧ mc j 1 = 0) ∨ (s / 2 = 1 ∧ mc j 2 = 0)
include h
variable {s : ℕ} (o : OK2 s)
include o
lemma row_eq {k j} (hk : k < sk s) (hj : j < sk s) : ss s k j = iS (bG s (fr s j)) (cA s k) ∧
    h3 s k j = -2 * iS (bG s (fr s j)) (cA s k) + (2 * iS (bG s (fr s j)) (cL s k) - 2 * iS (bG s (fr s j)) (cV s k) - iS (bG s (fr s j)) (cG s k)) / eta := by
  have f {j} (hj : j < sk s) := (o.fr j hj).1.trans_le h.K
  --> f : ∀ {j : ℕ}, j < sk s → fr s j < nm
  have t {i} (hi : i ∈ range (nl s k)) := o.tr i ((mem_range.1 hi).trans_le (o.fr k hk).2)
  --> t : ∀ {i : ℕ}, i ∈ range (nl s k) → tr s i < nm
  have e : ss s k j = iS (bG s (fr s j)) (cA s k) := by
    rw [ss, if_pos hj, cA, lc_r]; /-> ⊢ ∑ i ∈ range (nl s k), xv s k 0 i * mS s (fr s j) (tr s i) = ∑ i ∈ range (nl s k), xv s k 0 i * (iS (bG s (fr s j))) (bG s (tr s i)) -/ exact sum_congr rfl fun i hi => by rw [mS_eq h (f hj) (t hi)]
  refine ⟨e, ?_⟩
  --> ⊢ h3 s k j = -2 * (iS (bG s (fr s j))) (cA s k) + (2 * (iS (bG s (fr s j))) (cL s k) - 2 * (iS (bG s (fr s j))) (cV s k) - (iS (bG s (fr s j))) (cG s k)) / eta
  rw [h3, if_pos ⟨hj, hk⟩, e, cL, cV, cG, lc_r, lc_r, lc_r]
  have c {a b c d b' c' d' : ℝ} (_ : b = b') (_ : c = c') (_ : d = d') : a + (2 * b - 2 * c - d) / eta = a + (2 * b' - 2 * c' - d') / eta := by subst_vars; /-> ⊢ a + (2 * b' - 2 * c' - d') / eta = a + (2 * b' - 2 * c' - d') / eta -/ rfl
  apply c
  --> ⊢ ∑ i ∈ range (nl s k), xv s k 0 i * mT s (fr s j) (tr s i) = ∑ i ∈ range (nl s k), xv s k 0 i * (iS (bG s (fr s j))) (bL s (tr s i))
  · exact sum_congr rfl fun i hi => by rw [mT_eq h (f hj) (t hi)]
  --> ⊢ ∑ i ∈ range (nl s k), xv s k 1 i * mS s (fr s j) (tr s i) = ∑ i ∈ range (nl s k), xv s k 1 i * (iS (bG s (fr s j))) (bG s (tr s i))
  · exact sum_congr rfl fun i hi => by rw [mS_eq h (f hj) (t hi)]
  --> ⊢ ∑ i ∈ range (sk s), xg s k i * mS s (fr s j) (fr s i) = ∑ i ∈ range (sk s), xg s k i * (iS (bG s (fr s j))) (bG s (fr s i))
  · exact sum_congr rfl fun i hi => by rw [mS_eq h (f hj) (f (mem_range.1 hi))]
lemma qq_eq {k l} (hk : k < sk s) (hl : l < sk s) : qq s k l + qq s l k = cC s k l + cC s l k := by
  have e {k l} (hk : k < sk s) (hl : l < sk s) : qq s k l = 2 * hq (mm s 0) (nl s l) (nl s k) (xv s l 0) (xv s k 0) + hq (mm s 1) (nl s l) (nl s k) (xv s l 0) (xv s k 1)
      + hq (mm s 1) (nl s l) (nl s k) (xv s l 1) (xv s k 0) + 2 * hq (mm s 2) (nl s l) (nl s k) (xv s l 1) (xv s k 1)
      - 4 / cc * ∑ a ∈ range 4, za a * hq (mu s a) (2 * nl s l) (2 * nl s k) (xu s l a) (xu s k a)
      + (-2 * iS (cG s l) (cA s k) + (2 * iS (cG s l) (cL s k) - 2 * iS (cG s l) (cV s k) - iS (cG s l) (cG s k)) / eta) := by
    rw [qq, if_pos ⟨hl, hk⟩]; refine congrArg₂ _ (congrArg₂ _ ?_ ?_) ?_
    --> ⊢ ∑ i ∈ range (min (nl s l) (nl s k)), (xv s l 0 i * h1 s k i + xv s l 1 i * h2 s k i) = …
    · simp only [hq, ← upm.eq_1]; simp only [mul_sum, ← sum_add_distrib]; refine sum_congr rfl fun i hi => ?_
      --> i : ℕ;  hi : i ∈ range (min (nl s l) (nl s k))
      --> ⊢ xv s l 0 i * h1 s k i + xv s l 1 i * h2 s k i = 2 * (xv s l 0 i * upm s k 0 0 i) + xv s l 0 i * upm s k 1 1 i + xv s l 1 i * upm s k 1 0 i + 2 * (xv s l 1 i * upm s k 2 1 i)
      have : i < nl s k := (mem_range.1 hi).trans_le (min_le_right _ _)
      rw [h1, h2, if_pos this, if_pos this]; /-> ⊢ xv s l 0 i * (2 * upm s k 0 0 i + upm s k 1 1 i) + xv s l 1 i * (upm s k 1 0 i + 2 * upm s k 2 1 i) = … -/ ring
    --> ⊢ 4 / cc * ∑ a ∈ range 4, za a * ∑ i ∈ range (min (2 * nl s l) (2 * nl s k)), xu s l a i * hu s a k i = …
    · exact congrArg _ (sum_congr rfl fun a _ => congrArg _ (sum_congr rfl fun i hi => congrArg _ (if_pos ((mem_range.1 hi).trans_le (min_le_right _ _)))))
    --> ⊢ ∑ j ∈ range (sk s), xg s l j * h3 s k j = -2 * (iS (cG s l)) (cA s k) + …
    · simp only [cG.eq_1 s l, lc_l, mul_sum, ← sum_sub_distrib, sum_div, ← sum_add_distrib]
      --> ⊢ … = ∑ x ∈ range (sk s), (-2 * (xg s l x * (iS (bG s (fr s x))) (cA s k)) + (2 * (xg s l x * (iS (bG s (fr s x))) (cL s k)) - 2 * (xg s l x * (iS (bG s (fr s x))) (cV s k)) - xg s l x * (iS (bG s (fr s x))) (cG s k)) / eta)
      exact sum_congr rfl fun j hj => by rw [(row_eq h o hk (mem_range.1 hj)).2]; /-> j : ℕ;  hj : j ∈ range (sk s)  ⊢ xg s l j * (-2 * (iS (bG s (fr s j))) (cA s k) + (2 * (iS (bG s (fr s j))) (cL s k) - 2 * (iS (bG s (fr s j))) (cV s k) - (iS (bG s (fr s j))) (cG s k)) / eta) = -2 * (xg s l j * (iS (bG s (fr s j))) (cA s k)) + (2 * (xg s l j * (iS (bG s (fr s j))) (cL s k)) - 2 * (xg s l j * (iS (bG s (fr s j))) (cV s k)) - xg s l j * (iS (bG s (fr s j))) (cG s k)) / eta -/ ring
  have sT (i j) := lap_symm (lap_b s (tr s j)) (lap_b s (tr s i))
  --> sT : ∀ (i j : ℕ), (iS (bG s (tr s i))) (bL s (tr s j)) = (iS (bG s (tr s j))) (bL s (tr s i))
  have t {i j} (hj : j < sN s) (hi : i ≤ j) := o.tr i (hi.trans_lt hj)
  --> t : ∀ {i j : ℕ}, j < sN s → i ≤ j → tr s i < nm
  have m0 {k l} (hk : k < sk s) (hl : l < sk s) : hq (mm s 0) (nl s k) (nl s l) (xv s k 0) (xv s l 0) + hq (mm s 0) (nl s l) (nl s k) (xv s l 0) (xv s k 0) =
      iS (cA s k) (cL s l) - eps * (1 + 2 / cc) * iS (cA s k) (cA s l) - (1 + 1 / cc) * iV (cA s k) (cA s l) - iS (cL s k) (cL s l) / eta := by
    rw [hq_eq (M' := fun i j => iS (bG s (tr s i)) (bL s (tr s j)) - eps * (1 + 2 / cc) * iS (bG s (tr s i)) (bG s (tr s j)) - (1 + 1 / cc) * iV (bG s (tr s i)) (bG s (tr s j)) - iS (bL s (tr s i)) (bL s (tr s j)) / eta)
      (o.fr k hk).2 (o.fr l hl).2 (fun j hj i hi => by rw [mm, if_pos ⟨hi, hj⟩, mm0, if_pos rfl, mT_eq h (t hj hi) (o.tr j hj), mS_eq h (t hj hi) (o.tr j hj), mV_eq h (t hj hi) (o.tr j hj), mD_eq h (t hj hi) (o.tr j hj)])
      (fun i j => by rw [sT i j, iS_symm (bG s (tr s i)) (bG _ _), iS_symm (bL s (tr s i)), iV, IW_symm wt_Vn])]
    --> ⊢ ∑ i ∈ range (nl s k), ∑ j ∈ range (nl s l), xv s k 0 i * xv s l 0 j * ((iS (bG s (tr s i))) (bL s (tr s j)) - eps * (1 + 2 / cc) * (iS (bG s (tr s i))) (bG s (tr s j)) - (1 + 1 / cc) * (iV (bG s (tr s i))) (bG s (tr s j)) - (iS (bL s (tr s i))) (bL s (tr s j)) / eta) = …
    simp only [cA, cL, lc_b, mul_sum, sum_div, ← sum_sub_distrib]; /-> ⊢ … = ∑ x ∈ range (nl s k), ∑ x_1 ∈ range (nl s l), (xv s k 0 x * xv s l 0 x_1 * (iS (bG s (tr s x))) (bL s (tr s x_1)) - eps * (1 + 2 / cc) * (xv s k 0 x * xv s l 0 x_1 * (iS (bG s (tr s x))) (bG s (tr s x_1))) - (1 + 1 / cc) * (xv s k 0 x * xv s l 0 x_1 * (iV (bG s (tr s x))) (bG s (tr s x_1))) - xv s k 0 x * xv s l 0 x_1 * (iS (bL s (tr s x))) (bL s (tr s x_1)) / eta) -/ exact sum_congr rfl fun _ _ => sum_congr rfl fun _ _ => by ring
  have m1 {k l} (hk : k < sk s) (hl : l < sk s) : hq (mm s 1) (nl s k) (nl s l) (xv s k 1) (xv s l 0) + hq (mm s 1) (nl s l) (nl s k) (xv s l 0) (xv s k 1) =
      2 / eta * iS (cV s k) (cL s l) + 2 / cc * iS (cV s k) (cA s l) := by
    rw [hq_eq (M' := fun i j => 2 / eta * iS (bG s (tr s i)) (bL s (tr s j)) + 2 / cc * iS (bG s (tr s i)) (bG s (tr s j)))
      (o.fr k hk).2 (o.fr l hl).2 (fun j hj i hi => by rw [mm, if_pos ⟨hi, hj⟩, mm0, if_neg (by simp), if_pos rfl, mT_eq h (t hj hi) (o.tr j hj), mS_eq h (t hj hi) (o.tr j hj)])
      (fun i j => by rw [sT i j, iS_symm (bG s (tr s i)) (bG _ _)])]
    --> ⊢ ∑ i ∈ range (nl s k), ∑ j ∈ range (nl s l), xv s k 1 i * xv s l 0 j * (2 / eta * (iS (bG s (tr s i))) (bL s (tr s j)) + 2 / cc * (iS (bG s (tr s i))) (bG s (tr s j))) = …
    simp only [cA, cL, cV, lc_b, mul_sum, ← sum_add_distrib]; /-> ⊢ … = ∑ x ∈ range (nl s k), ∑ x_1 ∈ range (nl s l), (2 / eta * (xv s k 1 x * xv s l 0 x_1 * (iS (bG s (tr s x))) (bL s (tr s x_1))) + 2 / cc * (xv s k 1 x * xv s l 0 x_1 * (iS (bG s (tr s x))) (bG s (tr s x_1)))) -/ exact sum_congr rfl fun _ _ => sum_congr rfl fun _ _ => by ring
  have m2 {k l} (hk : k < sk s) (hl : l < sk s) : hq (mm s 2) (nl s k) (nl s l) (xv s k 1) (xv s l 1) + hq (mm s 2) (nl s l) (nl s k) (xv s l 1) (xv s k 1) = -iS (cV s k) (cV s l) / eta := by
    rw [hq_eq (M' := fun i j => -iS (bG s (tr s i)) (bG s (tr s j)) / eta)
      (o.fr k hk).2 (o.fr l hl).2 (fun j hj i hi => by rw [mm, if_pos ⟨hi, hj⟩, mm0, if_neg (by simp), if_neg (by simp), mS_eq h (t hj hi) (o.tr j hj)])
      (fun i j => by rw [iS_symm])]
    --> ⊢ ∑ i ∈ range (nl s k), ∑ j ∈ range (nl s l), xv s k 1 i * xv s l 1 j * (-(iS (bG s (tr s i))) (bG s (tr s j)) / eta) = -(iS (cV s k)) (cV s l) / eta
    simp only [cV, lc_b, sum_div, ← sum_neg_distrib]; /-> ⊢ … = ∑ x ∈ range (nl s k), ∑ i ∈ range (nl s l), -(xv s k 1 x * xv s l 1 i * (iS (bG s (tr s x))) (bG s (tr s i))) / eta -/ exact sum_congr rfl fun _ _ => sum_congr rfl fun _ _ => by ring
  have m3 {k l} (hk : k < sk s) (hl : l < sk s) : ∑ a ∈ range 4, za a * hq (mu s a) (2 * nl s k) (2 * nl s l) (xu s k a) (xu s l a) + ∑ a ∈ range 4, za a * hq (mu s a) (2 * nl s l) (2 * nl s k) (xu s l a) (xu s k a) =
      ∑ a ∈ range 4, za a * iR a (cU s k a) (cU s l a) := by
    rw [← sum_add_distrib]; refine sum_congr rfl fun a _ => ?_
    --> a : ℕ;  x✝ : a ∈ range 4
    --> ⊢ za a * hq (mu s a) (2 * nl s k) (2 * nl s l) (xu s k a) (xu s l a) + za a * hq (mu s a) (2 * nl s l) (2 * nl s k) (xu s l a) (xu s k a) = za a * ((iR a) (cU s k a)) (cU s l a)
    rw [← mul_add, cU, cU, lc_b, hq_eq (M' := fun i j => iR a (uG s (tr s (i / 2)) (i % 2)) (uG s (tr s (j / 2)) (j % 2))) (Nat.mul_le_mul_left 2 (o.fr k hk).2) (Nat.mul_le_mul_left 2 (o.fr l hl).2)
      (fun j hj i hi => by rw [mu, if_pos ⟨hi, hj⟩, mR_eq h (o.tr _ (by omega)) (o.tr _ (by omega))]) fun _ _ => IW_symm ..]
  rw [e hk hl, e hl hk, cC, cC, cost, cost]
  linear_combination m0 hk hl + m0 hl hk + m1 hk hl + m1 hl hk + m2 hk hl + m2 hl hk - 2 / cc * (m3 hk hl + m3 hl hk)
omit h in
lemma cover (F : ℕ → ℝ) (z : ∀ j, bG s j = 0 → F j = 0) : ∑ j ∈ range K0, F j = ∑ k ∈ range (sk s), F (fr s k) := by
  rw [← sum_fiberwise_of_maps_to' (fun k hk => mem_range.2 (o.fr k (mem_range.1 hk)).1) F]
  --> ⊢ ∑ j ∈ range K0, F j = ∑ j ∈ range K0, ∑ i ∈ range (sk s) with fr s i = j, F j
  refine sum_congr rfl fun j hj => ?_
  --> j : ℕ;  hj : j ∈ range K0  ⊢ F j = ∑ i ∈ range (sk s) with fr s i = j, F j
  rcases o.cov j (mem_range.1 hj) with k | k
  --> k : (∑ k ∈ range (sk s), if fr s k = j then 1 else 0) = 1
  · rw [sum_const, card_filter, k, one_smul]
  --> k : s % 2 = 1 ∧ mc j 1 = 0 ∨ s / 2 = 1 ∧ mc j 2 = 0
  rw [z j, sum_const_zero]; refine DR.ext fun x => ?_
  --> x : Space  ⊢ (bG s j).f x = DR.f 0 x
  simp only [bG, P_sum, DR.sum, DR.smul, gG_f]
  --> ⊢ ∑ x_1 ∈ range 2, ∑ x_2 ∈ range 2, sg (s % 2 * x_1) * sg (s / 2 * x_2) * ga (ap j) (v3 (ic j x_1 x_2)) x = DR.f 0 x
  rcases k with ⟨a, b⟩ | ⟨a, b⟩ <;> simp [sum_range_succ, a, b, v3, ic] <;> ring
theorem sector {f : DR} (n : Ni f.f) (mf : f ∈ Sec s) (y : ℕ → ℝ) (hz : ∀ j ∈ range (sk s), iS (bG s (fr s j)) f = ∑ k ∈ range (sk s), y k * tzd s k j) :
    ∑ a ∈ range (sk s), ∑ b ∈ range (sk s), y a * (qq s a b + ∑ j ∈ range (sk s), 2 * xg s a j * tzd s b j - ∑ j ∈ range (sk s), fc (fr s j) * ee s a j * ee s b j) * y b ≤ hform f.f - eps * ∫ x, f.f x ^ 2 := by
  refine le_trans (le_of_eq ?_) (refine_ineq h (a := lc (sk s) y (cA s)) (l := lc (sk s) y (cL s)) (v := lc (sk s) y (cV s)) (lc (sk s) y (cG s)) (fun a => lc (sk s) y fun k => cU s k a) n mf
    (Submodule.sum_smul_mem _ _ fun _ _ => Submodule.sum_smul_mem _ _ fun _ _ => P_mem _ _) (lap_sum _ _ fun _ => lap_sum _ _ fun _ => lap_b _ _) ?_)
  swap
  --> ⊢ lc (sk s) y (cV s) = eps • lc (sk s) y (cA s) + ∑ k ∈ range 4, za k • (Py s) (lc (sk s) y fun k_1 => cU s k_1 k)
  · simp only [lc, cV_eq, smul_add, sum_add_distrib, map_sum, map_smul, smul_sum, smul_comm (y _) eps, smul_comm (y _) (za _)]; /-> ⊢ ∑ x ∈ range (sk s), eps • y x • cA s x + ∑ x ∈ range (sk s), ∑ x_1 ∈ range 4, za x_1 • y x • (Py s) (cU s x x_1) = ∑ x ∈ range (sk s), eps • y x • cA s x + ∑ x ∈ range 4, ∑ x_1 ∈ range (sk s), za x • y x_1 • (Py s) (cU s x_1 x) -/ rw [sum_comm]
  --> ⊢ … = (cost (lc (sk s) y (cA s)) (lc (sk s) y (cL s)) (lc (sk s) y (cV s)) (lc (sk s) y (cG s)) (fun a => lc (sk s) y fun k => cU s k a) (lc (sk s) y (cA s)) (lc (sk s) y (cL s)) (lc (sk s) y (cV s)) (lc (sk s) y (cG s)) fun a => lc (sk s) y fun k => cU s k a) + 2 * (iS (lc (sk s) y (cG s))) f - ∑ j ∈ range K0, fc j * (iS (bG s j)) (f - lc (sk s) y (cA s)) ^ 2
  have c1 : cost (lc (sk s) y (cA s)) (lc (sk s) y (cL s)) (lc (sk s) y (cV s)) (lc (sk s) y (cG s)) (fun a => lc (sk s) y fun k => cU s k a)
      (lc (sk s) y (cA s)) (lc (sk s) y (cL s)) (lc (sk s) y (cV s)) (lc (sk s) y (cG s)) (fun a => lc (sk s) y fun k => cU s k a) = ∑ k ∈ range (sk s), ∑ l ∈ range (sk s), y k * y l * cC s k l := by
    simp only [cC, cost, lc_b, sum_range_succ, sum_range_zero, zero_add]; simp only [mul_sum, sum_div, ← sum_sub_distrib, ← sum_add_distrib]
    exact sum_congr rfl fun _ _ => sum_congr rfl fun _ _ => by ring
  have c2 : ∑ k ∈ range (sk s), ∑ l ∈ range (sk s), y k * y l * cC s k l = ∑ k ∈ range (sk s), ∑ l ∈ range (sk s), y k * y l * qq s k l := by
    have e (F : ℕ → ℕ → ℝ) : ∑ k ∈ range (sk s), ∑ l ∈ range (sk s), y k * y l * F k l = (∑ k ∈ range (sk s), ∑ l ∈ range (sk s), y k * y l * (F k l + F l k)) / 2 := by
      simp only [mul_add, sum_add_distrib]; rw [sum_comm (f := fun k l => y k * y l * F l k)]; rw [show ∑ l ∈ range (sk s), ∑ k ∈ range (sk s), y k * y l * F l k = ∑ k ∈ range (sk s), ∑ l ∈ range (sk s), y k * y l * F k l from sum_congr rfl fun _ _ => sum_congr rfl fun _ _ => by ring]; /-> ⊢ … = (∑ k ∈ range (sk s), ∑ l ∈ range (sk s), y k * y l * F k l + ∑ k ∈ range (sk s), ∑ l ∈ range (sk s), y k * y l * F k l) / 2 -/ ring
    rw [e, e (qq s)]; congr 1; /-> ⊢ ∑ k ∈ range (sk s), ∑ l ∈ range (sk s), y k * y l * (cC s k l + cC s l k) = ∑ k ∈ range (sk s), ∑ l ∈ range (sk s), y k * y l * (qq s k l + qq s l k) -/ exact sum_congr rfl fun k hk => sum_congr rfl fun l hl => by rw [qq_eq h o (mem_range.1 hk) (mem_range.1 hl)]
  rw [c1, c2, cover o _ fun j e => by simp [e]]
  --> ⊢ … = ∑ k ∈ range (sk s), ∑ l ∈ range (sk s), y k * y l * qq s k l + 2 * (iS (lc (sk s) y (cG s))) f - ∑ k ∈ range (sk s), fc (fr s k) * (iS (bG s (fr s k))) (f - lc (sk s) y (cA s)) ^ 2
  simp only [mul_sub, sub_mul, mul_add, add_mul, sum_add_distrib, sum_sub_distrib]; rw [quad, quad]
  --> ⊢ ∑ x ∈ range (sk s), ∑ x_1 ∈ range (sk s), y x * qq s x x_1 * y x_1 + ∑ k ∈ range (sk s), (∑ a ∈ range (sk s), y a * (2 * xg s a k)) * ∑ b ∈ range (sk s), y b * tzd s b k - ∑ k ∈ range (sk s), (∑ a ∈ range (sk s), y a * (fc (fr s k) * ee s a k)) * ∑ b ∈ range (sk s), y b * ee s b k = …
  refine congrArg₂ (· - ·) (congrArg₂ (· + ·) ?_ ?_) ?_
  --> ⊢ ∑ x ∈ range (sk s), ∑ x_1 ∈ range (sk s), y x * qq s x x_1 * y x_1 = ∑ k ∈ range (sk s), ∑ l ∈ range (sk s), y k * y l * qq s k l
  · exact sum_congr rfl fun _ _ => sum_congr rfl fun _ _ => by ring
  --> ⊢ … = 2 * (iS (lc (sk s) y (cG s))) f
  · rw [lc_l, mul_sum]; simp only [cG, lc_l]; simp only [sum_mul]; rw [sum_comm]; refine sum_congr rfl fun k _ => ?_
    --> k : ℕ;  x✝ : k ∈ range (sk s)
    --> ⊢ ∑ x ∈ range (sk s), y k * (2 * xg s k x) * ∑ b ∈ range (sk s), y b * tzd s b x = 2 * (y k * ∑ i ∈ range (sk s), xg s k i * (iS (bG s (fr s i))) f)
    rw [mul_sum, mul_sum]; /-> ⊢ … = ∑ i ∈ range (sk s), 2 * (y k * (xg s k i * (iS (bG s (fr s i))) f)) -/ exact sum_congr rfl fun j hj => by rw [hz j hj]; /-> j : ℕ;  hj : j ∈ range (sk s)  ⊢ y k * (2 * xg s k j) * ∑ b ∈ range (sk s), y b * tzd s b j = 2 * (y k * (xg s k j * ∑ k ∈ range (sk s), y k * tzd s k j)) -/ ring
  --> ⊢ ∑ k ∈ range (sk s), (∑ a ∈ range (sk s), y a * (fc (fr s k) * ee s a k)) * ∑ b ∈ range (sk s), y b * ee s b k = ∑ k ∈ range (sk s), fc (fr s k) * (iS (bG s (fr s k))) (f - lc (sk s) y (cA s)) ^ 2
  refine sum_congr rfl fun j hj => ?_
  --> j : ℕ;  hj : j ∈ range (sk s)
  --> ⊢ (∑ a ∈ range (sk s), y a * (fc (fr s j) * ee s a j)) * ∑ b ∈ range (sk s), y b * ee s b j = fc (fr s j) * (iS (bG s (fr s j))) (f - lc (sk s) y (cA s)) ^ 2
  have e : ∑ a ∈ range (sk s), y a * ee s a j = iS (bG s (fr s j)) (f - lc (sk s) y (cA s)) := by
    rw [map_sub, lc_r, hz j hj, ← sum_sub_distrib]
    --> ⊢ ∑ a ∈ range (sk s), y a * ee s a j = ∑ x ∈ range (sk s), (y x * tzd s x j - y x * (iS (bG s (fr s j))) (cA s x))
    exact sum_congr rfl fun k hk => by rw [ee, (row_eq h o (mem_range.1 hk) (mem_range.1 hj)).1, mul_sub]
  simp only [mul_left_comm (y _) (fc _), ← mul_sum, e]; /-> ⊢ fc (fr s j) * … * (iS (bG s (fr s j))) (f - lc (sk s) y (cA s)) = fc (fr s j) * (iS (bG s (fr s j))) (f - lc (sk s) y (cA s)) ^ 2 -/ ring
end O
end

noncomputable section
namespace O
open Finset MeasureTheory Real ComplexConjugate
open Numerics hiding sq

def ms (t z : ℕ) : Fin 3 → ℝ := ![1, sg t, sg z]
lemma ni_mi {f : DR} (n : Ni f.f) (t z) : Ni (Mi t z f).f ∧ ∀ k x, DD k (Mi t z f).f x = ms t z k * DD k f.f (mir t z x) := by
  have d (x) := (n.df _).hasFDerivAt.comp x (mir t z).hasFDerivAt
  --> d : ∀ (x : Space), HasFDerivAt (f.f ∘ ⇑(mir t z)) (fderiv ℝ f.f ((mir t z) x) ∘SL ↑↑(mir t z)) x
  have e (k x) : DD k (Mi t z f).f x = ms t z k * DD k f.f (mir t z x) := by
    refine (congrArg (· (ek k)) (d x).fderiv).trans ?_
    --> ⊢ (fderiv ℝ f.f ((mir t z) x) ∘SL ↑↑(mir t z)) (ek k) = ms t z k * DD k f.f ((mir t z) x)
    have : mir t z (ek k) = ms t z k • ek k := by ext j; /-> j : Fin 3  ⊢ ((mir t z) (ek k)).ofLp j = (ms t z k • ek k).ofLp j -/ fin_cases k <;> fin_cases j <;> simp [mir_apply, ek, ms]
    simp [this, DD]
  exact ⟨⟨fun x => (d x).differentiableAt, DR.d _, fun k => by rw [funext (e k)]; exact (dec_iso (n.dd k) _).smul _⟩, e⟩
def eh (f : DR) : ℝ := hform f.f - eps * ∫ x, f.f x ^ 2
lemma eh_split {f : DR} (n : Ni f.f) (t z) (hv : ∀ x, Vn (mir t z x) = Vn x) : eh (f + (1:ℝ) • Mi t z f) + eh (f + (-1:ℝ) • Mi t z f) = 4 * eh f := by
  let D (f : DR) (x) := gs f.f x / 2 - Vn x * f.f x ^ 2 - eps * f.f x ^ 2
  have i {f : DR} (n : Ni f.f) : Integrable (D f) ∧ eh f = ∫ x, D f x := by
    have a := n.gs.int.div_const 2; have b := wt_Vn.2 _ n.d.pw; have c := (n.d.pw.smul eps).int
    --> a : Integrable (fun x => gs f.f x / 2) volume;  b : Integrable (fun x => Vn x * f.f x ^ 2) volume
    --> c : Integrable (fun x => eps * f.f x ^ 2) volume
    refine ⟨(a.sub b).sub c, ?_⟩
    --> ⊢ eh f = ∫ (x : Space), D f x
    rw [integral_sub (a.sub' b) c, integral_sub a b, integral_div, integral_const_mul]; /-> ⊢ eh f = ((∫ (a : Space), gs f.f a) / 2 - ∫ (a : Space), Vn a * f.f a ^ 2) - eps * ∫ (a : Space), f.f a ^ 2 -/ rfl
  obtain ⟨m, e⟩ := ni_mi n t z
  --> m : Ni ((Mi t z) f).f
  --> e : ∀ (k : Fin 3) (x : Space), DD k ((Mi t z) f).f x = ms t z k * DD k f.f ((mir t z) x)
  have k (c : ℝ) := i (f := f + c • Mi t z f) (n.add (m.smul c))
  --> k : ∀ (c : ℝ), Integrable (D (f + c • (Mi t z) f)) volume ∧ eh (f + c • (Mi t z) f) = ∫ (x : Space), D (f + c • (Mi t z) f) x
  have j : Integrable fun x => D f (mir t z x) := (mir t z).measurePreserving.integrable_comp_of_integrable (i n).1
  have p (x) : D (f + (1:ℝ) • Mi t z f) x + D (f + (-1:ℝ) • Mi t z f) x = 2 * (D f x + D f (mir t z x)) := by
    have d (c : ℝ) (k) : DD k (f + c • Mi t z f).f x = DD k f.f x + c * (ms t z k * DD k f.f (mir t z x)) := by
      rw [← e, ← DD_smul m.df, ← DD_add n.df (m.smul c).df]; /-> ⊢ DD k (f + c • (Mi t z) f).f x = DD k (fun x => f.f x + c * ((Mi t z) f).f x) x -/ rfl
    simp only [D, gs, d, hv, Fin.sum_univ_three, DR.add, DR.smul, Mi_f, show ms t z 0 = 1 from rfl, show ms t z 1 = sg t from rfl, show ms t z 2 = sg z from rfl]
    linear_combination DD 1 f.f (mir t z x) ^ 2 * sg_sq t + DD 2 f.f (mir t z x) ^ 2 * sg_sq z
  rw [(k _).2, (k _).2, ← integral_add (k _).1 (k _).1]; simp only [p]
  --> ⊢ ∫ (a : Space), 2 * (D f a + D f ((mir t z) a)) = 4 * eh f
  rw [integral_const_mul, integral_add (i n).1 j, int_iso, (i n).2]; /-> ⊢ 2 * ((∫ (a : Space), D f a) + ∫ (x : Space), D f x) = 4 * ∫ (x : Space), D f x -/ ring
lemma ni_Pz {f : DR} (n : Ni f.f) (s) : Ni (Pz s f).f := n.add ((ni_mi n 0 1).1.smul _)
lemma ni_Py {f : DR} (n : Ni f.f) (s) : Ni (Py s f).f := n.add ((ni_mi n 1 0).1.smul _)
lemma eh_sum {f : DR} (n : Ni f.f) : ∑ s ∈ range 4, eh (Py s (Pz s f)) = 16 * eh f := by
  have a := eh_split n 0 1 Vn_z
  --> a : eh (f + 1 • (Mi 0 1) f) + eh (f + -1 • (Mi 0 1) f) = 4 * eh f
  have b := eh_split (ni_Pz n 0) 1 0 Vn_y
  --> b : eh ((Pz 0) f + 1 • (Mi 1 0) ((Pz 0) f)) + eh ((Pz 0) f + -1 • (Mi 1 0) ((Pz 0) f)) = 4 * eh ((Pz 0) f)
  have c := eh_split (ni_Pz n 2) 1 0 Vn_y
  --> c : eh ((Pz 2) f + 1 • (Mi 1 0) ((Pz 2) f)) + eh ((Pz 2) f + -1 • (Mi 1 0) ((Pz 2) f)) = 4 * eh ((Pz 2) f)
  simp only [sum_range_succ, sum_range_zero, Py, Pz, LinearMap.add_apply, LinearMap.smul_apply, LinearMap.id_apply, Nat.reduceDiv, Nat.reduceMod, sg0, sg1] at b c ⊢
  --> b : eh (f + 1 • (Mi 0 1) f + 1 • (Mi 1 0) (f + 1 • (Mi 0 1) f)) + eh (f + 1 • (Mi 0 1) f + -1 • (Mi 1 0) (f + 1 • (Mi 0 1) f)) = 4 * eh (f + 1 • (Mi 0 1) f)
  --> c : eh (f + -1 • (Mi 0 1) f + 1 • (Mi 1 0) (f + -1 • (Mi 0 1) f)) + eh (f + -1 • (Mi 0 1) f + -1 • (Mi 1 0) (f + -1 • (Mi 0 1) f)) = 4 * eh (f + -1 • (Mi 0 1) f)
  --> ⊢ 0 + eh (f + 1 • (Mi 0 1) f + 1 • (Mi 1 0) (f + 1 • (Mi 0 1) f)) + eh (f + 1 • (Mi 0 1) f + -1 • (Mi 1 0) (f + 1 • (Mi 0 1) f)) + eh (f + -1 • (Mi 0 1) f + 1 • (Mi 1 0) (f + -1 • (Mi 0 1) f)) + eh (f + -1 • (Mi 0 1) f + -1 • (Mi 1 0) (f + -1 • (Mi 0 1) f)) = 16 * eh f
  linarith

def rp (s p : ℕ) : DR := lc K0 (cz s p) (bG s)
lemma rp_zero {s p} (e : s / 2 ≠ opL p) : rp s p = 0 := by
  unfold rp lc; /-> ⊢ ∑ i ∈ range K0, cz s p i • bG s i = 0 -/ exact sum_eq_zero fun j _ => by simp [cz, e]
lemma cz_zero (hb : BL.OK) (s p) {j} (hj : ¬ j < nP) : cz s p j = 0 := if_neg (by have := BL.cnt_le hb (opL p); unfold nP at hj; /-> hj : ¬j < 4 * neL;  this : cntL (opL p) ≤ neL  ⊢ ¬(s / 2 = opL p ∧ j < 4 * cntL (opL p)) -/ omega)
lemma Ph_rp (h : OK1) (hb : BL.OK) (p x) : (BL.Ph p).f x = (rp (2 * opL p) p).f x + (rp (2 * opL p + 1) p).f x * Complex.I := by
  have c := BL.cnt_le hb (opL p)
  --> c : cntL (opL p) ≤ neL
  have e (s) (hs : s / 2 = opL p) : (rp s p).f x = ∑ a ∈ range (cntL (opL p)), coL (omL p) (opL p) (locL (oiL p)) a * ∑ k ∈ range 4, (nzL a / 2) * (za k * if s % 2 = 0 then cs (omL p * k) else sn (omL p * k)) * (bG s (4 * a + k)).f x := by
    simp only [rp, lc, DR.sum, DR.smul]
    --> ⊢ ∑ x_1 ∈ range K0, cz s p x_1 * (bG s x_1).f x = …
    rw [← sum_subset (range_mono (show 4 * cntL (opL p) ≤ K0 by unfold K0 nP; omega)) fun j _ hj => by rw [cz, if_neg fun k => hj (mem_range.2 k.2), zero_mul], sum_mul_range]
    --> ⊢ ∑ j ∈ range (cntL (opL p)), ∑ a ∈ range 4, cz s p (4 * j + a) * (bG s (4 * j + a)).f x = …
    refine sum_congr rfl fun a ha => ?_
    --> a : ℕ;  ha : a ∈ range (cntL (opL p))
    --> ⊢ ∑ a_1 ∈ range 4, cz s p (4 * a + a_1) * (bG s (4 * a + a_1)).f x = …
    rw [mul_sum]; refine sum_congr rfl fun k hk => ?_
    --> k : ℕ;  hk : k ∈ range 4
    --> ⊢ cz s p (4 * a + k) * (bG s (4 * a + k)).f x = … * (… * (bG s (4 * a + k)).f x)
    rw [mem_range] at ha hk
    --> ha : a < cntL (opL p);  hk : k < 4
    rw [cz, if_pos ⟨hs, by omega⟩, show (4 * a + k) / 4 = a by omega, show (4 * a + k) % 4 = k by omega]; /-> ⊢ … * (↑(nzL a) / 2) * … * (bG s (4 * a + k)).f x = coL (omL p) (opL p) (locL (oiL p)) a * (↑(nzL a) / 2 * (za k * if s % 2 = 0 then cs (omL p * k) else sn (omL p * k)) * (bG s (4 * a + k)).f x) -/ ring
  rw [e _ (by omega), e _ (by omega), BL.Ph, BL.Oi, BL.Ob, ← opL, DC.sum, Complex.ofReal_sum, Complex.ofReal_sum, sum_mul, ← sum_add_distrib]
  refine sum_congr rfl fun a ha => ?_
  --> a : ℕ;  ha : a ∈ range (cntL (opL p))  ⊢ (long)
  rw [DC.smul, Complex.ofReal_mul, Complex.ofReal_mul, mul_assoc, ← mul_add]; congr 1
  --> ⊢ (BL.Bf (omL p) (opL p) a).f x = ↑(∑ k ∈ range 4, ↑(nzL a) / 2 * (za k * if 2 * opL p % 2 = 0 then cs (omL p * k) else sn (omL p * k)) * (bG (2 * opL p) (4 * a + k)).f x) + ↑(∑ k ∈ range 4, ↑(nzL a) / 2 * (za k * if (2 * opL p + 1) % 2 = 0 then cs (omL p * k) else sn (omL p * k)) * (bG (2 * opL p + 1) (4 * a + k)).f x) * Complex.I
  rw [mem_range] at ha
  --> ha : a < cntL (opL p)
  obtain ⟨G, hG⟩ : ∃ G : ℝ → ℝ → ℝ → ℝ, ∀ u v w, ga (saL a) !₂[u, v, w] x = G u v w := ⟨_, fun _ _ _ => rfl⟩
  have b (s k) (hk : k ∈ range 4) : (bG s (4 * a + k)).f x = ∑ t ∈ range 2, ∑ z ∈ range 2, sg (s % 2 * t) * sg (s / 2 * z) * G (srL a * cs k) (sg t * (srL a * sn k)) (sg z * szL a) := by
    rw [mem_range] at hk
    --> hk : k < 4
    have l : 4 * a + k < nP := by unfold nP; /-> ⊢ 4 * a + k < 4 * neL -/ omega
    simp only [bG, P_sum, DR.sum, DR.smul, gG_f, ap_eq h (show 4 * a + k < nm by have := h.K; unfold K0 at this; /-> this : nP + nG ≤ nm -/ omega)]
    --> ⊢ ∑ x_1 ∈ range 2, ∑ x_2 ∈ range 2, sg (s % 2 * x_1) * sg (s / 2 * x_2) * ga (al (4 * a + k)) (v3 (ic (4 * a + k) x_1 x_2)) x = …
    simp [v3, ic, mc, al, l, cenL, show (4 * a + k) / 4 = a by omega, Nat.mod_eq_of_lt hk, hG]
  have b' (s) (hs : s ∈ range (nzL a)) (k) : ((BL.sh (2 * a + s)).e k).f x = G (srL a * cs k) (srL a * sn k) (sg s * szL a) := by
    rw [Sh.e_f, BL.sh_a hb (BL.u_lt hb ha hs)]
    --> ⊢ ↑(ga (saL ((2 * a + s) / 2)) ((BL.sh (2 * a + s)).c k) x) = ↑(G (srL a * cs k) (srL a * sn k) (sg s * szL a))
    have : s < 2 := by rw [mem_range, nzL] at hs; /-> hs : s < if a < noL then 2 else 1 -/ split_ifs at hs <;> omega
    simp [Sh.c, BL.sh, show (2 * a + s) / 2 = a by omega, Nat.mod_eq_of_lt this, hG]
  simp +contextual only [b, BL.Bf, Sh.A, DC.sum, DC.smul, b']
  have z0 : ¬ a < noL → opL p = 0 := fun k => by by_contra l; /-> k : ¬a < noL;  l : ¬opL p = 0  ⊢ False -/ simp [cntL, l, k] at ha
  generalize opL p = z at z0 ⊢; generalize omL p = m
  --> z : ℕ;  z0 : ¬a < noL → z = 0;  m : ℕ  ⊢ (long)
  have d : (2 * z + 1) / 2 = z := by omega
  clear * - z0 d
  have n (m k l) (e : k + l = 7) := cs_neg (a := m * k) (b := m * l) (by rw [← mul_add, e]; /-> k l : ℕ;  e : k + l = 7  ⊢ m * 7 % 7 = 0 -/ simp)
  --> n : ∀ (m k l : ℕ), k + l = 7 → cs (m * l) = cs (m * k) ∧ sn (m * l) = -sn (m * k)  ⊢ (long)
  have n0 : cs 0 = 1 ∧ sn 0 = 0 := by simp [← ww_re, ← ww_im]
  by_cases k : a < noL
  --> k : a < noL  ⊢ (long)
  · apply Complex.ext <;> simp [nzL, k, sum_range_succ, ww_re, ww_im, n m 1 6 rfl, n m 2 5 rfl, n m 3 4 rfl, @cs_neg 1 6 rfl, @cs_neg 2 5 rfl, @cs_neg 3 4 rfl, n0, za, d] <;> ring
  --> k : ¬a < noL  ⊢ (long)
  · apply Complex.ext <;> simp [nzL, szL, k, z0 k, sum_range_succ, ww_re, ww_im, n m 1 6 rfl, n m 2 5 rfl, n m 3 4 rfl, @cs_neg 1 6 rfl, @cs_neg 2 5 rfl, @cs_neg 3 4 rfl, n0, za] <;> ring

theorem one_body (h : OK1) (hb : BL.OK) (o : ∀ s < 4, OK2 s)
    (Q : ∀ s < 4, psd (sk s) fun a b => ∑ j ∈ range (sk s), tzd s a j * tzd s b j - if a = b then 0.00000000000001 else 0)
    (P : ∀ s < 4, psd (sk s) fun a b => qq s a b + ∑ j ∈ range (sk s), 2 * xg s a j * tzd s b j - ∑ j ∈ range (sk s), fc (fr s j) * ee s a j * ee s b j - ∑ p ∈ range ML, cq s a p * az s b p) :
    OneB (fun p : Fin ML => (BL.Ph p).f) (fun p q => A p q) eps := by
  intro f0 n
  --> f0 : Space → ℝ;  n : Ni f0
  --> ⊢ ∑ p, ∑ q, (fun p q => A ↑p ↑q) p q * ((starRingEnd ℂ) (cf1 ((fun p => (BL.Ph ↑p).f) p) f0) * cf1 ((fun p => (BL.Ph ↑p).f) q) f0).re ≤ hform f0 - eps * ∫ (x : Space), f0 x ^ 2
  obtain ⟨f, rfl⟩ : ∃ f : DR, f.f = f0 := ⟨⟨f0, n.d⟩, rfl⟩
  --> ⊢ ∑ p, ∑ q, (fun p q => A ↑p ↑q) p q * ((starRingEnd ℂ) (cf1 ((fun p => (BL.Ph ↑p).f) p) f.f) * cf1 ((fun p => (BL.Ph ↑p).f) q) f.f).re ≤ hform f.f - eps * ∫ (x : Space), f.f x ^ 2
  have k (s) (hs : s ∈ range 4) : 16 * ∑ p ∈ range ML, ∑ q ∈ range ML, A p q * (iS (rp s p) f * iS (rp s q) f) ≤ eh (Py s (Pz s f)) := by
    rw [mem_range] at hs
    --> hs : s < 4
    obtain ⟨y, hy⟩ := onto (by norm_num) (Q s hs) fun k => 4 * iS (bG s (fr s k)) f
    --> y : ℕ → ℝ;  hy : ∀ j ∈ range (sk s), 4 * (iS (bG s (fr s j))) f = ∑ k ∈ range (sk s), y k * tzd s k j
    have a := sector h (o s hs) (ni_Py (ni_Pz n s) s) (P_mem s f) y fun k hk => by
      --> k : ℕ;  hk : k ∈ range (sk s)
      --> ⊢ (iS (bG s (fr s k))) ((Py s) ((Pz s) f)) = ∑ k_1 ∈ range (sk s), y k_1 * tzd s k_1 k
      rw [← hy k hk, iS, bG, IW_Py _ (fun _ => rfl) (P_mem _ _).1, IW_Pz _ (fun _ => rfl) (P_mem _ _).2]; /-> ⊢ 2 * (2 * ((IW iS._proof_1) ((Py s) ((Pz s) (gG (fr s k))))) f) = 4 * ((IW iS._proof_1) ((Py s) ((Pz s) (gG (fr s k))))) f -/ ring
    --> a : ∑ a ∈ range (sk s), ∑ b ∈ range (sk s), y a * (qq s a b + ∑ j ∈ range (sk s), 2 * xg s a j * tzd s b j - ∑ j ∈ range (sk s), fc (fr s j) * ee s a j * ee s b j) * y b ≤ hform ((Py s) ((Pz s) f)).f - eps * ∫ (x : Space), ((Py s) ((Pz s) f)).f x ^ 2
    have b := P s hs y
    refine le_trans (le_of_eq ?_) ((sub_le_self _ b).trans a)
    --> ⊢ … = ∑ a ∈ range (sk s), ∑ b ∈ range (sk s), y a * (qq s a b + ∑ j ∈ range (sk s), 2 * xg s a j * tzd s b j - ∑ j ∈ range (sk s), fc (fr s j) * ee s a j * ee s b j) * y b - ∑ i ∈ range (sk s), ∑ j ∈ range (sk s), y i * (fun a b => qq s a b + ∑ j ∈ range (sk s), 2 * xg s a j * tzd s b j - ∑ j ∈ range (sk s), fc (fr s j) * ee s a j * ee s b j - ∑ p ∈ range ML, cq s a p * az s b p) i j * y j
    have r (p) : ∑ k ∈ range (sk s), y k * cq s k p = 4 * iS (rp s p) f := by
      rw [rp, lc_l, cover (o s hs) _ fun j e => by simp [e]]; simp only [cq, mul_sum]; rw [sum_comm]
      --> ⊢ ∑ y_1 ∈ range (sk s), ∑ x ∈ range (sk s), y x * (cz s p (fr s y_1) * tzd s x y_1) = ∑ i ∈ range (sk s), 4 * (cz s p (fr s i) * (iS (bG s (fr s i))) f)
      refine sum_congr rfl fun j hj => ?_
      --> j : ℕ;  hj : j ∈ range (sk s)
      --> ⊢ ∑ x ∈ range (sk s), y x * (cz s p (fr s j) * tzd s x j) = 4 * (cz s p (fr s j) * (iS (bG s (fr s j))) f)
      rw [mul_left_comm, hy j hj, mul_sum]; /-> ⊢ … = ∑ i ∈ range (sk s), cz s p (fr s j) * (y i * tzd s i j) -/ exact sum_congr rfl fun _ _ => by ring
    have e (p) : ∑ k ∈ range (sk s), y k * az s k p = ∑ q ∈ range ML, A p q * (4 * iS (rp s q) f) := by
      simp only [← r, az, mul_sum]; rw [sum_comm]; /-> ⊢ ∑ y_1 ∈ range ML, ∑ x ∈ range (sk s), y x * (A p y_1 * cq s x y_1) = ∑ x ∈ range ML, ∑ i ∈ range (sk s), A p x * (y i * cq s i x) -/ exact sum_congr rfl fun _ _ => sum_congr rfl fun _ _ => by ring
    simp only [← sum_sub_distrib (s := range (sk s)), ← sub_mul, ← mul_sub, sub_sub_cancel]
    --> ⊢ … = ∑ x ∈ range (sk s), ∑ x_1 ∈ range (sk s), (y x * ∑ p ∈ range ML, cq s x p * az s x_1 p) * y x_1
    rw [quad]; simp only [r, e]; simp only [mul_sum]
    --> ⊢ ∑ x ∈ range ML, ∑ i ∈ range ML, 16 * (A x i * ((iS (rp s x)) f * (iS (rp s i)) f)) = ∑ x ∈ range ML, ∑ i ∈ range ML, 4 * (iS (rp s x)) f * (A x i * (4 * (iS (rp s i)) f))
    exact sum_congr rfl fun _ _ => sum_congr rfl fun _ _ => by ring
  have := sum_le_sum k
  --> this : ∑ i ∈ range 4, 16 * ∑ p ∈ range ML, ∑ q ∈ range ML, A p q * ((iS (rp i p)) f * (iS (rp i q)) f) ≤ ∑ i ∈ range 4, eh ((Py i) ((Pz i) f))
  rw [eh_sum n, ← mul_sum, ← sum_comm_cycle] at this
  --> this : 16 * ∑ x ∈ range ML, ∑ y ∈ range ML, ∑ z ∈ range 4, A x y * ((iS (rp z x)) f * (iS (rp z y)) f) ≤ 16 * eh f
  refine le_trans (le_of_eq ?_) (le_of_mul_le_mul_left this (by norm_num))
  --> ⊢ … = ∑ x ∈ range ML, ∑ y ∈ range ML, ∑ z ∈ range 4, A x y * ((iS (rp z x)) f * (iS (rp z y)) f)
  rw [sum_range]; refine sum_congr rfl fun p _ => ?_
  --> p : Fin ML;  x✝ : p ∈ univ
  --> ⊢ … = ∑ y ∈ range ML, ∑ z ∈ range 4, A (↑p) y * ((iS (rp z ↑p)) f * (iS (rp z y)) f)
  rw [sum_range]; refine sum_congr rfl fun q _ => ?_
  --> q : Fin ML;  x✝ : q ∈ univ  ⊢ … = ∑ z ∈ range 4, A ↑p ↑q * ((iS (rp z ↑p)) f * (iS (rp z ↑q)) f)
  have c (p) : cf1 (BL.Ph p).f f.f = (iS (rp (2 * opL p) p) f : ℝ) - (iS (rp (2 * opL p + 1) p) f : ℝ) * Complex.I := by
    simp only [iS_eq, ← integral_complex_ofReal, ← integral_mul_const]
    --> ⊢ cf1 (BL.Ph p).f f.f = (∫ (x : Space), ↑((rp (2 * opL p) p).f x * f.f x)) - ∫ (a : Space), ↑((rp (2 * opL p + 1) p).f a * f.f a) * Complex.I
    rw [← integral_sub ((DR.d _).mul f.d).cplx.int (((DR.d _).mul f.d).cplx.int.mul_const _), cf1]; congr 1; ext x
    --> x : Space
    --> ⊢ (starRingEnd ℂ) ((BL.Ph p).f x) * ↑(f.f x) = ↑((rp (2 * opL p) p).f x * f.f x) - ↑((rp (2 * opL p + 1) p).f x * f.f x) * Complex.I
    simp [Ph_rp h hb]; /-> ⊢ (↑((rp (2 * opL p) p).f x) + -(↑((rp (2 * opL p + 1) p).f x) * Complex.I)) * ↑(f.f x) = ↑((rp (2 * opL p) p).f x) * ↑(f.f x) - ↑((rp (2 * opL p + 1) p).f x) * ↑(f.f x) * Complex.I -/ ring
  dsimp only; rw [← mul_sum, A]; split_ifs with e; swap; /-> e : ¬opL ↑p = opL ↑q  ⊢ 0 * ((starRingEnd ℂ) (cf1 (BL.Ph ↑p).f f.f) * cf1 (BL.Ph ↑q).f f.f).re = 0 * ∑ i ∈ range 4, (iS (rp i ↑p)) f * (iS (rp i ↑q)) f -/ simp
  --> e : opL ↑p = opL ↑q
  --> ⊢ ad ↑p ↑q * ((starRingEnd ℂ) (cf1 (BL.Ph ↑p).f f.f) * cf1 (BL.Ph ↑q).f f.f).re = ad ↑p ↑q * ∑ i ∈ range 4, (iS (rp i ↑p)) f * (iS (rp i ↑q)) f
  congr 1; rw [c, c, ← e]
  --> ⊢ ((starRingEnd ℂ) (↑((iS (rp (2 * opL ↑p) ↑p)) f) - ↑((iS (rp (2 * opL ↑p + 1) ↑p)) f) * Complex.I) * (↑((iS (rp (2 * opL ↑p) ↑q)) f) - ↑((iS (rp (2 * opL ↑p + 1) ↑q)) f) * Complex.I)).re = …
  have l : opL p < 2 := BL.par_lt _
  obtain z | z : opL p = 0 ∨ opL p = 1 := by omega
  · simp [sum_range_succ, z, @rp_zero 2 p (by omega), @rp_zero 3 p (by omega)]
  · simp [sum_range_succ, z, @rp_zero 0 p (by omega), @rp_zero 1 p (by omega)]
end O
end

noncomputable section
open Finset MeasureTheory ComplexConjugate

lemma bazley {ι κ : Type} [Fintype ι] [DecidableEq ι] (φ : ι → Space → ℂ) (d : ∀ p, Dec (φ p)) (R : ι × ι → ι × ι → ℝ)
    (hR : ∀ p q, K2 (fun x => ‖x‖) (fun x => conj (φ p.1 x) * φ q.1 x) (fun x => conj (φ p.2 x) * φ q.2 x) = R p q)
    (S : Finset κ) (X : κ → ι × ι → ℝ) (hX : ∀ c : κ → ℝ, ∑ p, ∑ q, (∑ k ∈ S, c k * X k p) * R p q * (∑ k ∈ S, c k * X k q) ≤ ∑ k ∈ S, c k ^ 2) :
    TwoB φ fun p q => ∑ k ∈ S, X k p * X k q := by
  intro f cf sf i
  --> f : Space × Space → ℝ;  cf : Continuous f;  sf : HasCompactSupport f
  --> i : Integrable (fun z => 1 / ‖z.1 - z.2‖ * f z ^ 2) (volume.prod volume)
  --> ⊢ ∑ p, ∑ q, (fun p q => ∑ k ∈ S, X k p * X k q) p q * ((starRingEnd ℂ) (cf2 (φ p.1) (φ p.2) f) * cf2 (φ q.1) (φ q.2) f).re ≤ ∫ (z : Space × Space), 1 / ‖z.1 - z.2‖ * f z ^ 2 ∂volume.prod volume
  obtain ⟨a, ha⟩ : ∃ a : ι × ι → ℂ, ∀ p, cf2 (φ p.1) (φ p.2) f = a p := ⟨_, fun _ => rfl⟩
  obtain ⟨c, hc⟩ : ∃ c : κ → ℂ, ∀ k, c k = ∑ p, X k p * a p := ⟨_, fun _ => rfl⟩
  obtain ⟨b, hb⟩ : ∃ b : ι × ι → ℂ, ∀ p, b p = ∑ k ∈ S, c k * X k p := ⟨_, fun _ => rfl⟩
  obtain ⟨x, hx⟩ : ∃ x : Space × Space → ℂ, ∀ z, x z = ∑ p, b p * (φ p.1 z.1 * φ p.2 z.2) := ⟨_, fun _ => rfl⟩
  have i1 (p : ι × ι) (_ : p ∈ univ) : Integrable (fun z : Space × Space => conj (b p) * (conj (φ p.1 z.1 * φ p.2 z.2) * f z)) (volume.prod volume) := by
    have := (d p.1).1; have := (d p.2).1
    --> this✝ : Continuous (φ p.1);  this : Continuous (φ p.2)
    exact ((Continuous.mul (by fun_prop) (Complex.continuous_ofReal.comp cf)).integrable_of_hasCompactSupport (sf.comp_left Complex.ofReal_zero).mul_left).const_mul _
  have i2 (p q : ι × ι) (_ : q ∈ univ) := (wt_norm.int2 ((d p.1).conj.mul (d q.1)) ((d p.2).conj.mul (d q.2))).const_mul (conj (b p) * b q)
  --> i2 : ∀ (p q : ι × ι), q ∈ univ → Integrable (fun x => (starRingEnd ℂ) (b p) * b q * (↑‖x.1 - x.2‖ * ((starRingEnd ℂ) (φ p.1 x.1) * φ q.1 x.1 * ((starRingEnd ℂ) (φ p.2 x.2) * φ q.2 x.2)))) (volume.prod volume)
  have e1 (z) : conj (x z) * f z = ∑ p, conj (b p) * (conj (φ p.1 z.1 * φ p.2 z.2) * f z) := by simp only [hx, map_sum, sum_mul, map_mul, mul_assoc]
  have e2 (z : Space × Space) : (‖z.1 - z.2‖ : ℂ) * (conj (x z) * x z) = ∑ p, ∑ q, conj (b p) * b q * (‖z.1 - z.2‖ * (conj (φ p.1 z.1) * φ q.1 z.1 * (conj (φ p.2 z.2) * φ q.2 z.2))) := by
    rw [hx, map_sum, sum_mul_sum]; simp only [mul_sum, map_mul]; /-> ⊢ ∑ x, ∑ i, ↑‖z.1 - z.2‖ * ((starRingEnd ℂ) (b x) * ((starRingEnd ℂ) (φ x.1 z.1) * (starRingEnd ℂ) (φ x.2 z.2)) * (b i * (φ i.1 z.1 * φ i.2 z.2))) = … -/ exact sum_congr rfl fun _ _ => sum_congr rfl fun _ _ => by ring
  have j1 := integrable_finset_sum _ i1
  --> j1 : Integrable (fun a => ∑ i, (starRingEnd ℂ) (b i) * ((starRingEnd ℂ) (φ i.1 a.1 * φ i.2 a.2) * ↑(f a))) (volume.prod volume)
  have j2 := integrable_finset_sum univ fun p _ => integrable_finset_sum _ (i2 p)
  --> j2 : Integrable (fun a => ∑ i, ∑ i_1, (starRingEnd ℂ) (b i) * b i_1 * (↑‖a.1 - a.2‖ * ((starRingEnd ℂ) (φ i.1 a.1) * φ i_1.1 a.1 * ((starRingEnd ℂ) (φ i.2 a.2) * φ i_1.2 a.2)))) (volume.prod volume)
  have v1 := integral_finset_sum _ i1
  --> v1 : ∫ (a : Space × Space), ∑ i, (starRingEnd ℂ) (b i) * ((starRingEnd ℂ) (φ i.1 a.1 * φ i.2 a.2) * ↑(f a)) ∂volume.prod volume = ∑ i, ∫ (a : Space × Space), (starRingEnd ℂ) (b i) * ((starRingEnd ℂ) (φ i.1 a.1 * φ i.2 a.2) * ↑(f a)) ∂volume.prod volume
  have v2 := (integral_finset_sum univ fun p _ => integrable_finset_sum _ (i2 p)).trans (sum_congr rfl fun p _ => (integral_finset_sum _ (i2 p)).trans
    (sum_congr rfl fun q _ => (integral_const_mul _ _).trans (congrArg _ (hR p q))))
  --> v2 : ∫ (a : Space × Space), ∑ i, ∑ i_1, (starRingEnd ℂ) (b i) * b i_1 * (↑‖a.1 - a.2‖ * ((starRingEnd ℂ) (φ i.1 a.1) * φ i_1.1 a.1 * ((starRingEnd ℂ) (φ i.2 a.2) * φ i_1.2 a.2))) ∂volume.prod volume = ∑ p, ∑ q, (starRingEnd ℂ) (b p) * b q * ↑(R p q)
  simp only [← e1] at j1 v1; simp only [← e2] at j2 v2
  --> j1 : Integrable (fun a => (starRingEnd ℂ) (x a) * ↑(f a)) (volume.prod volume)
  --> v1 : ∫ (a : Space × Space), (starRingEnd ℂ) (x a) * ↑(f a) ∂volume.prod volume = …
  --> j2 : Integrable (fun a => ↑‖a.1 - a.2‖ * ((starRingEnd ℂ) (x a) * x a)) (volume.prod volume)
  --> v2 : ∫ (a : Space × Space), ↑‖a.1 - a.2‖ * ((starRingEnd ℂ) (x a) * x a) ∂volume.prod volume = …
  simp only [integral_const_mul, ← cf2.eq_1, ha] at v1
  --> v1 : ∫ (a : Space × Space), (starRingEnd ℂ) (x a) * ↑(f a) ∂volume.prod volume = ∑ x, (starRingEnd ℂ) (b x) * a x
  have m := integral_mono_ae (j1.re.const_mul 2) (i.fun_add j2.re) (by
    --> ⊢ (fun x_1 => 2 * RCLike.re ((starRingEnd ℂ) (x x_1) * ↑(f x_1))) ≤ᵐ[volume.prod volume] fun i => 1 / ‖i.1 - i.2‖ * f i ^ 2 + RCLike.re (↑‖i.1 - i.2‖ * ((starRingEnd ℂ) (x i) * x i))
    have : ∀ᵐ z : Space × Space ∂(volume.prod volume), z.2 ≠ z.1 :=
      (Measure.ae_prod_iff_ae_ae (isClosed_eq continuous_snd continuous_fst).measurableSet.compl).2 (.of_forall fun x => compl_mem_ae_iff.2 (measure_singleton x))
    filter_upwards [this] with z hz
    --> z : Space × Space;  hz : z.2 ≠ z.1
    --> ⊢ 2 * RCLike.re ((starRingEnd ℂ) (x z) * ↑(f z)) ≤ 1 / ‖z.1 - z.2‖ * f z ^ 2 + RCLike.re (↑‖z.1 - z.2‖ * ((starRingEnd ℂ) (x z) * x z))
    have : 0 < ‖z.1 - z.2‖ := by simpa [sub_eq_zero] using hz.symm
    generalize ‖z.1 - z.2‖ = r at this
    --> r : ℝ;  this : 0 < r  ⊢ … ≤ 1 / r * f z ^ 2 + RCLike.re (↑r * ((starRingEnd ℂ) (x z) * x z))
    simp; field_simp; /-> ⊢ 2 * (x z).re * f z * r ≤ f z ^ 2 + r ^ 2 * ((x z).re ^ 2 + (x z).im ^ 2) -/ linarith [sq_nonneg (f z - r * (x z).re), sq_nonneg (r * (x z).im)])
  --> m : ∫ (x_1 : Space × Space), 2 * RCLike.re ((starRingEnd ℂ) (x x_1) * ↑(f x_1)) ∂volume.prod volume ≤ ∫ (x_1 : Space × Space), 1 / ‖x_1.1 - x_1.2‖ * f x_1 ^ 2 + RCLike.re (↑‖x_1.1 - x_1.2‖ * ((starRingEnd ℂ) (x x_1) * x x_1)) ∂volume.prod volume
  rw [integral_add i j2.re, integral_const_mul, integral_re j1, integral_re j2, v1, v2] at m
  --> m : 2 * RCLike.re (∑ x, (starRingEnd ℂ) (b x) * a x) ≤ ∫ (a : Space × Space), 1 / ‖a.1 - a.2‖ * f a ^ 2 ∂volume.prod volume + RCLike.re (∑ p, ∑ q, (starRingEnd ℂ) (b p) * b q * ↑(R p q))
  have k1 : RCLike.re (∑ p, conj (b p) * a p) = ∑ k ∈ S, (c k).re ^ 2 + ∑ k ∈ S, (c k).im ^ 2 := by
    simp only [hb, map_sum (starRingEnd ℂ), sum_mul, map_mul, Complex.conj_ofReal]; rw [sum_comm]
    --> ⊢ RCLike.re (∑ y ∈ S, ∑ x, (starRingEnd ℂ) (c y) * ↑(X y x) * a x) = …
    simp only [mul_assoc, ← mul_sum, ← hc]; /-> ⊢ RCLike.re (∑ x ∈ S, (starRingEnd ℂ) (c x) * c x) = ∑ k ∈ S, (c k).re ^ 2 + ∑ k ∈ S, (c k).im ^ 2 -/ simp [sq, sum_add_distrib]
  have k2 : RCLike.re (∑ p, ∑ q, conj (b p) * b q * R p q) = ∑ p, ∑ q, (b p).re * R p q * (b q).re + ∑ p, ∑ q, (b p).im * R p q * (b q).im := by
    simp only [map_sum, ← sum_add_distrib]; /-> ⊢ ∑ x, ∑ x_1, RCLike.re ((starRingEnd ℂ) (b x) * b x_1 * ↑(R x x_1)) = ∑ x, ∑ x_1, ((b x).re * R x x_1 * (b x_1).re + (b x).im * R x x_1 * (b x_1).im) -/ exact sum_congr rfl fun _ _ => sum_congr rfl fun _ _ => by simp; /-> x✝³ : ι × ι;  x✝² : x✝³ ∈ univ;  x✝¹ : ι × ι;  x✝ : x✝¹ ∈ univ  ⊢ ((b x✝³).re * (b x✝¹).re + (b x✝³).im * (b x✝¹).im) * R x✝³ x✝¹ = (b x✝³).re * R x✝³ x✝¹ * (b x✝¹).re + (b x✝³).im * R x✝³ x✝¹ * (b x✝¹).im -/ ring
  have k3 : ∑ p, ∑ q, (∑ k ∈ S, X k p * X k q) * (conj (a p) * a q).re = ∑ k ∈ S, (c k).re ^ 2 + ∑ k ∈ S, (c k).im ^ 2 := by
    simp only [hc, Complex.re_sum, Complex.im_sum, sq, sum_mul_sum, ← sum_add_distrib]; simp only [sum_mul]
    --> ⊢ ∑ x, ∑ x_1, ∑ i ∈ S, X i x * X i x_1 * ((starRingEnd ℂ) (a x) * a x_1).re = ∑ x ∈ S, ∑ x_1, ∑ x_2, ((↑(X x x_1) * a x_1).re * (↑(X x x_2) * a x_2).re + (↑(X x x_1) * a x_1).im * (↑(X x x_2) * a x_2).im)
    rw [sum_comm_cycle]; /-> ⊢ ∑ z ∈ S, ∑ x, ∑ y, X z x * X z y * ((starRingEnd ℂ) (a x) * a y).re = … -/ exact sum_congr rfl fun _ _ => sum_congr rfl fun _ _ => sum_congr rfl fun _ _ => by simp; /-> x✝⁵ : κ;  x✝⁴ : x✝⁵ ∈ S;  x✝³ : ι × ι;  x✝² : x✝³ ∈ univ;  x✝¹ : ι × ι;  x✝ : x✝¹ ∈ univ  ⊢ X x✝⁵ x✝³ * X x✝⁵ x✝¹ * ((a x✝³).re * (a x✝¹).re + (a x✝³).im * (a x✝¹).im) = X x✝⁵ x✝³ * (a x✝³).re * (X x✝⁵ x✝¹ * (a x✝¹).re) + X x✝⁵ x✝³ * (a x✝³).im * (X x✝⁵ x✝¹ * (a x✝¹).im) -/ ring
  rw [k1, k2] at m; simp only [ha, k3]
  --> m : 2 * (∑ k ∈ S, (c k).re ^ 2 + ∑ k ∈ S, (c k).im ^ 2) ≤ … + (∑ p, ∑ q, (b p).re * R p q * (b q).re + ∑ p, ∑ q, (b p).im * R p q * (b q).im)
  --> ⊢ ∑ k ∈ S, (c k).re ^ 2 + ∑ k ∈ S, (c k).im ^ 2 ≤ …
  simp only [hb, Complex.re_sum, Complex.im_sum, Complex.re_mul_ofReal, Complex.im_mul_ofReal] at m
  --> m : … ≤ … + (∑ x, ∑ x_1, (∑ x_2 ∈ S, (c x_2).re * X x_2 x) * R x x_1 * ∑ x ∈ S, (c x).re * X x x_1 + ∑ x, ∑ x_1, (∑ x_2 ∈ S, (c x_2).im * X x_2 x) * R x x_1 * ∑ x ∈ S, (c x).im * X x x_1)
  linarith only [m, hX fun k => (c k).re, hX fun k => (c k).im]

lemma gersh (n : ℕ) (G : ℕ → ℕ → ℝ) (u : ℕ → ℝ) (s : ∀ k l, G k l = G l k) (p : ∀ k < n, 0 < u k) (h : ∀ k < n, ∑ l ∈ range n, |G l k| * u l ≤ u k) (c : ℕ → ℝ) :
    ∑ k ∈ range n, ∑ l ∈ range n, c k * (c l * G l k) ≤ ∑ k ∈ range n, c k ^ 2 := by
  have a : ∑ k ∈ range n, ∑ l ∈ range n, 2 * (c k * (c l * G l k)) ≤ ∑ k ∈ range n, ∑ l ∈ range n, (c k ^ 2 / u k * (|G l k| * u l) + c l ^ 2 / u l * (|G k l| * u k)) :=
    sum_le_sum fun k hk => sum_le_sum fun l hl => by
      --> k : ℕ;  hk : k ∈ range n;  l : ℕ;  hl : l ∈ range n
      --> ⊢ 2 * (c k * (c l * G l k)) ≤ c k ^ 2 / u k * (|G l k| * u l) + c l ^ 2 / u l * (|G k l| * u k)
      have := p k (mem_range.1 hk); have := p l (mem_range.1 hl)
      --> this✝ : 0 < u k;  this : 0 < u l
      rw [s k l]; field_simp
      --> ⊢ 2 * c k * c l * G l k * u k * u l ≤ |G l k| * (c k ^ 2 * u l ^ 2 + c l ^ 2 * u k ^ 2)
      rcases abs_cases (G l k) with ⟨e, q⟩ | ⟨e, q⟩ <;> rw [e]
      --> e : |G l k| = G l k;  q : 0 ≤ G l k
      --> ⊢ 2 * c k * c l * G l k * u k * u l ≤ G l k * (c k ^ 2 * u l ^ 2 + c l ^ 2 * u k ^ 2)
      · linarith [mul_nonneg q (sq_nonneg (c k * u l - c l * u k))]
      --> e : |G l k| = -G l k;  q : G l k < 0
      --> ⊢ 2 * c k * c l * G l k * u k * u l ≤ -G l k * (c k ^ 2 * u l ^ 2 + c l ^ 2 * u k ^ 2)
      · linarith [mul_nonneg (neg_pos.2 q).le (sq_nonneg (c k * u l + c l * u k))]
  have b : ∑ k ∈ range n, ∑ l ∈ range n, c k ^ 2 / u k * (|G l k| * u l) ≤ ∑ k ∈ range n, c k ^ 2 := sum_le_sum fun k hk => by
    --> k : ℕ;  hk : k ∈ range n  ⊢ ∑ l ∈ range n, c k ^ 2 / u k * (|G l k| * u l) ≤ c k ^ 2
    have := p k (mem_range.1 hk)
    --> this : 0 < u k
    rw [← mul_sum]; /-> ⊢ c k ^ 2 / u k * ∑ i ∈ range n, |G i k| * u i ≤ c k ^ 2 -/ exact (mul_le_mul_of_nonneg_left (h k (mem_range.1 hk)) (by positivity)).trans_eq (by field_simp)
  simp only [sum_add_distrib] at a
  --> a : … ≤ ∑ x ∈ range n, ∑ x_1 ∈ range n, c x ^ 2 / u x * (|G x_1 x| * u x_1) + ∑ x ∈ range n, ∑ x_1 ∈ range n, c x_1 ^ 2 / u x_1 * (|G x x_1| * u x)
  rw [sum_comm (f := fun k l => c l ^ 2 / u l * _)] at a
  --> a : … ≤ … + ∑ y ∈ range n, ∑ x ∈ range n, c y ^ 2 / u y * (|G x y| * u x)
  simp only [← mul_sum] at a b ⊢; /-> a : 2 * ∑ i ∈ range n, c i * ∑ i_1 ∈ range n, c i_1 * G i_1 i ≤ ∑ x ∈ range n, c x ^ 2 / u x * ∑ i ∈ range n, |G i x| * u i + ∑ x ∈ range n, c x ^ 2 / u x * ∑ i ∈ range n, |G i x| * u i;  b : ∑ x ∈ range n, c x ^ 2 / u x * ∑ i ∈ range n, |G i x| * u i ≤ ∑ k ∈ range n, c k ^ 2  ⊢ ∑ x ∈ range n, c x * ∑ i ∈ range n, c i * G i x ≤ ∑ k ∈ range n, c k ^ 2 -/ linarith
end

noncomputable section
namespace SS
open Finset MeasureTheory ComplexConjugate
open Numerics hiding sq ee

section
variable {ι V : Type} [DecidableEq ι] [AddCommGroup V] [Module ℝ V] (C : CAR ι V) (Ψ : V) (fi : ℕ → ι)
lemma psd_gram {n M} (h : psd n M) (w : ℕ → V) : 0 ≤ ∑ i ∈ range n, ∑ j ∈ range n, M i j * C.B (w i) (w j) := by
  have ps (A : Matrix (Fin n) (Fin n) ℝ) (h1 : ∀ p q, A p q = A q p) (h2 : ∀ x : Fin n → ℝ, 0 ≤ ∑ p, ∑ q, x p * A p q * x q) : A.PosSemidef :=
    .of_dotProduct_mulVec_nonneg (by ext i j; simpa using h1 j i) fun x => by
      --> A : Matrix (Fin n) (Fin n) ℝ;  h1 : ∀ (p q : Fin n), A p q = A q p
      --> h2 : ∀ (x : Fin n → ℝ), 0 ≤ ∑ p, ∑ q, x p * A p q * x q;  x : Fin n → ℝ  ⊢ 0 ≤ star x ⬝ᵥ A.mulVec x
      simpa [dotProduct, Matrix.mulVec, mul_sum, mul_assoc] using h2 x
  have k := ((ps (.of fun i j => M i j + M j i) (fun _ _ => add_comm _ _) fun x => by
    --> x : Fin n → ℝ  ⊢ 0 ≤ ∑ p, ∑ q, x p * Matrix.of (fun i j => M ↑i ↑j + M ↑j ↑i) p q * x q
    have := h fun i => if k : i < n then x ⟨i, k⟩ else 0
    --> this : 0 ≤ ∑ i ∈ range n, ∑ j ∈ range n, (if k : i < n then x ⟨i, k⟩ else 0) * M i j * if k : j < n then x ⟨j, k⟩ else 0
    simp only [sum_range, Fin.is_lt, dite_true] at this
    --> this : 0 ≤ ∑ x_1, ∑ x_2, x ⟨↑x_1, ⋯⟩ * M ↑x_1 ↑x_2 * x ⟨↑x_2, ⋯⟩
    simp only [Matrix.of_apply, mul_add, add_mul, sum_add_distrib]
    --> ⊢ 0 ≤ ∑ x_1, ∑ x_2, x x_1 * M ↑x_1 ↑x_2 * x x_2 + ∑ x_1, ∑ x_2, x x_1 * M ↑x_2 ↑x_1 * x x_2
    refine add_nonneg this (this.trans_eq ?_); rw [sum_comm]; exact sum_congr rfl fun _ _ => sum_congr rfl fun _ _ => by ring).hadamard
    (ps (.of fun i j => C.B (w i) (w j)) (fun _ _ => C.symm _ _) fun x => (C.pos (∑ i, x i • w i)).trans_eq (by
      --> x : Fin n → ℝ
      --> ⊢ (C.B (∑ i, x i • w ↑i)) (∑ i, x i • w ↑i) = ∑ p, ∑ q, x p * Matrix.of (fun i j => (C.B (w ↑i)) (w ↑j)) p q * x q
      simp only [map_sum, LinearMap.sum_apply, map_smul, LinearMap.smul_apply, smul_eq_mul, mul_sum, Matrix.of_apply]
      --> ⊢ ∑ x_1, ∑ i, x x_1 * (x i * (C.B (w ↑i)) (w ↑x_1)) = ∑ p, ∑ q, x p * (C.B (w ↑p)) (w ↑q) * x q
      exact sum_congr rfl fun _ _ => sum_congr rfl fun _ _ => by rw [C.symm]; ring))).dotProduct_mulVec_nonneg 1
  --> k : 0 ≤ star 1 ⬝ᵥ ((Matrix.of fun i j => M ↑i ↑j + M ↑j ↑i).hadamard (Matrix.of fun i j => (C.B (w ↑i)) (w ↑j))).mulVec 1
  simp [dotProduct, Matrix.mulVec, add_mul, sum_add_distrib] at k
  --> k : 0 ≤ ∑ x, ∑ x_1, M ↑x ↑x_1 * (C.B (w ↑x)) (w ↑x_1) + ∑ x, ∑ x_1, M ↑x_1 ↑x * (C.B (w ↑x)) (w ↑x_1)
  have e : ∑ i : Fin n, ∑ j : Fin n, M j i * C.B (w i) (w j) = ∑ i : Fin n, ∑ j : Fin n, M i j * C.B (w i) (w j) := by
    rw [sum_comm]; /-> ⊢ ∑ y, ∑ x, M ↑y ↑x * (C.B (w ↑x)) (w ↑y) = ∑ i, ∑ j, M ↑i ↑j * (C.B (w ↑i)) (w ↑j) -/ exact sum_congr rfl fun _ _ => sum_congr rfl fun _ _ => by rw [C.symm]
  simp only [sum_range]; /-> ⊢ 0 ≤ ∑ i, ∑ i_1, M ↑i ↑i_1 * (C.B (w ↑i)) (w ↑i_1) -/ linarith
lemma cov {α : Type} [DecidableEq α] (S : Finset α) (n : ℕ) (l : ℕ → α) (F : α → ℝ) (m : ∀ i < n, l i ∈ S)
    (h : ∀ a ∈ S, F a = 0 ∨ (∑ i ∈ range n, if l i = a then 1 else 0) = 1) : ∑ a ∈ S, F a = ∑ i ∈ range n, F (l i) := by
  rw [← sum_fiberwise_of_maps_to' (fun k hk => m k (mem_range.1 hk)) F]
  --> ⊢ ∑ a ∈ S, F a = ∑ j ∈ S, ∑ i ∈ range n with l i = j, F j
  refine sum_congr rfl fun j hj => ?_
  --> j : α;  hj : j ∈ S  ⊢ F j = ∑ i ∈ range n with l i = j, F j
  rcases h j hj with k | k
  --> k : F j = 0
  · rw [k, sum_const_zero]
  --> k : (∑ i ∈ range n, if l i = j then 1 else 0) = 1
  · rw [sum_const, card_filter, k, one_smul]
def L1 (n : ℕ) (a : ℕ → ℕ → ℝ) : ℝ := ∑ p ∈ range n, ∑ q ∈ range n, a p q * C.g1 Ψ (fi p) (fi q)
def L2 (n : ℕ) (a : ℕ → ℕ → ℕ → ℕ → ℝ) : ℝ := ∑ p ∈ range n, ∑ q ∈ range n, ∑ r ∈ range n, ∑ s ∈ range n, a p q r s * C.g2 Ψ (fi p) (fi q) (fi r) (fi s)

lemma bit_eq (S x) : bit S x = (S.testBit x).toNat := (Nat.toNat_testBit S x).symm
lemma ee_eq (S x) : CAR.ee S x = if bit S x = 0 then 0 else sg (pop S x) := by
  simp only [CAR.ee, pop, bit_eq, sg_eq, CAR.pc]; /-> ⊢ (if S.testBit x = true then (-1) ^ ∑ x ∈ range x, (S.testBit x).toNat else 0) = if (S.testBit x).toNat = 0 then 0 else (-1) ^ ∑ x ∈ range x, (S.testBit x).toNat -/ cases S.testBit x <;> simp
lemma bit_sub {S x} (h : bit S x ≠ 0) (y) : bit S y = bit (S - p2 x) y + if x = y then 1 else 0 := by
  have t : S.testBit x = true := by simpa [bit_eq] using h
  obtain ⟨S, rfl⟩ := Nat.exists_eq_add_of_le' (Nat.ge_two_pow_of_testBit t)
  --> h : bit (S + 2 ^ x) x ≠ 0;  t : (S + 2 ^ x).testBit x = true
  --> ⊢ bit (S + 2 ^ x) y = bit (S + 2 ^ x - p2 x) y + if x = y then 1 else 0
  rw [add_comm, Nat.testBit_two_pow_add_eq] at t; simp at t
  --> t : S.testBit x = false
  by_cases e : x = y
  --> e : x = y
  · subst e; /-> ⊢ bit (S + 2 ^ x) x = bit (S + 2 ^ x - p2 x) x + if x = x then 1 else 0 -/ simp [bit_eq, p2, CAR.bit_add t, t]
  --> e : ¬x = y
  · simp [bit_eq, p2, CAR.bit_add t, e]
def ws (w : ℕ → ℕ) (S : ℕ) := ∑ x ∈ range nb, bit S x * w x
lemma ws_sub {S x} (hx : x ∈ range nb) (h : bit S x ≠ 0) (w) : ws w S = ws w (S - p2 x) + w x := by
  simp [ws, bit_sub h, add_mul, sum_add_distrib, mem_range.1 hx]
lemma dif_self (S) : dif S S = 0 := sum_eq_zero fun _ _ => by split_ifs <;> omega
lemma dif_sub {S x T y} (h : bit S x ≠ 0) (k : bit T y ≠ 0) : dif S T ≤ dif (S - p2 x) (T - p2 y) + 1 := by
  refine le_trans ?_ (Nat.add_le_add_left (show (∑ z ∈ range nb, if x = z then 1 else 0) ≤ 1 by rw [sum_ite_eq]; split_ifs <;> simp) _)
  --> ⊢ dif S T ≤ dif (S - p2 x) (T - p2 y) + ∑ z ∈ range nb, if x = z then 1 else 0
  rw [dif, dif, ← sum_add_distrib]; refine sum_le_sum fun z _ => ?_
  --> z : ℕ;  x✝ : z ∈ range nb
  --> ⊢ (if bit S z = 0 then 0 else 1 - bit T z) ≤ (if bit (S - p2 x) z = 0 then 0 else 1 - bit (T - p2 y) z) + if x = z then 1 else 0
  rw [bit_sub h z, bit_sub k z]; /-> ⊢ (if (bit (S - p2 x) z + if x = z then 1 else 0) = 0 then 0 else 1 - (bit (T - p2 y) z + if y = z then 1 else 0)) ≤ … -/ split_ifs <;> omega
lemma fblk_eq (S) : fblk S = (ws (fun _ => 1) S * 6 + ws (· % 2) S) * 14 + ws (fun x => omL (x / 2)) S % 7 * 2 + ws (fun x => opL (x / 2)) S % 2 := by
  simp only [fblk, ws, pop, mul_one]
def hop (G : ℕ → ℕ → ℕ → ℕ → ℝ) (S T : ℕ) : ℝ := ∑ x ∈ range nb, ∑ y ∈ range nb, dl (x % 2) (y % 2) * (CAR.ee S x * CAR.ee T y * G (x / 2) (y / 2) (S - p2 x) (T - p2 y))
lemma hop_ne {G S T} (h : hop G S T ≠ 0) : ∃ x ∈ range nb, ∃ y ∈ range nb, x % 2 = y % 2 ∧ bit S x ≠ 0 ∧ bit T y ≠ 0 ∧ G (x / 2) (y / 2) (S - p2 x) (T - p2 y) ≠ 0 := by
  obtain ⟨x, hx, h⟩ := exists_ne_zero_of_sum_ne_zero h
  --> x : ℕ;  hx : x ∈ range nb
  --> h : ∑ y ∈ range nb, dl (x % 2) (y % 2) * (CAR.ee S x * CAR.ee T y * G (x / 2) (y / 2) (S - p2 x) (T - p2 y)) ≠ 0
  obtain ⟨y, hy, h⟩ := exists_ne_zero_of_sum_ne_zero h
  --> y : ℕ;  hy : y ∈ range nb
  --> h : dl (x % 2) (y % 2) * (CAR.ee S x * CAR.ee T y * G (x / 2) (y / 2) (S - p2 x) (T - p2 y)) ≠ 0
  refine ⟨x, hx, y, hy, ?_, ?_, ?_, ?_⟩ <;> by_contra k <;> simp [ee_eq, dl, k] at h
lemma f2_eq (p q S T) : f2 p q S T = hop (fun r s S T => u2 p r q s * dl S T) S T := by
  unfold f2; split_ifs with k
  --> k : 1 < dif S T  ⊢ 0 = hop (fun r s S T => u2 p r q s * dl S T) S T
  · by_contra e; obtain ⟨x, -, y, -, -, a, b, c⟩ := hop_ne (Ne.symm e)
    --> e : ¬0 = hop (fun r s S T => u2 p r q s * dl S T) S T;  x y : ℕ;  a : bit S x ≠ 0;  b : bit T y ≠ 0
    --> c : u2 p (x / 2) q (y / 2) * dl (S - p2 x) (T - p2 y) ≠ 0  ⊢ False
    have := dif_sub a b; rw [show S - p2 x = T - p2 y by by_contra k; simp [dl, k] at c, dif_self] at this; /-> this : dif S T ≤ 0 + 1 -/ omega
  --> k : ¬1 < dif S T
  --> ⊢ (∑ x ∈ range nb, if bit S x = 0 then 0 else ∑ y ∈ range nb, if S - p2 x = T - p2 y ∧ x % 2 = y % 2 ∧ bit T y ≠ 0 then sg (pop S x) * sg (pop T y) * u2 p (x / 2) q (y / 2) else 0) = …
  refine sum_congr rfl fun x _ => ?_
  --> x : ℕ;  x✝ : x ∈ range nb
  --> ⊢ (if bit S x = 0 then 0 else …) = ∑ y ∈ range nb, dl (x % 2) (y % 2) * (CAR.ee S x * CAR.ee T y * … (x / 2) (y / 2) (S - p2 x) (T - p2 y))
  split_ifs with a; /-> a : bit S x = 0  ⊢ 0 = ∑ y ∈ range nb, dl (x % 2) (y % 2) * (CAR.ee S x * CAR.ee T y * (fun r s S T => u2 p r q s * dl S T) (x / 2) (y / 2) (S - p2 x) (T - p2 y)) -/ simp [ee_eq, a]
  --> a : ¬bit S x = 0  ⊢ (∑ y ∈ range nb, …) = …
  refine sum_congr rfl fun y _ => ?_
  --> y : ℕ;  x✝ : y ∈ range nb  ⊢ (if … then … else 0) = …
  by_cases b : S - p2 x = T - p2 y <;> by_cases c : x % 2 = y % 2 <;> by_cases d : bit T y = 0 <;> simp [ee_eq, dl, a, b, c, d]
lemma f1_eq (S T) : f1 S T = hop (fun p q S T => u1 p q * dl S T + f2 p q S T) S T := by
  unfold f1; split_ifs with k
  --> k : 2 < dif S T  ⊢ 0 = hop (fun p q S T => u1 p q * dl S T + f2 p q S T) S T
  · by_contra e; obtain ⟨x, -, y, -, -, a, b, c⟩ := hop_ne (Ne.symm e)
    --> e : ¬0 = hop (fun p q S T => u1 p q * dl S T + f2 p q S T) S T;  x y : ℕ;  a : bit S x ≠ 0
    --> b : bit T y ≠ 0
    --> c : u1 (x / 2) (y / 2) * dl (S - p2 x) (T - p2 y) + f2 (x / 2) (y / 2) (S - p2 x) (T - p2 y) ≠ 0
    --> ⊢ False
    have := dif_sub a b
    --> this : dif S T ≤ dif (S - p2 x) (T - p2 y) + 1
    rw [f2, if_pos (by omega), dl, if_neg fun e => by rw [e, dif_self] at this; omega] at c; /-> c : u1 (x / 2) (y / 2) * 0 + 0 ≠ 0 -/ simp at c
  --> k : ¬2 < dif S T
  --> ⊢ (∑ x ∈ range nb, if bit S x = 0 then 0 else ∑ y ∈ range nb, if x % 2 = y % 2 ∧ bit T y ≠ 0 then sg (pop S x) * sg (pop T y) * ((if S - p2 x = T - p2 y then u1 (x / 2) (y / 2) else 0) + f2 (x / 2) (y / 2) (S - p2 x) (T - p2 y)) else 0) = …
  refine sum_congr rfl fun x _ => ?_
  --> x : ℕ;  x✝ : x ∈ range nb
  --> ⊢ (if bit S x = 0 then 0 else …) = ∑ y ∈ range nb, dl (x % 2) (y % 2) * (CAR.ee S x * CAR.ee T y * … (x / 2) (y / 2) (S - p2 x) (T - p2 y))
  split_ifs with a; /-> a : bit S x = 0  ⊢ 0 = ∑ y ∈ range nb, dl (x % 2) (y % 2) * (CAR.ee S x * CAR.ee T y * (fun p q S T => u1 p q * dl S T + f2 p q S T) (x / 2) (y / 2) (S - p2 x) (T - p2 y)) -/ simp [ee_eq, a]
  --> a : ¬bit S x = 0  ⊢ (∑ y ∈ range nb, …) = …
  refine sum_congr rfl fun y _ => ?_
  --> y : ℕ;  x✝ : y ∈ range nb  ⊢ (if x % 2 = y % 2 ∧ bit T y ≠ 0 then … else 0) = …
  by_cases c : x % 2 = y % 2 <;> by_cases d : bit T y = 0 <;> simp [ee_eq, dl, a, c, d]
lemma f0_blk {S T} (h : fblk S ≠ fblk T) : f0 S T = 0 := by
  rw [f0, if_neg (by rintro rfl; simp at h), zero_add, f1_eq]; by_contra e
  --> e : ¬hop (fun p q S T => u1 p q * dl S T + f2 p q S T) S T = 0  ⊢ False
  obtain ⟨x, hx, y, hy, s, a, b, c⟩ := hop_ne e
  --> x : ℕ;  hx : x ∈ range nb;  y : ℕ;  hy : y ∈ range nb;  s : x % 2 = y % 2;  a : bit S x ≠ 0
  --> b : bit T y ≠ 0
  --> c : u1 (x / 2) (y / 2) * dl (S - p2 x) (T - p2 y) + f2 (x / 2) (y / 2) (S - p2 x) (T - p2 y) ≠ 0
  simp only [fblk_eq, ws_sub hx a, ws_sub hy b] at h
  --> h : ((ws (fun x => 1) (S - p2 x) + 1) * 6 + (ws (fun x => x % 2) (S - p2 x) + x % 2)) * 14 + (ws (fun x => omL (x / 2)) (S - p2 x) + omL (x / 2)) % 7 * 2 + (ws (fun x => opL (x / 2)) (S - p2 x) + opL (x / 2)) % 2 ≠ ((ws (fun x => 1) (T - p2 y) + 1) * 6 + (ws (fun x => x % 2) (T - p2 y) + y % 2)) * 14 + (ws (fun x => omL (x / 2)) (T - p2 y) + omL (y / 2)) % 7 * 2 + (ws (fun x => opL (x / 2)) (T - p2 y) + opL (y / 2)) % 2
  by_cases k : f2 (x / 2) (y / 2) (S - p2 x) (T - p2 y) = 0
  --> k : f2 (x / 2) (y / 2) (S - p2 x) (T - p2 y) = 0
  · simp [k, dl, u1] at c
    --> c : S - p2 x = T - p2 y ∧ omL (x / 2) = omL (y / 2) ∧ opL (x / 2) = opL (y / 2) ∧ ¬u1d (x / 2) (y / 2) = 0
    obtain ⟨c1, c2, c3, -⟩ := c
    --> c1 : S - p2 x = T - p2 y;  c2 : omL (x / 2) = omL (y / 2);  c3 : opL (x / 2) = opL (y / 2)
    simp [c1, c2, c3, s] at h
  --> k : ¬f2 (x / 2) (y / 2) (S - p2 x) (T - p2 y) = 0
  rw [f2_eq] at k
  --> k : ¬hop (fun r s S T => u2 (x / 2) r (y / 2) s * dl S T) (S - p2 x) (T - p2 y) = 0
  obtain ⟨x', hx, y', hy, s', a, b, c⟩ := hop_ne k
  --> x' : ℕ;  hx : x' ∈ range nb;  y' : ℕ;  hy : y' ∈ range nb;  s' : x' % 2 = y' % 2
  --> a : bit (S - p2 x) x' ≠ 0;  b : bit (T - p2 y) y' ≠ 0
  --> c : u2 (x / 2) (x' / 2) (y / 2) (y' / 2) * dl (S - p2 x - p2 x') (T - p2 y - p2 y') ≠ 0
  have c1 := (ite_ne_right_iff.1 (right_ne_zero_of_mul c)).1
  --> c1 : S - p2 x - p2 x' = T - p2 y - p2 y'
  have c2 := (ite_ne_right_iff.1 (left_ne_zero_of_mul c)).1
  --> c2 : chL (x / 2) (x' / 2) = chL (y / 2) (y' / 2)
  unfold chL at c2
  --> c2 : (omL (x / 2) + omL (x' / 2)) % 7 * 2 + (opL (x / 2) + opL (x' / 2)) % 2 = (omL (y / 2) + omL (y' / 2)) % 7 * 2 + (opL (y / 2) + opL (y' / 2)) % 2
  simp only [ws_sub hx a, ws_sub hy b, c1] at h; clear * - h c2 s s'; omega
lemma sum2 (n : ℕ) (f : ℕ → ℝ) : ∑ i ∈ range (2 * n), f i = ∑ j ∈ range n, (f (2 * j) + f (2 * j + 1)) := by
  induction n with
  | zero => simp
  | succ n ih => rw [mul_add, mul_one, sum_range_succ, sum_range_succ, ih, sum_range_succ, add_assoc]
theorem active (inj : ∀ p < na, ∀ q < na, fi p = fi q → p = q) (K : Ψ ∈ C.Kill 6)
    (h1 : ∀ S < 2 ^ nb, 5 < pop S nb ∨ (fblk S < 504 ∧ fcount (fblk S) S = 1))
    (h2 : ∀ b < 504, (∀ i < fn b, fl b i < 2 ^ nb ∧ fblk (fl b i) = b) ∧ psd (fn b) fun i j => f0 (fl b i) (fl b j)) :
    0 ≤ u0 * C.B Ψ Ψ + L1 C Ψ fi na u1 + L2 C Ψ fi na u2 := by
  obtain ⟨m, em⟩ : ∃ m : ℕ → ι × Fin 2, ∀ x, m x = (fi (x / 2), ⟨x % 2, Nat.mod_lt _ two_pos⟩) := ⟨_, fun _ => rfl⟩
  --> m : ℕ → ι × Fin 2;  em : ∀ (x : ℕ), m x = (fi (x / 2), ⟨x % 2, ⋯⟩)
  have hm : ∀ x < nb, ∀ y < nb, m x = m y → x = y := fun x hx y hy e => by
    --> x : ℕ;  hx : x < nb;  y : ℕ;  hy : y < nb;  e : m x = m y  ⊢ x = y
    simp only [em, Prod.mk.injEq, Fin.mk.injEq] at e; unfold nb at hx hy
    --> hx : x < 2 * na;  hy : y < 2 * na;  e : fi (x / 2) = fi (y / 2) ∧ x % 2 = y % 2
    have := inj _ (by omega) _ (by omega) e.1; /-> this : x / 2 = y / 2 -/ omega
  have ra (u v G H) : C.rho m nb u v (fun S T => G S T + H S T) = C.rho m nb u v G + C.rho m nb u v H := by simp only [CAR.rho, add_mul, sum_add_distrib]
  have rd (u v c) : C.rho m nb u v (fun S T => c * dl S T) = c * C.B u v := by rw [C.rho0 m nb u v]; /-> ⊢ (C.rho m nb u v fun S T => c * dl S T) = c * C.rho m nb u v dl -/ simp only [CAR.rho, mul_sum, mul_assoc]
  have rh (u v G) : C.rho m nb u v (hop G) = ∑ p ∈ range na, ∑ q ∈ range na, ∑ s, C.rho m nb (C.a (fi p) s u) (C.a (fi q) s v) (G p q) := by
    trans ∑ x ∈ range nb, ∑ y ∈ range nb, dl (x % 2) (y % 2) * C.rho m nb (C.am m x u) (C.am m y v) (G (x / 2) (y / 2))
    --> ⊢ C.rho m nb u v (hop G) = ∑ x ∈ range nb, ∑ y ∈ range nb, dl (x % 2) (y % 2) * C.rho m nb ((C.am m x) u) ((C.am m y) v) (G (x / 2) (y / 2))
    · rw [CAR.rho]; simp only [hop, sum_mul]; rw [sum_comm_cycle]; refine sum_congr rfl fun x hx => ?_
      --> x : ℕ;  hx : x ∈ range nb
      --> ⊢ ∑ x_1 ∈ range (2 ^ nb), ∑ y ∈ range (2 ^ nb), ∑ i ∈ range nb, dl (x % 2) (i % 2) * (CAR.ee x_1 x * CAR.ee y i * G (x / 2) (i / 2) (x_1 - p2 x) (y - p2 i)) * (C.B ((C.amp m x_1 nb) u)) ((C.amp m y nb) v) = …
      rw [sum_comm_cycle]; refine sum_congr rfl fun y hy => ?_
      --> y : ℕ;  hy : y ∈ range nb
      --> ⊢ ∑ x_1 ∈ range (2 ^ nb), ∑ y_1 ∈ range (2 ^ nb), dl (x % 2) (y % 2) * (CAR.ee x_1 x * CAR.ee y_1 y * G (x / 2) (y / 2) (x_1 - p2 x) (y_1 - p2 y)) * (C.B ((C.amp m x_1 nb) u)) ((C.amp m y_1 nb) v) = …
      rw [C.rho1 m hm (mem_range.1 hx) (mem_range.1 hy)]; /-> ⊢ … = dl (x % 2) (y % 2) * C.rho m nb u v fun S T => CAR.ee S x * CAR.ee T y * G (x / 2) (y / 2) (S - 2 ^ x) (T - 2 ^ y) -/ simp only [CAR.rho, mul_sum, mul_assoc, p2]
    --> ⊢ ∑ x ∈ range nb, ∑ y ∈ range nb, dl (x % 2) (y % 2) * C.rho m nb ((C.am m x) u) ((C.am m y) v) (G (x / 2) (y / 2)) = …
    refine (sum2 na _).trans (sum_congr rfl fun p _ => ?_)
    --> p : ℕ;  x✝ : p ∈ range na
    --> ⊢ ∑ y ∈ range nb, dl (2 * p % 2) (y % 2) * C.rho m nb ((C.am m (2 * p)) u) ((C.am m y) v) (G (2 * p / 2) (y / 2)) + ∑ y ∈ range nb, dl ((2 * p + 1) % 2) (y % 2) * C.rho m nb ((C.am m (2 * p + 1)) u) ((C.am m y) v) (G ((2 * p + 1) / 2) (y / 2)) = …
    rw [← sum_add_distrib]; refine (sum2 na _).trans (sum_congr rfl fun q _ => ?_)
    --> q : ℕ;  x✝ : q ∈ range na  ⊢ (long)
    have d (i) : (2 * i + 1) / 2 = i := by omega
    simp [dl, CAR.am, em, d]
  have e : C.rho m nb Ψ Ψ f0 = u0 * C.B Ψ Ψ + L1 C Ψ fi na u1 + L2 C Ψ fi na u2 := by
    have : f0 = fun S T => u0 * dl S T + hop (fun p q S T => u1 p q * dl S T + hop (fun r s S T => u2 p r q s * dl S T) S T) S T := by
      ext S T; simp only [f0, f1_eq, f2_eq]; congr 1; /-> S T : ℕ  ⊢ (if S = T then u0 else 0) = u0 * dl S T -/ simp [dl]
    simp only [this, ra, rd, rh, L1, L2, add_assoc]; congr 1
    rw [← sum_add_distrib]; refine sum_congr rfl fun p _ => ?_
    --> p : ℕ;  x✝ : p ∈ range na
    --> ⊢ ∑ x ∈ range na, ∑ x_1, (u1 p x * (C.B ((C.a (fi p) x_1) Ψ)) ((C.a (fi x) x_1) Ψ) + ∑ x_2 ∈ range na, ∑ x_3 ∈ range na, ∑ x_4, u2 p x_2 x x_3 * (C.B ((C.a (fi x_2) x_4) ((C.a (fi p) x_1) Ψ))) ((C.a (fi x_3) x_4) ((C.a (fi x) x_1) Ψ))) = ∑ q ∈ range na, u1 p q * C.g1 Ψ (fi p) (fi q) + ∑ q ∈ range na, ∑ r ∈ range na, ∑ s ∈ range na, u2 p q r s * C.g2 Ψ (fi p) (fi q) (fi r) (fi s)
    rw [sum_comm (t := range na), ← sum_add_distrib]; refine sum_congr rfl fun q _ => ?_
    --> q : ℕ;  x✝ : q ∈ range na
    --> ⊢ ∑ x, (u1 p q * (C.B ((C.a (fi p) x) Ψ)) ((C.a (fi q) x) Ψ) + ∑ x_1 ∈ range na, ∑ x_2 ∈ range na, ∑ x_3, u2 p x_1 q x_2 * (C.B ((C.a (fi x_1) x_3) ((C.a (fi p) x) Ψ))) ((C.a (fi x_2) x_3) ((C.a (fi q) x) Ψ))) = u1 p q * C.g1 Ψ (fi p) (fi q) + ∑ x ∈ range na, ∑ s ∈ range na, u2 p x q s * C.g2 Ψ (fi p) (fi x) (fi q) (fi s)
    simp only [CAR.g1, CAR.g2, CAR.d1, CAR.d2, Fin.sum_univ_two, mul_add, sum_add_distrib]
  have z {S} (h : 5 < pop S nb) : C.amp m S nb Ψ = 0 := by
    have := C.amp_kill m K S nb; simp only [pop, bit_eq] at h
    --> this : (C.amp m S nb) Ψ ∈ C.Kill (6 - CAR.pc S nb);  h : 5 < ∑ x ∈ range nb, (S.testBit x).toNat
    rwa [show 6 - CAR.pc S nb = 0 from Nat.sub_eq_zero_of_le h, C.kill_zero] at this
  rw [← e, CAR.rho]
  --> ⊢ 0 ≤ ∑ S ∈ range (2 ^ nb), ∑ T ∈ range (2 ^ nb), f0 S T * (C.B ((C.amp m S nb) Ψ)) ((C.amp m T nb) Ψ)
  have cb {b} (hb : b < 504) (F : ℕ → ℝ) (k : ∀ S, 5 < pop S nb → F S = 0) : ∑ S ∈ range (2 ^ nb) with fblk S = b, F S = ∑ i ∈ range (fn b), F (fl b i) :=
    cov _ _ _ _ (fun i hi => by simpa using (h2 b hb).1 i hi) fun S hS => by
      --> b : ℕ;  hb : b < 504;  F : ℕ → ℝ;  k : ∀ (S : ℕ), 5 < pop S nb → F S = 0;  S : ℕ
      --> hS : S ∈ {S ∈ range (2 ^ nb) | fblk S = b}
      --> ⊢ F S = 0 ∨ (∑ i ∈ range (fn b), if fl b i = S then 1 else 0) = 1
      simp only [mem_filter, mem_range] at hS; obtain ⟨a, rfl⟩ := hS
      --> a : S < 2 ^ nb;  hb : fblk S < 504
      --> ⊢ F S = 0 ∨ (∑ i ∈ range (fn (fblk S)), if fl (fblk S) i = S then 1 else 0) = 1
      exact (h1 S a).imp (k S) And.right
  rw [← sum_filter_of_ne (p := fun S => fblk S ∈ range 504) fun S hS k => mem_range.2 ((h1 S (mem_range.1 hS)).resolve_left fun l => k (by simp [z l])).1, ← sum_fiberwise_eq_sum_filter]
  --> ⊢ 0 ≤ ∑ j ∈ range 504, ∑ i ∈ range (2 ^ nb) with fblk i = j, ∑ T ∈ range (2 ^ nb), f0 i T * (C.B ((C.amp m i nb) Ψ)) ((C.amp m T nb) Ψ)
  refine sum_nonneg fun b hb => ?_
  --> b : ℕ;  hb : b ∈ range 504  ⊢ 0 ≤ ∑ i ∈ range (2 ^ nb) with fblk i = b, …
  rw [mem_range] at hb
  --> hb : b < 504
  rw [cb hb _ fun S l => by simp [z l]]
  --> ⊢ 0 ≤ ∑ i ∈ range (fn b), ∑ T ∈ range (2 ^ nb), f0 (fl b i) T * (C.B ((C.amp m (fl b i) nb) Ψ)) ((C.amp m T nb) Ψ)
  refine (psd_gram C (h2 b hb).2 fun i => C.amp m (fl b i) nb Ψ).trans_eq (sum_congr rfl fun i hi => Eq.symm ?_)
  --> i : ℕ;  hi : i ∈ range (fn b)
  --> ⊢ … = ∑ j ∈ range (fn b), f0 (fl b i) (fl b j) * (C.B ((C.amp m (fl b i) nb) Ψ)) ((C.amp m (fl b j) nb) Ψ)
  rw [← sum_filter_of_ne (p := fun S => fblk S = b) fun S _ k => by by_contra l; /-> S : ℕ;  x✝ : S ∈ range (2 ^ nb);  k : f0 (fl b i) S * (C.B ((C.amp m (fl b i) nb) Ψ)) ((C.amp m S nb) Ψ) ≠ 0;  l : ¬fblk S = b  ⊢ False -/ exact k (by rw [f0_blk (by rw [((h2 b hb).1 i (mem_range.1 hi)).2]; exact Ne.symm l), zero_mul])]
  --> ⊢ ∑ x ∈ range (2 ^ nb) with fblk x = b, f0 (fl b i) x * (C.B ((C.amp m (fl b i) nb) Ψ)) ((C.amp m x nb) Ψ) = …
  exact cb hb _ fun S l => by simp [z l]

lemma X_ok {u v} (h : ok u v = 0) : X u v = 0 := if_pos h
lemma gram_X : Gram X := by
  refine ⟨(range 40 ×ˢ range (∑ b ∈ range 40, grk b)), fun u k => if u / 4096 = k.1 then gf k.1 (u % 4096) k.2 else 0, fun u v => ?_⟩
  --> u v : ℕ
  --> ⊢ X u v = ∑ k ∈ range 40 ×ˢ range (∑ b ∈ range 40, grk b), (fun u k => if u / 4096 = k.1 then gf k.1 (u % 4096) k.2 else 0) u k * (fun u k => if u / 4096 = k.1 then gf k.1 (u % 4096) k.2 else 0) v k
  have g (b i j) (h : j ≤ i) : gr b i j = ∑ k ∈ range (grk b), gf b i k * gf b j k := by
    have : gr b i j = grT b i j := by unfold gr; split_ifs with k; rfl; /-> k : ¬b < 8  ⊢ grG (b - 8) i j = grT b i j -/ simp only [grG, gfG, grT, gfT, Nat.sub_add_cancel (not_lt.1 k)]
    rw [this, grT]; split_ifs with k; /-> k : j ≤ i ∧ i < gsz b  ⊢ ∑ k ∈ range (grk b), gfT b i k * gfT b j k = ∑ k ∈ range (grk b), gf b i k * gf b j k -/ rfl
    --> k : ¬(j ≤ i ∧ i < gsz b)  ⊢ 0 = ∑ k ∈ range (grk b), gf b i k * gf b j k
    exact (sum_eq_zero fun _ _ => by rw [gf, if_neg (by tauto), zero_mul]).symm
  simp only [sum_product, ite_mul, zero_mul, sum_ite_irrel, sum_const_zero, sum_ite_eq, mem_range, X, ok]
  --> ⊢ (if (if u / 4096 = v / 4096 ∧ u / 4096 < 40 then 1 else 0) = 0 then 0 else gr (u / 4096) (max (u % 4096) (v % 4096)) (min (u % 4096) (v % 4096))) = if u / 4096 < 40 then ∑ x ∈ range (∑ b ∈ range 40, grk b), gf (u / 4096) (u % 4096) x * if v / 4096 = u / 4096 then gf (u / 4096) (v % 4096) x else 0 else 0
  by_cases a : u / 4096 < 40; swap; /-> a : ¬u / 4096 < 40 -/ simp only [a, and_false, if_false, if_true]
  --> a : u / 4096 < 40
  by_cases b : u / 4096 = v / 4096; swap; /-> b : ¬u / 4096 = v / 4096 -/ simp only [b, Ne.symm b, false_and, if_false, if_true, mul_zero, sum_const_zero, ite_self]
  --> b : u / 4096 = v / 4096
  simp only [← b, a, and_self, if_true, one_ne_zero, if_false]
  --> ⊢ … = ∑ x ∈ range (∑ b ∈ range 40, grk b), gf (u / 4096) (u % 4096) x * gf (u / 4096) (v % 4096) x
  rw [g _ _ _ min_le_max, sum_subset (range_mono (single_le_sum (f := grk) (fun _ _ => Nat.zero_le _) (mem_range.2 a))) fun k _ hk => by rw [gf, if_neg fun e => hk (mem_range.2 e.2), zero_mul]]
  --> ⊢ ∑ x ∈ range (∑ x ∈ range 40, grk x), gf (u / 4096) (max (u % 4096) (v % 4096)) x * gf (u / 4096) (min (u % 4096) (v % 4096)) x = …
  rcases le_total (u % 4096) (v % 4096) with l | l
  --> l : u % 4096 ≤ v % 4096
  · simp only [max_eq_right l, min_eq_left l, mul_comm]
  --> l : v % 4096 ≤ u % 4096
  · simp only [max_eq_left l, min_eq_right l]
lemma X_tc {p q r s t u} (h : X (tc p q r) (tc s t u) ≠ 0) : (p < tl q r ∧ q < tl p r ∧ r < tl p q) ∧ s < tl t u ∧ t < tl s u ∧ u < tl s t := by
  constructor <;> by_contra k <;> refine h (X_ok (if_neg ?_))
  --> k : ¬(p < tl q r ∧ q < tl p r ∧ r < tl p q)
  --> ⊢ ¬(tc p q r / 4096 = tc s t u / 4096 ∧ tc p q r / 4096 < 40)
  · rw [tc.eq_1 p, if_neg k]; /-> ⊢ ¬(163840 / 4096 = tc s t u / 4096 ∧ 163840 / 4096 < 40) -/ omega
  --> k : ¬(s < tl t u ∧ t < tl s u ∧ u < tl s t)
  --> ⊢ ¬(tc p q r / 4096 = tc s t u / 4096 ∧ tc p q r / 4096 < 40)
  · rw [tc.eq_1 s, if_neg k]; /-> ⊢ ¬(tc p q r / 4096 = 163840 / 4096 ∧ tc p q r / 4096 < 40) -/ omega
lemma sos_ok (inj : ∀ p < M2, ∀ q < M2, fi p = fi q → p = q) : 0 ≤ z0 * C.B Ψ Ψ + L1 C Ψ fi M2 z1 + L2 C Ψ fi M2 z2 := by
  let D := C.comap (fun p : Fin M2 => fi p) fun p q e => Fin.ext (inj p p.2 q q.2 e)
  have := add_nonneg (add_nonneg (add_nonneg (D.valT Ψ gram_X (fun p q r => tc p q r) (fun p => c1 0 p) fun p => c1 1 p) (D.valGs Ψ gram_X (fun p q => c2 0 p q) c0))
    (D.valGt Ψ gram_X fun p q => c2 1 p q)) (D.valQ Ψ gram_X (fun p q => c2 2 p q) (fun _ _ => 1) (fun a b c d => YQ 2 a b c d) fun _ _ _ _ => by simp only [YQ, mul_one])
  simp only [← map_add] at this
  have s {a b c d} {F : ℕ → ℝ} (h : ∀ x, F x ≠ 0 → x < tl a b ∧ x < tl c d) : ∑ x ∈ range (ml a b c d), F x = ∑ x : Fin M2, F x := by
    rw [← sum_range]; /-> ⊢ ∑ x ∈ range (ml a b c d), F x = ∑ i ∈ range M2, F i -/ exact sum_subset (range_mono (by unfold ml tl; omega)) fun x _ k => by by_contra e; /-> x : ℕ;  x✝ : x ∈ range M2;  k : x ∉ range (ml a b c d);  e : ¬F x = 0  ⊢ False -/ exact k (mem_range.2 (lt_min_iff.2 (h x e)))
  refine this.trans_eq (congrArg₂ _ (congrArg₂ _ (congrArg (· * C.B Ψ Ψ) ?_) ?_) ?_)
  · simp only [z0, q0, sum_range, Prod.fst_add, add_zero]
  · simp only [L1, sum_range]; refine sum_congr rfl fun a _ => sum_congr rfl fun b _ => congrArg (· * C.g1 Ψ (fi a) (fi b)) ?_
    --> a : Fin M2;  x✝¹ : a ∈ univ;  b : Fin M2;  x✝ : b ∈ univ  ⊢ (long)
    have s1 (x) := @s b x a x (fun y => X (tc b x y) (tc a x y)) fun x h => by have := X_tc h; /-> x✝ x : ℕ;  h : X (tc (↑b) x✝ x) (tc (↑a) x✝ x) ≠ 0;  this : (↑b < tl x✝ x ∧ x✝ < tl (↑b) x ∧ x < tl (↑b) x✝) ∧ ↑a < tl x✝ x ∧ x✝ < tl (↑a) x ∧ x < tl (↑a) x✝  ⊢ x < tl (↑b) x✝ ∧ x < tl (↑a) x✝ -/ tauto
    --> s1 : ∀ (x : ℕ), ∑ x_1 ∈ range (ml (↑b) x (↑a) x), X (tc (↑b) x x_1) (tc (↑a) x x_1) = ∑ x_1, X (tc (↑b) x ↑x_1) (tc (↑a) x ↑x_1)
    --> ⊢ (long)
    have s2 (x) := @s b x a x (fun y => X (tc b x y) (tc a y x)) fun x h => by have := X_tc h; /-> x✝ x : ℕ;  h : X (tc (↑b) x✝ x) (tc (↑a) x x✝) ≠ 0;  this : (↑b < tl x✝ x ∧ x✝ < tl (↑b) x ∧ x < tl (↑b) x✝) ∧ ↑a < tl x x✝ ∧ x < tl (↑a) x✝ ∧ x✝ < tl (↑a) x  ⊢ x < tl (↑b) x✝ ∧ x < tl (↑a) x✝ -/ tauto
    --> s2 : ∀ (x : ℕ), ∑ x_1 ∈ range (ml (↑b) x (↑a) x), X (tc (↑b) x x_1) (tc (↑a) x_1 x) = ∑ x_1, X (tc (↑b) x ↑x_1) (tc (↑a) (↑x_1) x)
    --> ⊢ (long)
    simp only [z1, s1, s2]; simp only [q1, sum_range, Prod.fst_add, Prod.snd_add, Pi.add_apply]
  · simp only [L2, sum_range]
    refine sum_congr rfl fun a _ => sum_congr rfl fun b _ => sum_congr rfl fun c _ => sum_congr rfl fun d _ => congrArg (· * C.g2 Ψ (fi a) (fi b) (fi c) (fi d)) ?_
    --> a : Fin M2;  x✝³ : a ∈ univ;  b : Fin M2;  x✝² : b ∈ univ;  c : Fin M2;  x✝¹ : c ∈ univ;  d : Fin M2
    --> x✝ : d ∈ univ  ⊢ (long)
    rw [z2, s, s, s, s, s]; simp only [Prod.snd_add, Pi.add_apply]
    --> ⊢ ∀ (x : ℕ), X (tc (↑c) x ↑b) (tc (↑a) x ↑d) ≠ 0 → x < tl ↑c ↑b ∧ x < tl ↑a ↑d
    all_goals intro x h; have := X_tc h; clear * - this; tauto
end

structure OK : Prop where
  b : BL.OK
  m2 : M2 ≤ ML
  an : na ≤ M2
  br : ∀ p < ML, bar p < ML ∧ omL (bar p) = ng (omL p) ∧ oiL (bar p) = oiL p ∧ (p < M2 ∨ M2 ≤ bar p)
  cg : ∀ p < M2, chg (c1 0 p) (omL p) (opL p) = 1 ∧ chg (c1 1 p) (omL p) (opL p) = 1 ∧ ∀ q < M2, chg (c2 0 p q) (6 * omL p + omL q) (opL p + opL q) = 1 ∧ chg (c2 1 p q) (6 * omL p + omL q) (opL p + opL q) = 1 ∧
    chg (c2 2 p q) (omL p + omL q) (opL p + opL q) = 1 ∧ ∀ r < M2, chg (tc p q r) (6 * omL p + omL q + omL r) (opL p + opL q + opL r) = 1
  bl : ∀ b < 16, (∀ i < bn b, bP b i < ML ∧ bQ b i < ML ∧ chL (bP b i) (bQ b i) = b / 2 ∧ bP b i ≤ bQ b i ∧ rl b i ≤ lk b) ∧ (∀ k < lk b, cl b k ≤ bn b ∧ 0 < lu b k) ∧
    ∀ p < ML, ∀ q < ML, q < p ∨ chL p q ≠ b / 2 ∨ (b % 2 = 1 ∧ p = q) ∨ (∑ i ∈ range (bn b), if bP b i = p ∧ bQ b i = q then 1 else 0) = 1
  lb : ∀ b < 4, ∀ c < 4, lbad (4 * b + c) = 0
  ps : ∀ b < 4, ∀ c < 4, psd (bn (4 * b + c)) fun i j => ent (4 * b + c) (bn (4 * b + c) - 1 - i) (bn (4 * b + c) - 1 - j)
lemma z2_act {a b c d} (h : act a b c d = 0) : z2 a b c d = 0 := by
  simp only [act, Nat.add_eq_zero_iff] at h
  --> h : (((((((ml b a d c = 0 ∧ ml d b a c = 0) ∧ ml c b a d = 0) ∧ ok (tc d b a) (c1 0 c) = 0) ∧ ok (tc a c d) (c1 1 b) = 0) ∧ ok (c2 0 c a) (c2 0 b d) = 0) ∧ ok (c2 1 c a) (c2 1 b d) = 0) ∧ ok (c2 1 d a) (c2 1 b c) = 0) ∧ ok (c2 2 c d) (c2 2 a b) = 0
  obtain ⟨⟨⟨⟨⟨⟨⟨⟨a1, a2⟩, a3⟩, a4⟩, a5⟩, a6⟩, a7⟩, a8⟩, a9⟩ := h
  --> a9 : ok (c2 2 c d) (c2 2 a b) = 0;  a8 : ok (c2 1 d a) (c2 1 b c) = 0
  --> a7 : ok (c2 1 c a) (c2 1 b d) = 0;  a6 : ok (c2 0 c a) (c2 0 b d) = 0
  --> a5 : ok (tc a c d) (c1 1 b) = 0;  a4 : ok (tc d b a) (c1 0 c) = 0;  a3 : ml c b a d = 0
  --> a1 : ml b a d c = 0;  a2 : ml d b a c = 0
  simp [z2, YQ, a1, a2, a3, X_ok a4, X_ok a5, X_ok a6, X_ok a7, X_ok a8, X_ok a9]
lemma ch_comm (p q) : chL p q = chL q p := by unfold chL; /-> ⊢ (omL p + omL q) % 7 * 2 + (opL p + opL q) % 2 = (omL q + omL p) % 7 * 2 + (opL q + opL p) % 2 -/ omega
variable (h : OK)
include h
lemma bar_bar {p} (hp : p < ML) : bar (bar p) = p := by
  obtain ⟨a, b, c, -⟩ := h.br p hp
  --> a : bar p < ML;  b : omL (bar p) = ng (omL p);  c : oiL (bar p) = oiL p
  obtain ⟨a', b', c', -⟩ := h.br _ a
  --> a' : bar (bar p) < ML;  b' : omL (bar (bar p)) = ng (omL (bar p))
  --> c' : oiL (bar (bar p)) = oiL (bar p)
  obtain ⟨d, -, e⟩ := h.b.orb p hp
  --> d : omL p < 7;  e : ∀ q < ML, p = q ∨ omL p ≠ omL q ∨ oiL p ≠ oiL q
  have := e _ a'; unfold ng at *; /-> b : omL (bar p) = (7 - omL p) % 7;  b' : omL (bar (bar p)) = (7 - omL (bar p)) % 7;  this : p = bar (bar p) ∨ omL p ≠ omL (bar (bar p)) ∨ oiL p ≠ oiL (bar (bar p)) -/ omega
lemma sb (F : ℕ → ℝ) : ∑ p ∈ range ML, F p = ∑ p ∈ range ML, F (bar p) :=
  sum_nbij' bar bar (fun p k => mem_range.2 (h.br p (mem_range.1 k)).1) (fun p k => mem_range.2 (h.br p (mem_range.1 k)).1) (fun p k => bar_bar h (mem_range.1 k)) (fun p k => bar_bar h (mem_range.1 k)) fun p k => by rw [bar_bar h (mem_range.1 k)]
lemma ch_bar {p q} (hp : p < ML) (hq : q < ML) : chL (bar p) (bar q) = (7 - chL p q / 2) % 7 * 2 + chL p q % 2 ∧ chL p q < 14 := by
  have := (h.b.orb p hp).1; have := (h.b.orb q hq).1
  --> this✝ : omL p < 7;  this : omL q < 7
  simp only [chL, opL, h.br p hp, h.br q hq, ng]; /-> ⊢ ((7 - omL p) % 7 + (7 - omL q) % 7) % 7 * 2 + (parL (oiL p) + parL (oiL q)) % 2 = (7 - ((omL p + omL q) % 7 * 2 + (parL (oiL p) + parL (oiL q)) % 2) / 2) % 7 * 2 + ((omL p + omL q) % 7 * 2 + (parL (oiL p) + parL (oiL q)) % 2) % 2 ∧ (omL p + omL q) % 7 * 2 + (parL (oiL p) + parL (oiL q)) % 2 < 14 -/ omega
lemma Z_ch {a b c d} (e : chL a b ≠ chL c d) : Z a b c d = 0 := by
  have x {u v m z n y} (p : chg u m z = 1) (q : chg v n y = 1) (k : m % 7 ≠ n % 7 ∨ z % 2 ≠ y % 2) : X u v = 0 := by
    refine X_ok (if_neg ?_); simp only [chg, ite_eq_left_iff, zero_ne_one, imp_false, not_not] at p q; /-> p : 40 ≤ u / 4096 ∨ u / 4096 % 8 = m % 7 * 2 + z % 2;  q : 40 ≤ v / 4096 ∨ v / 4096 % 8 = n % 7 * 2 + y % 2  ⊢ ¬(u / 4096 = v / 4096 ∧ u / 4096 < 40) -/ omega
  have z (ha : a < M2) (hb : b < M2) (hc : c < M2) (hd : d < M2) : z2 a b c d = 0 := by
    have t {p q r} (a : p < M2) (b : q < M2) (c : r < M2) := ((h.cg p a).2.2 q b).2.2.2 r c
    --> t : ∀ {p q r : ℕ}, p < M2 → q < M2 → r < M2 → chg (tc p q r) (6 * omL p + omL q + omL r) (opL p + opL q + opL r) = 1
    have g {p q} (a : p < M2) (b : q < M2) := (h.cg p a).2.2 q b
    --> g : ∀ {p q : ℕ}, p < M2 → q < M2 → chg (c2 0 p q) (6 * omL p + omL q) (opL p + opL q) = 1 ∧ chg (c2 1 p q) (6 * omL p + omL q) (opL p + opL q) = 1 ∧ chg (c2 2 p q) (omL p + omL q) (opL p + opL q) = 1 ∧ ∀ r < M2, chg (tc p q r) (6 * omL p + omL q + omL r) (opL p + opL q + opL r) = 1
    have m {x a b c d} (k : x ∈ range (ml a b c d)) : x < M2 := by simp only [mem_range, ml, tl] at k; /-> k : x < min (min (tld a b) M2) (min (tld c d) M2) -/ omega
    unfold chL at e
    --> e : (omL a + omL b) % 7 * 2 + (opL a + opL b) % 2 ≠ (omL c + omL d) % 7 * 2 + (opL c + opL d) % 2
    rw [z2, YQ, sum_eq_zero fun _ k => x (t (m k) hb ha) (t (m k) hd hc) (by omega), sum_eq_zero fun _ k => x (t hd hb (m k)) (t ha hc (m k)) (by omega),
      sum_eq_zero fun _ k => x (t hd (m k) hb) (t ha hc (m k)) (by omega), sum_eq_zero fun _ k => x (t hd hb (m k)) (t ha (m k) hc) (by omega),
      sum_eq_zero fun _ k => x (t hc (m k) hb) (t ha (m k) hd) (by omega), x (t hd hb ha) (h.cg c hc).1 (by omega), x (t ha hc hd) (h.cg b hb).2.1 (by omega),
      x (g hc ha).1 (g hb hd).1 (by omega), x (g hc ha).2.1 (g hb hd).2.1 (by omega), x (g hd ha).2.1 (g hb hc).2.1 (by omega), x (g hc hd).2.2.1 (g ha hb).2.2.1 (by omega)]
    --> ⊢ 0 + 2 * 0 - 0 - 0 - 0 + 2 * (0 - 0) + 0 + (-0 - 2 * 0) + 0 = 0
    simp
  rw [Z, u2, if_neg e, ite_self, sub_zero, ite_eq_right_iff.2 fun k : _ ∧ _ ∧ _ ∧ _ ∧ _ => z k.1 k.2.1 k.2.2.1 k.2.2.2.1, sub_zero, ite_eq_right_iff]
  --> ⊢ b = d → (Y a c - if a = c then nu else 0) = 0
  rintro rfl
  --> e : chL a b ≠ chL c b;  z : a < M2 → b < M2 → c < M2 → b < M2 → z2 a b c b = 0
  rw [Y, if_neg (by unfold chL at e; omega), if_neg (by rintro rfl; simp at e), sub_zero]
lemma Zs_eq (s) {a b c d} (ha : a < ML) (hb : b < ML) (hc : c < ML) (hd : d < ML) : Zs s a b c d = wt a b * wt c d * (Zb a b c d + Zb b a d c + sg s * (Zb b a c d + Zb a b d c)) := by
  unfold Zs; split_ifs with k; swap; /-> k : ¬(a ≠ c ∧ a ≠ d ∧ b ≠ c ∧ b ≠ d ∧ (M2 ≤ a ∨ M2 ≤ b ∨ M2 ≤ c ∨ M2 ≤ d))  ⊢ … = wt a b * wt c d * (Zb a b c d + Zb b a d c + sg s * (Zb b a c d + Zb a b d c)) -/ rfl
  --> k : a ≠ c ∧ a ≠ d ∧ b ≠ c ∧ b ≠ d ∧ (M2 ≤ a ∨ M2 ≤ b ∨ M2 ≤ c ∨ M2 ≤ d)
  --> ⊢ 0 = wt a b * wt c d * (Zb a b c d + Zb b a d c + sg s * (Zb b a c d + Zb a b d c))
  have z {a b c d} (e : b ≠ d ∧ (M2 ≤ a ∨ M2 ≤ b ∨ M2 ≤ c ∨ M2 ≤ d)) : Z a b c d = 0 := by
    have := h.an; rw [Z, if_neg e.1, if_neg (by omega), if_neg (by omega)]; /-> this : na ≤ M2  ⊢ 0 - 0 - 0 = 0 -/ simp
  have y {a b c d} (ha : a < ML) (hb : b < ML) (hc : c < ML) (hd : d < ML) (e : b ≠ d ∧ (M2 ≤ a ∨ M2 ≤ b ∨ M2 ≤ c ∨ M2 ≤ d)) : Zb a b c d = 0 := by
    have := (h.br a ha).2.2.2; have := (h.br b hb).2.2.2; have := (h.br c hc).2.2.2; have := (h.br d hd).2.2.2
    --> this✝² : a < M2 ∨ M2 ≤ bar a;  this✝¹ : b < M2 ∨ M2 ≤ bar b;  this✝ : c < M2 ∨ M2 ≤ bar c
    --> this : d < M2 ∨ M2 ≤ bar d
    rw [Zb, z e, z ⟨fun k => e.1 (by rw [← bar_bar h hb, k, bar_bar h hd]), by clear k; omega⟩, add_zero]
  rw [y ha hb hc hd (by omega), y hb ha hd hc (by omega), y hb ha hc hd (by omega), y ha hb hd hc (by omega)]; /-> ⊢ 0 = wt a b * wt c d * (0 + 0 + sg s * (0 + 0)) -/ simp
omit h in
def Sb (c : ℕ) (F : ℕ → ℕ → ℝ) : ℝ := ∑ p ∈ range ML, ∑ q ∈ range ML, if chL p q = c then F p q else 0
lemma Sb_eq {b} (hb : b < 16) (F : ℕ → ℕ → ℝ) (z : sg b = -1 → ∀ p, F p p = 0) : Sb (b / 2) F = ∑ i ∈ range (bn b), wt (bP b i) (bQ b i) * (F (bP b i) (bQ b i) + F (bQ b i) (bP b i)) := by
  obtain ⟨a, -, c⟩ := h.bl b hb
  --> a : ∀ i < bn b, bP b i < ML ∧ bQ b i < ML ∧ chL (bP b i) (bQ b i) = b / 2 ∧ bP b i ≤ bQ b i ∧ rl b i ≤ lk b
  --> c : ∀ p < ML, ∀ q < ML, q < p ∨ chL p q ≠ b / 2 ∨ b % 2 = 1 ∧ p = q ∨ (∑ i ∈ range (bn b), if bP b i = p ∧ bQ b i = q then 1 else 0) = 1
  refine Eq.trans ?_ (cov ((range ML ×ˢ range ML).filter fun p => chL p.1 p.2 = b / 2 ∧ p.1 ≤ p.2) _ (fun i => (bP b i, bQ b i)) (fun p => wt p.1 p.2 * (F p.1 p.2 + F p.2 p.1)) (fun i hi => by simp [a i hi]) ?_)
  --> ⊢ Sb (b / 2) F = ∑ a ∈ range ML ×ˢ range ML with chL a.1 a.2 = b / 2 ∧ a.1 ≤ a.2, wt a.1 a.2 * (F a.1 a.2 + F a.2 a.1)
  · simp only [mul_add, sum_add_distrib, sum_filter, sum_product]
    --> ⊢ Sb (b / 2) F = (∑ x ∈ range ML, ∑ x_1 ∈ range ML, if chL x x_1 = b / 2 ∧ x ≤ x_1 then wt x x_1 * F x x_1 else 0) + ∑ x ∈ range ML, ∑ x_1 ∈ range ML, if chL x x_1 = b / 2 ∧ x ≤ x_1 then wt x x_1 * F x_1 x else 0
    conv_rhs => rhs; rw [sum_comm]
    --> ⊢ Sb (b / 2) F = … + ∑ y ∈ range ML, ∑ x ∈ range ML, if chL x y = b / 2 ∧ x ≤ y then wt x y * F y x else 0
    simp only [← sum_add_distrib]; refine sum_congr rfl fun p _ => sum_congr rfl fun q _ => ?_
    --> p : ℕ;  x✝¹ : p ∈ range ML;  q : ℕ;  x✝ : q ∈ range ML
    --> ⊢ (if chL p q = b / 2 then F p q else 0) = (if chL p q = b / 2 ∧ p ≤ q then wt p q * F p q else 0) + if chL q p = b / 2 ∧ q ≤ p then wt q p * F p q else 0
    rw [ch_comm q p]; unfold wt; /-> ⊢ … = (if chL p q = b / 2 ∧ p ≤ q then (if p = q then 1 / 2 else 1) * F p q else 0) + if chL p q = b / 2 ∧ q ≤ p then (if q = p then 1 / 2 else 1) * F p q else 0 -/ split_ifs <;> first | omega | ring
  --> ⊢ ∀ a ∈ {p ∈ range ML ×ˢ range ML | chL p.1 p.2 = b / 2 ∧ p.1 ≤ p.2}, wt a.1 a.2 * (F a.1 a.2 + F a.2 a.1) = 0 ∨ (∑ i ∈ range (bn b), if (bP b i, bQ b i) = a then 1 else 0) = 1
  rintro ⟨p, q⟩ m; simp only [mem_filter, mem_product, mem_range] at m
  --> p q : ℕ;  m : (p < ML ∧ q < ML) ∧ chL p q = b / 2 ∧ p ≤ q
  --> ⊢ wt (p, q).1 (p, q).2 * (F (p, q).1 (p, q).2 + F (p, q).2 (p, q).1) = 0 ∨ (∑ i ∈ range (bn b), if (bP b i, bQ b i) = (p, q) then 1 else 0) = 1
  rcases c p m.1.1 q m.1.2 with k | k | ⟨k, rfl⟩ | k
  --> k : q < p
  · omega
  --> k : chL p q ≠ b / 2
  · omega
  --> k : b % 2 = 1;  m : (p < ML ∧ p < ML) ∧ chL p p = b / 2 ∧ p ≤ p
  --> ⊢ wt (p, p).1 (p, p).2 * (F (p, p).1 (p, p).2 + F (p, p).2 (p, p).1) = 0 ∨ (∑ i ∈ range (bn b), if (bP b i, bQ b i) = (p, p) then 1 else 0) = 1
  · left; /-> ⊢ wt (p, p).1 (p, p).2 * (F (p, p).1 (p, p).2 + F (p, p).2 (p, p).1) = 0 -/ simp [z (by simp [sg, k])]
  --> k : (∑ i ∈ range (bn b), if bP b i = p ∧ bQ b i = q then 1 else 0) = 1
  · right; /-> ⊢ (∑ i ∈ range (bn b), if (bP b i, bQ b i) = (p, q) then 1 else 0) = 1 -/ simpa only [Prod.mk.injEq] using k
omit h in
def Gs (G : ℕ → ℕ → ℕ → ℕ → ℝ) (b i j : ℕ) : ℝ := (G (bP b i) (bQ b i) (bP b j) (bQ b j) + sg b * G (bP b i) (bQ b i) (bQ b j) (bP b j)) / 2
lemma blocks (G : ℕ → ℕ → ℕ → ℕ → ℝ) (sw : ∀ p q r s, G p q r s = G q p s r)
    (br : ∀ p < ML, ∀ q < ML, ∀ r < ML, ∀ s < ML, G (bar p) (bar q) (bar r) (bar s) = G p q r s) :
    2 * ∑ p ∈ range ML, ∑ q ∈ range ML, ∑ r ∈ range ML, ∑ s ∈ range ML, Z p q r s * G p q r s =
    ∑ b ∈ range 16, (if b < 4 then 1 else 2) * ∑ i ∈ range (bn b), ∑ j ∈ range (bn b), Zs b (bP b i) (bQ b i) (bP b j) (bQ b j) * Gs G b i j := by
  have sb := sb h
  --> sb : ∀ (F : ℕ → ℝ), ∑ p ∈ range ML, F p = ∑ p ∈ range ML, F (bar p)
  obtain ⟨E, hE⟩ : ∃ E : ℕ → ℝ, ∀ c, E c = Sb c fun p q => ∑ r ∈ range ML, ∑ s ∈ range ML, Z p q r s * G p q r s := ⟨_, fun _ => rfl⟩
  obtain ⟨T, hT⟩ : ∃ T : ℕ → ℝ, ∀ b, ∑ i ∈ range (bn b), ∑ j ∈ range (bn b), Zs b (bP b i) (bQ b i) (bP b j) (bQ b j) * Gs G b i j = T b := ⟨_, fun _ => rfl⟩
  have e0 : ∑ p ∈ range ML, ∑ q ∈ range ML, ∑ r ∈ range ML, ∑ s ∈ range ML, Z p q r s * G p q r s = ∑ c ∈ range 14, E c := by
    simp only [hE, Sb]; rw [← sum_comm_cycle (u := range 14)]; refine sum_congr rfl fun p hp => sum_congr rfl fun q hq => ?_
    --> p : ℕ;  hp : p ∈ range ML;  q : ℕ;  hq : q ∈ range ML
    --> ⊢ … = ∑ z ∈ range 14, if chL p q = z then ∑ r ∈ range ML, ∑ s ∈ range ML, Z p q r s * G p q r s else 0
    rw [sum_ite_eq, if_pos (mem_range.2 (ch_bar h (mem_range.1 hp) (mem_range.1 hq)).2)]
  have e1 (b) (hb : b < 16) : T b = Sb (b / 2) fun p q => Sb (b / 2) fun r s => Zb p q r s * ((G p q r s + sg b * G p q s r) / 2) := by
    have k (p q) := Sb_eq h hb (fun r s => Zb p q r s * ((G p q r s + sg b * G p q s r) / 2)) fun e r => by simp [e]
    --> k : ∀ (p q : ℕ), (Sb (b / 2) fun r s => Zb p q r s * ((G p q r s + sg b * G p q s r) / 2)) = ∑ i ∈ range (bn b), wt (bP b i) (bQ b i) * (Zb p q (bP b i) (bQ b i) * ((G p q (bP b i) (bQ b i) + sg b * G p q (bQ b i) (bP b i)) / 2) + Zb p q (bQ b i) (bP b i) * ((G p q (bQ b i) (bP b i) + sg b * G p q (bP b i) (bQ b i)) / 2))
    rw [Sb_eq h hb _ fun e p => sum_eq_zero fun r _ => sum_eq_zero fun s _ => by simp [e, sw p p r s], ← hT]
    --> ⊢ ∑ i ∈ range (bn b), ∑ j ∈ range (bn b), Zs b (bP b i) (bQ b i) (bP b j) (bQ b j) * Gs G b i j = ∑ i ∈ range (bn b), wt (bP b i) (bQ b i) * ((Sb (b / 2) fun r s => Zb (bP b i) (bQ b i) r s * ((G (bP b i) (bQ b i) r s + sg b * G (bP b i) (bQ b i) s r) / 2)) + Sb (b / 2) fun r s => Zb (bQ b i) (bP b i) r s * ((G (bQ b i) (bP b i) r s + sg b * G (bQ b i) (bP b i) s r) / 2))
    refine sum_congr rfl fun i hi => ?_
    --> i : ℕ;  hi : i ∈ range (bn b)
    --> ⊢ ∑ j ∈ range (bn b), Zs b (bP b i) (bQ b i) (bP b j) (bQ b j) * Gs G b i j = wt (bP b i) (bQ b i) * ((Sb (b / 2) fun r s => Zb (bP b i) (bQ b i) r s * ((G (bP b i) (bQ b i) r s + sg b * G (bP b i) (bQ b i) s r) / 2)) + Sb (b / 2) fun r s => Zb (bQ b i) (bP b i) r s * ((G (bQ b i) (bP b i) r s + sg b * G (bQ b i) (bP b i) s r) / 2))
    rw [k, k, ← sum_add_distrib, mul_sum]; refine sum_congr rfl fun j hj => ?_
    --> j : ℕ;  hj : j ∈ range (bn b)  ⊢ (long)
    obtain ⟨a1, a2, -⟩ := (h.bl b hb).1 i (mem_range.1 hi)
    --> a1 : bP b i < ML;  a2 : bQ b i < ML  ⊢ (long)
    obtain ⟨a3, a4, -⟩ := (h.bl b hb).1 j (mem_range.1 hj)
    --> a3 : bP b j < ML;  a4 : bQ b j < ML  ⊢ (long)
    rw [Zs_eq h b a1 a2 a3 a4, Gs, sw (bQ b i), sw (bQ b i)]; rcases sg_or b with e | e <;> rw [e] <;> ring
  have e2 (c) (hc : c < 8) : T (2 * c) + T (2 * c + 1) = E c + E ((7 - c / 2) % 7 * 2 + c % 2) := by
    rw [e1 _ (by omega), e1 _ (by omega), hE, hE, show 2 * c / 2 = c by omega, show (2 * c + 1) / 2 = c by omega, show sg (2 * c) = 1 by simp [sg], show sg (2 * c + 1) = -1 by simp [sg]]
    --> ⊢ ((Sb c fun p q => Sb c fun r s => Zb p q r s * ((G p q r s + 1 * G p q s r) / 2)) + Sb c fun p q => Sb c fun r s => Zb p q r s * ((G p q r s + -1 * G p q s r) / 2)) = (Sb c fun p q => ∑ r ∈ range ML, ∑ s ∈ range ML, Z p q r s * G p q r s) + Sb ((7 - c / 2) % 7 * 2 + c % 2) fun p q => ∑ r ∈ range ML, ∑ s ∈ range ML, Z p q r s * G p q r s
    unfold Sb; conv_rhs => rhs; rw [sb]
    rw [← sum_add_distrib, ← sum_add_distrib]; refine sum_congr rfl fun p hp => ?_
    --> p : ℕ;  hp : p ∈ range ML  ⊢ (long)
    conv_rhs => rhs; rw [sb]
    rw [← sum_add_distrib, ← sum_add_distrib]; refine sum_congr rfl fun q hq => ?_
    --> q : ℕ;  hq : q ∈ range ML  ⊢ (long)
    rw [mem_range] at hp hq
    --> hp : p < ML;  hq : q < ML  ⊢ (long)
    have a := ch_bar h hp hq
    --> a : chL (bar p) (bar q) = (7 - chL p q / 2) % 7 * 2 + chL p q % 2 ∧ chL p q < 14  ⊢ (long)
    by_cases k : chL p q = c; swap
    --> k : ¬chL p q = c  ⊢ (long)
    · rw [if_neg k, if_neg k, if_neg k, if_neg (by omega)]
    --> k : chL p q = c  ⊢ (long)
    rw [if_pos k, if_pos k, if_pos k, if_pos (by rw [a.1, k])]; beta_reduce
    --> ⊢ ((∑ p_1 ∈ range ML, ∑ q_1 ∈ range ML, if chL p_1 q_1 = c then Zb p q p_1 q_1 * ((G p q p_1 q_1 + 1 * G p q q_1 p_1) / 2) else 0) + ∑ p_1 ∈ range ML, ∑ q_1 ∈ range ML, if chL p_1 q_1 = c then Zb p q p_1 q_1 * ((G p q p_1 q_1 + -1 * G p q q_1 p_1) / 2) else 0) = … + ∑ r ∈ range ML, ∑ s ∈ range ML, Z (bar p) (bar q) r s * G (bar p) (bar q) r s
    conv_rhs => rhs; rw [sb]
    --> ⊢ … = … + ∑ p_1 ∈ range ML, ∑ s ∈ range ML, Z (bar p) (bar q) (bar p_1) s * G (bar p) (bar q) (bar p_1) s
    rw [← sum_add_distrib, ← sum_add_distrib]; refine sum_congr rfl fun r hr => ?_
    --> r : ℕ;  hr : r ∈ range ML
    --> ⊢ ((∑ q_1 ∈ range ML, if chL r q_1 = c then Zb p q r q_1 * ((G p q r q_1 + 1 * G p q q_1 r) / 2) else 0) + ∑ q_1 ∈ range ML, if chL r q_1 = c then Zb p q r q_1 * ((G p q r q_1 + -1 * G p q q_1 r) / 2) else 0) = … + ∑ s ∈ range ML, Z (bar p) (bar q) (bar r) s * G (bar p) (bar q) (bar r) s
    conv_rhs => rhs; rw [sb]
    --> ⊢ … = … + ∑ p_1 ∈ range ML, Z (bar p) (bar q) (bar r) (bar p_1) * G (bar p) (bar q) (bar r) (bar p_1)
    rw [← sum_add_distrib, ← sum_add_distrib]; refine sum_congr rfl fun s hs => ?_
    --> s : ℕ;  hs : s ∈ range ML
    --> ⊢ ((if chL r s = c then Zb p q r s * ((G p q r s + 1 * G p q s r) / 2) else 0) + if chL r s = c then Zb p q r s * ((G p q r s + -1 * G p q s r) / 2) else 0) = Z p q r s * G p q r s + Z (bar p) (bar q) (bar r) (bar s) * G (bar p) (bar q) (bar r) (bar s)
    rw [mem_range] at hr hs
    --> hr : r < ML;  hs : s < ML
    have b := ch_bar h hr hs
    --> b : chL (bar r) (bar s) = (7 - chL r s / 2) % 7 * 2 + chL r s % 2 ∧ chL r s < 14
    rw [br p hp q hq r hr s hs, Zb]; split_ifs with l
    --> l : chL r s = c
    --> ⊢ (Z p q r s + Z (bar p) (bar q) (bar r) (bar s)) * ((G p q r s + 1 * G p q s r) / 2) + (Z p q r s + Z (bar p) (bar q) (bar r) (bar s)) * ((G p q r s + -1 * G p q s r) / 2) = Z p q r s * G p q r s + Z (bar p) (bar q) (bar r) (bar s) * G p q r s
    · ring
    --> l : ¬chL r s = c  ⊢ 0 + 0 = Z p q r s * G p q r s + Z (bar p) (bar q) (bar r) (bar s) * G p q r s
    · rw [Z_ch h (by omega), Z_ch h (by omega)]; /-> ⊢ 0 + 0 = 0 * G p q r s + 0 * G p q r s -/ simp
  have e3 := sum_congr rfl fun c (hc : c ∈ range 8) => congrArg ((if c < 2 then 1 else 2) * ·) (e2 c (mem_range.1 hc))
  --> e3 : ∑ c ∈ range 8, (if c < 2 then 1 else 2) * (T (2 * c) + T (2 * c + 1)) = ∑ c ∈ range 8, (if c < 2 then 1 else 2) * (E c + E ((7 - c / 2) % 7 * 2 + c % 2))
  rw [e0]; simp only [hT]; clear * - e3
  --> ⊢ 2 * ∑ c ∈ range 14, E c = ∑ x ∈ range 16, (if x < 4 then 1 else 2) * T x
  simp [sum_range_succ] at e3 ⊢; linarith

lemma Ph_bar {p} (hp : p < ML) (x) : (BL.Ph (bar p)).f x = conj ((BL.Ph p).f x) := by
  simp only [BL.Ph, h.br p hp]; /-> ⊢ (BL.Oi (ng (omL p)) (oiL p)).f x = (starRingEnd ℂ) ((BL.Oi (omL p) (oiL p)).f x) -/ exact BL.Oi_cj (h.b.orb p hp).1 _ x
lemma two_sym {p q r s} (hp : p < ML) (hq : q < ML) (hr : r < ML) (hs : s < ML) :
    twoL p q r s = twoL q p s r ∧ twoL r s p q = twoL p q r s ∧ twoL (bar p) (bar q) (bar r) (bar s) = twoL p q r s := by
  refine ⟨?_, ?_, ?_⟩ <;> apply Complex.ofReal_injective
  --> ⊢ ↑(twoL p q r s) = ↑(twoL q p s r)
  · rw [← BL.two_eq h.b hp hq hr hs, ← BL.two_eq h.b hq hp hs hr]
    --> ⊢ (K2 (fun x => ‖x‖) (fun x => (starRingEnd ℂ) ((BL.Ph p).f x) * (BL.Ph r).f x) fun x => (starRingEnd ℂ) ((BL.Ph q).f x) * (BL.Ph s).f x) = K2 (fun x => ‖x‖) (fun x => (starRingEnd ℂ) ((BL.Ph q).f x) * (BL.Ph s).f x) fun x => (starRingEnd ℂ) ((BL.Ph p).f x) * (BL.Ph r).f x
    exact ker_L.sw ⟨_, (BL.Ph p).d.conj⟩ (BL.Ph r) ⟨_, (BL.Ph q).d.conj⟩ (BL.Ph s)
  --> ⊢ ↑(twoL r s p q) = ↑(twoL p q r s)
  · rw [← Complex.conj_ofReal, ← BL.two_eq h.b hp hq hr hs, ← BL.two_eq h.b hr hs hp hq, K2, K2, ← integral_conj]
    --> ⊢ ∫ (x : Space × Space), (starRingEnd ℂ) (↑‖x.1 - x.2‖ * ((starRingEnd ℂ) ((BL.Ph r).f x.1) * (BL.Ph p).f x.1 * ((starRingEnd ℂ) ((BL.Ph s).f x.2) * (BL.Ph q).f x.2))) ∂volume.prod volume = ∫ (z : Space × Space), ↑‖z.1 - z.2‖ * ((starRingEnd ℂ) ((BL.Ph p).f z.1) * (BL.Ph r).f z.1 * ((starRingEnd ℂ) ((BL.Ph q).f z.2) * (BL.Ph s).f z.2)) ∂volume.prod volume
    congr 1; ext z; simp only [map_mul, Complex.conj_conj, Complex.conj_ofReal]; /-> z : Space × Space  ⊢ ↑‖z.1 - z.2‖ * ((BL.Ph r).f z.1 * (starRingEnd ℂ) ((BL.Ph p).f z.1) * ((BL.Ph s).f z.2 * (starRingEnd ℂ) ((BL.Ph q).f z.2))) = … -/ ring
  --> ⊢ ↑(twoL (bar p) (bar q) (bar r) (bar s)) = ↑(twoL p q r s)
  · rw [← Complex.conj_ofReal, ← BL.two_eq h.b hp hq hr hs, ← BL.two_eq h.b (h.br p hp).1 (h.br q hq).1 (h.br r hr).1 (h.br s hs).1, K2, K2, ← integral_conj]
    --> ⊢ ∫ (x : Space × Space), (starRingEnd ℂ) (↑‖x.1 - x.2‖ * ((starRingEnd ℂ) ((BL.Ph (bar p)).f x.1) * (BL.Ph (bar r)).f x.1 * ((starRingEnd ℂ) ((BL.Ph (bar q)).f x.2) * (BL.Ph (bar s)).f x.2))) ∂volume.prod volume = ∫ (z : Space × Space), ↑‖z.1 - z.2‖ * ((starRingEnd ℂ) ((BL.Ph p).f z.1) * (BL.Ph r).f z.1 * ((starRingEnd ℂ) ((BL.Ph q).f z.2) * (BL.Ph s).f z.2)) ∂volume.prod volume
    simp only [map_mul, Complex.conj_conj, Complex.conj_ofReal, Ph_bar h, hp, hq, hr, hs]
omit h in
def LG (G : ℕ → ℕ → ℕ → ℕ → ℝ) (b l k : ℕ) : ℝ := ∑ i ∈ range (bn b), L b i l * ∑ j ∈ range (bn b), L b j k * Gs G b i j
lemma LG_le {b} (hb : b < 16) (c : ℕ → ℝ) : ∑ k ∈ range (lk b), ∑ l ∈ range (lk b), c k * (c l * LG twoL b k l) ≤ ∑ k ∈ range (lk b), c k ^ 2 := by
  obtain ⟨a, m, -⟩ := h.bl b hb
  --> a : ∀ i < bn b, bP b i < ML ∧ bQ b i < ML ∧ chL (bP b i) (bQ b i) = b / 2 ∧ bP b i ≤ bQ b i ∧ rl b i ≤ lk b
  --> m : ∀ k < lk b, cl b k ≤ bn b ∧ 0 < lu b k
  have s {i j} (hi : i < bn b) (hj : j < bn b) : Rb b i j = Rb b j i := by
    obtain ⟨a1, a2, -⟩ := a i hi
    --> a1 : bP b i < ML;  a2 : bQ b i < ML
    obtain ⟨a3, a4, -⟩ := a j hj
    --> a3 : bP b j < ML;  a4 : bQ b j < ML
    rw [Rb, Rb, (two_sym h a1 a2 a3 a4).2.1, (two_sym h a3 a4 a2 a1).1, (two_sym h a1 a2 a4 a3).2.1]
  have sy (k l) : LG twoL b k l = LG twoL b l k := by
    simp only [LG, mul_sum, show Gs twoL = Rb from rfl]; rw [sum_comm]
    --> ⊢ ∑ y ∈ range (bn b), ∑ x ∈ range (bn b), L b x k * (L b y l * Rb b x y) = ∑ x ∈ range (bn b), ∑ i ∈ range (bn b), L b x l * (L b i k * Rb b x i)
    exact sum_congr rfl fun i hi => sum_congr rfl fun j hj => by rw [s (mem_range.1 hi) (mem_range.1 hj)]; /-> i : ℕ;  hi : i ∈ range (bn b);  j : ℕ;  hj : j ∈ range (bn b)  ⊢ L b j k * (L b i l * Rb b j i) = L b i l * (L b j k * Rb b j i) -/ ring
  have cu {k} (hk : k < lk b) (F : ℕ → ℝ) : ∑ i ∈ range (bn b), L b i k * F i = ∑ i ∈ range (cl b k), L b i k * F i :=
    (sum_subset (range_mono (m k hk).1) fun i _ e => by rw [L, if_neg fun k => e (mem_range.2 k.1), zero_mul]).symm
  have z := h.lb (b / 4) (by omega) (b % 4) (by omega)
  --> z : lbad (4 * (b / 4) + b % 4) = 0
  rw [Nat.div_add_mod] at z; delta lbad at z; extract_lets rh rf lt rx g at z
  --> rh rf lt rx g : ℕ → ℕ → ℝ
  --> z : (∑ k ∈ range (lk b), if ∑ l ∈ range (lk b), |if cl b l ≤ cl b k then g l k else g k l| * lu b l ≤ lu b k then 0 else 1) = 0
  have e {l k} (hl : l < lk b) (hk : k < lk b) (o : cl b l ≤ cl b k) : g l k = LG twoL b l k := by
    rw [LG, cu hl]; refine (if_pos o).trans (sum_congr rfl fun i hi => congrArg _ ?_)
    --> i : ℕ;  hi : i ∈ range (cl b l)  ⊢ rx i k = ∑ j ∈ range (bn b), L b j k * Gs twoL b i j
    rw [mem_range] at hi
    --> hi : i < cl b l
    rw [cu hk]; refine (if_pos (hi.trans_le o)).trans (sum_congr rfl fun j hj => congrArg _ ?_)
    --> j : ℕ;  hj : j ∈ range (cl b k)  ⊢ rf i j = Gs twoL b i j
    simp only [rf, rh]; split_ifs
    --> h✝ : j ≤ i  ⊢ Rb b i j = Gs twoL b i j
    · rfl
    --> h✝¹ : ¬j ≤ i;  h✝ : i ≤ j  ⊢ Rb b j i = Gs twoL b i j
    · exact s ((mem_range.1 hj).trans_le (m k hk).1) (hi.trans_le (m l hl).1)
    --> h✝¹ : ¬j ≤ i;  h✝ : ¬i ≤ j  ⊢ 0 = Gs twoL b i j
    · omega
  refine gersh _ (fun l k => LG twoL b k l) (lu b) (fun _ _ => sy _ _) (fun k hk => (m k hk).2) (fun k hk => ?_) c
  --> k : ℕ;  hk : k < lk b  ⊢ ∑ l ∈ range (lk b), |LG twoL b k l| * lu b l ≤ lu b k
  refine le_trans (le_of_eq (sum_congr rfl fun l hl => ?_)) (Nat.zero_ne_one.ite_eq_left_iff.1 (sum_eq_zero_iff.1 z _ (mem_range.2 hk)))
  --> l : ℕ;  hl : l ∈ range (lk b)
  --> ⊢ |LG twoL b k l| * lu b l = |if cl b l ≤ cl b k then g l k else g k l| * lu b l
  rw [mem_range] at hl; split_ifs with o
  --> hl : l < lk b;  o : cl b l ≤ cl b k  ⊢ |LG twoL b k l| * lu b l = |g l k| * lu b l
  · rw [e hl hk o, sy]
  --> hl : l < lk b;  o : ¬cl b l ≤ cl b k  ⊢ |LG twoL b k l| * lu b l = |g k l| * lu b l
  · rw [e hk hl (by omega)]
lemma two_body (fi : ℕ → Fin ML) (hf : ∀ p < ML, (fi p).val = p) (G : ℕ → ℕ → ℕ → ℕ → ℝ) (sw : ∀ p q r s, G p q r s = G q p s r)
    (br : ∀ p < ML, ∀ q < ML, ∀ r < ML, ∀ s < ML, G (bar p) (bar q) (bar r) (bar s) = G p q r s) (E : ℝ)
    (hE : ∀ W, TwoB (fun p : Fin ML => (BL.Ph p).f) W → ∑ p, ∑ q, W p q * G p.1 p.2 q.1 q.2 ≤ E) :
    ∑ b ∈ range 16, (if b < 4 then 1 else 2) * ∑ k ∈ range (lk b), LG G b k k ≤ E := by
  let bb (t : ℕ) := if t < 16 then t else t - 12
  let f (t p : ℕ) := if t < 16 then p else bar p
  have bl {t} (ht : t ∈ range 28) : bb t < 16 := by rw [mem_range] at ht; simp only [bb]; /-> ht : t < 28  ⊢ (if t < 16 then t else t - 12) < 16 -/ split_ifs <;> omega
  have fl (t) {p} (hp : p < ML) : f t p < ML := by simp only [f]; split_ifs; /-> h✝ : t < 16  ⊢ p < ML -/ exacts [hp, (h.br p hp).1]
  obtain ⟨x, hx⟩ : ∃ x : (Σ _ : ℕ, ℕ) → Fin ML × Fin ML → ℝ, ∀ t ∈ range 28, ∀ k (H : ℕ → ℕ → ℝ), ∑ p, x ⟨t, k⟩ p * H p.1 p.2 =
      ∑ i ∈ range (bn (bb t)), L (bb t) i k * ((H (f t (bP (bb t) i)) (f t (bQ (bb t) i)) + sg (bb t) * H (f t (bQ (bb t) i)) (f t (bP (bb t) i))) / 2) := by
    refine ⟨fun ⟨t, k⟩ p => ∑ i ∈ range (bn (bb t)), L (bb t) i k / 2 * (dl (fi (f t (bP (bb t) i)), fi (f t (bQ (bb t) i))) p + sg (bb t) * dl (fi (f t (bQ (bb t) i)), fi (f t (bP (bb t) i))) p), fun t ht k H => ?_⟩
    --> t : ℕ;  ht : t ∈ range 28;  k : ℕ;  H : ℕ → ℕ → ℝ
    --> ⊢ ∑ p, (fun x p => match x with | ⟨t, k⟩ => ∑ i ∈ range (bn (bb t)), L (bb t) i k / 2 * (dl (fi (f t (bP (bb t) i)), fi (f t (bQ (bb t) i))) p + sg (bb t) * dl (fi (f t (bQ (bb t) i)), fi (f t (bP (bb t) i))) p)) ⟨t, k⟩ p * H ↑p.1 ↑p.2 = …
    simp only [sum_mul]; rw [sum_comm]; refine sum_congr rfl fun i hi => ?_
    --> i : ℕ;  hi : i ∈ range (bn (bb t))
    --> ⊢ ∑ x, L (bb t) i k / 2 * (dl … x + sg (bb t) * dl … x) * H ↑x.1 ↑x.2 = …
    obtain ⟨a1, a2, -⟩ := (h.bl _ (bl ht)).1 i (mem_range.1 hi)
    --> a1 : bP (bb t) i < ML;  a2 : bQ (bb t) i < ML
    simp only [mul_assoc, add_mul, sum_add_distrib, ← mul_sum]
    --> ⊢ L (bb t) i k / 2 * (∑ x, … * H ↑x.1 ↑x.2 + sg (bb t) * ∑ i_1, dl … i_1 * H ↑i_1.1 ↑i_1.2) = …
    simp only [dl, ite_mul, zero_mul, one_mul, Fintype.sum_ite_eq, hf _ (fl t a1), hf _ (fl t a2)]; /-> ⊢ L (bb t) i k / 2 * … = L (bb t) i k * ((H (f t (bP (bb t) i)) (f t (bQ (bb t) i)) + sg (bb t) * H (f t (bQ (bb t) i)) (f t (bP (bb t) i))) / 2) -/ ring
  --> x : (_ : ℕ) × ℕ → Fin ML × Fin ML → ℝ
  --> hx : ∀ t ∈ range 28, ∀ (k : ℕ) (H : ℕ → ℕ → ℝ), ∑ p, x ⟨t, k⟩ p * H ↑p.1 ↑p.2 = ∑ i ∈ range (bn (bb t)), L (bb t) i k * ((H (f t (bP (bb t) i)) (f t (bQ (bb t) i)) + sg (bb t) * H (f t (bQ (bb t) i)) (f t (bP (bb t) i))) / 2)
  have form {t u} (ht : t ∈ range 28) (hu : u ∈ range 28) (k l) (H : ℕ → ℕ → ℕ → ℕ → ℝ) :=
    (sum_congr rfl fun (p : Fin ML × Fin ML) (_ : p ∈ univ) => congrArg (x ⟨t, k⟩ p * ·) (hx u hu l (H p.1 p.2))).trans
    (hx t ht k fun p q => ∑ i ∈ range (bn (bb u)), L (bb u) i l * ((H p q (f u (bP (bb u) i)) (f u (bQ (bb u) i)) + sg (bb u) * H p q (f u (bQ (bb u) i)) (f u (bP (bb u) i))) / 2))
  have diag {t} (ht : t ∈ range 28) (k l) (H : ℕ → ℕ → ℕ → ℕ → ℝ) (s : ∀ {p q r s}, p < ML → q < ML → r < ML → s < ML → H p q r s = H q p s r ∧ H (bar p) (bar q) (bar r) (bar s) = H p q r s) :
      ∑ p, x ⟨t, k⟩ p * ∑ q, x ⟨t, l⟩ q * H p.1 p.2 q.1 q.2 = LG H (bb t) k l := by
    refine (form ht ht k l H).trans (sum_congr rfl fun i hi => congrArg _ ?_)
    --> i : ℕ;  hi : i ∈ range (bn (bb t))  ⊢ (long)
    rw [mul_sum, ← sum_add_distrib, sum_div]; refine sum_congr rfl fun j hj => ?_
    --> j : ℕ;  hj : j ∈ range (bn (bb t))  ⊢ (long)
    obtain ⟨a1, a2, -⟩ := (h.bl _ (bl ht)).1 i (mem_range.1 hi)
    --> a1 : bP (bb t) i < ML;  a2 : bQ (bb t) i < ML  ⊢ (long)
    obtain ⟨a3, a4, -⟩ := (h.bl _ (bl ht)).1 j (mem_range.1 hj)
    --> a3 : bP (bb t) j < ML;  a4 : bQ (bb t) j < ML  ⊢ (long)
    have e {p q r u} (a : p < ML) (b : q < ML) (c : r < ML) (d : u < ML) : H (f t p) (f t q) (f t r) (f t u) = H p q r u := by
      simp only [f]; split_ifs; /-> h✝ : t < 16  ⊢ H p q r u = H p q r u -/ exacts [rfl, (s a b c d).2]
    rw [e a1 a2 a3 a4, e a1 a2 a4 a3, e a2 a1 a3 a4, e a2 a1 a4 a3, (s a2 a1 a3 a4).1, (s a2 a1 a4 a3).1, Gs]
    rcases sg_or (bb t) with e | e <;> rw [e] <;> ring
  have off {t u} (ht : t ∈ range 28) (hu : u ∈ range 28) (ne : u ≠ t) (k l) : ∑ p, x ⟨t, k⟩ p * ∑ q, x ⟨u, l⟩ q * twoL p.1 p.2 q.1 q.2 = 0 := by
    refine (form ht hu k l twoL).trans (sum_eq_zero fun i hi => mul_eq_zero_of_right _ ?_)
    --> i : ℕ;  hi : i ∈ range (bn (bb t))  ⊢ (long)
    rw [mul_sum, ← sum_add_distrib, sum_div]; refine sum_eq_zero fun j hj => ?_
    --> j : ℕ;  hj : j ∈ range (bn (bb u))  ⊢ (long)
    obtain ⟨a1, a2, c1, -⟩ := (h.bl _ (bl ht)).1 i (mem_range.1 hi)
    --> a1 : bP (bb t) i < ML;  a2 : bQ (bb t) i < ML;  c1 : chL (bP (bb t) i) (bQ (bb t) i) = bb t / 2
    --> ⊢ (long)
    obtain ⟨a3, a4, c2, -⟩ := (h.bl _ (bl hu)).1 j (mem_range.1 hj)
    --> a3 : bP (bb u) j < ML;  a4 : bQ (bb u) j < ML;  c2 : chL (bP (bb u) j) (bQ (bb u) j) = bb u / 2
    --> ⊢ (long)
    rw [(two_sym h (fl t a2) (fl t a1) (fl u a3) (fl u a4)).1, (two_sym h (fl t a2) (fl t a1) (fl u a4) (fl u a3)).1]
    by_cases e : bb t % 2 = bb u % 2
    --> e : bb t % 2 = bb u % 2  ⊢ (long)
    · have : chL (f t (bP (bb t) i)) (f t (bQ (bb t) i)) ≠ chL (f u (bP (bb u) j)) (f u (bQ (bb u) j)) := by
        have d1 := (ch_bar h a1 a2).1; have d2 := (ch_bar h a3 a4).1
        --> d1 : chL (bar (bP (bb t) i)) (bar (bQ (bb t) i)) = (7 - chL (bP (bb t) i) (bQ (bb t) i) / 2) % 7 * 2 + chL (bP (bb t) i) (bQ (bb t) i) % 2
        --> d2 : chL (bar (bP (bb u) j)) (bar (bQ (bb u) j)) = (7 - chL (bP (bb u) j) (bQ (bb u) j) / 2) % 7 * 2 + chL (bP (bb u) j) (bQ (bb u) j) % 2
        clear * - d1 d2 c1 c2 e ne ht hu
        generalize bP (bb t) i = p, bQ (bb t) i = q, bP (bb u) j = r, bQ (bb u) j = s at *
        --> p q r s : ℕ;  c1 : chL p q = bb t / 2;  c2 : chL r s = bb u / 2
        --> d1 : chL (bar p) (bar q) = (7 - chL p q / 2) % 7 * 2 + chL p q % 2
        --> d2 : chL (bar r) (bar s) = (7 - chL r s / 2) % 7 * 2 + chL r s % 2
        --> ⊢ chL (f t p) (f t q) ≠ chL (f u r) (f u s)
        rw [mem_range] at ht hu
        --> ht : t < 28;  hu : u < 28
        let g (t : ℕ) := if t < 16 then bb t / 2 else (7 - bb t / 2 / 2) % 7 * 2 + bb t / 2 % 2
        have k : ∀ t < 28, ∀ u < 28, u ≠ t → bb t % 2 = bb u % 2 → g t ≠ g u := by simp only [g, bb]; /-> ⊢ ∀ t < 28, ∀ u < 28, u ≠ t → (if t < 16 then t else t - 12) % 2 = (if u < 16 then u else u - 12) % 2 → (if t < 16 then (if t < 16 then t else t - 12) / 2 else (7 - (if t < 16 then t else t - 12) / 2 / 2) % 7 * 2 + (if t < 16 then t else t - 12) / 2 % 2) ≠ if u < 16 then (if u < 16 then u else u - 12) / 2 else (7 - (if u < 16 then u else u - 12) / 2 / 2) % 7 * 2 + (if u < 16 then u else u - 12) / 2 % 2 -/ decide +kernel
        rw [c1] at d1; rw [c2] at d2
        --> d1 : chL (bar p) (bar q) = (7 - bb t / 2 / 2) % 7 * 2 + bb t / 2 % 2
        --> d2 : chL (bar r) (bar s) = (7 - bb u / 2 / 2) % 7 * 2 + bb u / 2 % 2
        convert k t ht u hu ne e using 1 <;> simp only [f, g] <;> split_ifs <;> assumption
      rw [twoL, if_neg this, twoL, if_neg (by rwa [ch_comm (f u _)])]; /-> ⊢ (L (bb u) j l * ((0 + sg (bb u) * 0) / 2) + sg (bb t) * (L (bb u) j l * ((0 + sg (bb u) * 0) / 2))) / 2 = 0 -/ simp
    --> e : ¬bb t % 2 = bb u % 2  ⊢ (long)
    · unfold sg; split_ifs <;> first | omega | ring
  have := hE _ (bazley (fun p : Fin ML => (BL.Ph p).f) (fun p => DC.d _) (fun p q => twoL p.1 p.2 q.1 q.2) (fun p q => BL.two_eq h.b p.1.2 p.2.2 q.1.2 q.2.2) ((range 28).sigma fun t => range (lk (bb t))) x fun c => by
    --> c : (_ : ℕ) × ℕ → ℝ
    --> ⊢ ∑ p, ∑ q, (∑ k ∈ (range 28).sigma fun t => range (lk (bb t)), c k * x k p) * twoL ↑p.1 ↑p.2 ↑q.1 ↑q.2 * ∑ k ∈ (range 28).sigma fun t => range (lk (bb t)), c k * x k q ≤ ∑ k ∈ (range 28).sigma fun t => range (lk (bb t)), c k ^ 2
    have e (S : Finset (Σ _ : ℕ, ℕ)) : ∑ p, ∑ q, (∑ k ∈ S, c k * x k p) * twoL p.1 p.2 q.1 q.2 * (∑ k ∈ S, c k * x k q) = ∑ k ∈ S, ∑ l ∈ S, c k * (c l * ∑ p, x k p * ∑ q, x l q * twoL p.1 p.2 q.1 q.2) := by
      simp only [sum_mul]; simp only [mul_sum]; rw [sum_comm_cycle]; refine sum_congr rfl fun k _ => ?_
      --> k : (_ : ℕ) × ℕ;  x✝ : k ∈ S
      --> ⊢ ∑ x_1, ∑ y, ∑ i ∈ S, c k * x k x_1 * twoL ↑x_1.1 ↑x_1.2 ↑y.1 ↑y.2 * (c i * x i y) = ∑ x_1 ∈ S, ∑ x_2, ∑ i, c k * (c x_1 * (x k x_2 * (x x_1 i * twoL ↑x_2.1 ↑x_2.2 ↑i.1 ↑i.2)))
      rw [sum_comm_cycle]; /-> ⊢ ∑ z ∈ S, ∑ x_1, ∑ y, … * (c z * x z y) = … -/ exact sum_congr rfl fun _ _ => sum_congr rfl fun _ _ => sum_congr rfl fun _ _ => by ring
    rw [e]; simp only [sum_sigma]
    --> ⊢ ∑ a ∈ range 28, ∑ s ∈ range (lk (bb a)), ∑ a_1 ∈ range 28, ∑ s_1 ∈ range (lk (bb a_1)), c ⟨a, s⟩ * (c ⟨a_1, s_1⟩ * ∑ p, x ⟨a, s⟩ p * ∑ q, x ⟨a_1, s_1⟩ q * twoL ↑p.1 ↑p.2 ↑q.1 ↑q.2) ≤ ∑ a ∈ range 28, ∑ s ∈ range (lk (bb a)), c ⟨a, s⟩ ^ 2
    refine sum_le_sum fun t ht => le_trans (le_of_eq (sum_congr rfl fun k _ => ?_)) (LG_le h (bl ht) fun k => c ⟨t, k⟩)
    --> t : ℕ;  ht : t ∈ range 28;  k : ℕ;  x✝ : k ∈ range (lk (bb t))
    --> ⊢ ∑ a ∈ range 28, ∑ s ∈ range (lk (bb a)), c ⟨t, k⟩ * (c ⟨a, s⟩ * ∑ p, x ⟨t, k⟩ p * ∑ q, x ⟨a, s⟩ q * twoL ↑p.1 ↑p.2 ↑q.1 ↑q.2) = ∑ l ∈ range (lk (bb t)), c ⟨t, k⟩ * (c ⟨t, l⟩ * LG twoL (bb t) k l)
    rw [sum_eq_single_of_mem t ht fun u hu ne => sum_eq_zero fun l _ => by rw [off ht hu ne]; /-> u : ℕ;  hu : u ∈ range 28;  ne : u ≠ t;  l : ℕ;  x✝ : l ∈ range (lk (bb u))  ⊢ c ⟨t, k⟩ * (c ⟨u, l⟩ * 0) = 0 -/ simp]
    --> ⊢ ∑ x_1 ∈ range (lk (bb t)), c ⟨t, k⟩ * (c ⟨t, x_1⟩ * ∑ p, x ⟨t, k⟩ p * ∑ q, x ⟨t, x_1⟩ q * twoL ↑p.1 ↑p.2 ↑q.1 ↑q.2) = …
    exact sum_congr rfl fun l _ => by rw [diag ht k l twoL fun a b c d => ⟨(two_sym h a b c d).1, (two_sym h a b c d).2.2⟩])
  --> this : ∑ p, ∑ q, (∑ k ∈ (range 28).sigma fun t => range (lk (bb t)), x k p * x k q) * G ↑p.1 ↑p.2 ↑q.1 ↑q.2 ≤ E
  refine le_trans (le_of_eq ?_) this
  --> ⊢ … = ∑ p, ∑ q, (∑ k ∈ (range 28).sigma fun t => range (lk (bb t)), x k p * x k q) * G ↑p.1 ↑p.2 ↑q.1 ↑q.2
  simp only [sum_mul]; rw [sum_comm_cycle (s := univ), sum_sigma]; simp only [mul_assoc, ← mul_sum]
  --> ⊢ … = ∑ x_1 ∈ range 28, ∑ x_2 ∈ range (lk (bb x_1)), ∑ x_3, x ⟨x_1, x_2⟩ x_3 * ∑ i, x ⟨x_1, x_2⟩ i * G ↑x_3.1 ↑x_3.2 ↑i.1 ↑i.2
  rw [sum_congr rfl fun t ht => sum_congr rfl fun k _ => diag ht k k G fun a b c d => ⟨sw .., br _ a _ b _ c _ d⟩]
  --> ⊢ … = ∑ t ∈ range 28, ∑ k ∈ range (lk (bb t)), LG G (bb t) k k
  have k (T : ℕ → ℝ) : ∑ b ∈ range 16, (if b < 4 then 1 else 2) * T b = ∑ t ∈ range 28, T (bb t) := by simp [sum_range_succ, bb]; /-> ⊢ T 0 + T 1 + T 2 + T 3 + 2 * T 4 + 2 * T 5 + 2 * T 6 + 2 * T 7 + 2 * T 8 + 2 * T 9 + 2 * T 10 + 2 * T 11 + 2 * T 12 + 2 * T 13 + 2 * T 14 + 2 * T 15 = T 0 + T 1 + T 2 + T 3 + T 4 + T 5 + T 6 + T 7 + T 8 + T 9 + T 10 + T 11 + T 12 + T 13 + T 14 + T 15 + T 4 + T 5 + T 6 + T 7 + T 8 + T 9 + T 10 + T 11 + T 12 + T 13 + T 14 + T 15 -/ ring
  exact k fun b => ∑ k ∈ range (lk b), LG G b k k

theorem lower_bound (n0 : 0 < na) (hnu : 0 ≤ nu) (one : OneB (fun p : Fin ML => (BL.Ph p).f) (fun p q => A p q) eps)
    (h1 : ∀ S < 2 ^ nb, 5 < pop S nb ∨ (fblk S < 504 ∧ fcount (fblk S) S = 1))
    (h2 : ∀ b < 504, (∀ i < fn b, fl b i < 2 ^ nb ∧ fblk (fl b i) = b) ∧ psd (fn b) fun i j => f0 (fl b i) (fl b j))
    (pY : psd ML Y) (pA : psd ML fun p q => AM p q + AM (bar p) (bar q))
    {ψ} (st : (molecule 5 3 nuclei).IsState ψ) : enuc + 5 * eps - z0 - u0 - 20 * nu ≤ (molecule 5 3 nuclei).energy ψ := by
  have m2 := h.m2; have an := h.an
  --> m2 : M2 ≤ ML;  an : na ≤ M2
  obtain ⟨fi, hf⟩ : ∃ fi : ℕ → Fin ML, ∀ p < ML, (fi p).val = p := ⟨fun p => ⟨p % ML, Nat.mod_lt _ (by omega)⟩, fun _ => Nat.mod_eq_of_lt⟩
  have ff (p : Fin ML) : fi p = p := Fin.ext (hf _ p.2)
  have inj {n} (l : n ≤ ML) : ∀ p < n, ∀ q < n, fi p = fi q → p = q := fun p a q b e => by rw [← hf p (by omega), e, hf q (by omega)]
  obtain ⟨V, _, _, C, Ψ, e1, e2, K, pos, en, bes, br1, br, o1, o2⟩ := reduce (fun p : Fin ML => (BL.Ph p).f) (fun _ => DC.d _)
    (fun p q => (BL.Ph_on h.b p.2 q.2).trans (by simp only [dl, Fin.val_inj])) (fun p => fi (bar p)) (fun p x => by rw [hf _ (h.br p p.2).1, Ph_bar h p.2]) st
  --> V : Type;  w✝¹ : AddCommGroup V;  w✝ : Module ℝ V;  C : CAR (Fin ML) V;  Ψ : V;  e1 e2 : ℝ
  --> K : Ψ ∈ C.Kill 6;  pos : 0 < (C.B Ψ) Ψ
  --> en : ((molecule 5 3 nuclei).energy ψ - enuc) * (C.B Ψ) Ψ = e1 + e2
  --> bes : ∀ (x : Fin ML → ℝ) (s : Fin 2), ∑ q, ∑ t, (C.B ((C.a q t) (∑ p, x p • (C.a p s) Ψ))) ((C.a q t) (∑ p, x p • (C.a p s) Ψ)) ≤ 4 * (C.B (∑ p, x p • (C.a p s) Ψ)) (∑ p, x p • (C.a p s) Ψ)
  --> br1 : ∀ (p q : Fin ML), C.g1 Ψ (fi (bar ↑p)) (fi (bar ↑q)) = C.g1 Ψ p q
  --> br : ∀ (p q r s : Fin ML), C.g2 Ψ (fi (bar ↑p)) (fi (bar ↑q)) (fi (bar ↑r)) (fi (bar ↑s)) = C.g2 Ψ p q r s
  --> o1 : ∀ (A : Fin ML → Fin ML → ℝ) (ε : ℝ), OneB (fun p => (BL.Ph ↑p).f) A ε → ∑ p, ∑ q, A p q * C.g1 Ψ p q ≤ e1 - 5 * ε * (C.B Ψ) Ψ
  --> o2 : ∀ (W : Fin ML × Fin ML → Fin ML × Fin ML → ℝ), TwoB (fun p => (BL.Ph ↑p).f) W → ∑ p, ∑ q, W p q * C.g2 Ψ p.1 p.2 q.1 q.2 ≤ 2 * e2
  have a1 : L1 C Ψ fi ML A ≤ e1 - 5 * eps * C.B Ψ Ψ := by simpa only [L1, sum_range, ff] using o1 _ _ one
  have a2 := sos_ok C Ψ fi (inj m2)
  --> a2 : 0 ≤ z0 * (C.B Ψ) Ψ + L1 C Ψ fi M2 z1 + L2 C Ψ fi M2 z2
  have a3 := active C Ψ fi (inj (an.trans m2)) K h1 h2
  --> a3 : 0 ≤ u0 * (C.B Ψ) Ψ + L1 C Ψ fi na u1 + L2 C Ψ fi na u2
  have cut {n} (l : n ≤ ML) (F : ℕ → ℝ) : ∑ p ∈ range ML, (if p < n then F p else 0) = ∑ p ∈ range n, F p := by
    rw [← sum_filter]; congr 1; ext; simp; /-> ⊢ a✝ < n → a✝ < ML -/ omega
  have a4 : 0 ≤ L1 C Ψ fi ML A - L1 C Ψ fi M2 z1 - L1 C Ψ fi na u1 - 4 * L1 C Ψ fi ML Y + 8 * nu * L1 C Ψ fi ML dl := by
    have := sum_nonneg fun s (_ : s ∈ univ) => psd_gram C pA fun p => C.a (fi p) s Ψ
    --> this : 0 ≤ ∑ i, ∑ i_1 ∈ range ML, ∑ j ∈ range ML, (AM i_1 j + AM (bar i_1) (bar j)) * (C.B ((C.a (fi i_1) i) Ψ)) ((C.a (fi j) i) Ψ)
    rw [← sum_comm_cycle] at this; simp only [← mul_sum, ← CAR.d1.eq_1, ← CAR.g1.eq_1] at this
    --> this : 0 ≤ ∑ x ∈ range ML, ∑ x_1 ∈ range ML, (AM x x_1 + AM (bar x) (bar x_1)) * C.g1 Ψ (fi x) (fi x_1)
    have e : ∑ p ∈ range ML, ∑ q ∈ range ML, AM (bar p) (bar q) * C.g1 Ψ (fi p) (fi q) = L1 C Ψ fi ML AM := by
      rw [L1]; conv_rhs => rw [sb h]
      --> ⊢ … = ∑ p ∈ range ML, ∑ q ∈ range ML, AM (bar p) q * C.g1 Ψ (fi (bar p)) (fi q)
      refine sum_congr rfl fun p a => ?_
      --> p : ℕ;  a : p ∈ range ML
      --> ⊢ ∑ q ∈ range ML, AM (bar p) (bar q) * C.g1 Ψ (fi p) (fi q) = ∑ q ∈ range ML, AM (bar p) q * C.g1 Ψ (fi (bar p)) (fi q)
      conv_rhs => rw [sb h]
      --> ⊢ … = ∑ p_1 ∈ range ML, AM (bar p) (bar p_1) * C.g1 Ψ (fi (bar p)) (fi (bar p_1))
      refine sum_congr rfl fun q b => ?_
      --> q : ℕ;  b : q ∈ range ML
      --> ⊢ AM (bar p) (bar q) * C.g1 Ψ (fi p) (fi q) = AM (bar p) (bar q) * C.g1 Ψ (fi (bar p)) (fi (bar q))
      rw [← br1, hf p (mem_range.1 a), hf q (mem_range.1 b)]
    simp only [add_mul, sum_add_distrib, e] at this
    --> this : 0 ≤ ∑ x ∈ range ML, ∑ x_1 ∈ range ML, AM x x_1 * C.g1 Ψ (fi x) (fi x_1) + L1 C Ψ fi ML AM
    refine (show 0 ≤ L1 C Ψ fi ML AM by rw [← L1] at this; linarith only [this]).trans_eq ?_
    --> ⊢ L1 C Ψ fi ML AM = …
    simp only [AM, L1, dl, add_mul, sub_mul, sum_add_distrib, sum_sub_distrib, ite_and, ite_mul, zero_mul, sum_ite_irrel, sum_const_zero, cut m2, cut (an.trans m2), mul_sum, mul_assoc, one_mul, mul_ite, mul_zero]
  have a5 : 0 ≤ 20 * C.B Ψ Ψ - 8 * L1 C Ψ fi ML dl + L2 C Ψ fi ML fun a b c d => dl a c * dl b d := by
    refine (C.valN Ψ).trans_eq ?_
    --> ⊢ (C.Lam Ψ) (20, fun a b => -8 * dl a b, fun a b c d => dl a c * dl b d) = …
    simp only [CAR.Lam, LinearMap.coe_mk, AddHom.coe_mk, L1, L2, sum_range, ff, dl, Fin.val_inj, mul_assoc (-8 : ℝ), ← mul_sum]; /-> ⊢ 20 * (C.B Ψ) Ψ + -8 * ∑ i, ∑ i_1, (if i = i_1 then 1 else 0) * C.g1 Ψ i i_1 + ∑ x, ∑ x_1, ∑ x_2, ∑ x_3, ((if x = x_2 then 1 else 0) * if x_1 = x_3 then 1 else 0) * C.g2 Ψ x x_1 x_2 x_3 = 20 * (C.B Ψ) Ψ - 8 * ∑ x, ∑ x_1, (if x = x_1 then 1 else 0) * C.g1 Ψ x x_1 + ∑ x, ∑ x_1, ∑ x_2, ∑ x_3, ((if x = x_2 then 1 else 0) * if x_1 = x_3 then 1 else 0) * C.g2 Ψ x x_1 x_2 x_3 -/ ring
  have a6 : 0 ≤ 4 * L1 C Ψ fi ML Y - L2 C Ψ fi ML fun a b c d => Y a c * dl b d := by
    refine (C.valY Ψ (fun p q => Y p q) (fun p q => by simp only [Y, eq_comm, max_comm, min_comm]) (fun x => by simpa only [sum_range, ff] using pY fun p => x (fi p)) bes).trans_eq ?_
    --> ⊢ (C.Lam Ψ) (0, fun a b => 4 * Y ↑a ↑b, fun a b c d => -(Y ↑a ↑c * dl b d)) = …
    simp only [CAR.Lam, LinearMap.coe_mk, AddHom.coe_mk, L1, L2, sum_range, ff, dl, Fin.val_inj, mul_assoc (4 : ℝ), ← mul_sum, neg_mul, sum_neg_distrib]; /-> ⊢ 0 * (C.B Ψ) Ψ + 4 * ∑ i, ∑ i_1, Y ↑i ↑i_1 * C.g1 Ψ i i_1 + -∑ x, ∑ x_1, ∑ x_2, ∑ x_3, (Y ↑x ↑x_2 * if x_1 = x_3 then 1 else 0) * C.g2 Ψ x x_1 x_2 x_3 = 4 * ∑ x, ∑ x_1, Y ↑x ↑x_1 * C.g1 Ψ x x_1 - ∑ x, ∑ x_1, ∑ x_2, ∑ x_3, (Y ↑x ↑x_2 * if x_1 = x_3 then 1 else 0) * C.g2 Ψ x x_1 x_2 x_3 -/ ring
  have a7 : L2 C Ψ fi ML Z = (L2 C Ψ fi ML fun a b c d => Y a c * dl b d) - nu * (L2 C Ψ fi ML fun a b c d => dl a c * dl b d) - L2 C Ψ fi M2 z2 - L2 C Ψ fi na u2 := by
    have e (a b c d) : Z a b c d = Y a c * dl b d - nu * (dl a c * dl b d) - (if a < M2 ∧ b < M2 ∧ c < M2 ∧ d < M2 then z2 a b c d else 0) - (if a < na ∧ b < na ∧ c < na ∧ d < na then u2 a b c d else 0) := by
      unfold Z; congr 2
      --> ⊢ (if b = d then Y a c - if a = c then nu else 0 else 0) = Y a c * dl b d - nu * (dl a c * dl b d)
      · unfold dl; /-> ⊢ … = (Y a c * if b = d then 1 else 0) - nu * ((if a = c then 1 else 0) * if b = d then 1 else 0) -/ split_ifs <;> ring
      --> ⊢ (if a < M2 ∧ b < M2 ∧ c < M2 ∧ d < M2 ∧ act a b c d ≠ 0 then z2 a b c d else 0) = …
      · by_cases k : act a b c d = 0
        --> k : act a b c d = 0
        · simp only [z2_act k, ite_self]
        --> k : ¬act a b c d = 0
        · simp only [ne_eq, k, not_false_eq_true, and_true]
    simp only [L2, e, sub_mul, sum_sub_distrib, ite_and, ite_mul, zero_mul, sum_ite_irrel, sum_const_zero, cut m2, cut (an.trans m2), mul_sum, mul_assoc]
  let G (p q r s : ℕ) := C.g2 Ψ (fi p) (fi q) (fi r) (fi s)
  have sw (p q r s) : G p q r s = G q p s r := C.g2_swap ..
  have br' : ∀ p < ML, ∀ q < ML, ∀ r < ML, ∀ s < ML, G (bar p) (bar q) (bar r) (bar s) = G p q r s := fun p a q b r c s d => by
    --> p : ℕ;  a : p < ML;  q : ℕ;  b : q < ML;  r : ℕ;  c : r < ML;  s : ℕ;  d : s < ML
    --> ⊢ G (bar p) (bar q) (bar r) (bar s) = G p q r s
    simpa only [hf p a, hf q b, hf r c, hf s d] using br (fi p) (fi q) (fi r) (fi s)
  have b1 : 2 * L2 C Ψ fi ML Z = _ := blocks h G sw br'
  --> b1 : 2 * L2 C Ψ fi ML Z = ∑ b ∈ range 16, (if b < 4 then 1 else 2) * ∑ i ∈ range (bn b), ∑ j ∈ range (bn b), Zs b (bP b i) (bQ b i) (bP b j) (bQ b j) * Gs G b i j
  have b2 := two_body h fi hf G sw br' (2 * e2) fun W k => by simpa only [G, ff] using o2 W k
  --> b2 : ∑ b ∈ range 16, (if b < 4 then 1 else 2) * ∑ k ∈ range (lk b), LG G b k k ≤ 2 * e2
  have b3 (b) (hb : b ∈ range 16) : 0 ≤ ∑ k ∈ range (lk b), LG G b k k + ∑ i ∈ range (bn b), ∑ j ∈ range (bn b), Zs b (bP b i) (bQ b i) (bP b j) (bQ b j) * Gs G b i j := by
    rw [mem_range] at hb
    --> hb : b < 16
    have p := h.ps (b / 4) (by omega) (b % 4) (by omega)
    --> p : psd (bn (4 * (b / 4) + b % 4)) fun i j => ent (4 * (b / 4) + b % 4) (bn (4 * (b / 4) + b % 4) - 1 - i) (bn (4 * (b / 4) + b % 4) - 1 - j)
    rw [Nat.div_add_mod] at p
    --> p : psd (bn b) fun i j => ent b (bn b - 1 - i) (bn b - 1 - j)
    let w (s : Fin 2 × Fin 2) (i : ℕ) := (1 / 2 : ℝ) • (C.a (fi (bQ b i)) s.2 (C.a (fi (bP b i)) s.1 Ψ) + sg b • C.a (fi (bP b i)) s.2 (C.a (fi (bQ b i)) s.1 Ψ))
    have e (i j) : ∑ s, C.B (w s i) (w s j) = Gs G b i j := by
      have s1 := sw (bP b i) (bQ b i) (bP b j) (bQ b j); have s2 := sw (bP b i) (bQ b i) (bQ b j) (bP b j)
      --> s1 : G (bP b i) (bQ b i) (bP b j) (bQ b j) = G (bQ b i) (bP b i) (bQ b j) (bP b j)
      --> s2 : G (bP b i) (bQ b i) (bQ b j) (bP b j) = G (bQ b i) (bP b i) (bP b j) (bQ b j)
      simp only [Gs, G, w, CAR.g2, CAR.d2, Fintype.sum_prod_type, Fin.sum_univ_two, map_add, map_smul, LinearMap.add_apply, LinearMap.smul_apply, smul_eq_mul] at s1 s2 ⊢
      rcases sg_or b with e | e <;> rw [e] <;> linarith only [s1, s2]
    have sy (i j) : Gs G b i j = Gs G b j i := by rw [← e, ← e]; /-> ⊢ ∑ s, (C.B (w s i)) (w s j) = ∑ s, (C.B (w s j)) (w s i) -/ exact sum_congr rfl fun _ _ => C.symm _ _
    have := sum_nonneg fun s (_ : s ∈ univ) => psd_gram C p fun i => w s (bn b - 1 - i)
    --> this : 0 ≤ ∑ i, ∑ i_1 ∈ range (bn b), ∑ j ∈ range (bn b), ent b (bn b - 1 - i_1) (bn b - 1 - j) * (C.B (w i (bn b - 1 - i_1))) (w i (bn b - 1 - j))
    rw [← sum_comm_cycle] at this; simp only [← mul_sum, e, fun i => sum_range_reflect (fun j => ent b i j * Gs G b i j) (bn b)] at this
    --> this : 0 ≤ ∑ x ∈ range (bn b), ∑ j ∈ range (bn b), ent b (bn b - 1 - x) j * Gs G b (bn b - 1 - x) j
    rw [sum_range_reflect fun i => ∑ j ∈ range (bn b), ent b i j * Gs G b i j] at this
    --> this : 0 ≤ ∑ j ∈ range (bn b), ∑ j_1 ∈ range (bn b), ent b j j_1 * Gs G b j j_1
    refine this.trans_eq ?_
    --> ⊢ ∑ j ∈ range (bn b), ∑ j_1 ∈ range (bn b), ent b j j_1 * Gs G b j j_1 = …
    simp only [ent, add_mul, sum_add_distrib]; congr 1
    --> ⊢ ∑ x ∈ range (bn b), ∑ x_1 ∈ range (bn b), (if x < x_1 then 0 else ↑(if x = x_1 then 1 else 2) * ∑ k ∈ range (min (rl b x) (rl b x_1)), L b x k * L b x_1 k) * Gs G b x x_1 = ∑ k ∈ range (lk b), LG G b k k
    have sm (F : ℕ → ℕ → ℝ) : ∑ i ∈ range (bn b), ∑ j ∈ range (bn b), F i j = ∑ i ∈ range (bn b), ∑ j ∈ range (bn b), (F i j + F j i) / 2 := by
      simp only [← sum_div, sum_add_distrib]; rw [sum_comm (f := fun i j => F j i)]; /-> ⊢ … = (∑ x ∈ range (bn b), ∑ x_1 ∈ range (bn b), F x x_1 + ∑ y ∈ range (bn b), ∑ x ∈ range (bn b), F y x) / 2 -/ ring
    have ll {i} (hi : i ∈ range (bn b)) (j) : ∑ k ∈ range (min (rl b i) (rl b j)), L b i k * L b j k = ∑ k ∈ range (lk b), L b i k * L b j k :=
      sum_subset (range_mono ((min_le_left _ _).trans ((h.bl b hb).1 i (mem_range.1 hi)).2.2.2.2)) fun k _ n => by
        --> i : ℕ;  hi : i ∈ range (bn b);  j k : ℕ;  x✝ : k ∈ range (lk b)
        --> n : k ∉ range (min (rl b i) (rl b j))  ⊢ L b i k * L b j k = 0
        rw [mem_range, lt_min_iff] at n; unfold L; /-> n : ¬(k < rl b i ∧ k < rl b j)  ⊢ ((if i < cl b k ∧ k < rl b i then ld (lof b k + i) * lsc b k else 0) * if j < cl b k ∧ k < rl b j then ld (lof b k + j) * lsc b k else 0) = 0 -/ split_ifs with x y <;> first | exact (n ⟨x.2, y.2⟩).elim | simp only [mul_zero, zero_mul]
    trans ∑ i ∈ range (bn b), ∑ j ∈ range (bn b), (∑ k ∈ range (lk b), L b i k * L b j k) * Gs G b i j
    --> ⊢ … = ∑ i ∈ range (bn b), ∑ j ∈ range (bn b), (∑ k ∈ range (lk b), L b i k * L b j k) * Gs G b i j
    · refine (sm _).trans (sum_congr rfl fun i hi => sum_congr rfl fun j hj => ?_)
      --> i : ℕ;  hi : i ∈ range (bn b);  j : ℕ;  hj : j ∈ range (bn b)
      --> ⊢ ((if i < j then 0 else ↑(if i = j then 1 else 2) * ∑ k ∈ range (min (rl b i) (rl b j)), L b i k * L b j k) * Gs G b i j + (if j < i then 0 else ↑(if j = i then 1 else 2) * ∑ k ∈ range (min (rl b j) (rl b i)), L b j k * L b i k) * Gs G b j i) / 2 = …
      rw [ll hi, ll hj, sy j i]; simp only [mul_comm (L b j _)]; clear * -; /-> ⊢ ((if i < j then 0 else ↑(if i = j then 1 else 2) * ∑ k ∈ range (lk b), L b i k * L b j k) * Gs G b i j + (if j < i then 0 else ↑(if j = i then 1 else 2) * ∑ x ∈ range (lk b), L b i x * L b j x) * Gs G b i j) / 2 = … -/ split_ifs <;> first | omega | (push_cast; ring)
    --> ⊢ ∑ i ∈ range (bn b), ∑ j ∈ range (bn b), (∑ k ∈ range (lk b), L b i k * L b j k) * Gs G b i j = ∑ k ∈ range (lk b), LG G b k k
    · simp only [LG, sum_mul, mul_sum, mul_assoc]; /-> ⊢ ∑ x ∈ range (bn b), ∑ x_1 ∈ range (bn b), ∑ x_2 ∈ range (lk b), L b x x_2 * (L b x_1 x_2 * Gs G b x x_1) = ∑ k ∈ range (lk b), ∑ x ∈ range (bn b), ∑ i ∈ range (bn b), L b x k * (L b i k * Gs G b x i) -/ exact sum_comm_cycle
  have b4 := sum_nonneg fun b hb => mul_nonneg (show (0:ℝ) ≤ if b < 4 then 1 else 2 by split_ifs <;> norm_num) (b3 b hb)
  --> b4 : 0 ≤ ∑ i ∈ range 16, (if i < 4 then 1 else 2) * (∑ k ∈ range (lk i), LG G i k k + ∑ i_1 ∈ range (bn i), ∑ j ∈ range (bn i), Zs i (bP i i_1) (bQ i i_1) (bP i j) (bQ i j) * Gs G i i_1 j)
  simp only [mul_add, sum_add_distrib] at b4
  --> b4 : 0 ≤ ∑ x ∈ range 16, (if x < 4 then 1 else 2) * ∑ k ∈ range (lk x), LG G x k k + ∑ x ∈ range 16, (if x < 4 then 1 else 2) * ∑ i ∈ range (bn x), ∑ j ∈ range (bn x), Zs x (bP x i) (bQ x i) (bP x j) (bQ x j) * Gs G x i j
  refine le_of_mul_le_mul_right ?_ pos
  --> ⊢ (enuc + 5 * eps - z0 - u0 - 20 * nu) * (C.B Ψ) Ψ ≤ (molecule 5 3 nuclei).energy ψ * (C.B Ψ) Ψ
  linarith only [en, a1, a2, a3, a4, mul_nonneg hnu a5, a6, a7, b1, b2, b4]
end SS
end

theorem bounds (F : Facts) : Claim (-2.80762) ∧ ¬Claim (-2.79035) := by
  obtain ⟨⟨u1, u2, u3⟩, u4, u5, dts, up, ⟨l1, l2, l3⟩, l4, l5, ⟨o1, o2, o3, o4, o5, o6, o7⟩, ⟨o8, o9, o10⟩, o11, o12, o13, ⟨o14, o15⟩, p1, p3, p2, ⟨s1, s2, s3⟩, s4, ⟨a1, a2, a3⟩, a4, y1, y2, lo, b1, b2, b3, -⟩ := F
  --> u1 : Numerics.noU ≤ Numerics.neU;  u2 : Numerics.neU ≤ 32
  --> u3 : ∀ a < Numerics.neU, 0 < Numerics.saU a
  --> u4 : ∀ p < Numerics.MU, Numerics.omU p < 7 ∧ Numerics.oiU p < Numerics.nfU ∧ ∀ q < Numerics.MU, p = q ∨ Numerics.omU p ≠ Numerics.omU q ∨ Numerics.oiU p ≠ Numerics.oiU q
  --> u5 : ∀ m < 4, ∀ z < 2, ∀ j < Numerics.cntU z, 0 < Numerics.gnU m z j
  --> dts : ∀ i < Numerics.nd, ∀ k < 5, Numerics.dt i k < Numerics.MU;  up : Numerics.upper < 0
  --> l1 : Numerics.noL ≤ Numerics.neL;  l2 : Numerics.neL ≤ 32
  --> l3 : ∀ a < Numerics.neL, 0 < Numerics.saL a
  --> l4 : ∀ p < Numerics.ML, Numerics.omL p < 7 ∧ Numerics.oiL p < Numerics.nfL ∧ ∀ q < Numerics.ML, p = q ∨ Numerics.omL p ≠ Numerics.omL q ∨ Numerics.oiL p ≠ Numerics.oiL q
  --> l5 : ∀ m < 4, ∀ z < 2, ∀ j < Numerics.cntL z, 0 < Numerics.gnL m z j;  o1 : 0 < Numerics.eta
  --> o2 : 0 < Numerics.cc;  o3 : 0 < Numerics.kap;  o4 : 0 < Numerics.r0;  o5 : Numerics.K0 ≤ Numerics.nm
  --> o6 : ∀ i < Numerics.nm, 0 < Numerics.al i;  o7 : ∀ j < Numerics.nG, 0 ≤ Numerics.gc j
  --> o8 : ∀ j < Numerics.nn, 0 < Numerics.an j ∧ 0 ≤ Numerics.cn j
  --> o9 : (1 + Numerics.cc) * Numerics.rr 0 ≤ Numerics.kap;  o10 : Numerics.r0 ≤ Numerics.rr Numerics.nr
  --> o11 : ∀ i < Numerics.nr, 0 < Numerics.rr i ∧ (1 + Numerics.cc) / Numerics.rr i ≤ Numerics.kap / Numerics.sq (Numerics.rr (i + 1)) + ∑ j ∈ Finset.range Numerics.nn, Numerics.cn j * Numerics.an j * Real.exp (-Numerics.an j * Numerics.sq (Numerics.rr (i + 1))) + (1 + Numerics.cc) / Numerics.r0
  --> o12 : ∀ d < 3, (Numerics.grid d 0 ≤ if d = 0 then -13 else 0) ∧ 13 ≤ Numerics.grid d (Numerics.gridn d) ∧ ∀ v < Numerics.gridn d + 1, Numerics.grid d v ≤ Numerics.grid d (v + 1)
  --> o13 : ∀ x < Numerics.gridn 0 + 1, ∀ y < Numerics.gridn 1 + 1, Numerics.vbad x y = 0
  --> o14 : 7 * ((1 + Numerics.cc) / 10) + (Numerics.eps + Numerics.eta) ≤ 0
  --> o15 : ∀ d < 3, (∀ j < Numerics.nG, |Numerics.mc (Numerics.nP + j) d| ≤ 13) ∧ ∑ j ∈ Finset.range Numerics.nG, 4 * Numerics.gc j * Real.exp (-Numerics.al (Numerics.nP + j) * Numerics.sq (13 - |Numerics.mc (Numerics.nP + j) d|)) ≤ 1 - 56 * Numerics.kap
  --> p1 : ∀ s < 4, (∀ i < Numerics.sN s, Numerics.tr s i < Numerics.nm) ∧ (∀ k < Numerics.sk s, Numerics.fr s k < Numerics.K0 ∧ Numerics.nl s k ≤ Numerics.sN s) ∧ ∀ j < Numerics.K0, (∑ k ∈ Finset.range (Numerics.sk s), if Numerics.fr s k = j then 1 else 0) = 1 ∨ s % 2 = 1 ∧ Numerics.mc j 1 = 0 ∨ s / 2 = 1 ∧ Numerics.mc j 2 = 0
  --> p3 : ∀ s < 4, Numerics.psd (Numerics.sk s) fun a b => ∑ j ∈ Finset.range (Numerics.sk s), Numerics.tzd s a j * Numerics.tzd s b j - if a = b then 1e-14 else 0
  --> p2 : ∀ s < 4, Numerics.psd (Numerics.sk s) fun a b => Numerics.qq s a b + ∑ j ∈ Finset.range (Numerics.sk s), 2 * Numerics.xg s a j * Numerics.tzd s b j - ∑ j ∈ Finset.range (Numerics.sk s), Numerics.fc (Numerics.fr s j) * Numerics.ee s a j * Numerics.ee s b j - ∑ p ∈ Finset.range Numerics.ML, Numerics.cq s a p * Numerics.az s b p
  --> s1 : Numerics.M2 ≤ Numerics.ML;  s2 : 0 ≤ Numerics.nu
  --> s3 : ∀ p < Numerics.ML, Numerics.bar p < Numerics.ML ∧ Numerics.omL (Numerics.bar p) = Numerics.ng (Numerics.omL p) ∧ Numerics.oiL (Numerics.bar p) = Numerics.oiL p ∧ (p < Numerics.M2 ∨ Numerics.M2 ≤ Numerics.bar p)
  --> a1 : 0 < Numerics.na;  a2 : Numerics.na ≤ Numerics.M2
  --> a3 : ∀ S < 2 ^ Numerics.nb, 5 < Numerics.pop S Numerics.nb ∨ Numerics.fblk S < 504 ∧ Numerics.fcount (Numerics.fblk S) S = 1
  --> a4 : ∀ b < 504, (∀ i < Numerics.fn b, Numerics.fl b i < 2 ^ Numerics.nb ∧ Numerics.fblk (Numerics.fl b i) = b) ∧ Numerics.psd (Numerics.fn b) fun i j => Numerics.f0 (Numerics.fl b i) (Numerics.fl b j)
  --> y1 : Numerics.psd Numerics.ML fun p q => Numerics.Y p q
  --> y2 : Numerics.psd Numerics.ML fun p q => Numerics.AM p q + Numerics.AM (Numerics.bar p) (Numerics.bar q)
  --> lo : -2.80762 ≤ Numerics.enuc + 5 * Numerics.eps - Numerics.z0 - Numerics.u0 - 20 * Numerics.nu
  --> b2 : ∀ b < 4, ∀ c < 4, Numerics.lbad (4 * b + c) = 0
  --> b3 : ∀ b < 4, ∀ c < 4, Numerics.psd (Numerics.bn (4 * b + c)) fun i j => Numerics.ent (4 * b + c) (Numerics.bn (4 * b + c) - 1 - i) (Numerics.bn (4 * b + c) - 1 - j)
  have hL : BL.OK := ⟨l1, l2, l3, l4, l5⟩
  have one := O.one_body ⟨o1, o2, o3, o4, o5, o6, o7, o8, o9, o10, o11, o12, o13, o14, o15⟩ hL (fun s h => ⟨(p1 s h).1, (p1 s h).2.1, (p1 s h).2.2⟩) p3 p2
  --> one : OneB (fun p => (BL.Ph ↑p).f) (fun p q => Numerics.A ↑p ↑q) Numerics.eps
  have low : Low (-2.80762) := fun ψ st => lo.trans (SS.lower_bound ⟨hL, s1, a2, s3, s4, b1, b2, b3⟩ a1 s2 one a3 a4 y1 y2 st)
  have high : ¬ Low (-2.79035) := fun l => (BU.upper_bound ⟨u1, u2, u3, u4, u5⟩ dts (by rwa [Numerics.shift, sub_sub_cancel])).not_gt up
  simp only [Low, not_forall, not_le] at high
  --> high : ∃ x, ∃ (_ : (molecule 5 3 nuclei).IsState x), (molecule 5 3 nuclei).energy x < -2.79035
  obtain ⟨ψ, st, e⟩ := high
  --> ψ : (Fin 5 → Space) → ℝ;  st : (molecule 5 3 nuclei).IsState ψ
  --> e : (molecule 5 3 nuclei).energy ψ < -2.79035
  have lb : (-2.80762 : ℝ) ∈ lowerBounds ((molecule 5 3 nuclei).energy '' {ψ | (molecule 5 3 nuclei).IsState ψ}) := by
    rintro _ ⟨φ, h, rfl⟩; /-> φ : (Fin 5 → Space) → ℝ;  h : φ ∈ {ψ | (molecule 5 3 nuclei).IsState ψ}  ⊢ -2.80762 ≤ (molecule 5 3 nuclei).energy φ -/ exact low φ h
  exact ⟨le_csInf ⟨_, ψ, st, rfl⟩ lb, not_le.2 (lt_of_le_of_lt (csInf_le ⟨_, lb⟩ ⟨ψ, st, rfl⟩) e)⟩
theorem main : Facts → Claim (-2.80762) ∧ ¬Claim (-2.79035) := bounds
```
